# The two-dimensional Wigner crystal: bounds proved in Lean

## Problem

I want rigorous lower and upper bounds on the ground-state energy of the two-dimensional electron gas at a density low enough that it forms a Wigner crystal, in hartree per electron. There is one electron for each 60° rhombus of side 76.18 bohr, so the Wigner–Seitz radius is 40 bohr. You may not assume that the electrons form a lattice. The electrons are nonrelativistic, have spin 1/2 and repel as 1/r, and a rigid, uniform positive background makes the system neutral. The energy includes the background's own. The n² electrons move in a plane, and the background covers n × n cells of it, in the limit of large n.

## Result

The exact value is between -0.024814036 and -0.02429313. The bounds differ by 2.1% of the size of the lower one.

## The claim in Lean 4

```lean
import Mathlib

open MeasureTheory

abbrev Space := EuclideanSpace ℝ (Fin 2)

/-- `ψ` is a normalised state of `N` electrons, of which the first `up` have spin up. -/
def IsState (N up : ℕ) (ψ : (Fin N → Space) → ℝ) : Prop :=
  ContDiff ℝ (⊤ : ℕ∞) ψ ∧ HasCompactSupport ψ ∧
    (∀ i j : Fin N, i ≠ j → (i.val < up ↔ j.val < up) → ∀ x, ψ (x ∘ Equiv.swap i j) = -ψ x) ∧
    ∫ x, ψ x ^ 2 = 1

noncomputable def kinetic {N : ℕ} (ψ : (Fin N → Space) → ℝ) : ℝ :=
  1 / 2 * ∫ x, ∑ i, ∑ k, fderiv ℝ ψ x (Pi.single i (EuclideanSpace.single k 1)) ^ 2

/-- The mean energy of `ψ`, if particles at `x` have the potential energy `V x`. -/
noncomputable def energy {N : ℕ} (V ψ : (Fin N → Space) → ℝ) : ℝ :=
  kinetic ψ + ∫ x, V x * ψ x ^ 2

/-- The edges of a cell, which has one electron and a unit of uniform positive charge. -/
noncomputable def edge : Fin 2 → Space :=
  ![!₂[76.18, 0], !₂[38.09, 38.09 * √3]]

/-- The electric potential at `r` of the positive charge in `n` cells along each edge. -/
noncomputable def background (n : ℕ) (r : Space) : ℝ :=
  ∫ t in Set.Icc (0 : Fin 2 → ℝ) (fun _ => n), 1 / ‖r - ∑ k, t k • edge k‖

/-- The Coulomb energy of electrons at `x` and of that positive charge. -/
noncomputable def coulomb {N : ℕ} (n : ℕ) (x : Fin N → Space) : ℝ :=
  (∑ i, ∑ j ∈ Finset.Iio i, 1 / ‖x i - x j‖) - (∑ i, background n (x i)) +
    (∫ t in Set.Icc (0 : Fin 2 → ℝ) (fun _ => n), background n (∑ k, t k • edge k)) / 2

/-- At every large enough size, every state's energy per electron is at least `bound`. -/
def Claim (bound : ℝ) : Prop :=
  ∀ᶠ n : ℕ in Filter.atTop, ∀ ψ, IsState (n ^ 2) (n ^ 2 / 2) ψ →
    n ^ 2 * bound ≤ energy (coulomb n) ψ
```

## Numerical facts

These assertions were checked in ball arithmetic. The proof assumes them, as the proposition `Facts` about exact real numbers, with their definitions in the namespace `Numerics`. A body of `...` stands for an array in the certificate.

```python
# ---------------- Upper bound: matrix product states on strips seven sites wide. ----------------
def DDat() -> Nat: ...
def oraw(w: Nat, a: Nat, p: Nat) -> Real: ...   # B-spline coefficients of orbital a along axis w
def ox(w: Nat, a: Nat) -> Nat: ...              # the two factors of local state a
def nt(g: Nat) -> Nat: ...                      # two sums of Gaussians that lie above 1/r
def qt(g: Nat, t: Nat) -> Real: ...
def qw(g: Nat, t: Nat) -> Real: ...
def qn(g: Nat) -> Nat: ...
def Aq(s: Nat, x: Nat, c: Nat, b: Nat) -> Nat: ...  # coarse tensors, and a gauge that makes them isometries
def Gq(s: Nat, a: Nat, b: Nat) -> Nat: ...
def Gc(s: Nat, a: Nat) -> Nat: ...
def rq0(s: Nat, a: Nat, b: Nat) -> Nat: ...     # bond density matrices
def On(s: Nat, u: Nat, a: Nat, b: Nat) -> Nat: ...  # operator basis, centred at site s
def Ob(u: Nat, a: Nat, b: Nat) -> Real: ...
def Od(u: Nat, a: Nat, b: Nat) -> Real: ...
def Oc(s: Nat, u: Nat) -> Real: ...
def Kmu(s: Nat, u: Nat) -> Nat: ...             # how far each operator is propagated
def upar(i: Nat) -> Real: ...

DH = DDat() // 2
DD = DH + DH
def hh(w: Nat) -> Real:
    return 76.18 / 16 if w == 0 else 38.09 * sqrt(3) / 16
def tri(x: Real, y: Real, z: Real, e: Nat, k: Nat) -> Real:
    return (x if k == 0 else y if k == 1 else z) if e == 0 else (y if k == 0 else 2 * z if k == 1 else 0)
@table(2, 48, 30, 3)
def bs(e: Nat, c: Nat, p: Nat, k: Nat) -> Real:
    return tri(0, 0, 1, e, k) if c == p else tri(1, 2, -2, e, k) if c == p + 1 else tri(1, -2, 1, e, k) if c == p + 2 else 0
@table(2, 2, 5, 30, 30)
def BG(e: Nat, z: Nat, n: Nat, p: Nat, q: Nat) -> Real:
    return sum(bs(e, c + 16 * z, p, k) * bs(e, c, q, l) * ((real(c) - 16) ** (n - j) * choose(n, j)) / (j + k + l + 1) for c in range(32) for l in range(3) for k in range(3) for j in range(n + 1))
assert all(sum(oraw(0, a, p) * oraw(0, b, q) * (30 * sum(bs(0, c + 16 * 1, p, k) * bs(0, c, q, l) * (60 // (k + l + 1)) for c in range(32) for l in range(3) for k in range(3))) for p in range(30) for q in range(30)) == 0 for a in range(4) for b in range(4))
@table(2, 5, 30)
def og(w: Nat, a: Nat, r: Nat) -> Real:
    return oraw(w, a, r) - sum(sum(oraw(w, a, p) * og(w, b, q) * BG(0, 0, 0, p, q) for p in range(30) for q in range(30)) / sum(og(w, b, p) * og(w, b, q) * BG(0, 0, 0, p, q) for p in range(30) for q in range(30)) * og(w, b, r) for b in range(a))
def onrm(w: Nat, a: Nat) -> Real:
    return sum(og(w, a, p) * og(w, a, q) * BG(0, 0, 0, p, q) for p in range(30) for q in range(30))
@table(2, 5, 30)
def oc(w: Nat, a: Nat, p: Nat) -> Real:
    return 1 / sqrt(onrm(w, a)) * og(w, a, p)
assert all(0 < onrm(w, a) and sum(abs(oc(w, a, p)) for p in range(30)) <= 4 for w in range(2) for a in range(5))
assert all(ox(0, a) < 4 and ox(1, a) < 4 and all(a == b or ox(0, a) != ox(0, b) or ox(1, a) != ox(1, b) for b in range(12)) for a in range(12))
@table(2, 2, 5, 5, 5)
def mo(w: Nat, e: Nat, n: Nat, a: Nat, b: Nat) -> Real:
    return sum(oc(w, a, p) * oc(w, b, q) * BG(e, 0, n, p, q) for p in range(30) for q in range(30))
def pc(w: Nat, a: Nat, c: Nat, k: Nat) -> Real:
    return sum(oc(w, a, p) * bs(0, c, p, k) for p in range(30))
@table(2, 2, 5, 5, 32, 5)
def dn(w: Nat, z: Nat, a: Nat, b: Nat, c: Nat, n: Nat) -> Real:
    return sum(pc(w, a, c + 16 * z, k) * pc(w, b, c, l) if k + l == n else 0 for k in range(3) for l in range(3))
@table(2, 2, 4, 4, 4, 4, 63, 5, 5)
def ac(w: Nat, z: Nat, a: Nat, b: Nat, c: Nat, d: Nat, j: Nat, k: Nat, l: Nat) -> Real:
    return sum(dn(w, z, a, b, p, k) * dn(w, z, c, d, p + 31 - j, l) if p <= j and j <= p + 31 else 0 for p in range(32))

# Repeated antiderivatives of a Gaussian, and its integrals against monomials on a square.
def Gr(n: Nat, v: Real, x: Real, g: Real, e: Real) -> Real:
    return g if n == 0 else e if n == 1 else (x * Gr(n - 1, v, x, g, e) + v * Gr(n - 2, v, x, g, e)) / (n - 1)
def ibc(k: Nat, e: Nat, i: Nat) -> Real:
    return (factorial(k) if i == k else 0) if e == 0 else -(choose(k, i) * factorial(i))
@table(5, 2, 5)
def ib(k: Nat, e: Nat, i: Nat) -> Real:
    return ibc(k, e, i)
def MM1(t: Real, x: Real, k: Nat, l: Nat) -> Real:
    @table(2, 2)
    def g(e: Nat, f: Nat) -> Real:
        return exp(-(t * (x + e - f)) ** 2)
    @table(2, 2)
    def h(e: Nat, f: Nat) -> Real:
        return sqrt(pi) / (2 * t) * erf(t * (x + e - f))
    return sum(ib(l, f, j) * (-(-1) ** i * ib(k, e, i) * Gr(j + 1 + i + 1, 1 / (2 * t ** 2), x + e - f, g(e, f), h(e, f))) for f in range(2) for j in range(l + 1) for e in range(2) for i in range(k + 1))
def MM(t: Real, x: Real, k: Nat, l: Nat) -> Real:
    return 1 / (k + 1) * (1 / (l + 1)) if t == 0 else MM1(t, x, k, l)
# The same within 1e-19, without the cancellation at small t or large x.
@table(27, 5, 5)
def dmom(n: Nat, k: Nat, l: Nat) -> Real:
    return sum((-1) ** (j + n) * choose(n, j) * (1 / (k + j + 1) * (1 / (l + (n - j) + 1))) for j in range(n + 1))
def MA(t: Real, x: Real, k: Nat, l: Nat) -> Real:
    return (exp(-(t * x) ** 2) * sum((-t ** 2) ** n / factorial(n) * sum((2 * x) ** (n - i) * choose(n, i) * dmom(n + i, k, l) for i in range(n + 1)) for n in range(14)) if t ** 2 * (1 + 2 * abs(x)) <= 0.25 else
        0 if 7 <= abs(t) * (abs(x) - 1) else MM(t, x, k, l))
def KS(g: Nat) -> Nat:
    return 4 if g < 2 else 100
def stp(g: Nat) -> Nat:
    return 8 if g % 2 == 0 else 16
def nm(g: Nat) -> Nat:
    return (5 if g % 2 == 0 else 1) * KS(g) + 1
def jo(g: Nat) -> Nat:
    return (24 if g % 2 == 0 else 16) * KS(g)
@table(nt(0 // 2), stp(0) * nm(0) + 63, 5, 5)
def MT0(t: Nat, j: Nat, k: Nat, l: Nat) -> Real:
    return MM(qt(0 // 2, t) * hh(0 % 2), real(j) - (jo(0) + 31), k, l)
@table(nm(0), 4, 4, 4, 4, nt(0 // 2))
def XT0(m: Nat, a: Nat, b: Nat, c: Nat, d: Nat, t: Nat) -> Real:
    return (qw(0 // 2, t) if 0 % 2 == 1 else 1) * sum(ac(0 % 2, 0, a, b, c, d, j, k, l) * MT0(t, stp(0) * m + j, k, l) for j in range(63) for k in range(5) for l in range(5)) if b <= a and d <= c else 0
def XS0(m: Nat, a: Nat, b: Nat, c: Nat, d: Nat, t: Nat) -> Real:
    return XT0(m, max(a, b), min(a, b), max(c, d), min(c, d), t)
@table(nt(1 // 2), stp(1) * nm(1) + 63, 5, 5)
def MT1(t: Nat, j: Nat, k: Nat, l: Nat) -> Real:
    return MM(qt(1 // 2, t) * hh(1 % 2), real(j) - (jo(1) + 31), k, l)
@table(nm(1), 4, 4, 4, 4, nt(1 // 2))
def XT1(m: Nat, a: Nat, b: Nat, c: Nat, d: Nat, t: Nat) -> Real:
    return (qw(1 // 2, t) if 1 % 2 == 1 else 1) * sum(ac(1 % 2, 0, a, b, c, d, j, k, l) * MT1(t, stp(1) * m + j, k, l) for j in range(63) for k in range(5) for l in range(5)) if b <= a and d <= c else 0
def XS1(m: Nat, a: Nat, b: Nat, c: Nat, d: Nat, t: Nat) -> Real:
    return XT1(m, max(a, b), min(a, b), max(c, d), min(c, d), t)
@table(nt(2 // 2), stp(2) * nm(2) + 63, 5, 5)
def MT2(t: Nat, j: Nat, k: Nat, l: Nat) -> Real:
    return MA(qt(2 // 2, t) * hh(2 % 2), real(j) - (jo(2) + 31), k, l)
@table(nm(2), 4, 4, 4, 4, nt(2 // 2))
def XT2(m: Nat, a: Nat, b: Nat, c: Nat, d: Nat, t: Nat) -> Real:
    return (qw(2 // 2, t) if 2 % 2 == 1 else 1) * sum(ac(2 % 2, 0, a, b, c, d, j, k, l) * MT2(t, stp(2) * m + j, k, l) for j in range(63) for k in range(5) for l in range(5)) if b <= a and d <= c else 0
def XS2(m: Nat, a: Nat, b: Nat, c: Nat, d: Nat, t: Nat) -> Real:
    return XT2(m, max(a, b), min(a, b), max(c, d), min(c, d), t)
@table(nt(3 // 2), stp(3) * nm(3) + 63, 5, 5)
def MT3(t: Nat, j: Nat, k: Nat, l: Nat) -> Real:
    return MA(qt(3 // 2, t) * hh(3 % 2), real(j) - (jo(3) + 31), k, l)
@table(nm(3), 4, 4, 4, 4, nt(3 // 2))
def XT3(m: Nat, a: Nat, b: Nat, c: Nat, d: Nat, t: Nat) -> Real:
    return (qw(3 // 2, t) if 3 % 2 == 1 else 1) * sum(ac(3 % 2, 0, a, b, c, d, j, k, l) * MT3(t, stp(3) * m + j, k, l) for j in range(63) for k in range(5) for l in range(5)) if b <= a and d <= c else 0
def XS3(m: Nat, a: Nat, b: Nat, c: Nat, d: Nat, t: Nat) -> Real:
    return XT3(m, max(a, b), min(a, b), max(c, d), min(c, d), t)
@table(4, 4, 4, 4, nt(0))
def XE(a: Nat, b: Nat, c: Nat, d: Nat, t: Nat) -> Real:
    return sum(ac(0, 1, a, b, c, d, j, k, l) * MT0(t, 96 + j, k, l) for j in range(63) for k in range(5) for l in range(5))
def qr(g: Nat, i: Nat) -> Real:
    return (1e-34 if g == 0 else 100) * 1.0002 ** i
def qgap(g: Nat, a: Real, b: Real) -> Real:
    return sum(qw(g, t) * (exp(-(qt(g, t) * a) ** 2) * ((qt(g, t) * a) ** 2 - (qt(g, t) * b) ** 2 + 1)) for t in range(nt(g))) - 1 / b
assert all(all(0 <= qw(g, t) for t in range(nt(g))) and (900 if g == 0 else 16000) < qr(g, qn(g)) and all(0 <= qgap(g, qr(g, i), qr(g, i)) and 0 <= qgap(g, qr(g, i), qr(g, i + 1)) for i in range(qn(g))) for g in range(2))
# The interaction of the site (p - 100, -q) with the site (0, 0).
def hdir(p: Nat, q: Nat, a: Nat, b: Nat, c: Nat, d: Nat) -> Real:
    return (sum(XS0(2 * p - (q + 188), ox(0, a), ox(0, b), ox(0, c), ox(0, d), t) * XS1(4 - q, ox(1, a), ox(1, b), ox(1, c), ox(1, d), t) for t in range(nt(0))) if 96 <= p and p <= 104 and q <= 4 else
        sum(XS2(2 * p + 100 - q, ox(0, a), ox(0, b), ox(0, c), ox(0, d), t) * XS3(100 - q, ox(1, a), ox(1, b), ox(1, c), ox(1, d), t) for t in range(nt(1))))
def hex(p: Nat, q: Nat, a: Nat, b: Nat, c: Nat, d: Nat) -> Real:
    return sum(XE(ox(0, a), ox(0, d), ox(0, b), ox(0, c), t) * XS1(4, ox(1, a), ox(1, d), ox(1, b), ox(1, c), t) for t in range(nt(0))) if p == 99 and q == 0 else 0
def hint(p: Nat, q: Nat, a: Nat, b: Nat, c: Nat, d: Nat) -> Real:
    return hdir(p, q, a, b, c, d) - hex(p, q, a, b, c, d)

# The tensors, in fixed point: An / 2^23 - 1.  Operators are X / 2^29 - 2.
@table(7, 12, DD)
def CA(s: Nat, x: Nat, c: Nat) -> Nat:
    return sum(Aq(s, x, c, b) for b in range(DD))
@table(7 * 12 * DD * DD)
def Af(i: Nat) -> Nat:
    s = i // (12 * DD * DD)
    x = i // (DD * DD) % 12
    a = i // DD % DD
    c = i % DD
    return (sum(Gq(s, a, b) * Aq(s, x, c, b) for b in range(DD)) + Gc(s, a) - 8388608 * CA(s, x, c) - 1099511627776) // 2048
@table(7, 12, DD, DD)
def An(s: Nat, x: Nat, a: Nat, c: Nat) -> Nat:
    return Af(((s * 12 + x) * DD + a) * DD + c) % 16777216
def pack(a: Nat, b: Nat) -> Nat:
    return a + 4294967296 * b
def pmul(a: Nat, b: Nat) -> Nat:
    return a % 4294967296 * (b % 4294967296) + a // 4294967296 * (b // 4294967296)
@table(84 * DD, DH)
def AP(i: Nat, c: Nat) -> Nat:
    return pack(An(i // 12 % 7, i % 12, i // 12 // 7, c), An(i // 12 % 7, i % 12, i // 12 // 7, DH + c))
@table(7, 12, DD)
def RA(s: Nat, x: Nat, a: Nat) -> Nat:
    return sum(An(s, x, a, c) for c in range(DD))
@table(7, DD)
def RA2(s: Nat, a: Nat) -> Nat:
    return sum(RA(s, x, a) for x in range(12))
@table(2, 7, DD, DD)
def rpm(e: Nat, s: Nat, a: Nat, b: Nat) -> Nat:
    return rq0(s, max(a, b), min(a, b)) // 2 if rq0(s, max(a, b), min(a, b)) % 2 == e else 0
@table(7, DD, DD)
def rho(s: Nat, a: Nat, b: Nat) -> Real:
    return (real(rpm(0, s, a, b)) - rpm(1, s, a, b)) / 274877906944
def Ph(e: Nat, s: Nat, x: Nat, a: Nat, c: Nat) -> Nat:
    return sum(rpm(e, s, a, b) * An(s, x, b, c) + rpm(1 - e, s, a, b) * 8388608 for b in range(DD))
@table(7, 12, DD, DD)
def Pn(s: Nat, x: Nat, a: Nat, c: Nat) -> Nat:
    return 2305843009213693952 + Ph(0, s, x, a, c) - Ph(1, s, x, a, c)
@table(7, 12, DD)
def RP(s: Nat, x: Nat, a: Nat) -> Real:
    return sum(real(Pn(s, x, a, c)) for c in range(DD))
@table(7, 12, DD)
def CP(s: Nat, x: Nat, b: Nat) -> Real:
    return sum(real(Pn(s, x, c, b)) for c in range(DD))
def join(a: Nat, b: Nat, c: Nat) -> Real:
    return (real(a) * 1048576 + b) * 1048576 + c
def dPX(j: Real, p: Real, x: Real) -> Real:
    return (j - 1073741824 * p - 2305843009213693952 * x) / 1237940039285380274899124224 + 2 * DD
def dPA(j: Real, p: Real, x: Real) -> Real:
    return (j - 8388608 * p - 2305843009213693952 * x) / 19342813113834066795298816 + DD
def dXX(j: Real, x: Real) -> Real:
    return (j - 1073741824 * x) / 288230376151711744 + 4 * DD
@table(7, 12, 12)
def rt(s: Nat, x: Nat, y: Nat) -> Real:
    return sum(dPA(join(sum(Pn(s, y, a, c) // 1099511627776 * An(s, x, a, c) for c in range(DD)), sum(Pn(s, y, a, c) // 1048576 % 1048576 * An(s, x, a, c) for c in range(DD)), sum(Pn(s, y, a, c) % 1048576 * An(s, x, a, c) for c in range(DD))), RP(s, y, a), RA(s, x, a)) for a in range(DD))
@table(7)
def leak(s: Nat) -> Real:
    return 1 - sum(rt(s, x, x) for x in range(12))
@table(7, 12, 12)
def r1(s: Nat, x: Nat, y: Nat) -> Real:
    return rt(s, x, y) + (leak(s) if y == 0 and x == 0 else 0)
@table(7, DD, DD)
def Del(s: Nat, a: Nat, b: Nat) -> Real:
    return (1 if a == b else real(0)) - ((real(sum(An(s, x, a, c) * An(s, x, b, c) for x in range(12) for c in range(DD))) - 8388608 * (RA2(s, a) + RA2(s, b))) / 70368744177664 + 12 * DD)
@table(7, DD, DD)
def Tau(s: Nat, a: Nat, b: Nat) -> Real:
    return rho((s + 1) % 7, a, b) - sum(dPA(join(sum(Pn(s, x, c, b) // 1099511627776 * An(s, x, c, a) for c in range(DD)), sum(Pn(s, x, c, b) // 1048576 % 1048576 * An(s, x, c, a) for c in range(DD)), sum(Pn(s, x, c, b) % 1048576 * An(s, x, c, a) for c in range(DD))), CP(s, x, b), sum(An(s, x, c, a) for c in range(DD))) for x in range(12))
eiso = upar(0)
assert 0 <= eiso and all(0 < leak(s) and sum(rho(s, a, a) for a in range(DD)) == 1 and psd(DD, lambda a, b: rho(s, a, b)) and psd(DD, lambda a, b: Del(s, a, b)) and psd(DD, lambda a, b: Tau(s, a, b))
    and psd(DD, lambda a, b: (eiso ** 2 if a == b else 0) - sum(Del(s, a, c) * Del(s, b, c) for c in range(DD))) and all(0 < Pn(s, x, a, c) for x in range(12) for a in range(DD) for c in range(DD)) for s in range(7))
def Os(s: Nat, u: Nat, a: Nat, b: Nat) -> Real:
    return On(s, u, a, b) / 536870912 - 2
assert all(0 < Kmu(s, u) and Kmu(s, u) <= 50 and psd(12, lambda a, b: (real(1) ** 2 if a == b else 0) - sum(Os(s, u, a, c) * Os(s, u, b, c) for c in range(12)))
    and all(Ob(u, a, b) == Os(s, u, a, b) + (Oc(s, u) if a == b else 0) for a in range(12) for b in range(12)) for s in range(7) for u in range(144))

# Sites of the same strip; the one k + 1 steps before site s is at (kp1 - 6, -kq1).
def sb(s: Nat, k: Nat) -> Nat:
    return (s + 6 * k) % 7
def kp1(s: Nat, k: Nat) -> Nat:
    return sb(s, k + 1) + 6 - s
def kq1(s: Nat, k: Nat) -> Nat:
    return (k + 7 - s) // 7
@table(13, 101, 12, 12, 12, 12)
def HT(p: Nat, q: Nat, a: Nat, b: Nat, c: Nat, d: Nat) -> Real:
    return hint(p + 94, q, a, b, c, d)
def HC(p: Nat, q: Nat, a: Nat, b: Nat, c: Nat, d: Nat) -> Real:
    return HT(p, q, a, b, c, d) - (HT(p, q, 0, 0, c, d) if a == b else 0)
@table(13, 101, 144, 12, 12)
def BT(p: Nat, q: Nat, u: Nat, a: Nat, b: Nat) -> Real:
    return sum(HC(p, q, a, b, c, d) * Od(u, c, d) for c in range(12) for d in range(12))
@table(13, 101)
def res(p: Nat, q: Nat) -> Real:
    return sum(abs(HC(p, q, a, b, c, d) - sum(BT(p, q, u, a, b) * Ob(u, c, d) for u in range(144))) for a in range(12) for b in range(12) for c in range(12) for d in range(12))
def Bk(s: Nat, u: Nat, k: Nat, a: Nat, b: Nat) -> Real:
    return BT(kp1(s, k), kq1(s, k), u, a, b)
@table(7, 144, 707)
def NB(s: Nat, u: Nat, k: Nat) -> Real:
    return sqrt(sum(sum(Bk(s, u, k, c, a) * Bk(s, u, k, c, b) for c in range(12)) * r1(sb(s, k + 1), a, b) for a in range(12) for b in range(12))) if k < 700 + s else 0
def ek(k: Nat) -> Real:
    return (k + 1) * (eiso + 9e-9 * DD)
def cerr(s: Nat, u: Nat, k: Nat) -> Real:
    return (ek(k) + 7e-9 * DD) * NB(s, u, k) + abs(Bk(s, u, k, 0, 0)) * leak(sb(s, k + 1))
def rest(s: Nat, u: Nat, k: Nat, v: Real) -> Real:
    return (sqrt(v) + ek(k)) * sum(NB(s, u, k + 1 + j) for j in range(699 + s - k))
def rq(v: Nat, n: Nat, x: Nat, a: Nat) -> Nat:
    return (v + (n + 1) * 562949953421312 - (x * 524288 + a * 67108864)) // 524288 % 2147483648
def chain(s: Nat, u: Nat) -> Real:
    @table(12, DD, DD)
    def Y0(y: Nat, a: Nat, c: Nat) -> Nat:
        return rq(sum(On(s, u, x, y) * An(s, x, a, c) for x in range(12)) // 16, 12, sum(On(s, u, x, y) for x in range(12)), sum(An(s, x, a, c) for x in range(12)))
    acc0 = real(0)
    n0 = DD if 0 < Kmu(s, u) else 0
    m0 = DD if 0 + 1 == Kmu(s, u) else 0
    s0 = sb(s, 0)
    z0 = sb(s, 0 + 1)
    @table(12 * n0, DH)
    def YP0(a: Nat, c: Nat) -> Nat:
        return pack(Y0(a % 12, a // 12, c), Y0(a % 12, a // 12, DH + c))
    @table(n0)
    def RY0(a: Nat) -> Nat:
        return sum(Y0(x, a, c) for x in range(12) for c in range(DD))
    @table(n0, DD)
    def X0(b: Nat, a: Nat) -> Nat:
        return rq(sum(sum(pmul(YP0(a * 12 + x, c), AP((b * 7 + s0) * 12 + x, c)) for c in range(DH)) // 16 for x in range(12)), 12 * DD, RY0(a), RA2(s0, b))
    @table(n0, DH)
    def XP0(a: Nat, c: Nat) -> Nat:
        return pack(X0(a, c), X0(a, DH + c))
    @table(n0)
    def RX0(c: Nat) -> Nat:
        return sum(X0(c, b) for b in range(DD))
    @table(12, n0, DD)
    def Y1(x: Nat, a: Nat, c: Nat) -> Nat:
        return rq(sum(pmul(XP0(c, b), AP((a * 7 + z0) * 12 + x, b)) for b in range(DH)) // 16, DD, RX0(c), RA(z0, x, a))
    @table(m0, DD)
    def Z0(a: Nat, c: Nat) -> Nat:
        return X0(c, a)
    acc1 = (acc0 + sum(Bk(s, u, 0, x, y) * sum(dPX(join(sum(Pn(z0, y, a, c) // 1099511627776 * Y1(x, a, c) for c in range(DD)), sum(Pn(z0, y, a, c) // 1048576 % 1048576 * Y1(x, a, c) for c in range(DD)), sum(Pn(z0, y, a, c) % 1048576 * Y1(x, a, c) for c in range(DD))), RP(z0, y, a), sum(Y1(x, a, c) for c in range(DD))) for a in range(DD)) for x in range(12) for y in range(12))
        + cerr(s, u, 0) + (rest(s, u, 0, sum(rho(s0, a, b) * dXX(join(sum(Z0(b, c) // 1099511627776 * Z0(a, c) for c in range(DD)), sum(Z0(b, c) // 1048576 % 1048576 * Z0(a, c) for c in range(DD)), sum(Z0(b, c) % 1048576 * Z0(a, c) for c in range(DD))), sum(Z0(b, c) + Z0(a, c) for c in range(DD))) for a in range(DD) for b in range(DD))) if 0 + 1 == Kmu(s, u) else 0)) if 0 < Kmu(s, u) else acc0
    n1 = DD if 1 < Kmu(s, u) else 0
    m1 = DD if 1 + 1 == Kmu(s, u) else 0
    s1 = sb(s, 1)
    z1 = sb(s, 1 + 1)
    @table(12 * n1, DH)
    def YP1(a: Nat, c: Nat) -> Nat:
        return pack(Y1(a % 12, a // 12, c), Y1(a % 12, a // 12, DH + c))
    @table(n1)
    def RY1(a: Nat) -> Nat:
        return sum(Y1(x, a, c) for x in range(12) for c in range(DD))
    @table(n1, DD)
    def X1(b: Nat, a: Nat) -> Nat:
        return rq(sum(sum(pmul(YP1(a * 12 + x, c), AP((b * 7 + s1) * 12 + x, c)) for c in range(DH)) // 16 for x in range(12)), 12 * DD, RY1(a), RA2(s1, b))
    @table(n1, DH)
    def XP1(a: Nat, c: Nat) -> Nat:
        return pack(X1(a, c), X1(a, DH + c))
    @table(n1)
    def RX1(c: Nat) -> Nat:
        return sum(X1(c, b) for b in range(DD))
    @table(12, n1, DD)
    def Y2(x: Nat, a: Nat, c: Nat) -> Nat:
        return rq(sum(pmul(XP1(c, b), AP((a * 7 + z1) * 12 + x, b)) for b in range(DH)) // 16, DD, RX1(c), RA(z1, x, a))
    @table(m1, DD)
    def Z1(a: Nat, c: Nat) -> Nat:
        return X1(c, a)
    acc2 = (acc1 + sum(Bk(s, u, 1, x, y) * sum(dPX(join(sum(Pn(z1, y, a, c) // 1099511627776 * Y2(x, a, c) for c in range(DD)), sum(Pn(z1, y, a, c) // 1048576 % 1048576 * Y2(x, a, c) for c in range(DD)), sum(Pn(z1, y, a, c) % 1048576 * Y2(x, a, c) for c in range(DD))), RP(z1, y, a), sum(Y2(x, a, c) for c in range(DD))) for a in range(DD)) for x in range(12) for y in range(12))
        + cerr(s, u, 1) + (rest(s, u, 1, sum(rho(s1, a, b) * dXX(join(sum(Z1(b, c) // 1099511627776 * Z1(a, c) for c in range(DD)), sum(Z1(b, c) // 1048576 % 1048576 * Z1(a, c) for c in range(DD)), sum(Z1(b, c) % 1048576 * Z1(a, c) for c in range(DD))), sum(Z1(b, c) + Z1(a, c) for c in range(DD))) for a in range(DD) for b in range(DD))) if 1 + 1 == Kmu(s, u) else 0)) if 1 < Kmu(s, u) else acc1
    n2 = DD if 2 < Kmu(s, u) else 0
    m2 = DD if 2 + 1 == Kmu(s, u) else 0
    s2 = sb(s, 2)
    z2 = sb(s, 2 + 1)
    @table(12 * n2, DH)
    def YP2(a: Nat, c: Nat) -> Nat:
        return pack(Y2(a % 12, a // 12, c), Y2(a % 12, a // 12, DH + c))
    @table(n2)
    def RY2(a: Nat) -> Nat:
        return sum(Y2(x, a, c) for x in range(12) for c in range(DD))
    @table(n2, DD)
    def X2(b: Nat, a: Nat) -> Nat:
        return rq(sum(sum(pmul(YP2(a * 12 + x, c), AP((b * 7 + s2) * 12 + x, c)) for c in range(DH)) // 16 for x in range(12)), 12 * DD, RY2(a), RA2(s2, b))
    @table(n2, DH)
    def XP2(a: Nat, c: Nat) -> Nat:
        return pack(X2(a, c), X2(a, DH + c))
    @table(n2)
    def RX2(c: Nat) -> Nat:
        return sum(X2(c, b) for b in range(DD))
    @table(12, n2, DD)
    def Y3(x: Nat, a: Nat, c: Nat) -> Nat:
        return rq(sum(pmul(XP2(c, b), AP((a * 7 + z2) * 12 + x, b)) for b in range(DH)) // 16, DD, RX2(c), RA(z2, x, a))
    @table(m2, DD)
    def Z2(a: Nat, c: Nat) -> Nat:
        return X2(c, a)
    acc3 = (acc2 + sum(Bk(s, u, 2, x, y) * sum(dPX(join(sum(Pn(z2, y, a, c) // 1099511627776 * Y3(x, a, c) for c in range(DD)), sum(Pn(z2, y, a, c) // 1048576 % 1048576 * Y3(x, a, c) for c in range(DD)), sum(Pn(z2, y, a, c) % 1048576 * Y3(x, a, c) for c in range(DD))), RP(z2, y, a), sum(Y3(x, a, c) for c in range(DD))) for a in range(DD)) for x in range(12) for y in range(12))
        + cerr(s, u, 2) + (rest(s, u, 2, sum(rho(s2, a, b) * dXX(join(sum(Z2(b, c) // 1099511627776 * Z2(a, c) for c in range(DD)), sum(Z2(b, c) // 1048576 % 1048576 * Z2(a, c) for c in range(DD)), sum(Z2(b, c) % 1048576 * Z2(a, c) for c in range(DD))), sum(Z2(b, c) + Z2(a, c) for c in range(DD))) for a in range(DD) for b in range(DD))) if 2 + 1 == Kmu(s, u) else 0)) if 2 < Kmu(s, u) else acc2
    n3 = DD if 3 < Kmu(s, u) else 0
    m3 = DD if 3 + 1 == Kmu(s, u) else 0
    s3 = sb(s, 3)
    … (1265 more lines like those above)
        + cerr(s, u, 49) + (rest(s, u, 49, sum(rho(s49, a, b) * dXX(join(sum(Z49(b, c) // 1099511627776 * Z49(a, c) for c in range(DD)), sum(Z49(b, c) // 1048576 % 1048576 * Z49(a, c) for c in range(DD)), sum(Z49(b, c) % 1048576 * Z49(a, c) for c in range(DD))), sum(Z49(b, c) + Z49(a, c) for c in range(DD))) for a in range(DD) for b in range(DD))) if 49 + 1 == Kmu(s, u) else 0)) if 49 < Kmu(s, u) else acc49
    return acc50
@table(7, 144)
def CH(s: Nat, u: Nat) -> Real:
    return chain(s, u)
def base(s: Nat, k: Nat) -> Real:
    return (sum(HT(kp1(s, k), kq1(s, k), 0, 0, a, b) * r1(s, a, b) for a in range(12) for b in range(12)) + res(kp1(s, k), kq1(s, k))
        + sum(Oc(s, u) * sum(Bk(s, u, k, a, b) * r1(sb(s, k + 1), a, b) for a in range(12) for b in range(12)) for u in range(144)))
Ein = sum(sum(base(s, k) for k in range(700 + s)) + sum(CH(s, u) for u in range(144)) for s in range(7))

# Sites of different strips.
@table(201, 101)
def off(p: Nat, q: Nat) -> Real:
    @table(12, 12, 12, 12)
    def h(a: Nat, b: Nat, c: Nat, d: Nat) -> Real:
        return hdir(p, q, a, b, c, d) if b <= a and d <= c else 0
    @table(12, 12, 12, 12)
    def g(a: Nat, b: Nat, c: Nat, d: Nat) -> Real:
        return h(max(a, b), min(a, b), max(c, d), min(c, d)) - hex(p, q, a, b, c, d)
    return sum(0 if 100 <= s + p and s + p < 107 else sum(sum(g(a, b, c, d) * r1(s, c, d) for c in range(12) for d in range(12)) * r1((s + p + 5) % 7, a, b) for a in range(12) for b in range(12)) for s in range(7))
def mom(s: Nat, e: Nat, f: Nat, m: Nat, n: Nat) -> Real:
    return sum(hh(0) ** m * mo(0, e, m, ox(0, a), ox(0, b)) * (hh(1) ** n * mo(1, f, n, ox(1, a), ox(1, b))) * r1(s, a, b) for a in range(12) for b in range(12))
@table(7, 5, 5)
def mm(s: Nat, m: Nat, n: Nat) -> Real:
    return mom(s, 0, 0, m, n)
def kin(s: Nat) -> Real:
    return (mom(s, 1, 0, 0, 0) / hh(0) ** 2 + mom(s, 0, 1, 0, 0) / hh(1) ** 2) / 2
def vv(p: Real, q: Real) -> Real:
    return 1 / (76.18 * sqrt(p * (p + q) + q * q))
def mono(s: Nat, z: Nat, p: Real, q: Real) -> Real:
    return vv(p, q) - ((76.18 * p + 38.09 * q) * (mm(z, 1, 0) - mm(s, 1, 0)) + 38.09 * sqrt(3) * q * (mm(z, 0, 1) - mm(s, 0, 1))) * vv(p, q) ** 3
Enear = Ein + sum(off(p, q) + sum(1e-12 - mono(s, (s + p + 5) % 7, real(p) - 100, -real(q)) for s in range(7)) if 0 < q or p < 100 else 0 for p in range(201) for q in range(101))

# Distant sites.
def yy(s: Nat, z: Nat, m: Nat, n: Nat, k: Nat, l: Nat) -> Real:
    return mm(z, m + k, n + l) + mm(s, m + k, n + l) - mm(z, m, n) * mm(s, k, l) - mm(z, k, l) * mm(s, m, n)
assert all(0 <= upar(i) for i in range(5)) and all(
    yy(s, z, 1, 0, 1, 0) - yy(s, z, 0, 1, 0, 1) / 2 + 1.5 * abs(yy(s, z, 1, 0, 0, 1)) <= upar(1) and yy(s, z, 0, 1, 0, 1) - yy(s, z, 1, 0, 1, 0) / 2 + 1.5 * abs(yy(s, z, 1, 0, 0, 1)) <= upar(1) + upar(2)
    and 4 * (mm(s, 2, 0) + mm(s, 0, 2)) <= upar(1) + upar(3) and 32 * (14 * (mm(s, 2, 0) + mm(s, 0, 2)) + (mm(s, 4, 0) + 2 * mm(s, 2, 2) + mm(s, 0, 4)) / 56) <= upar(4) for s in range(7) for z in range(7))
def far(p: Real, q: Real) -> Real:
    v = vv(p, q)
    return (upar(1) + upar(2) * (4352.5443 * (q * v) ** 2) + (upar(3) if abs(p) < 7 else 0) + upar(4) * v) * v ** 3
NF = qn(2)
NM = qn(3)
assert 2000 <= NF and 100 <= NM and ek(50) <= 0.1
Efar = sum(far(real(p) - NF, real(q) - NF) if (q < NF or (q == NF and p < NF)) and (q + 100 < NF or p + 100 < NF or NF + 100 < p) else 0 for p in range(2 * NF + 1) for q in range(2 * NF + 1))
def lat(n: Nat) -> Real:
    return sum(0 if p == n and q == n else vv(real(p) - n, real(q) - n) for p in range(2 * n + 1) for q in range(2 * n + 1))
Emad = (3 * lat(NM) - lat(3 * NM + 1)) / 4 + 0.0142 / NM
upper = (sum(kin(s) for s in range(7)) + Enear) / 7 + Efar + (upar(1) + upar(2) + upar(3) / 100 + upar(4) / 130000) * (8 / 65 ** 3 / NF) + Emad
assert sum(abs(qw(1, t)) for t in range(nt(1))) <= 0.1 and all(sum(abs(ac(w, 0, a, b, c, d, j, k, l)) for j in range(63) for k in range(5) for l in range(5)) <= 10 for w in range(2) for a in range(4) for b in range(4) for c in range(4) for d in range(4))

# ---------------- Lower bound.  Lengths are in units of the Wigner-Seitz radius RS. ----------------
def lsz(i: Nat) -> Nat: ...
def lpar(i: Nat) -> Real: ...
def al(g: Nat) -> Real: ...           # exponents; profile 0 is a Boys function, the others Gaussians
def fc(f: Nat, g: Nat) -> Real: ...   # radial functions as combinations of profiles
def kf(j: Nat) -> Nat: ...            # kernel j is Dbar^kp D^kq of the radial function kf
def kp(j: Nat) -> Nat: ...
def kq(j: Nat) -> Nat: ...
def uj(u: Nat) -> Nat: ...            # atom u is kernel uj, times kernel uk unless uk = 0
def uk(u: Nat) -> Nat: ...
def cv(x: Nat) -> Nat: ...            # conjugate variable
def dv(x: Nat) -> Nat: ...            # derivative variable
def ex(a: Nat, x: Nat) -> Nat: ...    # exponents of feature a
def cf(a: Nat) -> Nat: ...            # conjugate feature
def so(a: Nat) -> Nat: ...            # angular momentum plus a constant
def kind(r: Nat) -> Nat: ...          # identities and their multipliers
def mult(r: Nat) -> Real: ...
def ta(r: Nat, l: Nat) -> Nat: ...    # term l of identity r: two features, a type and an atom
def tb(r: Nat, l: Nat) -> Nat: ...
def ts(r: Nat, l: Nat) -> Nat: ...
def tu(r: Nat, l: Nat) -> Nat: ...
def tpos(r: Nat, l: Nat) -> Nat: ...  # the terms sorted by matrix entry
def cnt(s: Nat, a: Nat, b: Nat) -> Nat: ...
def fst0(s: Nat, a: Nat, b: Nat) -> Nat: ...
def ir(i: Nat) -> Nat: ...
def il(i: Nat) -> Nat: ...
def mean(a: Nat) -> Real: ...
def rn(i: Nat) -> Real: ...           # nodes in distance and in wave number
def kn(i: Nat) -> Real: ...

ng = lsz(0)
nk = lsz(1)
nu = lsz(2)
nv = lsz(3)
F0 = lsz(4)
F1 = lsz(5)
F2 = lsz(6)
nR = lsz(7)
nrc = lsz(8)
nkc = lsz(9)
fv = lsz(10)
nL = 2 + nv + nv
t1 = lpar(0)
eta = lpar(1)
elow = lpar(2)
smar = lpar(3)
amax = lpar(4)
RS = sqrt(76.18 * 38.09 * sqrt(3) / pi)

assert 0 < ng and 3 <= nv and 0 < F0 and F0 <= F1 and F1 <= F2 and fv < F2 and 0 < t1 and 0 <= eta and eta * t1 <= 0.5 and 0 < smar and al(0) == t1 ** 2 and rn(0) == 0 and kn(0) == 0 and 0 < rn(nrc) and 0 < kn(nkc)
assert all(al(0) <= al(g) for g in range(ng))
assert cv(0) == 0 and cv(1) == 2 and cv(2) == 1 and kp(0) == 0 and kq(0) == 0 and all(0 <= fc(kf(0), g) for g in range(ng))
assert all(cv(x) < nv and cv(cv(x)) == x and ex(0, x) == 0 and ex(fv, x) == (1 if x == 1 else 0) and (x < 3 or (3 <= cv(x) and kf(cv(x)) == kf(x) and kp(cv(x)) == kq(x) and kq(cv(x)) == kp(x))) for x in range(nv))
assert all(cf(a) < F2 and cf(cf(a)) == a and (F0 <= a or cf(a) < F0) and so(a) + so(cf(a)) == 2 * so(0) and all(ex(cf(a), cv(x)) == ex(a, x) for x in range(nv)) for a in range(F2))

def prof(g: Nat, a: Real, k: Nat, s: Real) -> Real:
    return (-a) ** k * (boys(k + 1, a * s) if g == 0 else exp(-(a * s)))
@table(48, 48, 48)
def jc(p: Nat, q: Nat, k: Nat) -> Real:
    return real(2) ** (p + q) * choose(p, k) * choose(q, k) * factorial(k)
def rj(g: Nat, a: Real, p: Nat, q: Nat, r: Real) -> Real:
    return sum(jc(p, q, k) * r ** (q - k) * r ** (p - k) * prof(g, a, p + q - k, r ** 2) for k in range(p + 1))
def rb(g: Nat, a: Real, p: Nat, q: Nat, lo: Real, hi: Real) -> Real:
    return sum(jc(p, q, k) * hi ** (q - k) * hi ** (p - k) * abs(prof(g, a, p + q - k, lo ** 2)) for k in range(p + 1))
def rad(j: Nat, r: Real) -> Real:
    return sum(fc(kf(j), g) * rj(g, al(g), kp(j), kq(j), r) for g in range(ng))
@table(nk)
def rad0(j: Nat) -> Real:
    return rad(j, 0)
@table(nk)
def mass(j: Nat) -> Real:
    return sum(fc(kf(j), g) * (1 / al(g) if kp(j) + kq(j) == 0 else 0) for g in range(ng))

def te(r: Nat, l: Nat, y: Nat) -> Nat:
    return ex(ta(r, l), y) + ex(cf(tb(r, l)), y)
def tj(r: Nat, l: Nat) -> Nat:
    return uj(tu(r, l))
def tk(r: Nat, l: Nat) -> Nat:
    return uk(tu(r, l))
def dl(x: Nat, y: Nat) -> Nat:
    return 1 if y == x else 0
def sh(x: Nat, y: Nat, e: Nat) -> Nat:
    return e + dl(x, y) if x == 0 else e - dl(x, y)
def sg(x: Nat, e: Nat) -> Real:
    return -real(e) if x == 0 else real(e)
def wt(r: Nat, l: Nat) -> Real:
    return (((1 if kind(r) == 0 else real(0)) if l == 0 else 2 if l == 1 else
             sg(l - 2, ex(ta(r, 0), l - 2) if kind(r) == 0 else te(r, 0, l - 2)) if l < 2 + nv else
             sg(l - (2 + nv), ex(cf(tb(r, 0)), l - (2 + nv))) * (-1) ** (kp(l - (2 + nv)) + kq(l - (2 + nv))) if kind(r) == 0 else 0) if kind(r) < 2 else
            1 if l == 0 else -1 if l == 1 else (-rad0(tj(r, 0)) if kind(r) == 2 else -1 if kind(r) == 4 else 0) if l == 2 else 0)
def FS(s: Nat) -> Nat:
    return F2 if s == 2 else F0

assert all(tb(r, l) < F2 for r in range(nR) for l in range(nL))
# 0: integration by parts with a pair field
assert all(kind(r) != 0 or (ts(r, 0) == 1 and ts(r, 1) == 1 and tk(r, 0) == 0 and tk(r, 1) == 0 and tb(r, 1) == tb(r, 0)
    and (kf(tj(r, 0)) == kf(tj(r, 1)) and kp(tj(r, 0)) == kp(tj(r, 1)) + 1 and kq(tj(r, 0)) == kq(tj(r, 1))) and te(r, 0, 1) == 0 and te(r, 0, 2) == 0
    and all(ex(ta(r, 1), y) == ex(ta(r, 0), y) + dl(2, y) for y in range(nv))
    and all(ex(ta(r, 0), x) == 0 or (ts(r, 2 + x) == 1 and tu(r, 2 + x) == tu(r, 1) and tb(r, 2 + x) == tb(r, 0) and 3 <= dv(x) and dv(x) < nv
        and (kf(dv(x)) == kf(x) and kp(dv(x)) == kp(x) + 1 and kq(dv(x)) == kq(x))
        and all(ex(ta(r, 2 + x), y) == sh(x, y, ex(ta(r, 0), y)) + dl(dv(x), y) for y in range(nv))) for x in range(nv))
    and all(ex(cf(tb(r, 0)), x) == 0 or (ts(r, 2 + nv + x) == 1 and tj(r, 2 + nv + x) == tj(r, 1) and ta(r, 2 + nv + x) == ta(r, 0) and tk(r, 2 + nv + x) != 0
        and (kf(tk(r, 2 + nv + x)) == kf(x) and kp(tk(r, 2 + nv + x)) == kp(x) + 1 and kq(tk(r, 2 + nv + x)) == kq(x))
        and all(ex(cf(tb(r, 2 + nv + x)), y) == sh(x, y, ex(cf(tb(r, 0)), y)) for y in range(nv))) for x in range(nv))) for r in range(nR))
# 1: integration by parts with a one-site field
assert all(kind(r) != 1 or (ts(r, 1) == 2 and te(r, 0, 1) == 0 and te(r, 0, 2) == 0
    and all(te(r, 1, y) == te(r, 0, y) + dl(2, y) for y in range(nv))
    and all(te(r, 0, x) == 0 or (ts(r, 2 + x) == 0 and tk(r, 2 + x) == 0
        and (kf(tj(r, 2 + x)) == kf(x) and kp(tj(r, 2 + x)) == kp(x) + 1 and kq(tj(r, 2 + x)) == kq(x))
        and all(te(r, 2 + x, y) == sh(x, y, te(r, 0, y)) for y in range(nv))) for x in range(nv))) for r in range(nR))
# 2: a full double sum is its off-diagonal part plus its diagonal
assert all(kind(r) != 2 or (ts(r, 0) == 3 and ts(r, 1) == 1 and ts(r, 2) == 2 and tj(r, 1) == tj(r, 0) and tk(r, 1) == 0
    and ta(r, 1) == ta(r, 0) and ta(r, 2) == ta(r, 0) and tb(r, 1) == tb(r, 0) and tb(r, 2) == tb(r, 0)) for r in range(nR))
# 3: two factorisations of a monomial
assert all(kind(r) != 3 or ((ts(r, 0) == 0 or ts(r, 0) == 2) and ts(r, 1) == ts(r, 0) and tu(r, 1) == tu(r, 0) and all(te(r, 1, y) == te(r, 0, y) for y in range(nv))) for r in range(nR))
# 4 + x: the definition of variable x
assert all(kind(r) != 4 or (ts(r, 0) == 2 and ts(r, 1) == 0 and ts(r, 2) == 2 and tj(r, 1) == 0 and tk(r, 1) == 0
    and all(te(r, 1, y) == te(r, 0, y) + dl(0, y) for y in range(nv)) and all(te(r, 2, y) == te(r, 0, y) + dl(0, y) for y in range(nv))) for r in range(nR))
assert all(kind(r) < 5 or (ts(r, 0) == 2 and ts(r, 1) == 0 and 3 <= tj(r, 1) and tj(r, 1) < nv and tk(r, 1) == 0
    and all(te(r, 0, y) == te(r, 1, y) + dl(tj(r, 1), y) for y in range(nv))) for r in range(nR))

@table(lsz(11))
def ic(i: Nat) -> Real:
    return mult(ir(i)) * wt(ir(i), il(i))
@table(lsz(11))
def iu(i: Nat) -> Nat:
    return tu(ir(i), il(i))
assert all((ta(r, l) < FS(ts(r, l)) and tb(r, l) < FS(ts(r, l)) and tpos(r, l) < cnt(ts(r, l), ta(r, l), tb(r, l))
    and ir(fst0(ts(r, l), ta(r, l), tb(r, l)) + tpos(r, l)) == r and il(fst0(ts(r, l), ta(r, l), tb(r, l)) + tpos(r, l)) == l) or wt(r, l) == 0 for r in range(nR) for l in range(nL))
def slot(s: Nat, a: Nat, b: Nat, m: Nat, r: Nat, l: Nat) -> Nat:
    return 1 if (r < nR and l < nL and ts(r, l) == s and ta(r, l) == a and tb(r, l) == b and tpos(r, l) == m and tu(r, l) < nu
        and (s == 2 or so(a) + kq(tj(r, l)) + kq(tk(r, l)) == so(b) + kp(tj(r, l)) + kp(tk(r, l)))
        and (s != 3 or (tk(r, l) == 0 and fc(kf(tj(r, l)), 0) == 0 and lsz(12) <= tj(r, l)))) else 0
assert all(slot(s, a, b, m, ir(fst0(s, a, b) + m), il(fst0(s, a, b) + m)) == 1 for s in range(4) for a in range(FS(s)) for b in range(FS(s)) for m in range(cnt(s, a, b)))
assert all(uj(u) < nk and uk(u) < nk for u in range(nu))

# The one-site matrix.
@table(F0, F0)
def H0(a: Nat, b: Nat) -> Real:
    return sum(ic(fst0(3, a, b) + m) * mass(uj(iu(fst0(3, a, b) + m))) for m in range(cnt(3, a, b)))
def S0(a: Nat, b: Nat) -> Real:
    return sum(ic(fst0(2, a, b) + m) for m in range(cnt(2, a, b)))
def lin(a: Nat) -> Real:
    return sum((H0(a, b) + H0(b, a)) * mean(b) for b in range(F0))
cst = sum(H0(a, b) * mean(a) * mean(b) for a in range(F0) for b in range(F0))
@table(F2, F2)
def SM(a: Nat, b: Nat) -> Real:
    return ((S0(a, b) + S0(cf(a), cf(b))) / 2 + ((lin(a) if a < F0 else 0) if b == 0 else 0)
        + (-(cst + elow) if b == 0 and a == 0 else 0) + (1 / (4 * RS) if b == fv and a == fv else 0) + (1 / (4 * RS) if b == cf(fv) and a == cf(fv) else 0))
assert all((a < F1 and b < F1) or SM(a, b) + SM(b, a) == 0 for a in range(F2) for b in range(F2))
assert psd(F1, lambda a, b: SM(a, b) - (smar if a == b else 0))

# A model is eight coefficients of a polynomial on [0, 1], and then an error bound.
def sm(c: Real, n: Nat) -> Real:
    return abs(c) if n == 8 else c
def tay(g: Nat, a: Real, p: Nat, q: Nat, lo: Real, hi: Real, n: Nat) -> Real:
    return sum(choose(n, i) * (rb(g, a, p + i, q + (n - i), lo, hi) if n == 8 else rj(g, a, p + i, q + (n - i), lo)) for i in range(n + 1)) * ((hi - lo) / 2) ** n / factorial(n)
@table(9, 9)
def bern(m: Nat, n: Nat) -> Real:
    return (1 if n == 8 else real(0)) if m == 8 else 0 if n == 8 else choose(m, n) / choose(7, n)
mR = boys(1, al(0) * rn(nrc) ** 2)
def tail(g: Nat, p: Nat, q: Nat, n: Nat) -> Real:
    return ((1 if n == 0 else real(0)) if g == 0 and p + q == 0 else
        (sum(jc(p, q, k) * (factorial(p + q - k + 1) / rn(nrc) ** (p + q)) for k in range(p + 1)) if g == 0 else rb(g, al(g), p, q, rn(nrc), rn(nrc)) / mR) if n == 8 else 0)
assert all(g == 0 or kp(j) + kq(j) <= 2 * (al(g) - al(0)) * rn(nrc) ** 2 for j in range(nk) for g in range(ng))
def pmod(i: Nat, g: Nat, p: Nat, q: Nat, n: Nat) -> Real:
    return tail(g, p, q, n) if i == nrc else tay(g, al(g), p, q, rn(i), rn(i + 1), n)
@table(nrc + 1, nk, 9)
def KM(i: Nat, j: Nat, n: Nat) -> Real:
    return sum(0 if fc(kf(j), g) == 0 else sm(fc(kf(j), g), n) * pmod(i, g, kp(j), kq(j), n) for g in range(ng))
def KM2(i: Nat, j: Nat, n: Nat) -> Real:
    return (mR * sum(abs(KM(i, j, k)) for k in range(9)) if n == 8 else 0) if i == nrc else KM(i, j, n)
@table(nrc + 1, nu, 9)
def UM(i: Nat, u: Nat, n: Nat) -> Real:
    return (KM(i, uj(u), n) if uk(u) == 0 else
        sum(abs(KM(i, uj(u), k) * KM2(i, uk(u), 8 - l)) for k in range(9) for l in range(k + 1)) if n == 8 else
        sum(KM(i, uj(u), k) * KM2(i, uk(u), n - k) for k in range(n + 1)))
@table(nrc + 1, 9, nu)
def UB(i: Nat, m: Nat, u: Nat) -> Real:
    return sum(bern(m, n) * UM(i, u, n) for n in range(9))
def tang(lo: Real, hi: Real, n: Nat) -> Real:
    c = max((lo + hi) / 2, 0.001)
    B = 2 / sqrt(pi) * t1 * exp(-(t1 * c) ** 2)
    A = 1 - erf(t1 * c) + B * c
    return A * (2 * c - lo) / c ** 2 - B if n == 0 else -A * (hi - lo) / c ** 2 if n == 1 else 0
def EM(i: Nat, n: Nat) -> Real:
    return (tang(rn(i), rn(i + 1), n) if i != nrc and i < lsz(13) else 0) + sm(eta * al(0), n) * pmod(i, 0, 0, 0, n)
def gaP(i: Nat, s: Nat, a: Nat, b: Nat, n: Nat) -> Real:
    return sum(sm(ic(fst0(s, a, b) + m), n) * UB(i, n, iu(fst0(s, a, b) + m)) for m in range(cnt(s, a, b)))
def PM0(i: Nat, s: Nat, a: Nat, b: Nat, n: Nat) -> Real:
    return gaP(i, 0, a, b, n) + sm((-1) ** (s + so(b) + so(0)), n) * gaP(i, 1, a, b, n)
def PM(i: Nat, s: Nat, a: Nat, b: Nat, m: Nat) -> Real:
    return PM0(i, s, a, b, m) + PM0(i, s, cf(a), cf(b), m) + (sum(bern(m, n) * (EM(i, n) if s == 0 else lpar(5) if n == 0 else 0) for n in range(9)) if b == 0 and a == 0 else 0)
@table(nrc + 1, 2, F0)
def PD(i: Nat, s: Nat, a: Nat) -> Real:
    return sum(PM(i, s, a, b, 8) + PM(i, s, b, a, 8) for b in range(F0)) / 2
assert all(psd(F0, lambda a, b: PM(i, s, a, b, m) - (PD(i, s, a) if a == b else 0)) for i in range(nrc + 1) for s in range(2) for m in range(8))

# The Fourier transform of the kernel matrix.
assert all(j < lsz(12) or fc(kf(j), g) == 0 or (kp(j) + kq(j) == 0 and al(g) == amax) or kp(j) + kq(j) <= 2 * (1 / (4 * al(g)) - 1 / (4 * amax)) * kn(nkc) ** 2 for j in range(nk) for g in range(ng))
assert all(0 <= rn(i) for i in range(nrc)) and all(0 <= kn(i) for i in range(nkc))
def fmod(i: Nat, a: Real, q: Nat, n: Nat) -> Real:
    return (rb(1, a, 0, q, kn(nkc), kn(nkc)) if n == 8 else 0) if i == nkc else tay(1, a, 0, q, kn(i), kn(i + 1), n)
@table(nkc + 1, nk, 9)
def QM(i: Nat, j: Nat, n: Nat) -> Real:
    return sum(0 if fc(kf(j), g) == 0 else sm(fc(kf(j), g), n) * (sm((-1) ** kp(j) * (-2 * al(g)) ** (kp(j) + kq(j)) / al(g), n) *
        ((exp(-(1 / (4 * amax) * kn(nkc) ** 2)) if n == 0 else 0) if i == nkc and kp(j) + kq(j) == 0 and al(g) == amax else fmod(i, 1 / (4 * al(g)), kp(j) + kq(j), n))) for g in range(ng))
@table(nkc + 1, 9, nk)
def QB(i: Nat, m: Nat, j: Nat) -> Real:
    return sum(bern(m, n) * QM(i, j, n) for n in range(9))
def FM(i: Nat, a: Nat, b: Nat, n: Nat) -> Real:
    return sum(sm(ic(fst0(3, a, b) + m), n) * QB(i, n, uj(iu(fst0(3, a, b) + m))) for m in range(cnt(3, a, b)))
@table(nkc + 1, F0)
def FD(i: Nat, a: Nat) -> Real:
    return sum(FM(i, a, b, 8) + FM(i, b, a, 8) for b in range(F0)) / 2
assert all(psd(F0, lambda a, b: FM(i, a, b, m) - (FD(i, a) if a == b else 0)) for i in range(nkc + 1) for m in range(8))
lower = (elow - ((t1 + 1 / t1) / sqrt(pi) + eta / 2)) / RS

assert -0.024814036 < show(lower) and show(upper) < -0.02429313
```

The certificate's arrays, by value or by size: DDat = 192; ox = [[0, 0, 1, 0, 1, 2, 0, 1, 2, 3, 1, 2], [0, 1, 0, 2, 1, 0, 3, 2, 1, 0, 3, 2]]; nt = [336, 29]; qn = [425499, 25381, 6000, 4000]; Aq: 7 × 12 × 192 × 192; Gq: 7 × 192 × 192; Gc: 7 × 192; rq0: 7 × 192 × 192; On: 7 × 144 × 12 × 12; Kmu: 7 × 144; oraw: 2 × 5 × 30; qt: 2 × 400; qw: 2 × 400; Ob: 144 × 12 × 12; Od: 144 × 12 × 12; Oc: 7 × 144; upar = [3.5318325111772214e-06, 174.38065628660297, 40.499116817059615, 1317.1846362267145, 322187.7501508082]; al: 19; fc: 22 × 19; kf: 263; kp: 263; kq: 263; uj: 1254; uk: 1254; cv = [0, 2, 1, 9, 10, 12, 13, 18, 20, 3, 4, 11, 5, 6, 14, 15, 16, 17, 7, 19, 8]; dv = [8, 8, 8, 5, 6, 0, 0, 0, 3, 10, 14, 4, 13, 0, 0, 0, 0, 7, 19, 0, 11]; ex: 315 × 21; cf: 315; so: 315; kind: 42312; mult: 42312; ts: 42312 × 44; ta: 42312 × 44; tb: 42312 × 44; tu: 42312 × 44; tpos: 42312 × 44; cnt: 4 × 315 × 315; fst0: 4 × 315 × 315; ir: 106849; il: 106849; mean: 90; lsz = [19, 263, 1254, 21, 90, 112, 315, 42312, 4030, 918, 91, 106849, 34, 3546]; lpar = [0.046875, 0.0001, 11.070044873848495, 1.9670270192538323e-11, 2.08, 1e+20]; rn: 4031; kn: 919.

The calls to `show` printed:

```text
[-0.02481403558092101901282559 +/- 1.25e-27]
[-0.02429313154067860838019620 +/- 5.27e-12]
```

## Proof

Comments that start with `-->` or `/->` are Lean's own output: what is new in the first goal and its hypotheses before the next tactic, apart from very long entries. In them, … is a subterm that hasn't changed since that goal or hypothesis was last shown.

```lean
/-! ## The numerical facts for the lower bound -/
structure LF : Prop where
  h0 : (((0 : ℕ) < Numerics.«ng») ∧ (((3 : ℕ) ≤ Numerics.«nv») ∧ (((0 : ℕ) < Numerics.«F0») ∧ ((Numerics.«F0» ≤ Numerics.«F1») ∧ ((Numerics.«F1» ≤ Numerics.«F2») ∧ ((Numerics.«fv» < Numerics.«F2») ∧ (((0 : ℝ) < Numerics.«t1») ∧ (((0 : ℝ) ≤ Numerics.«eta») ∧ … (the rest restates the numerics in Lean)

/-! ## The numerical facts for the upper bound -/
structure UF : Prop where
  h0 : (∀ «a» : ℕ, «a» < (4 : ℕ) → (∀ «b» : ℕ, «b» < (4 : ℕ) → ((∑ «p» ∈ Finset.range (30 : ℕ), (∑ «q» ∈ Finset.range (30 : ℕ), (((Numerics.«oraw» (0 : ℕ) «a» «p») * (Numerics.«oraw» (0 : ℕ) «b» «q»)) * ((30 : ℝ) * (∑ «c» ∈ Finset.range (32 : ℕ), (∑ «l» ∈ Finset.range (3 : … (the rest restates the numerics in Lean)

/-! ## Derivatives of radial functions; Fourier positivity -/
noncomputable section
open MeasureTheory Finset Numerics ComplexConjugate
namespace Lo

lemma boys_d (n : ℕ) (x : ℝ) : HasDerivAt (boys n) (-boys (n+1) x) x := …  -- left out, as it's proved elsewhere

lemma boys_pos (n x) : 0 < boys n x :=
  intervalIntegral.intervalIntegral_pos_of_pos_on (Continuous.intervalIntegrable (by fun_prop) _ _)
    (fun t ht => by have := ht.1; positivity) one_pos

lemma boys_anti (n) : Antitone (boys n) :=
  antitone_of_hasDerivAt_nonpos (boys_d n) fun x => by simpa using (boys_pos _ _).le

lemma boys_ge (n) {x y : ℝ} (h : x ≤ y) : Real.exp (x-y) * boys n x ≤ boys n y := by
  unfold boys
  rw [← intervalIntegral.integral_const_mul]
  --> ⊢ ∫ (x_1 : ℝ) in 0..1, Real.exp (x - y) * (x_1 ^ (2 * n) * Real.exp (-x * x_1 ^ 2)) ≤ …
  refine intervalIntegral.integral_mono_on zero_le_one (Continuous.intervalIntegrable (by fun_prop) _ _)
    (Continuous.intervalIntegrable (by fun_prop) _ _) fun t ⟨h0, h1⟩ => ?_
  --> t : ℝ;  x✝ : t ∈ Set.Icc 0 1;  h0 : 0 ≤ t;  h1 : t ≤ 1
  --> ⊢ Real.exp (x - y) * (t ^ (2 * n) * Real.exp (-x * t ^ 2)) ≤ t ^ (2 * n) * Real.exp (-y * t ^ 2)
  rw [mul_left_comm, ← Real.exp_add]
  --> ⊢ t ^ (2 * n) * Real.exp (x - y + -x * t ^ 2) ≤ t ^ (2 * n) * Real.exp (-y * t ^ 2)
  have : t^2 ≤ 1 := by nlinarith
  gcongr; /-> ⊢ x - y + -x * t ^ 2 ≤ -y * t ^ 2 -/ nlinarith

lemma boys_succ (n : ℕ) (x) : x * boys (n+1) x ≤ (n+1) * boys n x := by
  have := intervalIntegral.integral_eq_sub_of_hasDerivAt (a := 0) (b := 1)
    (f := fun t => t^(2*n+1) * Real.exp (-x*t^2))
    (f' := fun t => (2*n+1) * (t^(2*n) * Real.exp (-x*t^2)) - 2*x*(t^(2*(n+1)) * Real.exp (-x*t^2)))
    (fun t _ => ((hasDerivAt_pow _ t).mul ((hasDerivAt_pow 2 t).const_mul (-x)).exp).congr_deriv (by simp; /-> t : ℝ;  x✝ : t ∈ Set.uIcc 0 1  ⊢ (2 * ↑n + 1) * t ^ (2 * n) * Real.exp (-(x * t ^ 2)) + -(t ^ (2 * n + 1) * (Real.exp (-(x * t ^ 2)) * (x * (2 * t)))) = (2 * ↑n + 1) * (t ^ (2 * n) * Real.exp (-(x * t ^ 2))) - 2 * x * (t ^ (2 * (n + 1)) * Real.exp (-(x * t ^ 2))) -/ ring))
    (Continuous.intervalIntegrable (by fun_prop) _ _)
  --> this : ∫ (y : ℝ) in 0..1, (2 * ↑n + 1) * (y ^ (2 * n) * Real.exp (-x * y ^ 2)) - 2 * x * (y ^ (2 * (n + 1)) * Real.exp (-x * y ^ 2)) = 1 ^ (2 * n + 1) * Real.exp (-x * 1 ^ 2) - 0 ^ (2 * n + 1) * Real.exp (-x * 0 ^ 2)
  rw [intervalIntegral.integral_sub (Continuous.intervalIntegrable (by fun_prop) _ _) (Continuous.intervalIntegrable (by fun_prop) _ _),
    intervalIntegral.integral_const_mul, intervalIntegral.integral_const_mul, ← boys, ← boys] at this
  --> this : (2 * ↑n + 1) * boys n x - 2 * x * boys (n + 1) x = …
  simp at this
  --> this : (2 * ↑n + 1) * boys n x - 2 * x * boys (n + 1) x = Real.exp (-x)
  nlinarith [Real.exp_pos (-x), boys_pos n x]

lemma boys_pow (k : ℕ) {x : ℝ} (h : 0 ≤ x) : x^k * boys (k+1) x ≤ (k+1).factorial * boys 1 x := by
  induction k with
  --> ⊢ x ^ 0 * boys (0 + 1) x ≤ ↑(0 + 1).factorial * boys 1 x
  | zero => simp
  | succ k ih =>
    --> ih : x ^ k * boys (k + 1) x ≤ ↑(k + 1).factorial * boys 1 x
    --> ⊢ x ^ (k + 1) * boys (k + 1 + 1) x ≤ ↑(k + 1 + 1).factorial * boys 1 x
    have h1 := mul_le_mul_of_nonneg_left (boys_succ (k+1) x) (pow_nonneg h k)
    --> h1 : x ^ k * (x * boys (k + 1 + 1) x) ≤ x ^ k * ((↑(k + 1) + 1) * boys (k + 1) x)
    have h2 := mul_le_mul_of_nonneg_left ih (by positivity : (0:ℝ) ≤ k+1+1)
    --> h2 : (↑k + 1 + 1) * (x ^ k * boys (k + 1) x) ≤ (↑k + 1 + 1) * (↑(k + 1).factorial * boys 1 x)
    rw [Nat.factorial_succ, pow_succ]; push_cast at *; /-> h1 : x ^ k * (x * boys (k + 1 + 1) x) ≤ x ^ k * ((↑k + 1 + 1) * boys (k + 1) x)  ⊢ x ^ k * x * boys (k + 1 + 1) x ≤ (↑k + 1 + 1) * ↑(k + 1).factorial * boys 1 x -/ linarith

lemma prof_d (g a k s) : HasDerivAt (prof g a k) (prof g a (k+1) s) s := by
  unfold prof
  --> ⊢ HasDerivAt (fun s => (-a) ^ k * if g = 0 then boys (k + 1) (a * s) else Real.exp (-(a * s))) ((-a) ^ (k + 1) * if g = 0 then boys (k + 1 + 1) (a * s) else Real.exp (-(a * s))) s
  have := (hasDerivAt_id' s).const_mul a
  --> this : HasDerivAt (fun y => a * y) (a * 1) s
  split_ifs
  --> h✝ : g = 0
  --> ⊢ HasDerivAt (fun s => (-a) ^ k * boys (k + 1) (a * s)) ((-a) ^ (k + 1) * boys (k + 1 + 1) (a * s)) s
  · exact (((boys_d _ _).comp s this).const_mul _).congr_deriv (by ring)
  --> h✝ : ¬g = 0
  --> ⊢ HasDerivAt (fun s => (-a) ^ k * Real.exp (-(a * s))) ((-a) ^ (k + 1) * Real.exp (-(a * s))) s
  · exact (this.fun_neg.exp.const_mul _).congr_deriv (by ring)

@[fun_prop] lemma prof_c (g a k) : Continuous (prof g a k) :=
  continuous_iff_continuousAt.2 fun s => (prof_d g a k s).continuousAt

def jt (g : ℕ) (a : ℝ) (p q k : ℕ) (z : ℂ) : ℂ := jc p q k * z^(q-k) * conj z^(p-k) * prof g a (p+q-k) (‖z‖^2)
def jet (g : ℕ) (a : ℝ) (p q : ℕ) (z : ℂ) : ℂ := ∑ k ∈ range (p+1), jt g a p q k z

@[fun_prop] lemma jet_c (g a p q) : Continuous (jet g a p q) := by unfold jet jt; /-> ⊢ Continuous fun z => ∑ k ∈ range (p + 1), ↑(jc p q k) * z ^ (q - k) * (starRingEnd ℂ) z ^ (p - k) * ↑(prof g a (p + q - k) (‖z‖ ^ 2)) -/ fun_prop

lemma jc_z {p q k} (h : p < k ∨ q < k) : jc p q k = 0 := by
  rcases h with h | h <;> simp [jc, Nat.choose_eq_zero_of_lt h]
lemma jc_nn (p q k) : 0 ≤ jc p q k := by unfold jc; /-> ⊢ 0 ≤ 2 ^ (p + q) * ↑(p.choose k) * ↑(q.choose k) * ↑k.factorial -/ positivity
lemma jc_s (p q k) : jc p q k = jc q p k := by unfold jc; /-> ⊢ 2 ^ (p + q) * ↑(p.choose k) * ↑(q.choose k) * ↑k.factorial = 2 ^ (q + p) * ↑(q.choose k) * ↑(p.choose k) * ↑k.factorial -/ ring

lemma jet_ext (g a p q z) {n} (h : p < n) : jet g a p q z = ∑ k ∈ range n, jt g a p q k z :=
  sum_subset (range_mono h) fun k _ hk => by simp [jt, jc_z (.inl (by simpa using hk : p < k))]

lemma jet_conj (g a p q z) : conj (jet g a p q z) = jet g a q p z := by
  rw [jet_ext (n := p+q+1) _ _ _ _ _ (by omega), jet_ext (n := p+q+1) _ _ _ _ _ (by omega), map_sum]
  --> ⊢ ∑ x ∈ range (p + q + 1), (starRingEnd ℂ) (jt g a p q x z) = ∑ k ∈ range (p + q + 1), jt g a q p k z
  refine sum_congr rfl fun k _ => ?_
  --> k : ℕ;  x✝ : k ∈ range (p + q + 1)  ⊢ (starRingEnd ℂ) (jt g a p q k z) = jt g a q p k z
  simp [jt, jc_s p q, add_comm p q, -mul_eq_mul_right_iff]; /-> ⊢ ↑(jc q p k) * (starRingEnd ℂ) z ^ (q - k) * z ^ (p - k) * ↑(prof g a (q + p - k) (‖z‖ ^ 2)) = ↑(jc q p k) * z ^ (p - k) * (starRingEnd ℂ) z ^ (q - k) * ↑(prof g a (q + p - k) (‖z‖ ^ 2)) -/ ring

lemma jet_rec (g a p q z) {n} (h : p < n) : jet g a (p+1) q z = ∑ k ∈ range n, 2 * jc p q k * conj z^(p-k) *
    ((q-k : ℕ) * z^(q-k-1) * prof g a (p+q-k) (‖z‖^2) + z^(q-k) * conj z * prof g a (p+q-k+1) (‖z‖^2)) := by
  set B : ℕ → ℂ := fun k => 2 * jc p q k * z^(q-k) * conj z^(p+1-k) * prof g a (p+1+q-k) (‖z‖^2) with hB
  have h1 : jet g a (p+1) q z - ∑ k ∈ range (n+1), B k = ∑ k ∈ range n, (jt g a (p+1) q (k+1) z - B (k+1)) := by
    rw [jet_ext (n := n+1) _ _ _ _ _ (by omega), ← sum_sub_distrib, sum_range_succ', add_eq_left]
    --> ⊢ jt g a (p + 1) q 0 z - B 0 = 0
    simp [hB, jt, jc]; /-> ⊢ 2 ^ (p + 1 + q) * z ^ q * (starRingEnd ℂ) z ^ (p + 1) * ↑(prof g a (p + 1 + q) (‖z‖ ^ 2)) - 2 * 2 ^ (p + q) * z ^ q * (starRingEnd ℂ) z ^ (p + 1) * ↑(prof g a (p + 1 + q) (‖z‖ ^ 2)) = 0 -/ ring
  rw [sum_range_succ, show B n = 0 by simp [hB, jc_z (.inl h)], add_zero, sub_eq_iff_eq_add, ← sum_add_distrib] at h1
  --> h1 : jet g a (p + 1) q z = ∑ x ∈ range n, (jt g a (p + 1) q (x + 1) z - B (x + 1) + B x)
  rw [h1]
  --> ⊢ ∑ x ∈ range n, (jt g a (p + 1) q (x + 1) z - B (x + 1) + B x) = …
  refine sum_congr rfl fun k _ => ?_
  --> k : ℕ;  x✝ : k ∈ range n  ⊢ jt g a (p + 1) q (k + 1) z - B (k + 1) + B k = …
  rw [mul_add]
  --> ⊢ … = … * (↑(q - k) * z ^ (q - k - 1) * ↑(prof g a (p + q - k) (‖z‖ ^ 2))) + 2 * ↑(jc p q k) * (starRingEnd ℂ) z ^ (p - k) * (z ^ (q - k) * (starRingEnd ℂ) z * …)
  congr 1
  --> ⊢ jt g a (p + 1) q (k + 1) z - B (k + 1) = 2 * ↑(jc p q k) * (starRingEnd ℂ) z ^ (p - k) * (↑(q - k) * z ^ (q - k - 1) * ↑(prof g a (p + q - k) (‖z‖ ^ 2)))
  · have : (q.choose (k+1) : ℂ) * (k+1) = q.choose k * (q-k : ℕ) := by exact_mod_cast Nat.choose_succ_right_eq q k
    simp only [hB, jt, jc, Nat.choose_succ_succ' p, Nat.factorial_succ, show p+1+q-(k+1) = p+q-k by omega, Nat.add_sub_add_right, Nat.sub_sub]
    push_cast
    linear_combination (2^(p+1+q) * p.choose k * k.factorial * z^(q-(k+1)) * conj z^(p-k) * prof g a (p+q-k) (‖z‖^2)) * this
  --> ⊢ B k = 2 * ↑(jc p q k) * (starRingEnd ℂ) z ^ (p - k) * (z ^ (q - k) * (starRingEnd ℂ) z * ↑(prof g a (p + q - k + 1) (‖z‖ ^ 2)))
  · by_cases hk : p < k
    --> hk : p < k
    · simp [hB, jc_z (.inl hk)]
    --> hk : ¬p < k
    simp only [hB, show p+1+q-k = p+q-k+1 by omega, show p+1-k = p-k+1 by omega]; /-> ⊢ 2 * ↑(jc p q k) * z ^ (q - k) * (starRingEnd ℂ) z ^ (p - k + 1) * … = 2 * ↑(jc p q k) * (starRingEnd ℂ) z ^ (p - k) * (z ^ (q - k) * (starRingEnd ℂ) z * ↑(prof g a (p + q - k + 1) (‖z‖ ^ 2))) -/ ring

lemma jet_d (g a p q) {γ : ℝ → ℂ} {h s} (H : HasDerivAt γ h s) :
    HasDerivAt (fun s => jet g a p q (γ s)) ((jet g a (p+1) q (γ s) * h + jet g a p (q+1) (γ s) * conj h)/2) s := by
  rw [← jet_conj g a (q+1), jet_rec (n := p+q+1) _ _ _ _ _ (by omega), jet_rec (n := p+q+1) _ _ _ _ _ (by omega),
    map_sum, sum_mul, sum_mul, ← sum_add_distrib, sum_div]
  simp only [jet_ext (n := p+q+1) g a p q _ (by omega)]
  refine HasDerivAt.fun_sum fun k _ => ?_
  --> k : ℕ;  x✝ : k ∈ range (p + q + 1)  ⊢ (long)
  have h2 : HasDerivAt (fun s => conj (γ s)) (conj h) s := H.star
  refine ((((H.fun_pow (q-k)).const_mul (jc p q k : ℂ)).fun_mul (h2.fun_pow (p-k))).fun_mul
    ((prof_d g a (p+q-k) _).comp s H.norm_sq).ofReal_comp).congr_deriv ?_
  simp only [Complex.inner, Complex.ofReal_mul, Complex.re_eq_add_conj, map_mul, map_add, map_pow, Complex.conj_conj,
    Complex.conj_ofReal, map_natCast, map_ofNat, jc_s q p, add_comm q p, Function.comp, Complex.ofReal_ofNat]
  ring

lemma line_d (z h : ℂ) (s : ℝ) : HasDerivAt (fun s : ℝ => z + s * h) h s := by
  simpa using ((hasDerivAt_id s).ofReal_comp.mul_const h).const_add z

lemma jet_rot (g a p q z) {e : ℂ} (he : ‖e‖ = 1) : jet g a p q (e*z) = e^q * conj e^p * jet g a p q z := by
  unfold jet; rw [mul_sum]
  --> ⊢ ∑ k ∈ range (p + 1), jt g a p q k (e * z) = ∑ i ∈ range (p + 1), e ^ q * (starRingEnd ℂ) e ^ p * jt g a p q i z
  refine sum_congr rfl fun k _ => ?_
  --> k : ℕ;  x✝ : k ∈ range (p + 1)
  --> ⊢ jt g a p q k (e * z) = e ^ q * (starRingEnd ℂ) e ^ p * jt g a p q k z
  by_cases h : p < k ∨ q < k
  --> h : p < k ∨ q < k
  · simp [jt, jc_z h]
  --> h : ¬(p < k ∨ q < k)
  obtain ⟨p, rfl⟩ := Nat.exists_eq_add_of_le (by omega : k ≤ p)
  --> x✝ : k ∈ range (k + p + 1);  h : ¬(k + p < k ∨ q < k)
  --> ⊢ jt g a (k + p) q k (e * z) = e ^ q * (starRingEnd ℂ) e ^ (k + p) * jt g a (k + p) q k z
  obtain ⟨q, rfl⟩ := Nat.exists_eq_add_of_le (by omega : k ≤ q)
  --> h : ¬(k + p < k ∨ k + q < k)
  --> ⊢ jt g a (k + p) (k + q) k (e * z) = e ^ (k + q) * (starRingEnd ℂ) e ^ (k + p) * jt g a (k + p) (k + q) k z
  have : e ≠ 0 := by rintro rfl; /-> he : ‖0‖ = 1  ⊢ False -/ simp at he
  simp only [jt, Nat.add_sub_cancel_left, norm_mul, he, one_mul, map_mul, ← Complex.inv_eq_conj he, mul_pow, pow_add, inv_pow]
  --> ⊢ ↑(jc (k + p) (k + q) k) * (e ^ q * z ^ q) * ((e ^ p)⁻¹ * (starRingEnd ℂ) z ^ p) * ↑(prof g a (k + p + (k + q) - k) (‖z‖ ^ 2)) = e ^ k * e ^ q * ((e ^ k)⁻¹ * (e ^ p)⁻¹) * (↑(jc (k + p) (k + q) k) * z ^ q * (starRingEnd ℂ) z ^ p * ↑(prof g a (k + p + (k + q) - k) (‖z‖ ^ 2)))
  field_simp

lemma jet_re (g a p q) (r : ℝ) : jet g a p q r = rj g a p q r := by simp [jet, jt, rj]

lemma rj_d (g a p q r) : HasDerivAt (rj g a p q) ((rj g a (p+1) q r + rj g a p (q+1) r)/2) r := by
  have := Complex.reCLM.hasFDerivAt.comp_hasDerivAt r (jet_d g a p q (hasDerivAt_id r).ofReal_comp)
  --> this : HasDerivAt (⇑Complex.reCLM ∘ fun s => jet g a p q ↑(id s)) (Complex.reCLM ((jet g a (p + 1) q ↑(id r) * ↑1 + jet g a p (q + 1) ↑(id r) * (starRingEnd ℂ) ↑1) / 2)) r
  simpa [jet_re, Function.comp_def] using this

def G (a : ℝ) (z : ℂ) : ℝ := Real.exp (-(a * ‖z‖^2))
lemma G_pos (a z) : 0 < G a z := Real.exp_pos _
lemma G_le {a} (h : 0 ≤ a) (z) : G a z ≤ 1 := by simp [G]; /-> ⊢ 0 ≤ a * ‖z‖ ^ 2 -/ positivity
@[fun_prop] lemma G_c {X} [TopologicalSpace X] {a : X → ℝ} {z : X → ℂ} (h : Continuous a) (k : Continuous z) :
  Continuous fun x => G (a x) (z x) := by unfold G; /-> ⊢ Continuous fun x => Real.exp (-(a x * ‖z x‖ ^ 2)) -/ fun_prop
lemma G_int {a} (h : 0 < a) : ∫ z, G a z = Real.pi / a := by
  simpa [G] using GaussianFourier.integral_rexp_neg_mul_sq_norm (V := ℂ) h
lemma G_i {a} (h : 0 < a) : Integrable (G a) := .of_integral_ne_zero (by rw [G_int h]; /-> ⊢ Real.pi / a ≠ 0 -/ positivity)

lemma pow_G {a} (h : 0 < a) (n : ℕ) : ∃ C, ∀ z, ‖z‖^n * G a z ≤ C * G (a/2) z := by
  refine ⟨n.factorial * Real.exp (1/(2*a)), fun z => ?_⟩
  --> z : ℂ  ⊢ ‖z‖ ^ n * G a z ≤ ↑n.factorial * Real.exp (1 / (2 * a)) * G (a / 2) z
  have := Real.pow_div_factorial_le_exp _ (norm_nonneg z) n
  --> this : ‖z‖ ^ n / ↑n.factorial ≤ Real.exp ‖z‖
  rw [div_le_iff₀' (by positivity)] at this
  --> this : ‖z‖ ^ n ≤ ↑n.factorial * Real.exp ‖z‖
  unfold G
  --> ⊢ ‖z‖ ^ n * Real.exp (-(a * ‖z‖ ^ 2)) ≤ ↑n.factorial * Real.exp (1 / (2 * a)) * Real.exp (-(a / 2 * ‖z‖ ^ 2))
  grw [this]
  --> ⊢ ↑n.factorial * Real.exp ‖z‖ * Real.exp (-(a * ‖z‖ ^ 2)) ≤ …
  rw [mul_assoc, mul_assoc, ← Real.exp_add, ← Real.exp_add]
  --> ⊢ ↑n.factorial * Real.exp (‖z‖ + -(a * ‖z‖ ^ 2)) ≤ ↑n.factorial * Real.exp (1 / (2 * a) + -(a / 2 * ‖z‖ ^ 2))
  gcongr _ * Real.exp ?_
  --> ⊢ ‖z‖ + -(a * ‖z‖ ^ 2) ≤ 1 / (2 * a) + -(a / 2 * ‖z‖ ^ 2)
  field_simp; /-> ⊢ ‖z‖ * a * (1 + -(‖z‖ * a)) * 2 ≤ 1 + -(‖z‖ ^ 2 * a ^ 2) -/ nlinarith [sq_nonneg (a*‖z‖-1)]

lemma jet_G {g a} (hg : g ≠ 0) (h : 0 < a) (p q) : ∃ C, ∀ z, ‖jet g a p q z‖ ≤ C * G (a/2) z := by
  choose C hC using pow_G h
  --> C : ℕ → ℝ;  hC : ∀ (n : ℕ) (z : ℂ), ‖z‖ ^ n * G a z ≤ C n * G (a / 2) z
  refine ⟨∑ k ∈ range (p+1), |jc p q k| * |a|^(p+q-k) * C (q-k+(p-k)), fun z => ?_⟩
  --> z : ℂ
  --> ⊢ ‖jet g a p q z‖ ≤ (∑ k ∈ range (p + 1), |jc p q k| * |a| ^ (p + q - k) * C (q - k + (p - k))) * G (a / 2) z
  rw [sum_mul]
  --> ⊢ ‖jet g a p q z‖ ≤ ∑ i ∈ range (p + 1), |jc p q i| * |a| ^ (p + q - i) * C (q - i + (p - i)) * G (a / 2) z
  refine norm_sum_le_of_le _ fun k _ => ?_
  --> k : ℕ;  x✝ : k ∈ range (p + 1)
  --> ⊢ ‖jt g a p q k z‖ ≤ |jc p q k| * |a| ^ (p + q - k) * C (q - k + (p - k)) * G (a / 2) z
  grw [mul_assoc, ← hC]
  --> ⊢ ‖jt g a p q k z‖ ≤ |jc p q k| * |a| ^ (p + q - k) * (‖z‖ ^ (q - k + (p - k)) * G a z)
  simp only [jt, norm_mul, norm_pow, Complex.norm_real, Complex.norm_conj]
  --> ⊢ ‖jc p q k‖ * ‖z‖ ^ (q - k) * ‖z‖ ^ (p - k) * ‖prof g a (p + q - k) (‖z‖ ^ 2)‖ ≤ …
  simp [prof, hg, G]; apply le_of_eq; /-> ⊢ |jc p q k| * ‖z‖ ^ (q - k) * ‖z‖ ^ (p - k) * (|a| ^ (p + q - k) * Real.exp (-(a * ‖z‖ ^ 2))) = |jc p q k| * |a| ^ (p + q - k) * (‖z‖ ^ (q - k + (p - k)) * Real.exp (-(a * ‖z‖ ^ 2))) -/ ring

lemma jet_i {g a} (hg : g ≠ 0) (h : 0 < a) (p q) : Integrable (jet g a p q) := by
  obtain ⟨C, hC⟩ := jet_G hg h p q
  --> C : ℝ;  hC : ∀ (z : ℂ), ‖jet g a p q z‖ ≤ C * G (a / 2) z
  exact ((G_i (half_pos h)).const_mul C).mono' (by fun_prop) (.of_forall hC)

lemma jet00 {g} (hg : g ≠ 0) (a z) : jet g a 0 0 z = G a z := by simp [jet, jt, jc, prof, hg, G]

lemma wirt {a b c d : ℂ} (H : ∀ h, (a*h + b*conj h)/2 = (c*h + d*conj h)/2) : a = c ∧ b = d := by
  have h1 := H 1
  --> h1 : (a * 1 + b * (starRingEnd ℂ) 1) / 2 = (c * 1 + d * (starRingEnd ℂ) 1) / 2
  have h2 := H .I
  --> h2 : (a * Complex.I + b * (starRingEnd ℂ) Complex.I) / 2 = (c * Complex.I + d * (starRingEnd ℂ) Complex.I) / 2
  simp only [map_one, Complex.conj_I] at h1 h2
  --> h1 : (a * 1 + b * 1) / 2 = (c * 1 + d * 1) / 2
  --> h2 : (a * Complex.I + b * -Complex.I) / 2 = (c * Complex.I + d * -Complex.I) / 2
  have : a - b = c - d := mul_right_cancel₀ Complex.I_ne_zero (by linear_combination 2*h2)
  exact ⟨by linear_combination h1 + this/2, by linear_combination h1 - this/2⟩

lemma jet_int {g a} (hg : g ≠ 0) (h : 0 < a) (p q) : ∫ z, jet g a p q z = (Real.pi * if p+q = 0 then 1/a else 0 : ℝ) := by
  have J := jet_i hg h
  --> J : ∀ (p q : ℕ), Integrable (jet g a p q) volume
  have k (p q) : ∫ z, jet g a (p+1) q z = 0 ∧ ∫ z, jet g a p (q+1) z = 0 := wirt fun v => by
    --> v : ℂ
    --> ⊢ ((∫ (z : ℂ), jet g a (p + 1) q z) * v + (∫ (z : ℂ), jet g a p (q + 1) z) * (starRingEnd ℂ) v) / 2 = (0 * v + 0 * (starRingEnd ℂ) v) / 2
    have := integral_bilinear_hasLineDerivAt_right_eq_neg_left_of_integrable (μ := volume) (B := ContinuousLinearMap.mul ℝ ℂ) (v := v)
      (f := fun _ => 1) (f' := fun _ => 0) (g := jet g a p q) (g' := fun z => (jet g a (p+1) q z * v + jet g a p (q+1) z * conj v)/2)
      (by simp) (by simpa using (((J _ _).mul_const _).add ((J _ _).mul_const _)).div_const _) (by simpa using J p q)
      (fun _ _ => hasDerivAt_const (0:ℝ) (1:ℂ)) (fun z _ => by simpa [HasLineDerivAt] using jet_d g a p q (line_d z v 0))
    --> this : ∫ (x : ℂ), ((ContinuousLinearMap.mul ℝ ℂ) 1) ((jet g a (p + 1) q x * v + jet g a p (q + 1) x * (starRingEnd ℂ) v) / 2) = -∫ (x : ℂ), ((ContinuousLinearMap.mul ℝ ℂ) 0) (jet g a p q x)
    simpa [integral_div, integral_add ((J _ _).mul_const _) ((J _ _).mul_const _), integral_mul_const] using this
  rcases p with _ | p
  --> ⊢ ∫ (z : ℂ), jet g a 0 q z = ↑(Real.pi * if 0 + q = 0 then 1 / a else 0)
  rcases q with _ | q
  --> ⊢ ∫ (z : ℂ), jet g a 0 0 z = ↑(Real.pi * if 0 + 0 = 0 then 1 / a else 0)
  · simp [jet00 hg, integral_complex_ofReal, G_int h, div_eq_mul_inv]
  --> ⊢ ∫ (z : ℂ), jet g a 0 (q + 1) z = ↑(Real.pi * if 0 + (q + 1) = 0 then 1 / a else 0)
  · simp [(k _ _).2]
  --> ⊢ ∫ (z : ℂ), jet g a (p + 1) q z = ↑(Real.pi * if p + 1 + q = 0 then 1 / a else 0)
  · simp [(k _ _).1]

def ch (k z : ℂ) : ℂ := Complex.exp (.I * (inner ℝ z k : ℝ))
@[simp] lemma ch_n (k z) : ‖ch k z‖ = 1 := by simp [ch, Complex.norm_exp]
def fj (a : ℝ) (p q : ℕ) (k : ℂ) : ℂ := (.I * conj k)^p * (.I * k)^q * (G (1/(4*a)) k / a : ℝ)

lemma fj_i {a} (h : 0 < a) (p q) : Integrable (fj a p q) := by
  have h' : 0 < 1/(4*a) := by positivity
  obtain ⟨C, hC⟩ := pow_G h' (p+q)
  --> C : ℝ;  hC : ∀ (z : ℂ), ‖z‖ ^ (p + q) * G (1 / (4 * a)) z ≤ C * G (1 / (4 * a) / 2) z
  refine (((G_i (half_pos h')).const_mul C).div_const a).mono' (Continuous.aestronglyMeasurable (by unfold fj; fun_prop)) (.of_forall fun z => ?_)
  --> z : ℂ  ⊢ ‖fj a p q z‖ ≤ C * G (1 / (4 * a) / 2) z / a
  grw [← hC]
  --> ⊢ ‖fj a p q z‖ ≤ ‖z‖ ^ (p + q) * G (1 / (4 * a)) z / a
  simp [fj, abs_of_pos h, abs_of_pos (G_pos _ _), pow_add, mul_div_assoc]

lemma jet_F {g a} (hg : g ≠ 0) (h : 0 < a) (p q) : ∀ z, 4 * Real.pi * jet g a p q z = ∫ k, fj a p q k * ch k z := by
  have J (p q z) : Integrable fun k => fj a p q k * ch k z :=
    (fj_i h p q).mul_bdd (c := 1) (Continuous.aestronglyMeasurable (by unfold ch; fun_prop)) (by simp)
  let P (p q) := ∀ z, 4 * Real.pi * jet g a p q z = ∫ k, fj a p q k * ch k z
  have k (p q) (H : P p q) : P (p+1) q ∧ P p (q+1) := forall_and.1 fun z => wirt fun v => by
    --> H : P p q;  z v : ℂ
    --> ⊢ (4 * ↑Real.pi * jet g a (p + 1) q z * v + 4 * ↑Real.pi * jet g a p (q + 1) z * (starRingEnd ℂ) v) / 2 = ((∫ (k : ℂ), fj a (p + 1) q k * ch k z) * v + (∫ (k : ℂ), fj a p (q + 1) k * ch k z) * (starRingEnd ℂ) v) / 2
    have h1 := (jet_d g a p q (line_d z v 0)).const_mul (4 * Real.pi : ℂ)
    --> h1 : HasDerivAt (fun y => 4 * ↑Real.pi * jet g a p q (z + ↑y * v)) (4 * ↑Real.pi * ((jet g a (p + 1) q (z + ↑0 * v) * v + jet g a p (q + 1) (z + ↑0 * v) * (starRingEnd ℂ) v) / 2)) 0
    simp only [H _] at h1
    --> h1 : HasDerivAt (fun y => ∫ (k : ℂ), fj a p q k * ch k (z + ↑y * v)) … 0
    have K := (((fj_i h (p+1) q).mul_const v).add ((fj_i h p (q+1)).mul_const (conj v))).div_const 2
    --> K : Integrable (fun x => ((fun x => fj a (p + 1) q x * v) + fun x => fj a p (q + 1) x * (starRingEnd ℂ) v) x / 2) volume
    have h2 := (hasDerivAt_integral_of_dominated_loc_of_deriv_le (μ := volume) (x₀ := (0:ℝ))
      (F := fun (s : ℝ) k => fj a p q k * ch k (z+s*v)) (F' := fun (s : ℝ) k => (fj a (p+1) q k * v + fj a p (q+1) k * conj v)/2 * ch k (z+s*v))
      Filter.univ_mem (.of_forall fun _ => (J _ _ _).1) (J _ _ _) (Continuous.aestronglyMeasurable (by unfold ch fj; /-> ⊢ Continuous fun k => ((Complex.I * (starRingEnd ℂ) k) ^ (p + 1) * (Complex.I * k) ^ q * ↑(G (1 / (4 * a)) k / a) * v + (Complex.I * (starRingEnd ℂ) k) ^ p * (Complex.I * k) ^ (q + 1) * ↑(G (1 / (4 * a)) k / a) * (starRingEnd ℂ) v) / 2 * Complex.exp (Complex.I * ↑(inner ℝ (z + ↑0 * v) k)) -/ fun_prop))
      (.of_forall fun k s _ => by simp) K.norm (.of_forall fun k s _ =>
        ((((line_d z v s).inner ℝ (hasDerivAt_const s k)).ofReal_comp.const_mul Complex.I).cexp.const_mul _).congr_deriv (by
          --> k : ℂ;  s : ℝ;  x✝ : s ∈ Set.univ
          --> ⊢ fj a p q k * (Complex.exp (Complex.I * ↑(inner ℝ (z + ↑s * v) k)) * (Complex.I * ↑(inner ℝ (z + ↑s * v) 0 + inner ℝ v k))) = (fj a (p + 1) q k * v + fj a p (q + 1) k * (starRingEnd ℂ) v) / 2 * ch k (z + ↑s * v)
          rw [← ch]; simp only [inner_zero_right, zero_add]
          --> ⊢ fj a p q k * (ch k (z + ↑s * v) * (Complex.I * ↑(inner ℝ v k))) = …
          simp only [fj, Complex.inner, Complex.re_eq_add_conj, map_mul, Complex.conj_conj]; ring))).2
    --> h2 : HasDerivAt (fun n => ∫ (a_1 : ℂ), fj a p q a_1 * ch a_1 (z + ↑n * v)) (∫ (a_1 : ℂ), (fj a (p + 1) q a_1 * v + fj a p (q + 1) a_1 * (starRingEnd ℂ) v) / 2 * ch a_1 (z + ↑0 * v)) 0
    have := h1.unique h2
    --> this : 4 * ↑Real.pi * ((jet g a (p + 1) q (z + ↑0 * v) * v + jet g a p (q + 1) (z + ↑0 * v) * (starRingEnd ℂ) v) / 2) = ∫ (a_1 : ℂ), (fj a (p + 1) q a_1 * v + fj a p (q + 1) a_1 * (starRingEnd ℂ) v) / 2 * ch a_1 (z + ↑0 * v)
    simp only [Complex.ofReal_zero, zero_mul, add_zero] at this
    --> this : 4 * ↑Real.pi * ((jet g a (p + 1) q z * v + jet g a p (q + 1) z * (starRingEnd ℂ) v) / 2) = ∫ (a_1 : ℂ), … * ch a_1 z
    rw [← integral_mul_const, ← integral_mul_const, ← integral_add ((J _ _ _).mul_const _) ((J _ _ _).mul_const _), ← integral_div]
    --> ⊢ … = ∫ (a_1 : ℂ), (fj a (p + 1) q a_1 * ch a_1 z * v + fj a p (q + 1) a_1 * ch a_1 z * (starRingEnd ℂ) v) / 2
    refine Eq.trans (by ring) (this.trans ?_)
    --> ⊢ ∫ (a_1 : ℂ), (fj a (p + 1) q a_1 * v + fj a p (q + 1) a_1 * (starRingEnd ℂ) v) / 2 * ch a_1 z = …
    congr 1; ext k; /-> k : ℂ  ⊢ (fj a (p + 1) q k * v + fj a p (q + 1) k * (starRingEnd ℂ) v) / 2 * ch k z = (fj a (p + 1) q k * ch k z * v + fj a p (q + 1) k * ch k z * (starRingEnd ℂ) v) / 2 -/ ring
  induction p with
  --> ih : ∀ (z : ℂ), 4 * ↑Real.pi * jet g a p q z = ∫ (k : ℂ), fj a p q k * ch k z
  --> ⊢ ∀ (z : ℂ), 4 * ↑Real.pi * jet g a (p + 1) q z = ∫ (k : ℂ), fj a (p + 1) q k * ch k z
  | succ p ih => exact (k _ _ ih).1
  | zero =>
  --> ⊢ ∀ (z : ℂ), 4 * ↑Real.pi * jet g a 0 q z = ∫ (k : ℂ), fj a 0 q k * ch k z
  induction q with
  --> ih : ∀ (z : ℂ), 4 * ↑Real.pi * jet g a 0 p z = ∫ (k : ℂ), fj a 0 p k * ch k z
  --> ⊢ ∀ (z : ℂ), 4 * ↑Real.pi * jet g a 0 (p + 1) z = ∫ (k : ℂ), fj a 0 (p + 1) k * ch k z
  | succ p ih => exact (k _ _ ih).2
  | zero =>
  --> ⊢ ∀ (z : ℂ), 4 * ↑Real.pi * jet g a 0 0 z = ∫ (k : ℂ), fj a 0 0 k * ch k z
  intro z
  --> z : ℂ
  have := GaussianFourier.integral_cexp_neg_mul_sq_norm_add (V := ℂ) (b := (1/(4*a) : ℝ)) (by rw [Complex.ofReal_re]; positivity) .I z
  --> this : ∫ (v : ℂ), Complex.exp (-↑(1 / (4 * a)) * ↑‖v‖ ^ 2 + Complex.I * ↑(inner ℝ z v)) = (↑Real.pi / ↑(1 / (4 * a))) ^ (↑(Module.finrank ℝ ℂ) / 2) * Complex.exp (Complex.I ^ 2 * ↑‖z‖ ^ 2 / (4 * ↑(1 / (4 * a))))
  have ha : (a:ℂ) ≠ 0 := by exact_mod_cast h.ne'
  refine Eq.trans ?_ ((congrArg (· / (a:ℂ)) this.symm).trans ?_)
  --> ⊢ 4 * ↑Real.pi * jet g a 0 0 z = (↑Real.pi / ↑(1 / (4 * a))) ^ (↑(Module.finrank ℝ ℂ) / 2) * Complex.exp (Complex.I ^ 2 * ↑‖z‖ ^ 2 / (4 * ↑(1 / (4 * a)))) / ↑a
  · simp [jet00 hg, G]; /-> ⊢ 4 * ↑Real.pi * Complex.exp (-(↑a * ↑‖z‖ ^ 2)) = ↑Real.pi / ((↑a)⁻¹ * 4⁻¹) * Complex.exp (-↑‖z‖ ^ 2 / (4 * ((↑a)⁻¹ * 4⁻¹))) / ↑a -/ field_simp
  --> ⊢ (∫ (v : ℂ), Complex.exp (-↑(1 / (4 * a)) * ↑‖v‖ ^ 2 + Complex.I * ↑(inner ℝ z v))) / ↑a = ∫ (k : ℂ), fj a 0 0 k * ch k z
  · rw [← integral_div]; congr 1; ext k
    --> k : ℂ
    --> ⊢ Complex.exp (-↑(1 / (4 * a)) * ↑‖k‖ ^ 2 + Complex.I * ↑(inner ℝ z k)) / ↑a = fj a 0 0 k * ch k z
    simp only [fj, ch, G, Complex.exp_add]; push_cast; /-> ⊢ Complex.exp (-(1 / (4 * ↑a)) * ↑‖k‖ ^ 2) * Complex.exp (Complex.I * ↑(inner ℝ z k)) / ↑a = (Complex.I * (starRingEnd ℂ) k) ^ 0 * (Complex.I * k) ^ 0 * (Complex.exp (-(1 / (4 * ↑a) * ↑‖k‖ ^ 2)) / ↑a) * Complex.exp (Complex.I * ↑(inner ℝ z k)) -/ ring_nf

def mh (ν : Measure ℂ) (k : ℂ) : ℂ := ∫ z, ch k z ∂ν

lemma fub {f : ℂ → ℂ} (hf : Integrable f) (ν : Measure ℂ) [IsFiniteMeasure ν] {c : ℂ → ℂ → ℂ}
    (hc : Continuous fun p : ℂ × ℂ => c p.2 p.1) (h1 : ∀ k z, ‖c k z‖ = 1) :
    Integrable (fun k => f k * ∫ z, c k z ∂ν) ∧ ∫ z, (∫ k, f k * c k z) ∂ν = ∫ k, f k * ∫ z, c k z ∂ν := by
  have : Integrable (Function.uncurry fun z k => f k * c k z) (ν.prod volume) :=
    (hf.comp_snd ν).mul_bdd (c := 1) hc.aestronglyMeasurable (by simp [h1])
  simp only [← integral_const_mul]
  --> ⊢ Integrable (fun k => ∫ (a : ℂ), f k * c k a ∂ν) volume ∧ … = ∫ (k : ℂ), ∫ (a : ℂ), f k * c k a ∂ν
  exact ⟨this.integral_prod_right, integral_integral_swap this⟩

def FT (κ f : ℂ → ℂ) : Prop := Integrable f ∧ ∀ z, 4 * Real.pi * κ z = ∫ k, f k * ch k z

lemma FT.two {κ f} (H : FT κ f) (ν μ : Measure ℂ) [IsFiniteMeasure ν] [IsFiniteMeasure μ] :
    Integrable (fun k => f k * conj (mh μ k) * mh ν k) ∧
    4 * Real.pi * ∫ x, ∫ y, κ (x-y) ∂μ ∂ν = ∫ k, f k * conj (mh μ k) * mh ν k := by
  have h0 {f} hf := fub (f := f) hf μ (c := fun k z => conj (ch k z)) (by unfold ch; fun_prop) (by simp)
  --> h0 : ∀ {f : ℂ → ℂ}, Integrable f volume → Integrable (fun k => f k * ∫ (z : ℂ), (starRingEnd ℂ) (ch k z) ∂μ) volume ∧ ∫ (z : ℂ), ∫ (k : ℂ), f k * (starRingEnd ℂ) (ch k z) ∂μ = ∫ (k : ℂ), f k * ∫ (z : ℂ), (starRingEnd ℂ) (ch k z) ∂μ
  simp only [integral_conj] at h0
  --> h0 : ∀ {f : ℂ → ℂ}, Integrable f volume → Integrable (fun k => f k * (starRingEnd ℂ) (∫ (x : ℂ), ch k x ∂μ)) volume ∧ … = ∫ (k : ℂ), f k * (starRingEnd ℂ) (∫ (x : ℂ), ch k x ∂μ)
  have h2 := fub (h0 H.1).1 ν (c := ch) (by unfold ch; fun_prop) (by simp)
  --> h2 : Integrable (fun k => f k * (starRingEnd ℂ) (∫ (x : ℂ), ch k x ∂μ) * ∫ (z : ℂ), ch k z ∂ν) volume ∧ ∫ (z : ℂ), ∫ (k : ℂ), f k * (starRingEnd ℂ) (∫ (x : ℂ), ch k x ∂μ) * ch k z ∂ν = ∫ (k : ℂ), f k * (starRingEnd ℂ) (∫ (x : ℂ), ch k x ∂μ) * ∫ (z : ℂ), ch k z ∂ν
  refine ⟨h2.1, .trans ?_ h2.2⟩
  --> ⊢ … = ∫ (z : ℂ), ∫ (k : ℂ), f k * (starRingEnd ℂ) (∫ (x : ℂ), ch k x ∂μ) * ch k z ∂ν
  rw [← integral_const_mul]; congr 1; ext x
  --> x : ℂ
  --> ⊢ 4 * ↑Real.pi * ∫ (y : ℂ), κ (x - y) ∂μ = ∫ (k : ℂ), f k * (starRingEnd ℂ) (∫ (x : ℂ), ch k x ∂μ) * ch k x
  have := (h0 (H.1.mul_bdd (g := fun k => ch k x) (c := 1) (Continuous.aestronglyMeasurable (by unfold ch; fun_prop)) (by simp))).2
  --> this : ∫ (z : ℂ), ∫ (k : ℂ), f k * ch k x * (starRingEnd ℂ) (ch k z) ∂μ = ∫ (k : ℂ), f k * ch k x * (starRingEnd ℂ) (∫ (x : ℂ), ch k x ∂μ)
  simp only [mul_right_comm _ _ (ch _ x)]
  --> ⊢ 4 * ↑Real.pi * ∫ (y : ℂ), κ (x - y) ∂μ = ∫ (k : ℂ), f k * ch k x * (starRingEnd ℂ) (∫ (x : ℂ), ch k x ∂μ)
  rw [← this, ← integral_const_mul]; congr 1; ext y
  --> y : ℂ  ⊢ 4 * ↑Real.pi * κ (x - y) = ∫ (k : ℂ), f k * ch k x * (starRingEnd ℂ) (ch k y)
  rw [H.2]; congr 1; ext k
  --> k : ℂ  ⊢ f k * ch k (x - y) = f k * ch k x * (starRingEnd ℂ) (ch k y)
  simp only [ch, ← Complex.exp_conj, mul_assoc, ← Complex.exp_add, inner_sub_left, map_mul, Complex.conj_I, Complex.conj_ofReal]
  --> ⊢ f k * Complex.exp (Complex.I * ↑(inner ℝ x k - inner ℝ y k)) = f k * Complex.exp (Complex.I * ↑(inner ℝ x k) + -Complex.I * ↑(inner ℝ y k))
  push_cast; /-> ⊢ f k * Complex.exp (Complex.I * (↑(inner ℝ x k) - ↑(inner ℝ y k))) = … -/ ring_nf

lemma boch {ι T} [Fintype ι] (S : Finset T) (κ f : T → ℂ → ℂ) (c : T → ℂ) (a b : T → ℕ) (H : ∀ t ∈ S, FT (κ t) (f t))
    (hp : ∀ k (x : ℕ → ℂ), 0 ≤ (∑ t ∈ S, c t * (x (a t) * conj (x (b t)) * f t k)).re)
    (ν : ι → Measure ℂ) (hν : ∀ i, IsFiniteMeasure (ν i)) (w : ι → ℕ → ℂ) :
    0 ≤ (∑ t ∈ S, c t * ∑ i, ∑ j, w i (a t) * conj (w j (b t)) * ∫ x, ∫ y, κ t (x-y) ∂ν j ∂ν i).re := by
  let u : T × ι × ι → ℂ → ℂ := fun p k => c p.1 * w p.2.1 (a p.1) * conj (w p.2.2 (b p.1)) * (f p.1 k * conj (mh (ν p.2.2) k) * mh (ν p.2.1) k)
  have hi : ∀ p ∈ S ×ˢ univ, Integrable (u p) := fun p hp => ((H _ (mem_product.1 hp).1).two _ _).1.const_mul _
  have : 0 ≤ (∫ k, ∑ p ∈ S ×ˢ univ, u p k).re := by
    refine le_of_le_of_eq (integral_nonneg fun k => ?_) (integral_re (integrable_finsetSum _ hi))
    --> k : ℂ  ⊢ 0 k ≤ RCLike.re (∑ i ∈ S ×ˢ univ, u i k)
    refine (hp k fun a => ∑ i, w i a * mh (ν i) k).trans_eq (congrArg Complex.re ?_)
    --> ⊢ ∑ t ∈ S, c t * ((∑ i, w i (a t) * mh (ν i) k) * (starRingEnd ℂ) (∑ i, w i (b t) * mh (ν i) k) * f t k) = ∑ i ∈ S ×ˢ univ, u i k
    rw [sum_product]; refine sum_congr rfl fun t _ => ?_
    --> t : T;  x✝ : t ∈ S  ⊢ … = ∑ y, u (t, y) k
    rw [map_sum, sum_mul_sum]
    --> ⊢ c t * ((∑ i, ∑ j, w i (a t) * mh (ν i) k * (starRingEnd ℂ) (w j (b t) * mh (ν j) k)) * f t k) = ∑ y, u (t, y) k
    simp only [Fintype.sum_prod_type, mul_sum, sum_mul, u, map_mul]
    --> ⊢ ∑ x, ∑ i, c t * (w x (a t) * mh (ν x) k * ((starRingEnd ℂ) (w i (b t)) * (starRingEnd ℂ) (mh (ν i) k)) * f t k) = ∑ x, ∑ x_1, c t * w x (a t) * (starRingEnd ℂ) (w x_1 (b t)) * (f t k * (starRingEnd ℂ) (mh (ν x_1) k) * mh (ν x) k)
    congr! 2; /-> x✝¹ : ι;  a✝¹ : x✝¹ ∈ univ;  x✝ : ι;  a✝ : x✝ ∈ univ  ⊢ c t * (w x✝¹ (a t) * mh (ν x✝¹) k * ((starRingEnd ℂ) (w x✝ (b t)) * (starRingEnd ℂ) (mh (ν x✝) k)) * f t k) = c t * w x✝¹ (a t) * (starRingEnd ℂ) (w x✝ (b t)) * (f t k * (starRingEnd ℂ) (mh (ν x✝) k) * mh (ν x✝¹) k) -/ ring
  rw [← mul_nonneg_iff_of_pos_left (by positivity : 0 < 4 * Real.pi), ← Complex.re_ofReal_mul]
  --> ⊢ 0 ≤ (↑(4 * Real.pi) * ∑ t ∈ S, …).re
  refine this.trans_eq (congrArg Complex.re ?_)
  --> ⊢ ∫ (k : ℂ), ∑ p ∈ S ×ˢ univ, u p k = ↑(4 * Real.pi) * …
  rw [integral_finsetSum _ hi, sum_product]
  --> ⊢ ∑ x ∈ S, ∑ y, ∫ (a : ℂ), u (x, y) a ∂volume = …
  simp only [Fintype.sum_prod_type, mul_sum, u, integral_const_mul]
  --> ⊢ ∑ x ∈ S, ∑ x_1, ∑ x_2, c x * w x_1 (a x) * (starRingEnd ℂ) (w x_2 (b x)) * ∫ (a : ℂ), f x a * (starRingEnd ℂ) (mh (ν x_2) a) * mh (ν x_1) a ∂volume = ∑ x ∈ S, ∑ x_1, ∑ i, ↑(4 * Real.pi) * (c x * (w x_1 (a x) * (starRingEnd ℂ) (w i (b x)) * ∫ (x_2 : ℂ), ∫ (y : ℂ), κ x (x_2 - y) ∂ν i ∂ν x_1))
  congr! 3 with t ht i _ j _
  --> t : T;  ht : t ∈ S;  i : ι;  a✝¹ : i ∈ univ;  j : ι;  a✝ : j ∈ univ
  --> ⊢ c t * w i (a t) * (starRingEnd ℂ) (w j (b t)) * ∫ (a : ℂ), f t a * (starRingEnd ℂ) (mh (ν j) a) * mh (ν i) a ∂volume = ↑(4 * Real.pi) * (c t * (w i (a t) * (starRingEnd ℂ) (w j (b t)) * ∫ (x : ℂ), ∫ (y : ℂ), κ t (x - y) ∂ν j ∂ν i))
  rw [← ((H t ht).two _ _).2]; push_cast; /-> ⊢ … * (4 * ↑Real.pi * …) = 4 * ↑Real.pi * (c t * (w i (a t) * (starRingEnd ℂ) (w j (b t)) * ∫ (x : ℂ), ∫ (y : ℂ), κ t (x - y) ∂ν j ∂ν i)) -/ ring

lemma boch2 {N T} (S : Finset T) (κ f : T → ℂ → ℂ) (c : T → ℂ) (a b : T → ℕ) (H : ∀ t ∈ S, FT (κ t) (f t))
    (hp : ∀ k (x : ℕ → ℂ), 0 ≤ (∑ t ∈ S, c t * (x (a t) * conj (x (b t)) * f t k)).re)
    (μ : Measure ℂ) [IsFiniteMeasure μ] (z : Fin N → ℂ) (w : Fin N → ℕ → ℂ) (m : ℕ → ℝ) :
    0 ≤ (∑ t ∈ S, c t * (∑ i, ∑ j, w i (a t) * conj (w j (b t)) * κ t (z i - z j)
      - ∑ i, w i (a t) * m (b t) * (∫ y, κ t (z i - y) ∂μ) - ∑ i, m (a t) * conj (w i (b t)) * (∫ y, κ t (y - z i) ∂μ)
      + m (a t) * m (b t) * ∫ x, ∫ y, κ t (x-y) ∂μ ∂μ)).re := by
  refine (boch (ι := Option (Fin N)) S κ f c a b H hp (fun o => o.elim μ fun i => .dirac (z i))
    (by rintro (_|i) <;> simp only [Option.elim] <;> infer_instance) (fun o => o.elim (fun a => -m a) w)).trans_eq ?_
  --> ⊢ (∑ t ∈ S, c t * ∑ i, ∑ j, i.elim (fun a => -↑(m a)) w (a t) * (starRingEnd ℂ) (j.elim (fun a => -↑(m a)) w (b t)) * ∫ (x : ℂ), ∫ (y : ℂ), κ t (x - y) ∂j.elim μ fun i => Measure.dirac (z i) ∂i.elim μ fun i => Measure.dirac (z i)).re = …
  congr! 3
  --> x✝ : T;  a✝ : x✝ ∈ S  ⊢ (long)
  simp [Fintype.sum_option, sum_add_distrib]; ring

end Lo
end

/-! ## Electrostatics of a convex background -/
noncomputable section
open MeasureTheory Finset Numerics ComplexConjugate Real
namespace Lo

structure Dom (N : ℕ) where
  s : Set ℂ
  c : Convex ℝ s
  m : MeasurableSet s
  v : volume s = .ofReal (π * N)

def osum {N} {E} [AddCommMonoid E] (f : Fin N → Fin N → E) : E := ∑ i, ∑ j ∈ univ.erase i, f i j
lemma osum_eq {N} {E} [AddCommGroup E] (f : Fin N → Fin N → E) : osum f = ∑ i, ∑ j, f i j - ∑ i, f i i := by
  simp [osum]
lemma osum_swap {N} {E} [AddCommGroup E] (f : Fin N → Fin N → E) : osum (fun i j => f j i) = osum f := by
  rw [osum_eq, osum_eq, sum_comm]

lemma jet_neg (g a p q z) : jet g a p q (-z) = (-1)^(p+q) * jet g a p q z := by
  simpa [← pow_add, add_comm] using jet_rot g a p q z (e := -1) (by simp)

def vS (T r : ℝ) : ℝ := 2/√π * ∫ t in Set.Ioi T, exp (-(t^2*r^2))
lemma gi {r : ℝ} (h : r ≠ 0) : Integrable fun t : ℝ => exp (-(t^2*r^2)) := by
  simpa [mul_comm] using integrable_exp_neg_mul_sq (by positivity : 0 < r^2)
lemma vS0 {r : ℝ} (h : 0 < r) : vS 0 r = 1/r := by
  have := integral_gaussian_Ioi (r^2)
  --> this : ∫ (x : ℝ) in Set.Ioi 0, rexp (-r ^ 2 * x ^ 2) = √(π / r ^ 2) / 2
  simp only [neg_mul, mul_comm (r^2)] at this
  --> this : ∫ (x : ℝ) in Set.Ioi 0, rexp (-(x ^ 2 * r ^ 2)) = √(π / r ^ 2) / 2
  rw [vS, this, sqrt_div pi_pos.le, sqrt_sq h.le]; /-> ⊢ 2 / √π * (√π / r / 2) = 1 / r -/ field_simp

lemma isq {T : ℝ} (h : 0 < T) : ∫ t in Set.Ioi T, (t^2)⁻¹ = 1/T := by
  have := integral_Ioi_rpow_of_lt (a := -2) (by norm_num) h
  --> this : ∫ (t : ℝ) in Set.Ioi T, t ^ (-2) = -T ^ (-2 + 1) / (-2 + 1)
  norm_num [rpow_neg_one] at this ⊢; /-> this : ∫ (t : ℝ) in Set.Ioi T, (t ^ 2)⁻¹ = T⁻¹  ⊢ ∫ (t : ℝ) in Set.Ioi T, (t ^ 2)⁻¹ = T⁻¹ -/ exact this
lemma isq_i {T : ℝ} (h : 0 < T) : IntegrableOn (fun t => (t^2)⁻¹) (Set.Ioi T) :=
  Integrable.of_integral_ne_zero (by rw [isq h]; /-> ⊢ 1 / T ≠ 0 -/ positivity)

namespace Dom
variable {N : ℕ} (D : Dom N)
def mu : Measure ℂ := ENNReal.ofReal π⁻¹ • volume.restrict D.s
lemma mu_u : D.mu .univ = N := by
  simp [mu, D.v, ← ENNReal.ofReal_mul (inv_pos.2 pi_pos).le]
instance : IsFiniteMeasure D.mu := ⟨by simp [mu_u]⟩
@[simp] lemma mu_r : D.mu.real .univ = N := by simp [Measure.real, mu_u]
def ind : ℂ → ℝ := D.sᶜ.indicator 1
@[fun_prop] lemma ind_m : Measurable D.ind := measurable_const.indicator D.m.compl
lemma ind_0 (z) : 0 ≤ D.ind z := by by_cases h : z ∈ D.s <;> simp [ind, h]
lemma ind_1 (z) : ‖D.ind z‖ ≤ 1 := by by_cases h : z ∈ D.s <;> simp [ind, h]
def o (t : ℝ) (z : ℂ) : ℝ := π⁻¹ * ∫ u, G 1 u * D.ind (z - t⁻¹ • u)
lemma o_i (t : ℝ) (z : ℂ) : Integrable fun u => G 1 u * D.ind (z - t • u) :=
  (G_i one_pos).mul_bdd (Measurable.aestronglyMeasurable (by fun_prop)) (.of_forall fun _ => D.ind_1 _)
lemma o_0 (t z) : 0 ≤ D.o t z := mul_nonneg (by positivity) (integral_nonneg fun _ => mul_nonneg (G_pos _ _).le (D.ind_0 _))
lemma o_1 (t z) : D.o t z ≤ 1 := by
  rw [o, inv_mul_le_one₀ pi_pos]
  --> ⊢ ∫ (u : ℂ), G 1 u * D.ind (z - t⁻¹ • u) ≤ π
  simpa [G_int] using integral_mono (D.o_i t⁻¹ z) (G_i one_pos) fun _ => mul_le_of_le_one_right (G_pos _ _).le (le_of_abs_le (D.ind_1 _))
lemma o_m (t) : StronglyMeasurable (D.o t) :=
  .const_mul (.integral_prod_right (Measurable.stronglyMeasurable (by unfold G; fun_prop))) _
lemma o_I (t) : Integrable (D.o t) D.mu := .of_bound (D.o_m t).aestronglyMeasurable 1 (.of_forall fun z => by
  --> ⊢ ‖D.o t z‖ ≤ 1
  rw [norm_of_nonneg (D.o_0 _ _)]; /-> ⊢ D.o t z ≤ 1 -/ apply o_1)

lemma o_le {s t} (hs : 0 < s) (h : s ≤ t) (z) : D.o t z ≤ 2 * D.o s z := by
  have ht := hs.trans_le h
  --> ht : 0 < t
  have e : ∫ u, G 1 u * D.ind (z - (-s⁻¹) • u) = ∫ u, G 1 u * D.ind (z - s⁻¹ • u) := by
    rw [← integral_neg_eq_self]; /-> ⊢ ∫ (x : ℂ), G 1 (-x) * D.ind (z - -s⁻¹ • -x) = ∫ (u : ℂ), G 1 u * D.ind (z - s⁻¹ • u) -/ simp [G]
  rw [o, o, mul_left_comm, two_mul]; nth_rw 1 [← e]
  --> ⊢ π⁻¹ * ∫ (u : ℂ), G 1 u * D.ind (z - t⁻¹ • u) ≤ π⁻¹ * ((∫ (u : ℂ), G 1 u * D.ind (z - -s⁻¹ • u)) + ∫ (u : ℂ), G 1 u * D.ind (z - s⁻¹ • u))
  rw [← integral_add (D.o_i _ _) (D.o_i _ _)]
  --> ⊢ … ≤ π⁻¹ * ∫ (a : ℂ), G 1 a * D.ind (z - -s⁻¹ • a) + G 1 a * D.ind (z - s⁻¹ • a)
  gcongr _ * ?_
  --> ⊢ ∫ (u : ℂ), G 1 u * D.ind (z - t⁻¹ • u) ≤ ∫ (a : ℂ), G 1 a * D.ind (z - -s⁻¹ • a) + G 1 a * D.ind (z - s⁻¹ • a)
  refine integral_mono (D.o_i _ _) ((D.o_i _ _).add (D.o_i _ _)) fun u => ?_
  --> u : ℂ  ⊢ G 1 u * D.ind (z - t⁻¹ • u) ≤ G 1 u * D.ind (z - -s⁻¹ • u) + G 1 u * D.ind (z - s⁻¹ • u)
  dsimp only; rw [← mul_add]
  --> ⊢ G 1 u * D.ind (z - t⁻¹ • u) ≤ G 1 u * (D.ind (z - -s⁻¹ • u) + D.ind (z - s⁻¹ • u))
  refine mul_le_mul_of_nonneg_left ?_ (G_pos _ _).le
  --> ⊢ D.ind (z - t⁻¹ • u) ≤ D.ind (z - -s⁻¹ • u) + D.ind (z - s⁻¹ • u)
  have : z - (-s⁻¹) • u ∈ D.s → z - s⁻¹ • u ∈ D.s → z - t⁻¹ • u ∈ D.s := fun a b => by
    --> a : z - -s⁻¹ • u ∈ D.s;  b : z - s⁻¹ • u ∈ D.s  ⊢ z - t⁻¹ • u ∈ D.s
    convert D.c a b (a := (t-s)/(2*t)) (b := (t+s)/(2*t)) (by bound) (by positivity) (by field_simp; ring) using 1
    --> ⊢ z - t⁻¹ • u = ((t - s) / (2 * t)) • (z - -s⁻¹ • u) + ((t + s) / (2 * t)) • (z - s⁻¹ • u)
    match_scalars <;> field_simp <;> ring
  simp only [ind, Set.indicator, Set.mem_compl_iff]
  --> ⊢ (if z - t⁻¹ • u ∈ D.sᶜ then 1 (z - t⁻¹ • u) else 0) ≤ (if z - -s⁻¹ • u ∈ D.sᶜ then 1 (z - -s⁻¹ • u) else 0) + if z - s⁻¹ • u ∈ D.sᶜ then 1 (z - s⁻¹ • u) else 0
  split_ifs <;> first | tauto | norm_num

def B (t : ℝ) : ℝ := ∫ z, D.o t z ∂D.mu
lemma B_0 (t) : 0 ≤ D.B t := integral_nonneg (D.o_0 t)
lemma B_le {s t} (hs : 0 < s) (h : s ≤ t) : D.B t ≤ 2 * D.B s := by
  rw [B, B, ← integral_const_mul]; /-> ⊢ ∫ (z : ℂ), D.o t z ∂D.mu ≤ ∫ (a : ℂ), 2 * D.o s a ∂D.mu -/ exact integral_mono (D.o_I _) ((D.o_I _).const_mul _) (D.o_le hs h)
def O (z : Fin N → ℂ) (t : ℝ) : ℝ := ∑ i, D.o t (z i)
lemma O_0 (z t) : 0 ≤ D.O z t := sum_nonneg fun _ _ => D.o_0 _ _
lemma O_le {s t} (hs : 0 < s) (h : s ≤ t) (z) : D.O z t ≤ 2 * D.O z s := by
  rw [O, O, mul_sum]; /-> ⊢ ∑ i, D.o t (z i) ≤ ∑ i, 2 * D.o s (z i) -/ exact sum_le_sum fun _ _ => D.o_le hs h _

lemma o_eq {t} (h : 0 < t) (z) : ∫ y in D.sᶜ, G (t^2) (z-y) = π / t^2 * D.o t z := by
  have := Measure.integral_comp_inv_smul_of_nonneg volume (fun u => G (t^2) u * D.ind (z-u)) h.le
  --> this : ∫ (x : ℂ), G (t ^ 2) (t⁻¹ • x) * D.ind (z - t⁻¹ • x) = t ^ Module.finrank ℝ ℂ • ∫ (x : ℂ), G (t ^ 2) x * D.ind (z - x)
  have e (u : ℂ) : G (t^2) (t⁻¹ • u) = G 1 u := by simp [G, mul_pow]; /-> ⊢ t ^ 2 * ((t ^ 2)⁻¹ * ‖u‖ ^ 2) = ‖u‖ ^ 2 -/ field_simp
  simp only [e] at this
  --> this : ∫ (x : ℂ), G 1 x * D.ind (z - t⁻¹ • x) = t ^ Module.finrank ℝ ℂ • ∫ (x : ℂ), G (t ^ 2) x * D.ind (z - x)
  rw [o, this, ← integral_sub_left_eq_self _ volume z, ← integral_indicator D.m.compl]
  --> ⊢ ∫ (x : ℂ), D.sᶜ.indicator (fun y => G (t ^ 2) (z - y)) x ∂volume = π / t ^ 2 * (π⁻¹ * t ^ Module.finrank ℝ ℂ • ∫ (x : ℂ), G (t ^ 2) (z - x) * D.ind (z - (z - x)))
  simp; field_simp; congr 1; ext y
  --> y : ℂ  ⊢ D.sᶜ.indicator (fun y => G (t ^ 2) (z - y)) y = G (t ^ 2) (z - y) * D.ind y
  by_cases h : y ∈ D.s <;> simp [ind, h]

lemma split {E} [NormedAddCommGroup E] [NormedSpace ℝ E] {f : ℂ → E} (h : Integrable f) (z) :
    ∫ y, f (z-y) ∂D.mu = π⁻¹ • ((∫ y, f y) - ∫ y in D.sᶜ, f (z-y)) := by
  rw [setIntegral_compl D.m (h.comp_sub_left z), integral_sub_left_eq_self f volume]
  --> ⊢ ∫ (y : ℂ), f (z - y) ∂D.mu = π⁻¹ • ((∫ (y : ℂ), f y) - ((∫ (x : ℂ), f x) - ∫ (x : ℂ) in D.s, f (z - x) ∂volume))
  simp [mu, pi_pos.le]

def b (z : ℂ) (t : ℝ) : ℝ := ∫ y, G (t^2) (z-y) ∂D.mu
lemma b_eq {t} (h : 0 < t) (z) : D.b z t = (1 - D.o t z) / t^2 := by
  rw [b, D.split (G_i (by positivity)), G_int (by positivity), D.o_eq h, smul_eq_mul]; /-> ⊢ π⁻¹ * (π / t ^ 2 - π / t ^ 2 * D.o t z) = (1 - D.o t z) / t ^ 2 -/ field_simp
lemma bb_eq {t} (h : 0 < t) : ∫ z, D.b z t ∂D.mu = (N - D.B t) / t^2 := by
  simp [D.b_eq h, integral_div, integral_sub (integrable_const _) (D.o_I t), B]

def ee (z : Fin N → ℂ) (t : ℝ) : ℝ := osum fun i j => G (t^2) (z i - z j)
def Q (z : Fin N → ℂ) (t : ℝ) : ℝ := ee z t - 2 * ∑ i, D.b (z i) t + ∫ y, D.b y t ∂D.mu

lemma Q_eq {t} (h : 0 < t) (z) : t^2 * D.Q z t = t^2 * ee z t - N + 2 * D.O z t - D.B t := by
  rw [Q, D.bb_eq h]; simp [D.b_eq h, ← sum_div, O]; field_simp; /-> ⊢ t ^ 2 * ee z t - 2 * (↑N - ∑ x, D.o t (z x)) + (↑N - D.B t) = t ^ 2 * ee z t - ↑N + 2 * ∑ x, D.o t (z x) - D.B t -/ ring

lemma Q_ge {t} (h : 0 < t) (z) (d : ℝ) : 2*d*(D.O z t - D.B t) - d^2*N ≤ t^2 * (D.Q z t + N) := by
  have h2 : 0 < t^2 := by positivity
  have := boch2 {()} (fun _ => jet 1 (t^2) 0 0) (fun _ => fj (t^2) 0 0) (fun _ => 1) (fun _ => 0) (fun _ => 0)
    (fun _ _ => ⟨fj_i h2 _ _, jet_F one_ne_zero h2 _ _⟩) (fun k x => by
      --> k : ℂ;  x : ℕ → ℂ  ⊢ 0 ≤ (∑ t_1 ∈ {()}, 1 * (x 0 * (starRingEnd ℂ) (x 0) * fj (t ^ 2) 0 0 k)).re
      simp only [sum_singleton, fj, pow_zero, one_mul, Complex.mul_conj', G]; norm_cast; positivity) D.mu z (fun _ _ => 1) (fun _ => 1-d)
  --> this : 0 ≤ (∑ t_1 ∈ {()}, 1 * (∑ i, ∑ j, 1 * (starRingEnd ℂ) 1 * jet 1 (t ^ 2) 0 0 (z i - z j) - ∑ i, 1 * ↑(1 - d) * ∫ (y : ℂ), jet 1 (t ^ 2) 0 0 (z i - y) ∂D.mu - ∑ i, ↑(1 - d) * (starRingEnd ℂ) 1 * ∫ (y : ℂ), jet 1 (t ^ 2) 0 0 (y - z i) ∂D.mu + ↑(1 - d) * ↑(1 - d) * ∫ (x : ℂ), ∫ (y : ℂ), jet 1 (t ^ 2) 0 0 (x - y) ∂D.mu ∂D.mu)).re
  have e (y i) : G (t^2) (y - z i) = G (t^2) (z i - y) := by rw [G, G, norm_sub_rev]
  have e2 (i) : ∫ y, G (t^2) (y - z i) ∂D.mu = D.b (z i) t := by simp only [e, b]
  simp only [sum_singleton, jet00 one_ne_zero, integral_complex_ofReal, map_one, one_mul, e2, ← b.eq_1] at this
  --> this : 0 ≤ (∑ x, ∑ x_1, ↑(G (t ^ 2) (z x - z x_1)) - ∑ x, ↑(1 - d) * ↑(D.b (z x) t) - ∑ x, ↑(1 - d) * 1 * ↑(D.b (z x) t) + ↑(1 - d) * ↑(1 - d) * ↑(∫ (x : ℂ), D.b x t ∂D.mu)).re
  norm_cast at this
  --> this : 0 ≤ ∑ i, ∑ i_1, G (t ^ 2) (z i - z i_1) - ∑ x, (1 - d) * D.b (z x) t - ∑ x, (1 - d) * 1 * D.b (z x) t + (1 - d) * (1 - d) * ∫ (x : ℂ), D.b x t ∂D.mu
  rw [D.bb_eq h] at this
  --> this : 0 ≤ … + (1 - d) * (1 - d) * ((↑N - D.B t) / t ^ 2)
  simp [D.b_eq h, ← mul_sum, ← sum_div] at this
  --> this : 0 ≤ ∑ i, ∑ i_1, G (t ^ 2) (z i - z i_1) - (1 - d) * ((↑N - ∑ x, D.o t (z x)) / t ^ 2) - (1 - d) * ((↑N - ∑ x, D.o t (z x)) / t ^ 2) + …
  rw [mul_add, D.Q_eq h, ee, osum_eq, O]
  --> ⊢ 2 * d * (∑ i, D.o t (z i) - D.B t) - d ^ 2 * ↑N ≤ t ^ 2 * (∑ i, ∑ j, G (t ^ 2) (z i - z j) - ∑ i, G (t ^ 2) (z i - z i)) - ↑N + 2 * ∑ i, D.o t (z i) - D.B t + t ^ 2 * ↑N
  simp [show G (t^2) 0 = 1 by simp [G]]
  --> ⊢ 2 * d * (∑ i, D.o t (z i) - D.B t) ≤ t ^ 2 * (∑ i, ∑ j, G (t ^ 2) (z i - z j) - ↑N) - ↑N + 2 * ∑ i, D.o t (z i) - D.B t + t ^ 2 * ↑N + d ^ 2 * ↑N
  field_simp at this
  --> this : 0 * t ^ 2 ≤ t ^ 2 * ∑ x, ∑ x_1, G (t ^ 2) (z x - z x_1) - (1 - d) * (↑N - ∑ x, D.o t (z x)) - (1 - d) * (↑N - ∑ x, D.o t (z x)) + (1 - d) ^ 2 * (↑N - D.B t)
  nlinarith [mul_nonneg (sq_nonneg d) (D.B_0 t)]

lemma b_bd (z) {t} (h : 0 < t) : ‖D.b z t‖ ≤ (N+1) * (1+t^2)⁻¹ := by
  have h1 : ‖D.b z t‖ ≤ 1 * D.mu.real .univ := norm_integral_le_of_norm_le_const (.of_forall fun y => by
    --> y : ℂ  ⊢ ‖G (t ^ 2) (z - y)‖ ≤ 1
    rw [norm_of_nonneg (G_pos _ _).le]; /-> ⊢ G (t ^ 2) (z - y) ≤ 1 -/ exact G_le (sq_nonneg _) _)
  rw [norm_of_nonneg (show 0 ≤ D.b z t from integral_nonneg fun _ => (G_pos _ _).le)] at *
  --> h1 : D.b z t ≤ 1 * D.mu.real Set.univ  ⊢ D.b z t ≤ (↑N + 1) * (1 + t ^ 2)⁻¹
  have := D.b_eq h z
  --> this : D.b z t = (1 - D.o t z) / t ^ 2
  simp at h1; field_simp at this ⊢; /-> h1 : D.b z t ≤ ↑N;  this : D.b z t * t ^ 2 = 1 - D.o t z  ⊢ D.b z t * (1 + t ^ 2) ≤ ↑N + 1 -/ linarith [D.o_0 t z]

lemma b_m : StronglyMeasurable fun p : ℝ × ℂ => D.b p.2 p.1 :=
  .integral_prod_right (Continuous.stronglyMeasurable (by fun_prop))

lemma i1 (z) : Integrable (Function.uncurry fun t y => G (t^2) (z-y)) ((volume.restrict (Set.Ioi 0)).prod D.mu) := by
  have m : Continuous (Function.uncurry fun t y => G (t^2) (z-y)) := by fun_prop
  refine (integrable_prod_iff m.aestronglyMeasurable).2 ⟨.of_forall fun t => .of_bound (Continuous.aestronglyMeasurable (by fun_prop)) 1 (.of_forall fun y => ?_),
    (integrable_inv_one_add_sq.const_mul (N+1)).restrict.mono' m.aestronglyMeasurable.norm.integral_prod_right' (ae_restrict_of_forall_mem measurableSet_Ioi fun t h => ?_)⟩
  --> t : ℝ;  y : ℂ  ⊢ ‖Function.uncurry (fun t y => G (t ^ 2) (z - y)) (t, y)‖ ≤ 1
  · simpa [abs_of_pos (G_pos _ _)] using G_le (sq_nonneg _) _
  --> t : ℝ;  h : t ∈ Set.Ioi 0
  --> ⊢ ‖∫ (y : ℂ), ‖Function.uncurry (fun t y => G (t ^ 2) (z - y)) (t, y)‖ ∂D.mu‖ ≤ (↑N + 1) * (1 + t ^ 2)⁻¹
  · simpa [abs_of_pos (G_pos _ _), b] using D.b_bd z h

lemma i2 : Integrable (Function.uncurry fun t y => D.b y t) ((volume.restrict (Set.Ioi 0)).prod D.mu) :=
  ((integrable_inv_one_add_sq.const_mul (N+1)).restrict.comp_fst _).mono' D.b_m.aestronglyMeasurable
    ((Measure.quasiMeasurePreserving_fst.ae (ae_restrict_mem measurableSet_Ioi)).mono fun p h => D.b_bd _ h)

def pot (z : ℂ) : ℝ := ∫ y, 1/‖z-y‖ ∂D.mu
lemma pot_eq (z) : D.pot z = 2/√π * ∫ t in Set.Ioi 0, D.b z t := by
  unfold b; rw [integral_integral_swap (D.i1 z), ← integral_const_mul]
  --> ⊢ D.pot z = ∫ (a : ℂ), 2 / √π * ∫ (x : ℝ) in Set.Ioi 0, G (x ^ 2) (z - a) ∂D.mu
  refine integral_congr_ae (Measure.ae_smul_measure (ae_restrict_of_ae ?_) _)
  --> ⊢ ∀ᵐ (x : ℂ), (fun y => 1 / ‖z - y‖) x = (fun a => 2 / √π * ∫ (x : ℝ) in Set.Ioi 0, G (x ^ 2) (z - a)) x
  filter_upwards [Measure.ae_ne volume z] with y h
  --> y : ℂ;  h : y ≠ z  ⊢ 1 / ‖z - y‖ = 2 / √π * ∫ (x : ℝ) in Set.Ioi 0, G (x ^ 2) (z - y)
  exact (vS0 (norm_sub_pos_iff.2 h.symm)).symm

def V (z : Fin N → ℂ) : ℝ := osum (fun i j => 1/‖z i - z j‖) - 2 * ∑ i, D.pot (z i) + ∫ y, D.pot y ∂D.mu

variable {z : Fin N → ℂ} (hz : z.Injective)
include hz
lemma zpos {i j} (h : j ∈ univ.erase i) : 0 < ‖z i - z j‖ := norm_sub_pos_iff.2 (hz.ne (ne_of_mem_erase h).symm)
lemma ee_i : Integrable (ee z) := by unfold ee osum G; /-> ⊢ Integrable (fun t => ∑ i, ∑ j ∈ univ.erase i, (fun i j => rexp (-(t ^ 2 * ‖z i - z j‖ ^ 2))) i j) volume -/ exact integrable_finsetSum _ fun _ _ => integrable_finsetSum _ fun _ h => gi (zpos hz h).ne'
lemma ee_int (T) : 2/√π * ∫ t in Set.Ioi T, ee z t = osum fun i j => vS T ‖z i - z j‖ := by
  unfold ee osum G
  --> ⊢ 2 / √π * ∫ (t : ℝ) in Set.Ioi T, ∑ i, ∑ j ∈ univ.erase i, (fun i j => rexp (-(t ^ 2 * ‖z i - z j‖ ^ 2))) i j = ∑ i, ∑ j ∈ univ.erase i, (fun i j => vS T ‖z i - z j‖) i j
  rw [integral_finsetSum _ fun _ _ => integrable_finsetSum _ fun _ h => (gi (zpos hz h).ne').restrict, mul_sum]
  --> ⊢ ∑ i, 2 / √π * ∫ (a : ℝ) in Set.Ioi T, ∑ i_1 ∈ univ.erase i, rexp (-(a ^ 2 * ‖z i - z i_1‖ ^ 2)) = …
  congr! 1
  --> x✝ : Fin N;  a✝ : x✝ ∈ univ
  --> ⊢ 2 / √π * ∫ (a : ℝ) in Set.Ioi T, ∑ i ∈ univ.erase x✝, rexp (-(a ^ 2 * ‖z x✝ - z i‖ ^ 2)) = ∑ j ∈ univ.erase x✝, (fun i j => vS T ‖z i - z j‖) x✝ j
  rw [integral_finsetSum _ fun _ h => (gi (zpos hz h).ne').restrict, mul_sum]; /-> ⊢ ∑ i ∈ univ.erase x✝, 2 / √π * ∫ (a : ℝ) in Set.Ioi T, rexp (-(a ^ 2 * ‖z x✝ - z i‖ ^ 2)) = … -/ rfl

lemma V_eq : IntegrableOn (D.Q z) (Set.Ioi 0) ∧ D.V z = 2/√π * ∫ t in Set.Ioi 0, D.Q z t := by
  have h0 (i) (_ : i ∈ univ) : Integrable (D.b (z i)) (volume.restrict (Set.Ioi 0)) := (D.i1 _).integral_prod_left
  have h1 := (integrable_finsetSum _ h0).const_mul 2
  --> h1 : Integrable (fun x => 2 * ∑ i, D.b (z i) x) (volume.restrict (Set.Ioi 0))
  have h2 := (ee_i hz).restrict.sub h1
  --> h2 : Integrable (ee z - fun x => 2 * ∑ i, D.b (z i) x) (volume.restrict (Set.Ioi 0))
  refine ⟨h2.add D.i2.integral_prod_left, ?_⟩
  --> ⊢ D.V z = 2 / √π * ∫ (t : ℝ) in Set.Ioi 0, D.Q z t
  unfold Q
  --> ⊢ D.V z = 2 / √π * ∫ (t : ℝ) in Set.Ioi 0, ee z t - 2 * ∑ i, D.b (z i) t + ∫ (y : ℂ), D.b y t ∂D.mu
  rw [integral_add (by exact h2) (by exact D.i2.integral_prod_left), integral_sub (ee_i hz).restrict h1, mul_add, mul_sub, ee_int hz,
    integral_integral_swap D.i2, integral_const_mul, integral_finsetSum _ h0, V]
  --> ⊢ (osum fun i j => 1 / ‖z i - z j‖) - 2 * ∑ i, D.pot (z i) + ∫ (y : ℂ), D.pot y ∂D.mu = (osum fun i j => vS 0 ‖z i - z j‖) - 2 / √π * (2 * ∑ i, ∫ (a : ℝ) in Set.Ioi 0, D.b (z i) a) + 2 / √π * ∫ (y : ℂ), ∫ (x : ℝ) in Set.Ioi 0, D.b y x ∂D.mu
  simp only [pot_eq, integral_const_mul, ← mul_sum]
  --> ⊢ (osum fun i j => 1 / ‖z i - z j‖) - 2 * (2 / √π * ∑ i, ∫ (t : ℝ) in Set.Ioi 0, D.b (z i) t) + 2 / √π * ∫ (a : ℂ), ∫ (t : ℝ) in Set.Ioi 0, D.b a t ∂D.mu = (osum fun i j => vS 0 ‖z i - z j‖) - 2 / √π * (2 * ∑ i, ∫ (t : ℝ) in Set.Ioi 0, D.b (z i) t) + 2 / √π * ∫ (a : ℂ), ∫ (t : ℝ) in Set.Ioi 0, D.b a t ∂D.mu
  congr 2
  --> ⊢ (osum fun i j => 1 / ‖z i - z j‖) = osum fun i j => vS 0 ‖z i - z j‖
  · exact sum_congr rfl fun _ _ => sum_congr rfl fun _ h => (vS0 (zpos hz h)).symm
  --> ⊢ 2 * (2 / √π * ∑ i, ∫ (t : ℝ) in Set.Ioi 0, D.b (z i) t) = 2 / √π * (2 * ∑ i, ∫ (t : ℝ) in Set.Ioi 0, D.b (z i) t)
  · ring

lemma V_ge {T η s K : ℝ} (hs : 0 < s) (hT : 4*s ≤ T) (h0 : 0 ≤ η) (h1 : η*T ≤ 0.5) (hK : 0 ≤ K) :
    osum (fun i j => vS T ‖z i - z j‖ + η * T^2 * boys 1 (T^2*‖z i - z j‖^2)) - 2/√π*T*N - (2/√π/T + η) * (N + 2*D.B s) - η/T*s*N
      + K * (D.O z (T/2) - 4*D.B s - 8*K*s*N) ≤ D.V z := by
  have T0 : 0 < T := by linarith
  obtain ⟨I, e⟩ := D.V_eq hz
  --> I : IntegrableOn (D.Q z) (Set.Ioi 0) volume;  e : D.V z = 2 / √π * ∫ (t : ℝ) in Set.Ioi 0, D.Q z t
  have q (t) (h : s ≤ t) : t^2 * ee z t - (N + 2*D.B s) ≤ t^2 * D.Q z t := by
    linarith [D.Q_eq (hs.trans_le h) z, D.O_0 z t, D.B_le hs h]
  have A := setIntegral_mono_on ((ee_i hz).restrict.sub ((isq_i T0).const_mul (N + 2*D.B s))) (I.mono_set (Set.Ioi_subset_Ioi T0.le))
    measurableSet_Ioi fun t (h : T < t) => by
      --> t : ℝ;  h : T < t  ⊢ (ee z - fun x => (↑N + 2 * D.B s) * (x ^ 2)⁻¹) t ≤ D.Q z t
      have := T0.trans h
      --> this : 0 < t
      simp only [Pi.sub_apply]; field_simp; /-> ⊢ ee z t * t ^ 2 - (↑N + 2 * D.B s) ≤ t ^ 2 * D.Q z t -/ linarith [q t (by linarith)]
  --> A : ∫ (x : ℝ) in Set.Ioi T, (ee z - fun x => (↑N + 2 * D.B s) * (x ^ 2)⁻¹) x ≤ ∫ (x : ℝ) in Set.Ioi T, D.Q z x
  rw [integral_sub' (ee_i hz).restrict ((isq_i T0).const_mul _), integral_const_mul, isq T0] at A
  --> A : (∫ (a : ℝ) in Set.Ioi T, ee z a) - (↑N + 2 * D.B s) * (1 / T) ≤ ∫ (x : ℝ) in Set.Ioi T, D.Q z x
  have I1 : IntervalIntegrable (D.Q z) volume 0 T := (intervalIntegrable_iff_integrableOn_Ioc_of_le T0.le).2 (I.mono_set Set.Ioc_subset_Ioi_self)
  have I2 := I1.add (intervalIntegrable_const (c := (N:ℝ)))
  --> I2 : IntervalIntegrable (fun x => D.Q z x + ↑N) volume 0 T
  have nn (t) (h : 0 < t) : 0 ≤ D.Q z t + N := by simpa [h] using D.Q_ge h z 0
  have C1 := intervalIntegral.integral_mono_interval hs.le (by linarith : s ≤ 2*s) (by linarith) (ae_restrict_of_forall_mem measurableSet_Ioc fun t h => nn t h.1) I2
  --> C1 : ∫ (x : ℝ) in s..2 * s, D.Q z x + ↑N ≤ ∫ (x : ℝ) in 0..T, D.Q z x + ↑N
  have C2 := intervalIntegral.integral_mono_on (by linarith : s ≤ 2*s) (intervalIntegrable_const (c := 2 * K * (D.O z (T/2) - 4*D.B s - 8*K*s*N) / s))
    (I2.mono_set (by rw [Set.uIcc_of_le T0.le, Set.uIcc_of_le (by linarith)]; gcongr; linarith)) fun t ⟨a, b⟩ => by
      --> t : ℝ;  x✝ : t ∈ Set.Icc s (2 * s);  a : s ≤ t;  b : t ≤ 2 * s
      --> ⊢ 2 * K * (D.O z (T / 2) - 4 * D.B s - 8 * K * s * ↑N) / s ≤ D.Q z t + ↑N
      have t0 := hs.trans_le a
      --> t0 : 0 < t
      have d0 : 0 ≤ 8*K*s := by positivity
      rw [div_le_iff₀ hs, ← mul_le_mul_iff_right₀ hs]
      --> ⊢ s * (2 * K * (D.O z (T / 2) - 4 * D.B s - 8 * K * s * ↑N)) ≤ s * ((D.Q z t + ↑N) * s)
      linarith [D.Q_ge t0 z (8*K*s), mul_le_mul_of_nonneg_left (D.O_le t0 (by linarith : t ≤ T/2) z) d0, mul_le_mul_of_nonneg_left (D.B_le hs a) d0,
        mul_le_mul_of_nonneg_left (pow_le_pow_left₀ t0.le b 2) (nn t t0)]
  --> C2 : ∫ (u : ℝ) in s..2 * s, 2 * K * (D.O z (T / 2) - 4 * D.B s - 8 * K * s * ↑N) / s ≤ ∫ (u : ℝ) in s..2 * s, D.Q z u + ↑N
  rw [intervalIntegral.integral_const, show 2*s-s = s by ring, smul_eq_mul, mul_div_cancel₀ _ hs.ne'] at C2
  --> C2 : 2 * K * (D.O z (T / 2) - 4 * D.B s - 8 * K * s * ↑N) ≤ ∫ (u : ℝ) in s..2 * s, D.Q z u + ↑N
  have I3 : IntervalIntegrable (fun t => t^2 * ee z t) volume 0 T := Continuous.intervalIntegrable (by unfold ee osum; fun_prop) _ _
  have I4 : IntervalIntegrable ({t | t ≤ s}.indicator fun _ => (N:ℝ)) volume 0 T :=
    intervalIntegrable_iff.2 (intervalIntegrable_const.def'.indicator measurableSet_Iic)
  --> I4 : IntervalIntegrable ({t | t ≤ s}.indicator fun x => ↑N) volume 0 T
  have I5 := I4.add (intervalIntegrable_const (c := N + 2*D.B s))
  --> I5 : IntervalIntegrable (fun x => {t | t ≤ s}.indicator (fun x => ↑N) x + (↑N + 2 * D.B s)) volume 0 T
  have k1 : 1 ≤ 2/√π := by rw [one_le_div (by positivity), sqrt_le_left (by simp)]; /-> ⊢ π ≤ 2 ^ 2 -/ linarith [pi_le_four]
  have M := intervalIntegral.integral_mono_on_of_le_Ioo T0.le ((I3.sub I5).const_mul (η/T)) (I2.const_mul (2/√π - 1/2)) fun t ⟨a, b⟩ => by
    --> t : ℝ;  x✝ : t ∈ Set.Ioo 0 T;  a : 0 < t;  b : t < T
    --> ⊢ η / T * (t ^ 2 * ee z t - ({t | t ≤ s}.indicator (fun x => ↑N) t + (↑N + 2 * D.B s))) ≤ (2 / √π - 1 / 2) * (D.Q z t + ↑N)
    trans η/T * (t^2 * (D.Q z t + N))
    --> ⊢ … ≤ η / T * (t ^ 2 * (D.Q z t + ↑N))
    · gcongr
      --> ⊢ t ^ 2 * ee z t - ({t | t ≤ s}.indicator (fun x => ↑N) t + (↑N + 2 * D.B s)) ≤ t ^ 2 * (D.Q z t + ↑N)
      have : D.B t ≤ N := by simpa [B] using integral_mono (D.o_I t) (integrable_const 1) (D.o_1 t)
      have := D.Q_eq a z
      --> this : t ^ 2 * D.Q z t = t ^ 2 * ee z t - ↑N + 2 * D.O z t - D.B t
      have : 0 ≤ t^2*N := by positivity
      unfold Set.indicator; split_ifs with h
      --> h : t ∈ {t | t ≤ s}  ⊢ t ^ 2 * ee z t - ((fun x => ↑N) t + (↑N + 2 * D.B s)) ≤ t ^ 2 * (D.Q z t + ↑N)
      · linarith [D.O_0 z t, D.B_0 s]
      --> h : t ∉ {t | t ≤ s}  ⊢ t ^ 2 * ee z t - (0 + (↑N + 2 * D.B s)) ≤ t ^ 2 * (D.Q z t + ↑N)
      · linarith [q t (le_of_not_ge h)]
    --> ⊢ η / T * (t ^ 2 * (D.Q z t + ↑N)) ≤ (2 / √π - 1 / 2) * (D.Q z t + ↑N)
    · rw [← mul_assoc]; refine mul_le_mul_of_nonneg_right ?_ (nn t a)
      --> ⊢ η / T * t ^ 2 ≤ 2 / √π - 1 / 2
      grw [b.le, ← k1]; field_simp; /-> ⊢ η * T * 2 ≤ 2 - 1 -/ linarith
  --> M : ∫ (u : ℝ) in 0..T, η / T * (u ^ 2 * ee z u - ({t | t ≤ s}.indicator (fun x => ↑N) u + (↑N + 2 * D.B s))) ≤ ∫ (u : ℝ) in 0..T, (2 / √π - 1 / 2) * (D.Q z u + ↑N)
  rw [intervalIntegral.integral_const_mul, intervalIntegral.integral_const_mul, intervalIntegral.integral_sub I3 I5,
    intervalIntegral.integral_add I4 intervalIntegrable_const, intervalIntegral.integral_indicator ⟨hs.le, by linarith⟩] at M
  --> M : η / T * ((∫ (x : ℝ) in 0..T, x ^ 2 * ee z x) - ((∫ (x : ℝ) in 0..s, ↑N) + ∫ (x : ℝ) in 0..T, ↑N + 2 * D.B s)) ≤ (2 / √π - 1 / 2) * ∫ (x : ℝ) in 0..T, D.Q z x + ↑N
  rw [intervalIntegral.integral_add I1 intervalIntegrable_const] at M C1
  --> C1 : ∫ (x : ℝ) in s..2 * s, D.Q z x + ↑N ≤ (∫ (x : ℝ) in 0..T, D.Q z x) + ∫ (x : ℝ) in 0..T, ↑N
  --> M : … ≤ (2 / √π - 1 / 2) * ((∫ (x : ℝ) in 0..T, D.Q z x) + ∫ (x : ℝ) in 0..T, ↑N)
  have E : η/T * ∫ t in 0..T, t^2 * ee z t = osum fun i j => η * T^2 * boys 1 (T^2*‖z i - z j‖^2) := by
    simp only [ee, osum, mul_sum]
    --> ⊢ η / T * ∫ (t : ℝ) in 0..T, ∑ x, ∑ i ∈ univ.erase x, t ^ 2 * G (t ^ 2) (z x - z i) = ∑ x, ∑ x_1 ∈ univ.erase x, η * T ^ 2 * boys 1 (T ^ 2 * ‖z x - z x_1‖ ^ 2)
    rw [intervalIntegral.integral_finsetSum fun _ _ => Continuous.intervalIntegrable (by fun_prop) _ _, mul_sum]
    --> ⊢ ∑ i, η / T * ∫ (x : ℝ) in 0..T, ∑ i_1 ∈ univ.erase i, x ^ 2 * G (x ^ 2) (z i - z i_1) = …
    refine sum_congr rfl fun i _ => ?_
    --> i : Fin N;  x✝ : i ∈ univ  ⊢ … = ∑ x ∈ univ.erase i, η * T ^ 2 * boys 1 (T ^ 2 * ‖z i - z x‖ ^ 2)
    rw [intervalIntegral.integral_finsetSum fun _ _ => Continuous.intervalIntegrable (by fun_prop) _ _, mul_sum]
    --> ⊢ ∑ i_1 ∈ univ.erase i, η / T * ∫ (x : ℝ) in 0..T, x ^ 2 * G (x ^ 2) (z i - z i_1) = …
    refine sum_congr rfl fun j _ => ?_
    --> j : Fin N;  x✝ : j ∈ univ.erase i
    --> ⊢ η / T * ∫ (x : ℝ) in 0..T, x ^ 2 * G (x ^ 2) (z i - z j) = η * T ^ 2 * boys 1 (T ^ 2 * ‖z i - z j‖ ^ 2)
    have := intervalIntegral.smul_integral_comp_mul_left (a := 0) (b := 1) (fun t => t^2 * G (t^2) (z i - z j)) T
    --> this : T • ∫ (x : ℝ) in 0..1, (T * x) ^ 2 * G ((T * x) ^ 2) (z i - z j) = ∫ (x : ℝ) in T * 0..T * 1, x ^ 2 * G (x ^ 2) (z i - z j)
    simp only [mul_zero, mul_one] at this
    --> this : … = ∫ (x : ℝ) in 0..T, x ^ 2 * G (x ^ 2) (z i - z j)
    rw [← this]; simp [boys, G, mul_pow, mul_assoc]; field_simp; congr! 3; /-> ⊢ x✝ ^ 2 * rexp (-(T ^ 2 * x✝ ^ 2 * ‖z i - z j‖ ^ 2)) = x✝ ^ 2 * rexp (-(T ^ 2 * ‖z i - z j‖ ^ 2 * x✝ ^ 2)) -/ ring_nf
  rw [osum]; simp only [sum_add_distrib]
  --> ⊢ ∑ x, ∑ x_1 ∈ univ.erase x, vS T ‖z x - z x_1‖ + ∑ x, ∑ x_1 ∈ univ.erase x, η * T ^ 2 * boys 1 (T ^ 2 * ‖z x - z x_1‖ ^ 2) - 2 / √π * T * ↑N - (2 / √π / T + η) * (↑N + 2 * D.B s) - η / T * s * ↑N + … ≤ D.V z
  rw [← osum, ← osum, ← E, ← ee_int hz, e, ← intervalIntegral.integral_interval_add_Ioi I (I.mono_set (Set.Ioi_subset_Ioi T0.le))]
  --> ⊢ ((2 / √π * ∫ (t : ℝ) in Set.Ioi T, ee z t) + η / T * ∫ (t : ℝ) in 0..T, t ^ 2 * ee z t) - 2 / √π * T * ↑N - (2 / √π / T + η) * (↑N + 2 * D.B s) - η / T * s * ↑N + … ≤ 2 / √π * ((∫ (x : ℝ) in 0..T, D.Q z x) + ∫ (x : ℝ) in Set.Ioi T, D.Q z x ∂volume)
  simp only [intervalIntegral.integral_const, smul_eq_mul, sub_zero] at M C1
  --> M : η / T * ((∫ (x : ℝ) in 0..T, x ^ 2 * ee z x) - (s * ↑N + T * (↑N + 2 * D.B s))) ≤ (2 / √π - 1 / 2) * ((∫ (x : ℝ) in 0..T, D.Q z x) + T * ↑N)
  --> C1 : ∫ (x : ℝ) in s..2 * s, D.Q z x + ↑N ≤ (∫ (x : ℝ) in 0..T, D.Q z x) + T * ↑N
  have : η/T*T = η := by field_simp
  linear_combination M + C1/2 + C2/2 + mul_le_mul_of_nonneg_left A (zero_le_one.trans k1) + (N+2*D.B s)*this
end Dom

def Nice (τ : ℝ) (κ : ℂ → ℂ) (m : ℝ) : Prop := Continuous κ ∧ (∃ C, ∀ z, ‖κ z‖ ≤ C * G (τ^2) z) ∧ ∫ z, κ z = (π * m : ℝ)

lemma Nice.one {τ κ m} (t0 : 0 < τ) (h : Nice τ κ m) : ∃ C, ∀ N (D : Dom N) z, ‖∫ y, κ (z-y) ∂D.mu - m‖ ≤ C * D.o τ z := by
  obtain ⟨c, ⟨C, hC⟩, e⟩ := h
  --> c : Continuous κ;  e : ∫ (z : ℂ), κ z = ↑(π * m);  C : ℝ;  hC : ∀ (z : ℂ), ‖κ z‖ ≤ C * G (τ ^ 2) z
  have i := (G_i (pow_pos t0 2)).const_mul C
  --> i : Integrable (fun x => C * G (τ ^ 2) x) volume
  refine ⟨C/τ^2, fun N D z => ?_⟩
  --> N : ℕ;  D : Dom N;  z : ℂ  ⊢ ‖∫ (y : ℂ), κ (z - y) ∂D.mu - ↑m‖ ≤ C / τ ^ 2 * D.o τ z
  have := norm_integral_le_of_norm_le ((i.comp_sub_left z).restrict (s := D.sᶜ)) (.of_forall fun y => hC (z-y))
  --> this : ‖∫ (x : ℂ) in D.sᶜ, κ (z - x)‖ ≤ ∫ (x : ℂ) in D.sᶜ, C * G (τ ^ 2) (z - x)
  rw [integral_const_mul, D.o_eq t0] at this
  --> this : ‖∫ (x : ℂ) in D.sᶜ, κ (z - x)‖ ≤ C * (π / τ ^ 2 * D.o τ z)
  rw [D.split (i.mono' c.aestronglyMeasurable (.of_forall hC)), e]
  --> ⊢ ‖π⁻¹ • (↑(π * m) - ∫ (y : ℂ) in D.sᶜ, κ (z - y)) - ↑m‖ ≤ C / τ ^ 2 * D.o τ z
  simp [mul_sub, abs_of_pos pi_pos]
  --> ⊢ π⁻¹ * ‖∫ (y : ℂ) in D.sᶜ, κ (z - y)‖ ≤ C / τ ^ 2 * D.o τ z
  grw [this]; field_simp; /-> ⊢ C * D.o τ z ≤ C * D.o τ z -/ rfl

lemma Nice.term {τ κ m ε} (t0 : 0 < τ) (h : Nice τ κ m) (he : 0 < ε) (c a b : ℝ) : ∃ K ≥ 0, ∀ N (D : Dom N) (z u v : Fin N → ℂ) (W : Fin N → ℝ),
    (∀ i, ‖u i‖^2 ≤ W i ∧ ‖v i‖^2 ≤ W i) → ∀ X : ℂ,
    (c * (X - ∑ i, u i * b * (∫ y, κ (z i - y) ∂D.mu) - ∑ i, a * conj (v i) * (∫ y, κ (y - z i) ∂D.mu) + a * b * ∫ x, ∫ y, κ (x-y) ∂D.mu ∂D.mu)).re ≤
    c * (X.re - m * (b * ∑ i, (u i).re + a * ∑ i, (v i).re - a*b*N)) + 2 * ε * ∑ i, W i + K * (D.O z τ + D.B τ) := by
  have key {κ} (h : Nice τ κ m) (c : ℝ) : ∃ K ≥ 0, ∀ N (D : Dom N) (z u : Fin N → ℂ) (W : Fin N → ℝ), (∀ i, ‖u i‖^2 ≤ W i) →
      (∑ i, c * (u i * (m - ∫ y, κ (z i - y) ∂D.mu))).re ≤ ε * ∑ i, W i + K * D.O z τ := by
    obtain ⟨C, hC⟩ := h.one t0
    --> C : ℝ;  hC : ∀ (N : ℕ) (D : Dom N) (z : ℂ), ‖∫ (y : ℂ), κ (z - y) ∂D.mu - ↑m‖ ≤ C * D.o τ z
    refine ⟨(‖(c:ℂ)‖*C)^2/ε, by positivity, fun N D z u W h => (Complex.re_le_norm _).trans ?_⟩
    --> N : ℕ;  D : Dom N;  z u : Fin N → ℂ;  W : Fin N → ℝ;  h : ∀ (i : Fin N), ‖u i‖ ^ 2 ≤ W i
    --> ⊢ ‖∑ i, ↑c * (u i * (↑m - ∫ (y : ℂ), κ (z i - y) ∂D.mu))‖ ≤ ε * ∑ i, W i + (‖↑c‖ * C) ^ 2 / ε * D.O z τ
    rw [Dom.O, mul_sum, mul_sum, ← sum_add_distrib]
    --> ⊢ ‖∑ i, ↑c * (u i * (↑m - ∫ (y : ℂ), κ (z i - y) ∂D.mu))‖ ≤ ∑ x, (ε * W x + (‖↑c‖ * C) ^ 2 / ε * D.o τ (z x))
    refine norm_sum_le_of_le _ fun i _ => ?_
    --> i : Fin N;  x✝ : i ∈ univ
    --> ⊢ ‖↑c * (u i * (↑m - ∫ (y : ℂ), κ (z i - y) ∂D.mu))‖ ≤ ε * W i + (‖↑c‖ * C) ^ 2 / ε * D.o τ (z i)
    grw [norm_mul, norm_mul, norm_sub_rev, hC, ← h]
    --> ⊢ ‖↑c‖ * (‖u i‖ * (C * D.o τ (z i))) ≤ ε * ‖u i‖ ^ 2 + (‖↑c‖ * C) ^ 2 / ε * D.o τ (z i)
    have := mul_nonneg (sq_nonneg (‖(c:ℂ)‖*C)) (mul_nonneg (D.o_0 τ (z i)) (sub_nonneg.2 (D.o_1 τ (z i))))
    --> this : 0 ≤ (‖↑c‖ * C) ^ 2 * (D.o τ (z i) * (1 - D.o τ (z i)))
    field_simp
    --> ⊢ ‖↑c‖ * ‖u i‖ * C * D.o τ (z i) * ε ≤ ‖u i‖ ^ 2 * ε ^ 2 + ‖↑c‖ ^ 2 * C ^ 2 * D.o τ (z i)
    nlinarith [sq_nonneg (ε*‖u i‖ - ‖(c:ℂ)‖*C*D.o τ (z i)), sq_nonneg (ε*‖u i‖ + ‖(c:ℂ)‖*C*D.o τ (z i))]
  obtain ⟨K1, p1, h1⟩ := key h (c*b)
  --> K1 : ℝ;  p1 : K1 ≥ 0
  --> h1 : ∀ (N : ℕ) (D : Dom N) (z u : Fin N → ℂ) (W : Fin N → ℝ), (∀ (i : Fin N), ‖u i‖ ^ 2 ≤ W i) → (∑ i, ↑(c * b) * (u i * (↑m - ∫ (y : ℂ), κ (z i - y) ∂D.mu))).re ≤ ε * ∑ i, W i + K1 * D.O z τ
  obtain ⟨K2, p2, h2⟩ := key (κ := fun z => κ (-z)) ⟨h.1.comp continuous_neg, h.2.1.imp fun C h z => by simpa [G] using h (-z), by rw [integral_neg_eq_self, h.2.2]⟩ (c*a)
  --> K2 : ℝ;  p2 : K2 ≥ 0
  --> h2 : ∀ (N : ℕ) (D : Dom N) (z u : Fin N → ℂ) (W : Fin N → ℝ), (∀ (i : Fin N), ‖u i‖ ^ 2 ≤ W i) → (∑ i, ↑(c * a) * (u i * (↑m - ∫ (y : ℂ), κ (-(z i - y)) ∂D.mu))).re ≤ ε * ∑ i, W i + K2 * D.O z τ
  obtain ⟨C, hC⟩ := h.one t0
  --> C : ℝ;  hC : ∀ (N : ℕ) (D : Dom N) (z : ℂ), ‖∫ (y : ℂ), κ (z - y) ∂D.mu - ↑m‖ ≤ C * D.o τ z
  refine ⟨K1 + K2 + ‖c*a*b‖ * |C|, by positivity, fun N D z u v W hW X => ?_⟩
  --> N : ℕ;  D : Dom N;  z u v : Fin N → ℂ;  W : Fin N → ℝ
  --> hW : ∀ (i : Fin N), ‖u i‖ ^ 2 ≤ W i ∧ ‖v i‖ ^ 2 ≤ W i;  X : ℂ
  --> ⊢ … ≤ … + (K1 + K2 + ‖c * a * b‖ * |C|) * (D.O z τ + D.B τ)
  have e1 := h1 N D z u W fun i => (hW i).1
  --> e1 : (∑ i, ↑(c * b) * (u i * (↑m - ∫ (y : ℂ), κ (z i - y) ∂D.mu))).re ≤ ε * ∑ i, W i + K1 * D.O z τ
  have e2 := h2 N D z (fun i => conj (v i)) W fun i => by simpa using (hW i).2
  --> e2 : (∑ i, ↑(c * a) * ((starRingEnd ℂ) (v i) * (↑m - ∫ (y : ℂ), κ (-(z i - y)) ∂D.mu))).re ≤ ε * ∑ i, W i + K2 * D.O z τ
  have I : Integrable (fun x => ∫ y, κ (x-y) ∂D.mu - m) D.mu := ((D.o_I τ).const_mul C).mono'
    ((StronglyMeasurable.integral_prod_right' (h.1.comp continuous_sub).stronglyMeasurable).aestronglyMeasurable.sub aestronglyMeasurable_const) (.of_forall (hC N D))
  have e3 : ((c*a*b : ℝ) * ∫ x, (∫ y, κ (x-y) ∂D.mu - m) ∂D.mu).re ≤ ‖c*a*b‖ * (|C| * D.B τ) := by
    have := D.B_0 τ
    --> this : 0 ≤ D.B τ
    grw [Complex.re_le_norm, norm_mul, Complex.norm_real, norm_integral_le_of_norm_le ((D.o_I τ).const_mul C) (.of_forall (hC N D)), integral_const_mul, ← le_abs_self C]; /-> ⊢ ‖c * a * b‖ * (C * ∫ (a : ℂ), D.o τ a ∂D.mu) ≤ ‖c * a * b‖ * (C * D.B τ) -/ rfl
  rw [integral_sub ((integrable_add_const_iff (c := -(m:ℂ))).1 I) (integrable_const _), integral_const, D.mu_r] at e3
  --> e3 : (↑(c * a * b) * (∫ (a : ℂ), ∫ (y : ℂ), κ (a - y) ∂D.mu ∂D.mu - ↑N • ↑m)).re ≤ ‖c * a * b‖ * (|C| * D.B τ)
  simp only [neg_sub, ← mul_sum] at e1 e2
  --> e1 : (↑(c * b) * ∑ i, u i * (↑m - ∫ (y : ℂ), κ (z i - y) ∂D.mu)).re ≤ ε * ∑ i, W i + K1 * D.O z τ
  --> e2 : (↑(c * a) * ∑ i, (starRingEnd ℂ) (v i) * (↑m - ∫ (y : ℂ), κ (y - z i) ∂D.mu)).re ≤ ε * ∑ i, W i + K2 * D.O z τ
  simp only [mul_sub, sum_sub_distrib, ← sum_mul] at e1 e2
  --> e1 : (↑(c * b) * ((∑ i, u i) * ↑m) - ↑(c * b) * ∑ x, u x * ∫ (y : ℂ), κ (z x - y) ∂D.mu).re ≤ ε * ∑ i, W i + K1 * D.O z τ
  --> e2 : (↑(c * a) * ((∑ i, (starRingEnd ℂ) (v i)) * ↑m) - ↑(c * a) * ∑ x, (starRingEnd ℂ) (v x) * ∫ (y : ℂ), κ (y - z x) ∂D.mu).re ≤ ε * ∑ i, W i + K2 * D.O z τ
  simp only [mul_assoc (a:ℂ)]
  --> ⊢ (↑c * (… - ∑ x, ↑a * ((starRingEnd ℂ) (v x) * ∫ (y : ℂ), κ (y - z x) ∂D.mu) + ↑a * (↑b * …))).re ≤ …
  simp only [mul_right_comm _ (b:ℂ), ← sum_mul, ← mul_sum]
  --> ⊢ (↑c * (X - (∑ i, u i * ∫ (y : ℂ), κ (z i - y) ∂D.mu) * ↑b - ↑a * ∑ i, (starRingEnd ℂ) (v i) * ∫ (y : ℂ), κ (y - z i) ∂D.mu + …)).re ≤ …
  simp only [Complex.re_ofReal_mul, Complex.re_mul_ofReal, Complex.sub_re, Complex.add_re, Complex.re_sum, Complex.conj_re, Complex.smul_re, Complex.ofReal_re, smul_eq_mul] at e1 e2 e3 ⊢
  --> e1 : c * b * ((∑ i, (u i).re) * m) - c * b * ∑ i, (u i * ∫ (y : ℂ), κ (z i - y) ∂D.mu).re ≤ ε * ∑ i, W i + K1 * D.O z τ
  --> e2 : c * a * ((∑ x, (v x).re) * m) - c * a * ∑ i, ((starRingEnd ℂ) (v i) * ∫ (y : ℂ), κ (y - z i) ∂D.mu).re ≤ ε * ∑ i, W i + K2 * D.O z τ
  --> e3 : c * a * b * ((∫ (a : ℂ), ∫ (y : ℂ), κ (a - y) ∂D.mu ∂D.mu).re - ↑N * m) ≤ ‖c * a * b‖ * (|C| * D.B τ)
  --> ⊢ c * (X.re - (∑ i, (u i * ∫ (y : ℂ), κ (z i - y) ∂D.mu).re) * b - a * ∑ i, ((starRingEnd ℂ) (v i) * ∫ (y : ℂ), κ (y - z i) ∂D.mu).re + a * (b * (∫ (x : ℂ), ∫ (y : ℂ), κ (x - y) ∂D.mu ∂D.mu).re)) ≤ …
  linear_combination e1 + e2 + e3 + mul_nonneg (add_nonneg p1 p2) (D.B_0 τ) + mul_nonneg (by positivity : 0 ≤ ‖c*a*b‖ * |C|) (D.O_0 z τ)

lemma boch3 {T τ ε} (t0 : 0 < τ) (he : 0 < ε) (S : Finset T) (κ f : T → ℂ → ℂ) (c M : T → ℝ) (a b : T → ℕ) (m : ℕ → ℝ) (H : ∀ t ∈ S, FT (κ t) (f t) ∧ Nice τ (κ t) (M t))
    (hp : ∀ k (x : ℕ → ℂ), 0 ≤ ∑ t ∈ S, c t * (x (a t) * conj (x (b t)) * f t k).re) :
    ∃ K ≥ 0, ∀ N (D : Dom N) (z : Fin N → ℂ) (w : Fin N → ℕ → ℂ) (W : Fin N → ℝ), 0 ≤ ∑ i, W i → (∀ t ∈ S, ∀ i, ‖w i (a t)‖^2 ≤ W i ∧ ‖w i (b t)‖^2 ≤ W i) →
    0 ≤ ∑ t ∈ S, c t * ((∑ i, ∑ j, w i (a t) * conj (w j (b t)) * κ t (z i - z j)).re
      - M t * (m (b t) * ∑ i, (w i (a t)).re + m (a t) * ∑ i, (w i (b t)).re - m (a t) * m (b t) * N)) + ε * ∑ i, W i + K * (D.O z τ + D.B τ) := by
  rcases S.eq_empty_or_nonempty with rfl | hS
  --> H : ∀ t ∈ ∅, FT (κ t) (f t) ∧ Nice τ (κ t) (M t)
  --> hp : ∀ (k : ℂ) (x : ℕ → ℂ), 0 ≤ ∑ t ∈ ∅, c t * (x (a t) * (starRingEnd ℂ) (x (b t)) * f t k).re
  --> ⊢ ∃ K ≥ 0, ∀ (N : ℕ) (D : Dom N) (z : Fin N → ℂ) (w : Fin N → ℕ → ℂ) (W : Fin N → ℝ), 0 ≤ ∑ i, W i → (∀ t ∈ ∅, …) → 0 ≤ ∑ t ∈ ∅, … + ε * ∑ i, W i + K * (D.O z τ + D.B τ)
  · exact ⟨0, le_rfl, by simp [he]⟩
  --> hS : S.Nonempty
  have := hS.card_pos
  --> this : 0 < #S
  choose! K K0 hK using fun t ht => (H t ht).2.term t0 (by positivity : 0 < ε/(2*#S)) (c t) (m (a t)) (m (b t))
  --> K : T → ℝ;  K0 : ∀ t ∈ S, K t ≥ 0
  refine ⟨_, sum_nonneg K0, fun N D z w W _ hW => (boch2 S κ f (c ·) a b (fun t h => (H t h).1) (by simpa only [Complex.re_sum, Complex.re_ofReal_mul] using hp) D.mu z w m).trans ?_⟩
  --> N : ℕ;  D : Dom N;  z : Fin N → ℂ;  w : Fin N → ℕ → ℂ;  W : Fin N → ℝ;  x✝ : 0 ≤ ∑ i, W i
  --> hW : ∀ t ∈ S, ∀ (i : Fin N), ‖w i (a t)‖ ^ 2 ≤ W i ∧ ‖w i (b t)‖ ^ 2 ≤ W i
  --> ⊢ (∑ t ∈ S, ↑(c t) * (∑ i, … - ∑ i, w i (a t) * ↑(m (b t)) * ∫ (y : ℂ), κ t (z i - y) ∂D.mu - ∑ i, ↑(m (a t)) * (starRingEnd ℂ) (w i (b t)) * ∫ (y : ℂ), κ t (y - z i) ∂D.mu + ↑(m (a t)) * ↑(m (b t)) * ∫ (x : ℂ), ∫ (y : ℂ), κ t (x - y) ∂D.mu ∂D.mu)).re ≤ ∑ t ∈ S, c t * ((∑ i, ∑ j, w i (a t) * (starRingEnd ℂ) (w j (b t)) * κ t (z i - z j)).re - …) + ε * ∑ i, W i + (∑ i ∈ S, K i) * (D.O z τ + D.B τ)
  rw [Complex.re_sum]
  --> ⊢ ∑ i ∈ S, (↑(c i) * (∑ i_1, ∑ j, w i_1 (a i) * (starRingEnd ℂ) (w j (b i)) * κ i (z i_1 - z j) - ∑ i_1, w i_1 (a i) * ↑(m (b i)) * ∫ (y : ℂ), κ i (z i_1 - y) ∂D.mu - ∑ i_1, ↑(m (a i)) * (starRingEnd ℂ) (w i_1 (b i)) * ∫ (y : ℂ), κ i (y - z i_1) ∂D.mu + ↑(m (a i)) * ↑(m (b i)) * ∫ (x : ℂ), ∫ (y : ℂ), κ i (x - y) ∂D.mu ∂D.mu)).re ≤ …
  refine (sum_le_sum fun t ht => hK t ht N D z _ _ W (hW t ht) _).trans_eq ?_
  --> ⊢ ∑ i ∈ S, (c i * ((∑ i_1, …).re - M i * (m (b i) * ∑ i_1, (w i_1 (a i)).re + m (a i) * ∑ i_1, (w i_1 (b i)).re - m (a i) * m (b i) * ↑N)) + 2 * (ε / (2 * ↑(#S))) * ∑ i, W i + K i * (D.O z τ + D.B τ)) = …
  rw [sum_add_distrib, sum_add_distrib, sum_const, nsmul_eq_mul, sum_mul S K]
  --> ⊢ ∑ x ∈ S, c x * ((∑ i, ∑ j, w i (a x) * (starRingEnd ℂ) (w j (b x)) * κ x (z i - z j)).re - M x * (m (b x) * ∑ i, (w i (a x)).re + m (a x) * ∑ i, (w i (b x)).re - m (a x) * m (b x) * ↑N)) + ↑(#S) * (2 * (ε / (2 * ↑(#S))) * ∑ i, W i) + ∑ x ∈ S, K x * (D.O z τ + D.B τ) = … + ∑ i ∈ S, K i * (D.O z τ + D.B τ)
  congr 2; /-> ⊢ ↑(#S) * (2 * (ε / (2 * ↑(#S))) * ∑ i, W i) = ε * ∑ i, W i -/ field_simp

end Lo
end

/-! ## From finitely many matrix checks to all distances and wave numbers -/
noncomputable section
open MeasureTheory Finset Numerics ComplexConjugate Real
namespace Lo

def Ap (w : ℕ → ℝ) (y : ℝ) (c : ℕ → ℝ) : Prop := |y - ∑ n ∈ range 8, c n * w n| ≤ c 8
variable {w c d : ℕ → ℝ} {x y : ℝ}
lemma Ap.cg (h : Ap w x c) (e : x = y) (f : ∀ n, c n = d n) : Ap w y d := by rwa [← e, ← funext f]
lemma Ap.zero : Ap w 0 fun _ => 0 := by simp [Ap]
lemma Ap.add (h : Ap w x c) (k : Ap w y d) : Ap w (x+y) fun n => c n + d n := by
  simp only [Ap, add_mul, sum_add_distrib, abs_le] at *; /-> h : -c 8 ≤ x - ∑ n ∈ range 8, c n * w n ∧ x - ∑ n ∈ range 8, c n * w n ≤ c 8;  k : -d 8 ≤ y - ∑ n ∈ range 8, d n * w n ∧ y - ∑ n ∈ range 8, d n * w n ≤ d 8  ⊢ -(c 8 + d 8) ≤ x + y - (∑ x ∈ range 8, c x * w x + ∑ x ∈ range 8, d x * w x) ∧ x + y - (∑ x ∈ range 8, c x * w x + ∑ x ∈ range 8, d x * w x) ≤ c 8 + d 8 -/ constructor <;> linarith
lemma Ap.sm (a) (h : Ap w x c) : Ap w (a*x) fun n => sm a n * c n := by
  have := mul_le_mul_of_nonneg_left h (abs_nonneg a)
  --> this : |a| * |x - ∑ n ∈ range 8, c n * w n| ≤ |a| * c 8
  rw [← abs_mul] at this
  --> this : |a * (x - ∑ n ∈ range 8, c n * w n)| ≤ |a| * c 8
  simp [Ap, Numerics.sm, sum_range_succ, -abs_mul] at this ⊢
  --> this : |a * (x - (c 0 * w 0 + c 1 * w 1 + c 2 * w 2 + c 3 * w 3 + c 4 * w 4 + c 5 * w 5 + c 6 * w 6 + c 7 * w 7))| ≤ |a| * c 8
  --> ⊢ |a * x - (a * c 0 * w 0 + a * c 1 * w 1 + a * c 2 * w 2 + a * c 3 * w 3 + a * c 4 * w 4 + a * c 5 * w 5 + a * c 6 * w 6 + a * c 7 * w 7)| ≤ |a| * c 8
  refine le_of_eq_of_le (congrArg _ (by ring)) this
lemma Ap.sum {S : Finset ℕ} {x : ℕ → ℝ} {c : ℕ → ℕ → ℝ} (h : ∀ i ∈ S, Ap w (x i) (c i)) : Ap w (∑ i ∈ S, x i) fun n => ∑ i ∈ S, c i n := by
  simp only [Ap, sum_mul]; rw [sum_comm, ← sum_sub_distrib]
  --> ⊢ |∑ x_1 ∈ S, (x x_1 - ∑ x ∈ range 8, c x_1 x * w x)| ≤ ∑ i ∈ S, c i 8
  exact (abs_sum_le_sum_abs _ _).trans (sum_le_sum h)
lemma Ap.fam {k} {f x : ℕ → ℝ} {c : ℕ → ℕ → ℝ} (h : ∀ i < k, f i ≠ 0 → Ap w (y * x i) (c i)) :
    Ap w (y * ∑ i ∈ range k, f i * x i) fun n => ∑ i ∈ range k, if f i = 0 then 0 else Numerics.sm (f i) n * c i n := by
  rw [mul_sum]; refine .sum fun i hi => ?_
  --> i : ℕ;  hi : i ∈ range k
  --> ⊢ Ap w (y * (f i * x i)) fun n => if f i = 0 then 0 else Numerics.sm (f i) n * c i n
  by_cases e : f i = 0
  --> e : f i = 0
  · simpa [e] using Ap.zero
  --> e : ¬f i = 0
  · exact ((h i (mem_range.1 hi) e).sm (f i)).cg (by ring) (by simp [e])
lemma Ap.err (h : |x| ≤ y) : Ap w x fun n => if n = 8 then y else 0 := by simpa [Ap]
lemma Ap.const {s : ℝ} : Ap (s^·) x fun n => if n = 0 then x else 0 := by simp [Ap]

lemma Ap.ex (h : Ap w x c) : ∃ t, |t| ≤ 1 ∧ x = ∑ n ∈ range 9, c n * if n = 8 then t else w n := by
  refine ⟨(x - ∑ n ∈ range 8, c n * w n) / c 8, ?_, ?_⟩
  --> ⊢ |(x - ∑ n ∈ range 8, c n * w n) / c 8| ≤ 1
  · rw [abs_div]; /-> ⊢ |x - ∑ n ∈ range 8, c n * w n| / |c 8| ≤ 1 -/ exact div_le_one_of_le₀ (le_trans h (le_abs_self _)) (abs_nonneg _)
  --> ⊢ x = ∑ n ∈ range 9, c n * if n = 8 then (x - ∑ n ∈ range 8, c n * w n) / c 8 else w n
  · rw [sum_range_succ _ 8, if_pos rfl, mul_div_cancel_of_imp' fun e => by simpa [Ap, e] using h]
    --> ⊢ x = (∑ x_1 ∈ range 8, c x_1 * if x_1 = 8 then … else w x_1) + (x - ∑ n ∈ range 8, c n * w n)
    simp [sum_range_succ]
lemma wle {s t : ℝ} (hs : |s| ≤ 1) (ht : |t| ≤ 1) (n : ℕ) : |if n = 8 then t else s^n| ≤ 1 := by
  split_ifs; exact ht; rw [abs_pow]; /-> h✝ : ¬n = 8  ⊢ |s| ^ n ≤ 1 -/ exact pow_le_one₀ (abs_nonneg _) hs
lemma Ap.bd {s : ℝ} (hs : |s| ≤ 1) (h : Ap (s^·) x c) : |x| ≤ ∑ n ∈ range 9, |c n| := by
  obtain ⟨t, ht, rfl⟩ := h.ex
  --> t : ℝ;  ht : |t| ≤ 1;  h : Ap (fun x => s ^ x) (∑ n ∈ range 9, c n * if n = 8 then t else s ^ n) c
  --> ⊢ |∑ n ∈ range 9, c n * if n = 8 then t else s ^ n| ≤ ∑ n ∈ range 9, |c n|
  grw [abs_sum_le_sum_abs]; refine sum_le_sum fun n _ => ?_
  --> n : ℕ;  x✝ : n ∈ range 9  ⊢ |c n * if n = 8 then t else s ^ n| ≤ |c n|
  grw [abs_mul, wle hs ht, mul_one]
lemma Ap.mul {s : ℝ} (hs : |s| ≤ 1) (h : Ap (s^·) x c) (k : Ap (s^·) y d) : Ap (s^·) (x*y) fun n =>
    if n = 8 then ∑ k ∈ range 9, ∑ l ∈ range (k+1), |c k * d (8-l)| else ∑ k ∈ range (n+1), c k * d (n-k) := by
  obtain ⟨t, ht, rfl⟩ := h.ex
  --> t : ℝ;  ht : |t| ≤ 1;  h : Ap (fun x => s ^ x) (∑ n ∈ range 9, c n * if n = 8 then t else s ^ n) c
  --> ⊢ Ap (fun x => s ^ x) ((∑ n ∈ range 9, c n * if n = 8 then t else s ^ n) * y) …
  obtain ⟨u, hu, rfl⟩ := k.ex
  --> u : ℝ;  hu : |u| ≤ 1;  k : Ap (fun x => s ^ x) (∑ n ∈ range 9, d n * if n = 8 then u else s ^ n) d
  --> ⊢ Ap (fun x => s ^ x) (… * ∑ n ∈ range 9, d n * if n = 8 then u else s ^ n) …
  unfold Ap; simp only [if_true]
  --> ⊢ |… - ∑ x ∈ range 8, (if x = 8 then … else ∑ k ∈ range (x + 1), c k * d (x - k)) * s ^ x| ≤ ∑ k ∈ range 9, ∑ l ∈ range (k + 1), |c k * d (8 - l)|
  refine le_of_eq_of_le (b := |∑ k ∈ range 9, ∑ l ∈ range (k+1), c k * d (8-l) * (if k = 8 then t else s^k) * (if 8-l = 8 then u else s^(8-l))|) (congrArg _ ?_) ?_
  --> ⊢ … = ∑ k ∈ range 9, ∑ l ∈ range (k + 1), (c k * d (8 - l) * if k = 8 then t else s ^ k) * if 8 - l = 8 then u else s ^ (8 - l)
  · simp [sum_range_succ]; ring
  --> ⊢ |∑ k ∈ range 9, ∑ l ∈ range (k + 1), (c k * d (8 - l) * if k = 8 then t else s ^ k) * if 8 - l = 8 then u else s ^ (8 - l)| ≤ …
  grw [abs_sum_le_sum_abs]; refine sum_le_sum fun n _ => ?_
  --> n : ℕ;  x✝ : n ∈ range 9
  --> ⊢ |∑ l ∈ range (n + 1), (c n * d (8 - l) * if n = 8 then t else s ^ n) * …| ≤ ∑ l ∈ range (n + 1), |c n * d (8 - l)|
  grw [abs_sum_le_sum_abs]; refine sum_le_sum fun n _ => ?_
  --> x✝¹ : n✝ ∈ range 9;  x✝ : n ∈ range (n✝ + 1)
  --> ⊢ |(c n✝ * d (8 - n) * if n✝ = 8 then t else s ^ n✝) * if 8 - n = 8 then u else s ^ (8 - n)| ≤ |c n✝ * d (8 - n)|
  grw [abs_mul, wle hs hu, mul_one, abs_mul, wle hs ht, mul_one]

def bw (s : ℝ) (m : ℕ) : ℝ := Nat.choose 7 m * s^m * (1-s)^(7-m)
lemma Ap.bern {s : ℝ} (h : Ap (s^·) x c) : Ap (bw s) x fun m => ∑ n ∈ range 9, bern m n * c n := by
  refine le_of_eq_of_le (congrArg _ ?_) (le_of_le_of_eq h ?_)
  --> ⊢ x - ∑ n ∈ range 8, (fun m => …) n * bw s n = x - ∑ n ∈ range 8, c n * (fun x => s ^ x) n
  · simp [sum_range_succ, Numerics.bern, bw, Nat.choose]; ring
  --> ⊢ c 8 = (fun m => ∑ n ∈ range 9, Numerics.bern m n * c n) 8
  · simp [Numerics.bern]

lemma ap_psd {F s} (h0 : 0 ≤ s) (h1 : s ≤ 1) {M : ℕ → ℕ → ℝ} {C : ℕ → ℕ → ℕ → ℝ} (hy : 0 < y)
    (p : ∀ m < 8, psd F fun a b => C a b m - if a = b then (∑ b ∈ range F, (C a b 8 + C b a 8))/2 else 0)
    (h : ∀ a < F, ∀ b < F, Ap (bw s) (y * M a b) (C a b)) : psd F M := by
  intro x
  have b1 : ∑ m ∈ range 8, bw s m = 1 := by simp [sum_range_succ, bw, Nat.choose]; /-> ⊢ (1 - s) ^ 7 + 7 * s * (1 - s) ^ 6 + 21 * s ^ 2 * (1 - s) ^ 5 + 35 * s ^ 3 * (1 - s) ^ 4 + 35 * s ^ 4 * (1 - s) ^ 3 + 21 * s ^ 5 * (1 - s) ^ 2 + 7 * s ^ 6 * (1 - s) + s ^ 7 = 1 -/ ring
  have e : ∀ m ∈ range 8, (∑ a ∈ range F, ∑ b ∈ range F, (x a^2 * C a b 8 / 2 + x b^2 * C a b 8 / 2)) * bw s m ≤ (∑ a ∈ range F, ∑ b ∈ range F, x a * C a b m * x b) * bw s m := fun m hm => by
    --> m : ℕ;  hm : m ∈ range 8
    --> ⊢ (∑ a ∈ range F, ∑ b ∈ range F, (x a ^ 2 * C a b 8 / 2 + x b ^ 2 * C a b 8 / 2)) * bw s m ≤ (∑ a ∈ range F, ∑ b ∈ range F, x a * C a b m * x b) * bw s m
    refine mul_le_mul_of_nonneg_right ?_ (by unfold bw; have := sub_nonneg.2 h1; /-> this : 0 ≤ 1 - s  ⊢ 0 ≤ ↑(Nat.choose 7 m) * s ^ m * (1 - s) ^ (7 - m) -/ positivity)
    --> ⊢ ∑ a ∈ range F, … ≤ ∑ a ∈ range F, ∑ b ∈ range F, x a * C a b m * x b
    have := p m (mem_range.1 hm) x
    simp only [mul_sub, sub_mul, sum_sub_distrib, sub_nonneg] at this
    --> this : ∑ x_1 ∈ range F, ∑ x_2 ∈ range F, (x x_1 * if x_1 = x_2 then (∑ b ∈ range F, (C x_1 b 8 + C b x_1 8)) / 2 else 0) * x x_2 ≤ ∑ x_1 ∈ range F, ∑ x_2 ∈ range F, x x_1 * C x_1 x_2 m * x x_2
    refine le_of_eq_of_le ?_ this
    --> ⊢ … = ∑ x_1 ∈ range F, ∑ x_2 ∈ range F, (x x_1 * if x_1 = x_2 then (∑ b ∈ range F, (C x_1 b 8 + C b x_1 8)) / 2 else 0) * x x_2
    simp only [sum_add_distrib]; nth_rw 2 [sum_comm]; rw [← sum_add_distrib]
    --> ⊢ ∑ x_1 ∈ range F, (∑ x_2 ∈ range F, x x_1 ^ 2 * C x_1 x_2 8 / 2 + ∑ x_2 ∈ range F, x x_1 ^ 2 * C x_2 x_1 8 / 2) = ∑ x_1 ∈ range F, ∑ x_2 ∈ range F, (x x_1 * if x_1 = x_2 then (∑ x ∈ range F, C x_1 x 8 + ∑ x ∈ range F, C x x_1 8) / 2 else 0) * x x_2
    refine sum_congr rfl fun a ha => ?_
    --> a : ℕ;  ha : a ∈ range F
    --> ⊢ ∑ x_1 ∈ range F, x a ^ 2 * C a x_1 8 / 2 + ∑ x_1 ∈ range F, x a ^ 2 * C x_1 a 8 / 2 = ∑ x_1 ∈ range F, (x a * if a = x_1 then (∑ x ∈ range F, C a x 8 + ∑ x ∈ range F, C x a 8) / 2 else 0) * x x_1
    simp [mem_range.1 ha, ← sum_div, ← mul_sum]; /-> ⊢ (x a ^ 2 * ∑ i ∈ range F, C a i 8) / 2 + (x a ^ 2 * ∑ i ∈ range F, C i a 8) / 2 = x a * ((∑ i ∈ range F, C a i 8 + ∑ i ∈ range F, C i a 8) / 2) * x a -/ ring
  have := sum_le_sum e
  --> this : ∑ i ∈ range 8, (∑ a ∈ range F, ∑ b ∈ range F, (x a ^ 2 * C a b 8 / 2 + x b ^ 2 * C a b 8 / 2)) * bw s i ≤ ∑ i ∈ range 8, (∑ a ∈ range F, ∑ b ∈ range F, x a * C a b i * x b) * bw s i
  rw [← mul_sum, b1, mul_one] at this
  --> this : ∑ a ∈ range F, … ≤ …
  simp only [sum_mul, sum_comm (s := range 8)] at this
  --> this : … ≤ ∑ x_1 ∈ range F, ∑ y ∈ range F, ∑ x_2 ∈ range 8, x x_1 * C x_1 y x_2 * x y * bw s x_2
  rw [← sub_nonneg] at this
  --> this : 0 ≤ … - ∑ a ∈ range F, ∑ b ∈ range F, (x a ^ 2 * C a b 8 / 2 + x b ^ 2 * C a b 8 / 2)
  rw [← mul_nonneg_iff_of_pos_left hy]; refine this.trans ?_
  --> ⊢ ∑ x_1 ∈ range F, ∑ y ∈ range F, ∑ x_2 ∈ range 8, x x_1 * C x_1 y x_2 * x y * bw s x_2 - ∑ a ∈ range F, ∑ b ∈ range F, (x a ^ 2 * C a b 8 / 2 + x b ^ 2 * C a b 8 / 2) ≤ y * …
  simp only [← sum_sub_distrib, mul_sum]
  --> ⊢ ∑ x_1 ∈ range F, ∑ x_2 ∈ range F, (∑ x_3 ∈ range 8, x x_1 * C x_1 x_2 x_3 * x x_2 * bw s x_3 - (x x_1 ^ 2 * C x_1 x_2 8 / 2 + x x_2 ^ 2 * C x_1 x_2 8 / 2)) ≤ ∑ x_1 ∈ range F, ∑ i ∈ range F, y * (x x_1 * M x_1 i * x i)
  gcongr with a ha b hb
  --> a : ℕ;  ha : a ∈ range F;  b : ℕ;  hb : b ∈ range F
  --> ⊢ ∑ x_1 ∈ range 8, x a * C a b x_1 * x b * bw s x_1 - (x a ^ 2 * C a b 8 / 2 + x b ^ 2 * C a b 8 / 2) ≤ y * (x a * M a b * x b)
  have k := abs_le.1 (h a (mem_range.1 ha) b (mem_range.1 hb))
  --> k : -C a b 8 ≤ y * M a b - ∑ n ∈ range 8, C a b n * bw s n ∧ y * M a b - ∑ n ∈ range 8, C a b n * bw s n ≤ C a b 8
  rw [show ∑ m ∈ range 8, x a * C a b m * x b * bw s m = x a * x b * ∑ m ∈ range 8, C a b m * bw s m by rw [mul_sum]; congr! 1; /-> a✝ : x✝ ∈ range 8  ⊢ x a * C a b x✝ * x b * bw s x✝ = x a * x b * (C a b x✝ * bw s x✝) -/ ring]
  --> ⊢ x a * x b * ∑ m ∈ range 8, C a b m * bw s m - … ≤ y * (x a * M a b * x b)
  linarith [mul_le_mul_of_nonneg_left k.1 (sq_nonneg (x a + x b)), mul_le_mul_of_nonneg_left k.2 (sq_nonneg (x a - x b))]

lemma taylor (n : ℕ) : ∀ (f : ℕ → ℝ → ℝ) (B : ℝ), (∀ k s, HasDerivAt (f k) (f (k+1) s) s) → (∀ s ∈ Set.Icc 0 1, |f n s| ≤ B) →
    ∀ s ∈ Set.Icc 0 1, |f 0 s - ∑ k ∈ range n, f k 0 * (s^k / k.factorial)| ≤ B * (s^n / n.factorial) := by
  have d (k : ℕ) (s : ℝ) : HasDerivAt (fun s : ℝ => s^(k+1) / (k+1).factorial) (s^k / k.factorial) s :=
    ((hasDerivAt_pow _ _).div_const _).congr_deriv (by simp [Nat.factorial_succ]; /-> k : ℕ;  s : ℝ  ⊢ (↑k + 1) * s ^ k / ((↑k + 1) * ↑k.factorial) = s ^ k / ↑k.factorial -/ field_simp)
  induction n with
  --> ⊢ ∀ (f : ℕ → ℝ → ℝ) (B : ℝ), … → (∀ s ∈ Set.Icc 0 1, |f 0 s| ≤ B) → ∀ s ∈ Set.Icc 0 1, |f 0 s - ∑ k ∈ range 0, f k 0 * (s ^ k / ↑k.factorial)| ≤ B * (s ^ 0 / ↑(Nat.factorial 0))
  | zero => simp
  | succ n ih =>
  --> ih : ∀ (f : ℕ → ℝ → ℝ) (B : ℝ), (∀ (k : ℕ) (s : ℝ), HasDerivAt (f k) (f (k + 1) s) s) → (∀ s ∈ Set.Icc 0 1, |f n s| ≤ B) → ∀ s ∈ Set.Icc 0 1, |f 0 s - ∑ k ∈ range n, f k 0 * (s ^ k / ↑k.factorial)| ≤ B * (s ^ n / ↑n.factorial)
  --> ⊢ ∀ (f : ℕ → ℝ → ℝ) (B : ℝ), … → (∀ s ∈ Set.Icc 0 1, |f (n + 1) s| ≤ B) → ∀ s ∈ Set.Icc 0 1, |f 0 s - ∑ k ∈ range (n + 1), f k 0 * (s ^ k / ↑k.factorial)| ≤ B * (s ^ (n + 1) / ↑(n + 1).factorial)
  intro f B hd hB
  --> f : ℕ → ℝ → ℝ;  B : ℝ;  hd : ∀ (k : ℕ) (s : ℝ), HasDerivAt (f k) (f (k + 1) s) s
  --> hB : ∀ s ∈ Set.Icc 0 1, |f (n + 1) s| ≤ B
  simp only [sum_range_succ', pow_zero]
  --> ⊢ ∀ s ∈ Set.Icc 0 1, |f 0 s - (∑ k ∈ range n, f (k + 1) 0 * (s ^ (k + 1) / ↑(k + 1).factorial) + f 0 0 * (1 / ↑(Nat.factorial 0)))| ≤ …
  have k (s) := (hd 0 s).fun_sub ((HasDerivAt.fun_sum (u := range n) fun k _ => (d k s).const_mul (f (k+1) 0)).add_const (f 0 0 * (1 / (Nat.factorial 0))))
  --> k : ∀ (s : ℝ), HasDerivAt (fun i => f 0 i - (∑ i_1 ∈ range n, f (i_1 + 1) 0 * (i ^ (i_1 + 1) / ↑(i_1 + 1).factorial) + f 0 0 * (1 / ↑(Nat.factorial 0)))) (f (0 + 1) s - ∑ i ∈ range n, f (i + 1) 0 * (s ^ i / ↑i.factorial)) s
  exact image_norm_le_of_norm_deriv_right_le_deriv_boundary (E := ℝ) (fun s _ => (k s).continuousAt.continuousWithinAt) (fun s _ => (k s).hasDerivWithinAt)
    (by simp) (fun s => (d n s).const_mul B) fun s hs => ih (fun k => f (k+1)) B (fun k => hd _) hB s ⟨hs.1, hs.2.le⟩

lemma prof_abs (g k s) {a} (h : 0 < a) : |prof g a k s| = a^k * if g = 0 then boys (k+1) (a*s) else exp (-(a*s)) := by
  unfold prof; /-> ⊢ |(-a) ^ k * …| = a ^ k * if g = 0 then boys (k + 1) (a * s) else rexp (-(a * s)) -/ split_ifs <;> simp [abs_of_pos h, abs_of_pos (boys_pos _ _)]

lemma rj_le (g p q) {a lo hi r} (h : 0 < a) (h0 : 0 ≤ lo) (h1 : lo ≤ r) (h2 : r ≤ hi) : |rj g a p q r| ≤ rb g a p q lo hi := by
  refine (abs_sum_le_sum_abs _ _).trans (sum_le_sum fun k _ => ?_)
  --> k : ℕ;  x✝ : k ∈ range (p + 1)
  --> ⊢ |jc p q k * r ^ (q - k) * r ^ (p - k) * prof g a (p + q - k) (r ^ 2)| ≤ jc p q k * hi ^ (q - k) * hi ^ (p - k) * |prof g a (p + q - k) (lo ^ 2)|
  have := jc_nn p q k
  --> this : 0 ≤ jc p q k
  have r0 := h0.trans h1
  --> r0 : 0 ≤ r
  have := r0.trans h2
  --> this : 0 ≤ hi
  simp only [abs_mul, abs_pow, abs_of_nonneg r0, abs_of_nonneg (jc_nn _ _ _)]
  --> ⊢ … * |prof g a (p + q - k) (r ^ 2)| ≤ …
  gcongr _ * ?_ ^ _ * ?_ ^ _ * ?_
  --> ⊢ |prof g a (p + q - k) (r ^ 2)| ≤ |prof g a (p + q - k) (lo ^ 2)|
  simp only [prof_abs _ _ _ h]; split_ifs <;> gcongr
  --> h✝ : g = 0  ⊢ boys (p + q - k + 1) (a * r ^ 2) ≤ boys (p + q - k + 1) (a * lo ^ 2)
  apply boys_anti; /-> ⊢ a * lo ^ 2 ≤ a * r ^ 2 -/ gcongr

lemma tay_ap (g p q) {a lo hi s} (h : 0 < a) (h0 : 0 ≤ lo) (h1 : lo ≤ hi) (hs : s ∈ Set.Icc (0:ℝ) 1) :
    Ap (s^·) (rj g a p q (lo + (hi-lo)*s)) (tay g a p q lo hi) := by
  have hh := sub_nonneg.2 h1
  --> hh : 0 ≤ hi - lo
  let f (n s) := (∑ i ∈ range (n+1), n.choose i * rj g a (p+i) (q+(n-i)) (lo+(hi-lo)*s)) * ((hi-lo)/2)^n
  have B : ∀ s ∈ Set.Icc 0 1, |f 8 s| ≤ tay g a p q lo hi 8 * Nat.factorial 8 := fun s ⟨s0, s1⟩ => by
    --> hs : s✝ ∈ Set.Icc 0 1;  s0 : 0 ≤ s;  s1 : s ≤ 1  ⊢ |f 8 s| ≤ tay g a p q lo hi 8 * ↑(Nat.factorial 8)
    rw [tay, div_mul_cancel₀ _ (by positivity), abs_mul, abs_of_nonneg (a := _^8) (by positivity)]
    --> ⊢ |∑ i ∈ range (8 + 1), ↑(Nat.choose 8 i) * rj g a (p + i) (q + (8 - i)) (lo + (hi - lo) * s)| * ((hi - lo) / 2) ^ 8 ≤ (∑ i ∈ range (8 + 1), ↑(Nat.choose 8 i) * if 8 = 8 then rb g a (p + i) (q + (8 - i)) lo hi else rj g a (p + i) (q + (8 - i)) lo) * ((hi - lo) / 2) ^ 8
    grw [abs_sum_le_sum_abs]; gcongr
    --> i : ℕ;  a✝ : i ∈ range (8 + 1)
    --> ⊢ |↑(Nat.choose 8 i) * rj g a (p + i) (q + (8 - i)) (lo + (hi - lo) * s)| ≤ ↑(Nat.choose 8 i) * if 8 = 8 then rb g a (p + i) (q + (8 - i)) lo hi else rj g a (p + i) (q + (8 - i)) lo
    rw [abs_mul, Nat.abs_cast, if_pos rfl]; gcongr
    --> ⊢ |rj g a (p + i) (q + (8 - i)) (lo + (hi - lo) * s)| ≤ rb g a (p + i) (q + (8 - i)) lo hi
    apply rj_le _ _ _ h h0 <;> nlinarith
  have := taylor 8 f _ (fun n s => ((HasDerivAt.fun_sum fun i _ => ((rj_d g a (p+i) (q+(n-i)) _).comp s
    (((hasDerivAt_id' s).const_mul (hi-lo)).const_add lo)).const_mul (n.choose i : ℝ)).mul_const _).congr_deriv (by
      --> hs : s✝ ∈ Set.Icc 0 1;  n : ℕ
      --> ⊢ (∑ i ∈ range (n + 1), ↑(n.choose i) * ((rj g a (p + i + 1) (q + (n - i)) (lo + (hi - lo) * s) + rj g a (p + i) (q + (n - i) + 1) (lo + (hi - lo) * s)) / 2 * ((hi - lo) * 1))) * ((hi - lo) / 2) ^ n = f (n + 1) s
      simp only [f]
      --> ⊢ … = (∑ i ∈ range (n + 1 + 1), ↑((n + 1).choose i) * rj g a (p + i) (q + (n + 1 - i)) (lo + (hi - lo) * s)) * ((hi - lo) / 2) ^ (n + 1)
      rw [sum_choose_succ_mul fun i j => rj g a (p+i) (q+j) (lo+(hi-lo)*s), ← sum_add_distrib, sum_mul, sum_mul]
      --> ⊢ ∑ i ∈ range (n + 1), … * ((hi - lo) / 2) ^ n = ∑ i ∈ range (n + 1), (↑(n.choose i) * … + ↑(n.choose i) * rj g a (p + (i + 1)) (q + (n - i)) (lo + (hi - lo) * s)) * ((hi - lo) / 2) ^ (n + 1)
      refine sum_congr rfl fun i hi => ?_
      --> h1 : lo ≤ hi✝;  hh : 0 ≤ hi✝ - lo
      --> B : ∀ s ∈ Set.Icc 0 1, |f 8 s| ≤ tay g a p q lo hi✝ 8 * ↑(Nat.factorial 8);  i : ℕ
      --> hi : i ∈ range (n + 1)
      --> ⊢ ↑(n.choose i) * ((rj g a (p + i + 1) (q + (n - i)) (lo + (hi✝ - lo) * s) + rj g a (p + i) (q + (n - i) + 1) (lo + (hi✝ - lo) * s)) / 2 * ((hi✝ - lo) * 1)) * ((hi✝ - lo) / 2) ^ n = (↑(n.choose i) * rj g a (p + i) (q + (n + 1 - i)) (lo + (hi✝ - lo) * s) + ↑(n.choose i) * rj g a (p + (i + 1)) (q + (n - i)) (lo + (hi✝ - lo) * s)) * ((hi✝ - lo) / 2) ^ (n + 1)
      rw [show q+(n+1-i) = q+(n-i)+1 by simp at hi; omega, add_assoc p]; ring)) B s hs
  --> this : |f 0 s - ∑ k ∈ range 8, f k 0 * (s ^ k / ↑k.factorial)| ≤ tay g a p q lo hi 8 * ↑(Nat.factorial 8) * (s ^ 8 / ↑(Nat.factorial 8))
  refine le_of_eq_of_le (congrArg _ (congrArg₂ _ (by simp [f]) (sum_congr rfl fun n hn => ?_))) (this.trans ?_)
  --> n : ℕ;  hn : n ∈ range 8  ⊢ tay g a p q lo hi n * (fun x => s ^ x) n = f n 0 * (s ^ n / ↑n.factorial)
  · simp [tay, f, (mem_range.1 hn).ne]; /-> ⊢ (∑ x ∈ range (n + 1), ↑(n.choose x) * rj g a (p + x) (q + (n - x)) lo) * ((hi - lo) / 2) ^ n / ↑n.factorial * s ^ n = (∑ x ∈ range (n + 1), ↑(n.choose x) * rj g a (p + x) (q + (n - x)) lo) * ((hi - lo) / 2) ^ n * (s ^ n / ↑n.factorial) -/ ring
  --> ⊢ tay g a p q lo hi 8 * ↑(Nat.factorial 8) * (s ^ 8 / ↑(Nat.factorial 8)) ≤ tay g a p q lo hi 8
  · have := (abs_nonneg _).trans (B s hs)
    --> this : 0 ≤ tay g a p q lo hi 8 * ↑(Nat.factorial 8)
    grw [pow_le_one₀ hs.1 hs.2]; field_simp; /-> ⊢ tay g a p q lo hi 8 ≤ tay g a p q lo hi 8 -/ rfl

lemma pow_exp {n : ℕ} {a b R r : ℝ} (h : 0 < R) (h1 : R ≤ r) (hn : n ≤ 2*(a-b)*R^2) :
    r^n * exp (-(a*r^2)) ≤ R^n * exp (-(a*R^2)) * exp (b*R^2 - b*r^2) := by
  obtain ⟨u, rfl⟩ : ∃ u, r = R*u := ⟨r/R, by field_simp⟩
  --> ⊢ (R * u) ^ n * rexp (-(a * (R * u) ^ 2)) ≤ R ^ n * rexp (-(a * R ^ 2)) * rexp (b * R ^ 2 - b * (R * u) ^ 2)
  have u1 : 1 ≤ u := by nlinarith
  have : u^n ≤ exp ((u^2-1)/2)^n := by gcongr; /-> ⊢ u ≤ rexp ((u ^ 2 - 1) / 2) -/ nlinarith [add_one_le_exp ((u^2-1)/2)]
  grw [mul_pow, this]
  --> ⊢ R ^ n * rexp ((u ^ 2 - 1) / 2) ^ n * rexp (-(a * (R * u) ^ 2)) ≤ …
  rw [mul_assoc, mul_assoc, ← exp_nat_mul, ← exp_add, ← exp_add]; gcongr _ * exp ?_
  --> ⊢ ↑n * ((u ^ 2 - 1) / 2) + -(a * (R * u) ^ 2) ≤ -(a * R ^ 2) + (b * R ^ 2 - b * (R * u) ^ 2)
  linarith [mul_le_mul_of_nonneg_left hn (by nlinarith : 0 ≤ u^2-1)]

lemma gtail {g p q : ℕ} {a b R r : ℝ} (hg : g ≠ 0) (ha : 0 < a) (h : 0 < R) (h1 : R ≤ r) (hn : (p+q : ℕ) ≤ 2*(a-b)*R^2) :
    |rj g a p q r| ≤ rb g a p q R R * exp (b*R^2 - b*r^2) := by
  grw [rj_le g p q ha (h.le.trans h1) le_rfl le_rfl, rb, rb, sum_mul]
  --> ⊢ ∑ k ∈ range (p + 1), jc p q k * r ^ (q - k) * r ^ (p - k) * |prof g a (p + q - k) (r ^ 2)| ≤ ∑ i ∈ range (p + 1), jc p q i * R ^ (q - i) * R ^ (p - i) * |prof g a (p + q - i) (R ^ 2)| * rexp (b * R ^ 2 - b * r ^ 2)
  refine sum_le_sum fun k _ => ?_
  --> k : ℕ;  x✝ : k ∈ range (p + 1)
  --> ⊢ … ≤ jc p q k * R ^ (q - k) * R ^ (p - k) * |prof g a (p + q - k) (R ^ 2)| * rexp (b * R ^ 2 - b * r ^ 2)
  have := jc_nn p q k
  --> this : 0 ≤ jc p q k
  have := mul_le_mul_of_nonneg_left (pow_exp (n := (q-k)+(p-k)) h h1 (le_trans (Nat.cast_le.2 (by omega)) hn)) (by positivity : 0 ≤ jc p q k * a^(p+q-k))
  --> this : jc p q k * a ^ (p + q - k) * (r ^ (q - k + (p - k)) * rexp (-(a * r ^ 2))) ≤ jc p q k * a ^ (p + q - k) * (R ^ (q - k + (p - k)) * rexp (-(a * R ^ 2)) * rexp (b * R ^ 2 - b * r ^ 2))
  simp only [prof_abs _ _ _ ha, if_neg hg, pow_add] at *; /-> this : jc p q k * a ^ (p + q - k) * (r ^ (q - k) * r ^ (p - k) * rexp (-(a * r ^ 2))) ≤ jc p q k * a ^ (p + q - k) * (R ^ (q - k) * R ^ (p - k) * rexp (-(a * R ^ 2)) * rexp (b * R ^ 2 - b * r ^ 2))  ⊢ … * (a ^ (p + q - k) * rexp (-(a * r ^ 2))) ≤ … * (a ^ (p + q - k) * rexp (-(a * R ^ 2))) * rexp (b * R ^ 2 - b * r ^ 2) -/ linarith

lemma btail {p q : ℕ} {a R r : ℝ} (ha : 0 < a) (h : 0 < R) (h1 : R ≤ r) :
    |rj 0 a p q r| ≤ (∑ k ∈ range (p+1), jc p q k * ((p+q-k+1).factorial / R^(p+q))) * boys 1 (a*r^2) := by
  have r0 := h.trans_le h1
  --> r0 : 0 < r
  grw [rj_le 0 p q ha r0.le le_rfl le_rfl, rb, sum_mul]
  --> ⊢ ∑ k ∈ range (p + 1), jc p q k * r ^ (q - k) * r ^ (p - k) * |prof 0 a (p + q - k) (r ^ 2)| ≤ ∑ i ∈ range (p + 1), jc p q i * (↑(p + q - i + 1).factorial / R ^ (p + q)) * boys 1 (a * r ^ 2)
  refine sum_le_sum fun k _ => ?_
  --> k : ℕ;  x✝ : k ∈ range (p + 1)
  --> ⊢ … ≤ jc p q k * (↑(p + q - k + 1).factorial / R ^ (p + q)) * boys 1 (a * r ^ 2)
  by_cases e : p < k ∨ q < k
  --> e : p < k ∨ q < k
  · simp [jc_z e]
  --> e : ¬(p < k ∨ q < k)
  have := jc_nn p q k
  --> this : 0 ≤ jc p q k
  have := boys_pos 1 (a*r^2)
  --> this : 0 < boys 1 (a * r ^ 2)
  trans jc p q k * ((p+q-k+1).factorial / r^(p+q)) * boys 1 (a*r^2)
  swap; /-> ⊢ jc p q k * (↑(p + q - k + 1).factorial / r ^ (p + q)) * boys 1 (a * r ^ 2) ≤ … -/ gcongr
  --> ⊢ … ≤ jc p q k * (↑(p + q - k + 1).factorial / r ^ (p + q)) * boys 1 (a * r ^ 2)
  simp only [prof_abs _ _ _ ha, if_true, mul_assoc, div_mul_eq_mul_div]
  --> ⊢ jc p q k * (r ^ (q - k) * (r ^ (p - k) * (a ^ (p + q - k) * boys (p + q - k + 1) (a * r ^ 2)))) ≤ jc p q k * (↑(p + q - k + 1).factorial * boys 1 (a * r ^ 2) / r ^ (p + q))
  grw [← boys_pow _ (by positivity)]
  --> ⊢ … ≤ jc p q k * ((a * r ^ 2) ^ (p + q - k) * boys (p + q - k + 1) (a * r ^ 2) / r ^ (p + q))
  rw [mul_pow, ← pow_mul, show 2*(p+q-k) = (q-k)+(p-k)+(p+q) by omega, pow_add, pow_add]
  --> ⊢ … ≤ jc p q k * (a ^ (p + q - k) * (r ^ (q - k) * r ^ (p - k) * r ^ (p + q)) * boys (p + q - k + 1) (a * r ^ 2) / r ^ (p + q))
  field_simp; /-> ⊢ jc p q k * boys (p + q - k + 1) (a * r ^ 2) ≤ jc p q k * boys (p + q - k + 1) (a * r ^ 2) -/ rfl

lemma cover (f : ℕ → ℝ) (n r) (h : f 0 ≤ r) : f n ≤ r ∨ ∃ i < n, f i ≤ f (i+1) ∧ ∃ s ∈ Set.Icc (0:ℝ) 1, r = f i + (f (i+1) - f i) * s := by
  induction n with
  --> ⊢ f 0 ≤ r ∨ ∃ i < 0, f i ≤ f (i + 1) ∧ ∃ s ∈ Set.Icc 0 1, r = f i + (f (i + 1) - f i) * s
  | zero => exact .inl h
  | succ n ih =>
  --> ih : f n ≤ r ∨ ∃ i < n, f i ≤ f (i + 1) ∧ ∃ s ∈ Set.Icc 0 1, r = f i + (f (i + 1) - f i) * s
  --> ⊢ f (n + 1) ≤ r ∨ ∃ i < n + 1, f i ≤ f (i + 1) ∧ ∃ s ∈ Set.Icc 0 1, r = f i + (f (i + 1) - f i) * s
  rcases ih with h | ⟨i, hi, h⟩
  --> h : f n ≤ r
  · refine (le_or_gt _ _).imp_right fun k => ?_
    --> k : r < f (n + 1)
    --> ⊢ ∃ i < n + 1, f i ≤ f (i + 1) ∧ ∃ s ∈ Set.Icc 0 1, r = f i + (f (i + 1) - f i) * s
    have : 0 < f (n+1) - f n := by linarith
    exact ⟨n, by omega, by linarith, (r-f n)/(f (n+1) - f n), ⟨by bound, by bound⟩, by field_simp; /-> ⊢ r = f n + (r - f n) -/ ring⟩
  --> i : ℕ;  hi : i < n;  h : f i ≤ f (i + 1) ∧ ∃ s ∈ Set.Icc 0 1, r = f i + (f (i + 1) - f i) * s
  · exact .inr ⟨i, by omega, h⟩

lemma vS_nn (T r) : 0 ≤ vS T r := by unfold vS; /-> ⊢ 0 ≤ 2 / √π * ∫ (t : ℝ) in Set.Ioi T, rexp (-(t ^ 2 * r ^ 2)) -/ positivity
lemma vS_eq (T) {r} (h : 0 < r) : vS T r = (1 - erf (T*r)) / r := by
  rw [sub_div, ← vS0 h, vS, vS, ← intervalIntegral.integral_interval_add_Ioi (a := 0) (b := T) (gi h.ne').restrict (gi h.ne').restrict]
  --> ⊢ 2 / √π * ∫ (t : ℝ) in Set.Ioi T, rexp (-(t ^ 2 * r ^ 2)) = 2 / √π * ((∫ (x : ℝ) in 0..T, rexp (-(x ^ 2 * r ^ 2))) + ∫ (x : ℝ) in Set.Ioi T, rexp (-(x ^ 2 * r ^ 2)) ∂volume) - erf (T * r) / r
  have := intervalIntegral.integral_comp_mul_right (a := 0) (b := T) (fun t => exp (-t^2)) h.ne'
  --> this : ∫ (x : ℝ) in 0..T, rexp (-(x * r) ^ 2) = r⁻¹ • ∫ (x : ℝ) in 0 * r..T * r, rexp (-x ^ 2)
  simp only [mul_pow, zero_mul, smul_eq_mul] at this
  --> this : ∫ (x : ℝ) in 0..T, rexp (-(x ^ 2 * r ^ 2)) = r⁻¹ * ∫ (x : ℝ) in 0..T * r, rexp (-x ^ 2)
  rw [this, erf]; ring

lemma erf_d (x) : HasDerivAt erf (2/√π * exp (-x^2)) x :=
  ((Continuous.integral_hasStrictDerivAt (f := fun x => exp (-x^2)) (by fun_prop) 0 x).hasDerivAt).const_mul _
lemma erf_le (hx : 0 ≤ x) (hy : 0 ≤ y) : erf x ≤ erf y + 2/√π * exp (-y^2) * (x-y) := by
  have m {a b} (h : a < b) := exists_hasDerivAt_eq_slope _ _ h (fun x _ => (erf_d x).continuousAt.continuousWithinAt) (fun x _ => erf_d x)
  --> m : ∀ {a b : ℝ}, a < b → ∃ c ∈ Set.Ioo a b, 2 / √π * rexp (-c ^ 2) = (erf b - erf a) / (b - a)
  rcases lt_trichotomy x y with h | rfl | h
  --> h : x < y
  · obtain ⟨c, ⟨c1, c2⟩, e⟩ := m h
    --> c : ℝ;  e : 2 / √π * rexp (-c ^ 2) = (erf y - erf x) / (y - x);  c1 : x < c;  c2 : c < y
    have : 2/√π * exp (-y^2) ≤ 2/√π * exp (-c^2) := by gcongr; /-> ⊢ 0 ≤ c -/ linarith
    rw [e, le_div_iff₀ (by linarith)] at this; /-> this : 2 / √π * rexp (-y ^ 2) * (y - x) ≤ erf y - erf x -/ linarith
  --> hy : 0 ≤ x  ⊢ erf x ≤ erf x + 2 / √π * rexp (-x ^ 2) * (x - x)
  · simp
  --> h : y < x
  · obtain ⟨c, ⟨c1, c2⟩, e⟩ := m h
    --> c : ℝ;  e : 2 / √π * rexp (-c ^ 2) = (erf x - erf y) / (x - y);  c1 : y < c;  c2 : c < x
    have : 2/√π * exp (-c^2) ≤ 2/√π * exp (-y^2) := by gcongr
    rw [e, div_le_iff₀ (by linarith)] at this; /-> this : erf x - erf y ≤ 2 / √π * rexp (-y ^ 2) * (x - y) -/ linarith

lemma tang_ap {lo hi s} (T : 0 < t1) (h : 0 < max ((lo+hi)/2) (0.001:ℝ)) (hr : 0 < lo+(hi-lo)*s) : ∃ y ≤ vS t1 (lo+(hi-lo)*s), Ap (s^·) y (tang lo hi) := by
  unfold tang; generalize max ((lo+hi)/2) 0.001 = c at *
  --> c : ℝ;  h : 0 < c
  --> ⊢ ∃ y ≤ vS t1 (lo + (hi - lo) * s), Ap (fun x => s ^ x) y fun n => have c := c; have B := 2 / √π * t1 * rexp (-(t1 * c) ^ 2); have A := 1 - erf (t1 * c) + B * c; if n = 0 then A * (2 * c - lo) / c ^ 2 - B else if n = 1 then -A * (hi - lo) / c ^ 2 else 0
  have h1 := erf_le (mul_pos T hr).le (mul_pos T h).le
  --> h1 : erf (t1 * (lo + (hi - lo) * s)) ≤ erf (t1 * c) + 2 / √π * rexp (-(t1 * c) ^ 2) * (t1 * (lo + (hi - lo) * s) - t1 * c)
  have h2 := vS_nn t1 c
  --> h2 : 0 ≤ vS t1 c
  rw [vS_eq _ h, le_div_iff₀ h, zero_mul] at h2
  --> h2 : 0 ≤ 1 - erf (t1 * c)
  dsimp only
  --> ⊢ ∃ y ≤ vS t1 (lo + (hi - lo) * s), Ap (fun x => s ^ x) y fun n => if n = 0 then (1 - erf (t1 * c) + 2 / √π * t1 * rexp (-(t1 * c) ^ 2) * c) * (2 * c - lo) / c ^ 2 - 2 / √π * t1 * rexp (-(t1 * c) ^ 2) else if n = 1 then -(1 - erf (t1 * c) + 2 / √π * t1 * rexp (-(t1 * c) ^ 2) * c) * (hi - lo) / c ^ 2 else 0
  set B := 2/√π*t1*exp (-(t1*c)^2)
  --> ⊢ ∃ y ≤ vS t1 (lo + (hi - lo) * s), Ap (fun x => s ^ x) y fun n => if n = 0 then (1 - erf (t1 * c) + B * c) * (2 * c - lo) / c ^ 2 - B else if n = 1 then -(1 - erf (t1 * c) + B * c) * (hi - lo) / c ^ 2 else 0
  set A := 1 - erf (t1*c) + B*c
  --> ⊢ ∃ y ≤ vS t1 (lo + (hi - lo) * s), Ap (fun x => s ^ x) y fun n => if n = 0 then A * (2 * c - lo) / c ^ 2 - B else if n = 1 then -A * (hi - lo) / c ^ 2 else 0
  refine ⟨A * ((2*c - (lo+(hi-lo)*s))/c^2) - B, ?_, by simp [Ap, sum_range_succ]; /-> ⊢ A * ((2 * c - (lo + (hi - lo) * s)) / c ^ 2) - B - (A * (2 * c - lo) / c ^ 2 - B + -(A * (hi - lo)) / c ^ 2 * s) = 0 -/ ring⟩
  --> ⊢ A * ((2 * c - (lo + (hi - lo) * s)) / c ^ 2) - B ≤ vS t1 (lo + (hi - lo) * s)
  generalize lo+(hi-lo)*s = r at *
  --> r : ℝ;  hr : 0 < r
  --> h1 : erf (t1 * r) ≤ erf (t1 * c) + 2 / √π * rexp (-(t1 * c) ^ 2) * (t1 * r - t1 * c)
  --> ⊢ A * ((2 * c - r) / c ^ 2) - B ≤ vS t1 r
  grw [show (2*c-r)/c^2 ≤ 1/r by field_simp; /-> ⊢ r * (2 * c - r) ≤ c ^ 2 -/ nlinarith [sq_nonneg (c-r)]]
  --> ⊢ A * (1 / r) - B ≤ vS t1 r
  rw [vS_eq _ hr]; field_simp; simp only [A, B, mul_comm r]; /-> ⊢ 1 - erf (t1 * c) + 2 / √π * t1 * rexp (-(t1 * c) ^ 2) * c - 2 / √π * t1 * rexp (-(t1 * c) ^ 2) * r ≤ 1 - erf (t1 * r) -/ linarith

def vT (r : ℝ) : ℝ := vS t1 r + eta * t1^2 * boys 1 (t1^2*r^2)
def urad (u : ℕ) (r : ℝ) : ℝ := rad (uj u) r * if uk u = 0 then 1 else rad (uk u) r
def ga (s a b : ℕ) (f : ℕ → ℝ) : ℝ := ∑ m ∈ range (cnt s a b), ic (fst0 s a b + m) * f (iu (fst0 s a b + m))
def Sl (s a b u : ℕ) : Prop := u < nu ∧ (s = 2 ∨ so a + kq (uj u) + kq (uk u) = so b + kp (uj u) + kp (uk u)) ∧
  (s ≠ 3 ∨ uk u = 0 ∧ fc (kf (uj u)) 0 = 0 ∧ lsz 12 ≤ uj u)
def P0 (r : ℝ) (s a b : ℕ) : ℝ := ga 0 a b (urad · r) + (-1)^(s + so b + so 0) * ga 1 a b (urad · r)
def frad (j : ℕ) (k : ℝ) : ℝ := ∑ g ∈ range ng, fc (kf j) g * ((-1)^kp j * k^(kp j + kq j) * (exp (-(1/(4*al g)*k^2)) / al g))

variable (H : LF)
include H
lemma t1_pos : 0 < t1 := H.h0.2.2.2.2.2.2.1
lemma al0 : al 0 = t1^2 := H.h0.2.2.2.2.2.2.2.2.2.2.1
lemma al_pos {g} (h : g < ng) : 0 < al g := (pow_pos (t1_pos H) 2).trans_le (al0 H ▸ H.h1 g h)
lemma slot_ {s a b m} (hs : s < 4) (ha : a < FS s) (hb : b < FS s) (hm : m < cnt s a b) :
    let r := ir (fst0 s a b + m); let l := il (fst0 s a b + m)
    r < nR ∧ l < nL ∧ ts r l = s ∧ ta r l = a ∧ tb r l = b ∧ tpos r l = m ∧ Sl s a b (iu (fst0 s a b + m)) := by
  by_contra h
  --> h : ¬let r := ir (fst0 s a b + m); let l := il (fst0 s a b + m); r < nR ∧ l < nL ∧ ts r l = s ∧ ta r l = a ∧ tb r l = b ∧ tpos r l = m ∧ Sl s a b (iu (fst0 s a b + m))
  --> ⊢ False
  exact zero_ne_one ((if_neg h).symm.trans (H.h13 s hs a ha b hb m hm))
lemma sl {s a b m} (hs : s < 4) (ha : a < FS s) (hb : b < FS s) (hm : m ∈ range (cnt s a b)) : Sl s a b (iu (fst0 s a b + m)) :=
  (slot_ H hs ha hb (mem_range.1 hm)).2.2.2.2.2.2
lemma ga_ap (s) {a b} (hs : s < 4) (ha : a < FS s) (hb : b < FS s) {f} {c : ℕ → ℕ → ℝ} (h : ∀ u, Sl s a b u → Ap w (y * f u) (c u)) :
    Ap w (y * ga s a b f) fun n => ∑ m ∈ range (cnt s a b), sm (ic (fst0 s a b + m)) n * c (iu (fst0 s a b + m)) n := by
  rw [ga, mul_sum]; /-> ⊢ Ap w (∑ i ∈ range (cnt s a b), y * (ic (fst0 s a b + i) * f (iu (fst0 s a b + i)))) … -/ exact .sum fun m hm => ((h _ (sl H hs ha hb hm)).sm _).cg (mul_left_comm _ _ _) fun _ => rfl

lemma cell {r} (hr : 0 < r) : ∃ i < nrc+1, ∃ s ∈ Set.Icc (0:ℝ) 1, ∃ y > 0, (∃ v ≤ vS t1 r, Ap (s^·) (y*v) fun n => if i ≠ nrc ∧ i < lsz 13 then tang (rn i) (rn (i+1)) n else 0) ∧
    (if i = nrc then 1 ≤ mR * y else y = 1) ∧ ∀ g < ng, ∀ p q, (g = 0 ∨ (p+q : ℕ) ≤ 2*(al g - al 0)*rn nrc^2) → Ap (s^·) (y * rj g (al g) p q r) (pmod i g p q) := by
  obtain ⟨r0, -, R0, -⟩ := H.h0.2.2.2.2.2.2.2.2.2.2.2
  --> r0 : rn 0 = 0;  R0 : 0 < rn nrc
  have a0 := al_pos H H.h0.1
  --> a0 : 0 < al 0
  rcases cover rn nrc r (by linarith) with h | ⟨i, hi, h, s, hs, rfl⟩
  --> h : rn nrc ≤ r
  · have m0 := boys_pos 1 (al 0 * r^2)
    --> m0 : 0 < boys 1 (al 0 * r ^ 2)
    have m1 : 0 < mR := boys_pos _ _
    have le : al 0 * rn nrc^2 ≤ al 0 * r^2 := by gcongr
    refine ⟨nrc, by omega, 0, by simp, _, inv_pos.2 m0, ⟨0, vS_nn _ _, by simp [Ap]⟩, ?_, fun g hg p q hn => ?_⟩
    --> ⊢ if nrc = nrc then 1 ≤ mR * (boys 1 (al 0 * r ^ 2))⁻¹ else (boys 1 (al 0 * r ^ 2))⁻¹ = 1
    · rw [if_pos rfl, le_mul_inv_iff₀ m0, one_mul]; /-> ⊢ boys 1 (al 0 * r ^ 2) ≤ mR -/ exact boys_anti _ le
    --> g : ℕ;  hg : g < ng;  p q : ℕ;  hn : g = 0 ∨ ↑(p + q) ≤ 2 * (al g - al 0) * rn nrc ^ 2
    --> ⊢ Ap (fun x => 0 ^ x) ((boys 1 (al 0 * r ^ 2))⁻¹ * rj g (al g) p q r) (pmod nrc g p q)
    unfold pmod Numerics.tail; simp only [if_true]
    --> ⊢ Ap (fun x => 0 ^ x) … fun n => if g = 0 ∧ p + q = 0 then if n = 0 then 1 else 0 else if n = 8 then if g = 0 then ∑ k ∈ range (p + 1), jc p q k * (↑(p + q - k + 1).factorial / rn nrc ^ (p + q)) else rb g (al g) p q (rn nrc) (rn nrc) / mR else 0
    by_cases e : g = 0 ∧ p+q = 0
    --> e : g = 0 ∧ p + q = 0
    · obtain ⟨rfl, rfl, rfl⟩ : g = 0 ∧ p = 0 ∧ q = 0 := by omega
      --> ⊢ Ap (fun x => 0 ^ x) ((boys 1 (al 0 * r ^ 2))⁻¹ * rj 0 (al 0) 0 0 r) fun n => if 0 = 0 ∧ 0 + 0 = 0 then if n = 0 then 1 else 0 else if n = 8 then if 0 = 0 then ∑ k ∈ range (0 + 1), jc 0 0 k * (↑(0 + 0 - k + 1).factorial / rn nrc ^ (0 + 0)) else rb 0 (al 0) 0 0 (rn nrc) (rn nrc) / mR else 0
      simp [Ap, rj, jc, prof, m0.ne']
    --> e : ¬(g = 0 ∧ p + q = 0)
    simp only [if_neg e]; apply Ap.err
    --> ⊢ |(boys 1 (al 0 * r ^ 2))⁻¹ * rj g (al g) p q r| ≤ …
    rw [abs_mul, abs_inv, abs_of_pos m0, inv_mul_le_iff₀' m0]
    --> ⊢ |rj g (al g) p q r| ≤ (if g = 0 then … else …) * boys 1 (al 0 * r ^ 2)
    split_ifs with e
    --> e : g = 0  ⊢ |rj g (al g) p q r| ≤ (∑ k ∈ range (p + 1), …) * boys 1 (al 0 * r ^ 2)
    · subst e; /-> hg : 0 < ng;  hn : 0 = 0 ∨ ↑(p + q) ≤ 2 * (al 0 - al 0) * rn nrc ^ 2;  e : ¬(0 = 0 ∧ p + q = 0)  ⊢ |rj 0 (al 0) p q r| ≤ … -/ exact btail a0 R0 h
    --> e : ¬g = 0  ⊢ |rj g (al g) p q r| ≤ rb g (al g) p q (rn nrc) (rn nrc) / mR * boys 1 (al 0 * r ^ 2)
    have := (abs_nonneg _).trans (rj_le g p q (al_pos H hg) R0.le le_rfl le_rfl)
    --> this : 0 ≤ rb g (al g) p q (rn nrc) (rn nrc)
    grw [gtail e (al_pos H hg) R0 h (hn.resolve_left e), ← boys_ge 1 le, ← mR]
    --> ⊢ rb g (al g) p q (rn nrc) (rn nrc) * rexp (al 0 * rn nrc ^ 2 - al 0 * r ^ 2) ≤ … * (rexp (al 0 * rn nrc ^ 2 - al 0 * r ^ 2) * mR)
    field_simp; /-> ⊢ rb g (al g) p q (rn nrc) (rn nrc) ≤ rb g (al g) p q (rn nrc) (rn nrc) -/ rfl
  --> i : ℕ;  hi : i < nrc;  h : rn i ≤ rn (i + 1);  s : ℝ;  hs : s ∈ Set.Icc 0 1
  --> hr : 0 < rn i + (rn (i + 1) - rn i) * s
  --> ⊢ ∃ i_1 < nrc + 1, ∃ s_1 ∈ Set.Icc 0 1, ∃ y > 0, (∃ v ≤ vS t1 (rn i + (rn (i + 1) - rn i) * s), Ap (fun x => s_1 ^ x) (y * v) fun n => if i_1 ≠ nrc ∧ i_1 < lsz 13 then tang (rn i_1) (rn (i_1 + 1)) n else 0) ∧ (if i_1 = nrc then 1 ≤ mR * y else y = 1) ∧ ∀ g < ng, ∀ (p q : ℕ), … → Ap (fun x => s_1 ^ x) (y * rj g (al g) p q (rn i + (rn (i + 1) - rn i) * s)) (pmod i_1 g p q)
  · have l0 := H.h20.1 i hi
    --> l0 : 0 ≤ rn i
    refine ⟨i, by omega, s, hs, 1, one_pos, ?_, by simp [hi.ne], fun g hg p q _ => (tay_ap g p q (al_pos H hg) l0 h hs).cg (by simp) (by simp [pmod, hi.ne])⟩
    --> ⊢ ∃ v ≤ …, Ap (fun x => s ^ x) (1 * v) fun n => if i ≠ nrc ∧ i < lsz 13 then tang (rn i) (rn (i + 1)) n else 0
    by_cases e : i < lsz 13
    --> e : i < lsz 13
    · simpa [e, hi.ne] using tang_ap (t1_pos H) (by positivity) hr
    --> e : ¬i < lsz 13
    · exact ⟨0, vS_nn _ _, by simp [Ap, e]⟩

lemma pair_psd {r} (hr : 0 < r) : ∃ v ≤ vT r, ∃ L, ∀ s < 2, psd F0 fun a b => P0 r s a b + P0 r s (cf a) (cf b) + if b = 0 ∧ a = 0 then if s = 0 then v else L else 0 := by
  obtain ⟨i, hi, t, ht, y, hy, ⟨v, hv, av⟩, h2, h3⟩ := cell H hr
  --> i : ℕ;  hi : i < nrc + 1;  t : ℝ;  ht : t ∈ Set.Icc 0 1;  y : ℝ;  hy : y > 0;  v : ℝ
  --> hv : v ≤ vS t1 r
  --> av : Ap (fun x => t ^ x) (y * v) fun n => if i ≠ nrc ∧ i < lsz 13 then tang (rn i) (rn (i + 1)) n else 0
  --> h2 : if i = nrc then 1 ≤ mR * y else y = 1
  --> h3 : ∀ g < ng, ∀ (p q : ℕ), g = 0 ∨ ↑(p + q) ≤ 2 * (al g - al 0) * rn nrc ^ 2 → Ap (fun x => t ^ x) (y * rj g (al g) p q r) (pmod i g p q)
  have t1' : |t| ≤ 1 := by rw [abs_of_nonneg ht.1]; /-> ⊢ t ≤ 1 -/ exact ht.2
  have k1 (j) (hj : j < nk) : Ap (t^·) (y * rad j r) (KM i j) := .fam fun g hg _ => h3 g hg _ _ (H.h17 j hj g hg)
  have k2 (j) (hj : j < nk) : Ap (t^·) (rad j r) (KM2 i j) := by
    unfold KM2; split_ifs at h2 with e
    --> e : i = nrc;  h2 : 1 ≤ mR * y
    --> ⊢ Ap (fun x => t ^ x) (rad j r) fun n => if i = nrc then if n = 8 then mR * ∑ k ∈ range 9, |KM i j k| else 0 else KM i j n
    · simp only [if_pos e]; apply Ap.err
      --> ⊢ |rad j r| ≤ mR * ∑ k ∈ range 9, |KM i j k|
      have m1 : 0 < mR := boys_pos _ _
      grw [← (k1 j hj).bd t1', abs_mul, abs_of_pos hy, ← mul_assoc, ← h2, one_mul]
    --> e : ¬i = nrc;  h2 : y = 1
    --> ⊢ Ap (fun x => t ^ x) (rad j r) fun n => if i = nrc then if n = 8 then mR * ∑ k ∈ range 9, |KM i j k| else 0 else KM i j n
    · simpa [e, h2] using k1 j hj
  have k3 (u) (hu : u < nu) : Ap (t^·) (y * urad u r) (UM i u) := by
    unfold UM urad; by_cases e : uk u = 0
    --> e : uk u = 0
    --> ⊢ Ap (fun x => t ^ x) (y * (rad (uj u) r * if uk u = 0 then 1 else rad (uk u) r)) fun n => if uk u = 0 then KM i (uj u) n else if n = 8 then ∑ k ∈ range 9, ∑ l ∈ range (k + 1), |KM i (uj u) k * KM2 i (uk u) (8 - l)| else ∑ k ∈ range (n + 1), KM i (uj u) k * KM2 i (uk u) (n - k)
    · simpa [e] using k1 _ (H.h14 u hu).1
    --> e : ¬uk u = 0
    --> ⊢ Ap (fun x => t ^ x) (y * (rad (uj u) r * if uk u = 0 then 1 else rad (uk u) r)) fun n => if uk u = 0 then KM i (uj u) n else if n = 8 then ∑ k ∈ range 9, ∑ l ∈ range (k + 1), |KM i (uj u) k * KM2 i (uk u) (8 - l)| else ∑ k ∈ range (n + 1), KM i (uj u) k * KM2 i (uk u) (n - k)
    · simp only [if_neg e, ← mul_assoc]; /-> ⊢ Ap (fun x => t ^ x) (y * rad (uj u) r * rad (uk u) r) fun n => … -/ exact (k1 _ (H.h14 u hu).1).mul t1' (k2 _ (H.h14 u hu).2)
  have k4 (s a b) (ha : a < F0) (hb : b < F0) : Ap (bw t) (y * P0 r s a b) (PM0 i s a b) :=
    ((ga_ap H 0 (by omega) ha hb fun u h => (k3 u h.1).bern).add ((ga_ap H 1 (by omega) ha hb fun u h => (k3 u h.1).bern).sm ((-1)^(s + so b + so 0)))).cg (by unfold P0; ring) fun _ => rfl
  have c {a} (ha : a < F0) : cf a < F0 := (H.h4 a (by have := H.h0; omega)).2.2.1.resolve_left (by omega)
  refine ⟨v + eta * t1^2 * boys 1 (t1^2*r^2), by unfold vT; linarith, lpar 5 / y, fun s hs => ap_psd (C := PM i s) ht.1 ht.2 hy (H.h18 i hi s hs) fun a ha b hb => ?_⟩
  --> s : ℕ;  hs : s < 2;  a : ℕ;  ha : a < F0;  b : ℕ;  hb : b < F0
  --> ⊢ Ap (bw t) (y * (P0 r s a b + P0 r s (cf a) (cf b) + if b = 0 ∧ a = 0 then if s = 0 then v + eta * t1 ^ 2 * boys 1 (t1 ^ 2 * r ^ 2) else lpar 5 / y else 0)) (PM i s a b)
  rw [mul_add, mul_add]
  --> ⊢ Ap (bw t) (y * P0 r s a b + y * P0 r s (cf a) (cf b) + y * …) (PM i s a b)
  refine ((k4 s a b ha hb).add (k4 s _ _ (c ha) (c hb))).add ?_
  --> ⊢ Ap (bw t) (y * …) fun n => if b = 0 ∧ a = 0 then ∑ n_1 ∈ range 9, bern n n_1 * if s = 0 then EM i n_1 else if n_1 = 0 then lpar 5 else 0 else 0
  split_ifs
  --> h✝¹ : b = 0 ∧ a = 0;  h✝ : s = 0
  --> ⊢ Ap (bw t) (y * (v + eta * t1 ^ 2 * boys 1 (t1 ^ 2 * r ^ 2))) fun n => ∑ x ∈ range 9, bern n x * EM i x
  · exact .bern ((av.add ((h3 0 H.h0.1 0 0 (.inl rfl)).sm (eta * al 0))).cg (by simp [rj, jc, prof, al0 H]; ring) fun _ => rfl)
  --> h✝¹ : b = 0 ∧ a = 0;  h✝ : ¬s = 0
  --> ⊢ Ap (bw t) (y * (lpar 5 / y)) fun n => ∑ x ∈ range 9, bern n x * if x = 0 then lpar 5 else 0
  · exact .bern (Ap.const.cg (by field_simp) fun _ => rfl)
  --> h✝ : ¬(b = 0 ∧ a = 0)  ⊢ Ap (bw t) (y * 0) fun n => 0
  · simp [Ap]

lemma four_psd {k} (hk : 0 ≤ k) : psd F0 fun a b => ga 3 a b fun u => frad (uj u) k := by
  suffices ∃ i < nkc+1, ∃ s ∈ Set.Icc (0:ℝ) 1, ∃ y > 0, ∀ j < nk, lsz 12 ≤ j → Ap (s^·) (y * frad j k) (QM i j) by
    --> this : ∃ i < nkc + 1, ∃ s ∈ Set.Icc 0 1, ∃ y > 0, ∀ j < nk, lsz 12 ≤ j → Ap (fun x => s ^ x) (y * frad j k) (QM i j)
    obtain ⟨i, hi, t, ht, y, hy, h⟩ := this
    --> i : ℕ;  hi : i < nkc + 1;  t : ℝ;  ht : t ∈ Set.Icc 0 1;  y : ℝ;  hy : y > 0
    --> h : ∀ j < nk, lsz 12 ≤ j → Ap (fun x => t ^ x) (y * frad j k) (QM i j)
    exact ap_psd (C := FM i) ht.1 ht.2 hy (H.h21 i hi) fun a ha b hb => ga_ap H 3 (by omega) ha hb (c := fun u n => QB i n (uj u)) fun u k =>
      (h _ (H.h14 u k.1).1 (k.2.2.resolve_left (by simp)).2.2).bern
  obtain ⟨-, r0, -, R0⟩ := H.h0.2.2.2.2.2.2.2.2.2.2.2
  --> r0 : kn 0 = 0;  R0 : 0 < kn nkc
  have e (y : ℝ) {g} (hg : g < ng) (p n : ℕ) : (-1)^p * (-2*al g)^n / al g * (y * rj 1 (1/(4*al g)) 0 n k) = y * ((-1)^p * k^n * (exp (-(1/(4*al g)*k^2)) / al g)) := by
    have := al_pos H hg
    --> this : 0 < al g
    rw [show k^n = (-2*al g * 2 * -(1/(4*al g)) * k)^n by congr 1; field_simp; /-> ⊢ k * 4 = k * 2 ^ 2 -/ ring]
    --> ⊢ … = y * ((-1) ^ p * (-2 * al g * 2 * -(1 / (4 * al g)) * k) ^ n * …)
    generalize 1/(4*al g) = a; generalize -2*al g = b
    --> a b : ℝ
    --> ⊢ (-1) ^ p * b ^ n / al g * (y * rj 1 a 0 n k) = y * ((-1) ^ p * (b * 2 * -a * k) ^ n * (rexp (-(a * k ^ 2)) / al g))
    simp only [mul_pow]; simp [rj, jc, prof]; /-> ⊢ (-1) ^ p * b ^ n / al g * (y * (2 ^ n * k ^ n * ((-a) ^ n * rexp (-(a * k ^ 2))))) = y * ((-1) ^ p * (b ^ n * 2 ^ n * (-a) ^ n * k ^ n) * (rexp (-(a * k ^ 2)) / al g)) -/ ring
  rcases cover kn nkc k (by linarith) with h | ⟨i, hi, h, s, hs, rfl⟩
  --> h : kn nkc ≤ k
  · refine ⟨nkc, by omega, 0, by simp, (exp (1/(4*amax)*kn nkc^2 - 1/(4*amax)*k^2))⁻¹, by positivity, fun j hj hl => .fam fun g hg h0 => ?_⟩
    --> j : ℕ;  hj : j < nk;  hl : lsz 12 ≤ j;  g : ℕ;  hg : g < ng;  h0 : fc (kf j) g ≠ 0
    --> ⊢ Ap (fun x => 0 ^ x) ((rexp (1 / (4 * amax) * kn nkc ^ 2 - 1 / (4 * amax) * k ^ 2))⁻¹ * ((-1) ^ kp j * k ^ (kp j + kq j) * (rexp (-(1 / (4 * al g) * k ^ 2)) / al g))) fun n => sm ((-1) ^ kp j * (-2 * al g) ^ (kp j + kq j) / al g) n * if nkc = nkc ∧ kp j + kq j = 0 ∧ al g = amax then if n = 0 then rexp (-(1 / (4 * amax) * kn nkc ^ 2)) else 0 else fmod nkc (1 / (4 * al g)) (kp j + kq j) n
    rw [← e _ hg]; apply Ap.sm
    --> ⊢ Ap (fun x => 0 ^ x) (… * rj 1 (1 / (4 * al g)) 0 (kp j + kq j) k) fun n => …
    by_cases e : kp j + kq j = 0 ∧ al g = amax
    --> e : kp j + kq j = 0 ∧ al g = amax
    · simp only [e, and_self, if_true]; refine Ap.const.cg ?_ fun _ => rfl
      --> ⊢ … = (rexp (1 / (4 * amax) * kn nkc ^ 2 - 1 / (4 * amax) * k ^ 2))⁻¹ * rj 1 (1 / (4 * amax)) 0 0 k
      simp [rj, jc, prof, ← exp_neg, ← exp_add]; /-> ⊢ -(amax⁻¹ * 4⁻¹ * kn nkc ^ 2) = amax⁻¹ * 4⁻¹ * k ^ 2 - amax⁻¹ * 4⁻¹ * kn nkc ^ 2 + -(amax⁻¹ * 4⁻¹ * k ^ 2) -/ ring
    --> e : ¬(kp j + kq j = 0 ∧ al g = amax)
    simp only [true_and, if_neg e, fmod, if_true]; apply Ap.err
    --> ⊢ |… * …| ≤ rb 1 (1 / (4 * al g)) 0 (kp j + kq j) (kn nkc) (kn nkc)
    have := al_pos H hg
    --> this : 0 < al g
    rw [abs_mul, abs_inv, abs_exp, inv_mul_le_iff₀' (exp_pos _)]
    --> ⊢ |…| ≤ … * rexp (1 / (4 * amax) * kn nkc ^ 2 - 1 / (4 * amax) * k ^ 2)
    refine gtail one_ne_zero (by positivity) R0 h ?_
    --> ⊢ ↑(0 + (kp j + kq j)) ≤ 2 * (1 / (4 * al g) - 1 / (4 * amax)) * kn nkc ^ 2
    rw [zero_add]; /-> ⊢ ↑(kp j + kq j) ≤ 2 * (1 / (4 * al g) - 1 / (4 * amax)) * kn nkc ^ 2 -/ exact (((H.h19 j hj g hg).resolve_left (by omega)).resolve_left h0).resolve_left e
  --> i : ℕ;  hi : i < nkc;  h : kn i ≤ kn (i + 1);  s : ℝ;  hs : s ∈ Set.Icc 0 1
  --> hk : 0 ≤ kn i + (kn (i + 1) - kn i) * s
  --> e : ∀ (y : ℝ) {g : ℕ}, g < ng → ∀ (p n : ℕ), (-1) ^ p * (-2 * al g) ^ n / al g * (y * rj 1 (1 / (4 * al g)) 0 n (kn i + (kn (i + 1) - kn i) * s)) = y * ((-1) ^ p * (kn i + (kn (i + 1) - kn i) * s) ^ n * (rexp (-(1 / (4 * al g) * (kn i + (kn (i + 1) - kn i) * s) ^ 2)) / al g))
  --> ⊢ ∃ i_1 < nkc + 1, ∃ s_1 ∈ Set.Icc 0 1, ∃ y > 0, ∀ j < nk, lsz 12 ≤ j → Ap (fun x => s_1 ^ x) (y * frad j (kn i + (kn (i + 1) - kn i) * s)) (QM i_1 j)
  · refine ⟨i, by omega, s, hs, 1, one_pos, fun j hj hl => .fam fun g hg h0 => ?_⟩
    --> j : ℕ;  hj : j < nk;  hl : lsz 12 ≤ j;  g : ℕ;  hg : g < ng;  h0 : fc (kf j) g ≠ 0
    --> ⊢ Ap (fun x => s ^ x) (1 * ((-1) ^ kp j * (kn i + (kn (i + 1) - kn i) * s) ^ (kp j + kq j) * (rexp (-(1 / (4 * al g) * (kn i + (kn (i + 1) - kn i) * s) ^ 2)) / al g))) fun n => sm ((-1) ^ kp j * (-2 * al g) ^ (kp j + kq j) / al g) n * if i = nkc ∧ kp j + kq j = 0 ∧ al g = amax then if n = 0 then rexp (-(1 / (4 * amax) * kn nkc ^ 2)) else 0 else fmod i (1 / (4 * al g)) (kp j + kq j) n
    rw [← e _ hg]; apply Ap.sm
    --> ⊢ Ap (fun x => s ^ x) (1 * rj 1 (1 / (4 * al g)) 0 (kp j + kq j) (kn i + (kn (i + 1) - kn i) * s)) fun n => …
    have := al_pos H hg
    --> this : 0 < al g
    exact (tay_ap 1 0 _ (a := 1/(4*al g)) (by positivity) (H.h20.2 i hi) h hs).cg (one_mul _).symm (by simp [fmod, hi.ne])

end Lo
end

/-! ## Identities among local features -/
noncomputable section
open MeasureTheory Finset Numerics ComplexConjugate
namespace Lo
variable {N : ℕ}
abbrev Cf (N : ℕ) := Fin N → ℂ
def Wd (i : Fin N) (F A : Cf N → ℂ) : Prop := Continuous F ∧ Continuous A ∧ ∃ B : Cf N → ℂ, Continuous B ∧
  ∀ z h, HasDerivAt (fun s : ℝ => F (z + s • (Pi.single i h : Cf N))) ((A z * h + B z * conj h)/2) 0
namespace Wd
variable {i : Fin N} {F A F' A' : Cf N → ℂ}
lemma cg (h : Wd i F A) (e : ∀ z, A z = A' z) : Wd i F A' := by rwa [← funext e]
lemma const (c) : Wd i (fun _ => c) fun _ => 0 := ⟨by fun_prop, by fun_prop, fun _ => 0, by fun_prop, by simp [hasDerivAt_const]⟩
lemma add (h : Wd i F A) (k : Wd i F' A') : Wd i (fun z => F z + F' z) fun z => A z + A' z := by
  obtain ⟨_, _, B, _, h⟩ := h; obtain ⟨_, _, C, _, k⟩ := k
  --> left✝⁵ : Continuous F;  left✝⁴ : Continuous A;  B : Cf N → ℂ;  left✝³ : Continuous B
  --> h : ∀ (z : Cf N) (h : ℂ), HasDerivAt (fun s => F (z + s • Pi.single i h)) ((A z * h + B z * (starRingEnd ℂ) h) / 2) 0
  --> left✝² : Continuous F';  left✝¹ : Continuous A';  C : Cf N → ℂ;  left✝ : Continuous C
  --> k : ∀ (z : Cf N) (h : ℂ), HasDerivAt (fun s => F' (z + s • Pi.single i h)) ((A' z * h + C z * (starRingEnd ℂ) h) / 2) 0
  exact ⟨by fun_prop, by fun_prop, fun z => B z + C z, by fun_prop, fun z v => ((h z v).add (k z v)).congr_deriv (by ring)⟩
lemma mul (h : Wd i F A) (k : Wd i F' A') : Wd i (fun z => F z * F' z) fun z => A z * F' z + F z * A' z := by
  obtain ⟨_, _, B, _, h⟩ := h; obtain ⟨_, _, C, _, k⟩ := k
  --> left✝⁵ : Continuous F;  left✝⁴ : Continuous A;  B : Cf N → ℂ;  left✝³ : Continuous B
  --> h : ∀ (z : Cf N) (h : ℂ), HasDerivAt (fun s => F (z + s • Pi.single i h)) ((A z * h + B z * (starRingEnd ℂ) h) / 2) 0
  --> left✝² : Continuous F';  left✝¹ : Continuous A';  C : Cf N → ℂ;  left✝ : Continuous C
  --> k : ∀ (z : Cf N) (h : ℂ), HasDerivAt (fun s => F' (z + s • Pi.single i h)) ((A' z * h + C z * (starRingEnd ℂ) h) / 2) 0
  exact ⟨by fun_prop, by fun_prop, fun z => B z * F' z + F z * C z, by fun_prop, fun z v => ((h z v).mul (k z v)).congr_deriv (by simp; /-> z : Cf N;  v : ℂ  ⊢ (A z * v + B z * (starRingEnd ℂ) v) / 2 * F' z + F z * ((A' z * v + C z * (starRingEnd ℂ) v) / 2) = ((A z * F' z + F z * A' z) * v + (B z * F' z + F z * C z) * (starRingEnd ℂ) v) / 2 -/ ring)⟩
lemma inv (h : Wd i F A) (k : ∀ z, F z ≠ 0) : Wd i (fun z => (F z)⁻¹) fun z => -(F z)⁻¹^2 * A z := by
  obtain ⟨a, b, B, c, h⟩ := h
  --> a : Continuous F;  b : Continuous A;  B : Cf N → ℂ;  c : Continuous B
  --> h : ∀ (z : Cf N) (h : ℂ), HasDerivAt (fun s => F (z + s • Pi.single i h)) ((A z * h + B z * (starRingEnd ℂ) h) / 2) 0
  have := ((a.inv₀ k).pow 2).neg
  --> this : Continuous (-F⁻¹ ^ 2)
  exact ⟨a.inv₀ k, this.mul b, _, this.mul c, fun z v => ((hasDerivAt_inv (k _)).comp (0:ℝ) (h z v)).congr_deriv (by simp; /-> z : Cf N;  v : ℂ  ⊢ -((F z ^ 2)⁻¹ * ((A z * v + B z * (starRingEnd ℂ) v) / 2)) = (-((F z ^ 2)⁻¹ * A z * v) + -((F z ^ 2)⁻¹ * B z * (starRingEnd ℂ) v)) / 2 -/ ring)⟩
lemma pow (h : Wd i F A) (n : ℕ) : Wd i (fun z => F z^n) fun z => n * F z^(n-1) * A z := by
  obtain ⟨_, _, B, _, h⟩ := h
  --> left✝² : Continuous F;  left✝¹ : Continuous A;  B : Cf N → ℂ;  left✝ : Continuous B
  --> h : ∀ (z : Cf N) (h : ℂ), HasDerivAt (fun s => F (z + s • Pi.single i h)) ((A z * h + B z * (starRingEnd ℂ) h) / 2) 0
  exact ⟨by fun_prop, by fun_prop, fun z => n * F z^(n-1) * B z, by fun_prop, fun z v => ((h z v).fun_pow n).congr_deriv (by simp; /-> z : Cf N;  v : ℂ  ⊢ ↑n * F z ^ (n - 1) * ((A z * v + B z * (starRingEnd ℂ) v) / 2) = (↑n * F z ^ (n - 1) * A z * v + ↑n * F z ^ (n - 1) * B z * (starRingEnd ℂ) v) / 2 -/ ring)⟩
lemma sum {T} [DecidableEq T] {S : Finset T} {F A : T → Cf N → ℂ} (h : ∀ t ∈ S, Wd i (F t) (A t)) : Wd i (fun z => ∑ t ∈ S, F t z) fun z => ∑ t ∈ S, A t z := by
  induction S using Finset.induction with
  --> h : ∀ t ∈ ∅, Wd i (F t) (A t)  ⊢ Wd i (fun z => ∑ t ∈ ∅, F t z) fun z => ∑ t ∈ ∅, A t z
  | empty => exact const 0
  --> a : T;  ha : a ∉ S
  --> ih : (∀ t ∈ S, Wd i (F t) (A t)) → Wd i (fun z => ∑ t ∈ S, F t z) fun z => ∑ t ∈ S, A t z
  --> h : ∀ t ∈ insert a S, Wd i (F t) (A t)
  --> ⊢ Wd i (fun z => ∑ t ∈ insert a S, F t z) fun z => ∑ t ∈ insert a S, A t z
  | insert a S ha ih => rw [forall_mem_insert] at h; /-> h : Wd i (F a) (A a) ∧ ∀ x ∈ S, Wd i (F x) (A x) -/ simpa [ha] using h.1.add (ih h.2)
lemma prod {S : Finset ℕ} {F A : ℕ → Cf N → ℂ} (h : ∀ t, Wd i (F t) (A t)) :
    Wd i (fun z => ∏ t ∈ S, F t z) fun z => ∑ t ∈ S, A t z * ∏ u ∈ S.erase t, F u z := by
  induction S using Finset.induction with
  --> ⊢ Wd i (fun z => ∏ t ∈ ∅, F t z) fun z => ∑ t ∈ ∅, A t z * ∏ u ∈ ∅.erase t, F u z
  | empty => exact const 1
  | insert a S ha ih =>
    --> a : ℕ;  ha : a ∉ S
    --> ih : Wd i (fun z => ∏ t ∈ S, F t z) fun z => ∑ t ∈ S, A t z * ∏ u ∈ S.erase t, F u z
    --> ⊢ Wd i (fun z => ∏ t ∈ insert a S, F t z) fun z => ∑ t ∈ insert a S, A t z * ∏ u ∈ (insert a S).erase t, F u z
    simp only [prod_insert ha, sum_insert ha, erase_insert ha]
    --> ⊢ Wd i (fun z => F a z * ∏ t ∈ S, F t z) fun z => A a z * ∏ u ∈ S, F u z + ∑ t ∈ S, …
    refine ((h a).mul ih).cg fun z => ?_
    --> z : Cf N  ⊢ A a z * ∏ t ∈ S, F t z + F a z * ∑ t ∈ S, A t z * ∏ u ∈ S.erase t, F u z = …
    rw [mul_sum]; congr! 2 with t ht
    --> t : ℕ;  ht : t ∈ S
    --> ⊢ F a z * (A t z * ∏ u ∈ S.erase t, F u z) = A t z * ∏ u ∈ (insert a S).erase t, F u z
    rw [erase_insert_of_ne (by grind), prod_insert (by grind)]; /-> ⊢ F a z * (A t z * ∏ u ∈ S.erase t, F u z) = A t z * (F a z * ∏ x ∈ S.erase t, F x z) -/ ring
end Wd

def ker (j : ℕ) (z : ℂ) : ℂ := ∑ g ∈ range ng, fc (kf j) g * jet g (al g) (kp j) (kq j) z
def dker (j : ℕ) (z : ℂ) : ℂ := ∑ g ∈ range ng, fc (kf j) g * jet g (al g) (kp j + 1) (kq j) z
lemma is_dker {j k} (h : kf k = kf j ∧ kp k = kp j + 1 ∧ kq k = kq j) (z) : ker k z = dker j z := by simp [ker, dker, h]
lemma ker_neg (j z) : ker j (-z) = (-1)^(kp j + kq j) * ker j z := by simp [ker, jet_neg, mul_sum, mul_left_comm]
lemma ker_re (j) (r : ℝ) : ker j r = rad j r := by simp [ker, rad, jet_re]
lemma ker_rot (j) (r : ℝ) {e : ℂ} (he : ‖e‖ = 1) : ker j (e*r) = e^kq j * conj e^kp j * rad j r := by
  simp [← ker_re, ker, jet_rot _ _ _ _ _ he, mul_sum, mul_left_comm]
lemma ker_w (x) {i j : Fin N} (h : j ≠ i) : Wd i (fun z => ker x (z i - z j)) fun z => dker x (z i - z j) := .sum fun g _ =>
  ⟨by fun_prop, by fun_prop, fun z => fc (kf x) g * jet g (al g) (kp x) (kq x + 1) (z i - z j), by fun_prop, fun z v => by
    --> ⊢ HasDerivAt (fun s => (fun z => ↑(fc (kf x) g) * jet g (al g) (kp x) (kq x) (z i - z j)) (z + s • Pi.single i v)) (((fun z => ↑(fc (kf x) g) * jet g (al g) (kp x + 1) (kq x) (z i - z j)) z * v + (fun z => ↑(fc (kf x) g) * jet g (al g) (kp x) (kq x + 1) (z i - z j)) z * (starRingEnd ℂ) v) / 2) 0
    simp only [Pi.add_apply, Pi.smul_apply, Pi.single_eq_same, Pi.single_eq_of_ne h, smul_zero, add_zero, Complex.real_smul]
    --> ⊢ HasDerivAt (fun s => ↑(fc (kf x) g) * jet g (al g) (kp x) (kq x) (z i + ↑s * v - z j)) ((… * v + … * (starRingEnd ℂ) v) / 2) 0
    exact ((jet_d _ _ _ _ ((line_d _ _ _).sub_const _)).const_mul _).congr_deriv (by simp; /-> ⊢ ↑(fc (kf x) g) * ((… * v + … * (starRingEnd ℂ) v) / 2) = (↑(fc (kf x) g) * jet g (al g) (kp x + 1) (kq x) (z i - z j) * v + ↑(fc (kf x) g) * jet g (al g) (kp x) (kq x + 1) (z i - z j) * (starRingEnd ℂ) v) / 2 -/ ring)⟩

def Y (z : Cf N) (i : Fin N) (x : ℕ) : ℂ := ∑ j ∈ univ.erase i, ker x (z i - z j)
lemma Y_w (x) (i : Fin N) : Wd i (Y · i x) fun z => ∑ j ∈ univ.erase i, dker x (z i - z j) := .sum fun _ h => ker_w x (ne_of_mem_erase h)
lemma Y_w' (x) {i j : Fin N} (h : j ≠ i) : Wd i (Y · j x) fun z => (-1)^(kp x + kq x) * dker x (z i - z j) := by
  refine (Wd.sum (A := fun k z => if k = i then (-1)^(kp x + kq x) * dker x (z i - z j) else 0) fun k _ => ?_).cg (by simp [h.symm, -sum_erase_eq_sub])
  --> k : Fin N;  x✝ : k ∈ univ.erase j
  --> ⊢ Wd i (fun x_1 => ker x (x_1 j - x_1 k)) fun z => if k = i then … else 0
  by_cases e : k = i
  --> e : k = i
  · simpa [e, ← ker_neg] using (Wd.const ((-1)^(kp x + kq x))).mul (ker_w x h)
  --> e : ¬k = i
  · exact ⟨by unfold ker; fun_prop, by simp [e, continuous_const], fun _ => 0, by fun_prop, by simp [e, h, hasDerivAt_const]⟩

def var (z v : Cf N) (i : Fin N) (x : ℕ) : ℂ := if x = 0 then (1 + Y z i 0)⁻¹ else if x = 1 then v i else if x = 2 then conj (v i) else Y z i x
lemma var3 (z v : Cf N) (i) {x} (h : 3 ≤ x) : var z v i x = Y z i x := by unfold var; /-> ⊢ (if x = 0 then (1 + Y z i 0)⁻¹ else if x = 1 then v i else if x = 2 then (starRingEnd ℂ) (v i) else Y z i x) = Y z i x -/ split_ifs <;> first | rfl | omega
lemma var2 (z v : Cf N) (i) : var z v i 2 = conj (v i) := rfl
def mon (e : ℕ → ℕ) (X : ℕ → ℂ) : ℂ := ∏ x ∈ range nv, X x ^ e x
lemma mon_cg {e f} (h : ∀ y < nv, e y = f y) (X) : mon e X = mon f X := prod_congr rfl fun y hy => by rw [h y (mem_range.1 hy)]
lemma mon_add (e f X) : mon (fun y => e y + f y) X = mon e X * mon f X := by simp [mon, pow_add, prod_mul_distrib]
lemma mon_dl {e f : ℕ → ℕ} {x} (hx : x < nv) (h : ∀ y < nv, e y = f y + dl x y) (X) : mon e X = mon f X * X x := by
  rw [mon_cg h, mon_add]; /-> ⊢ mon f X * mon (dl x) X = mon f X * X x -/ simp [mon, dl, hx]
lemma mon_geo {e : ℕ → ℕ} (h1 : e 1 = 0) (h2 : e 2 = 0) (z v : Cf N) (i) : mon e (var z 0 i) = mon e (var z v i) :=
  prod_congr rfl fun y _ => by unfold var; /-> ⊢ (if y = 0 then (1 + Y z i 0)⁻¹ else if y = 1 then 0 i else if y = 2 then (starRingEnd ℂ) (0 i) else Y z i y) ^ e y = (if y = 0 then (1 + Y z i 0)⁻¹ else if y = 1 then v i else if y = 2 then (starRingEnd ℂ) (v i) else Y z i y) ^ e y -/ split_ifs <;> simp_all
lemma mon_geo' {e : ℕ → ℕ} (h1 : e 1 = 0) (h2 : e 2 = 0) (z v : Cf N) (i x) :
    mon (fun y => sh x y (e y)) (var z 0 i) = mon (fun y => sh x y (e y)) (var z v i) := by
  apply mon_geo <;> simp +contextual [sh, dl, h1, h2]

abbrev St (N : ℕ) := Cf N × Cf N
def xi (s : St N) (i : Fin N) (a : ℕ) : ℂ := mon (ex a) (var s.1 s.2 i)
def uker (u : ℕ) (z : ℂ) : ℂ := ker (uj u) z * if uk u = 0 then 1 else ker (uk u) z
def val (s : St N) (k a b u : ℕ) : ℂ :=
  if k = 0 then osum fun i j => xi s i a * conj (xi s i b) * uker u (s.1 i - s.1 j) else
  if k = 1 then osum fun i j => xi s i a * conj (xi s j b) * uker u (s.1 i - s.1 j) else
  if k = 2 then ∑ i, xi s i a * conj (xi s i b) else
  if k = 3 then ∑ i, ∑ j, xi s i a * conj (xi s j b) * ker (uj u) (s.1 i - s.1 j) else 0
def tv (s : St N) (r l : ℕ) : ℂ := val s (ts r l) (ta r l) (tb r l) (tu r l)
def rv (s : St N) (r : ℕ) : ℂ := ∑ l ∈ range nL, wt r l * tv s r l

variable (H : LF)
include H
lemma Y0 (z : Cf N) (i) : ∃ y : ℝ, 0 ≤ y ∧ Y z i 0 = y := by
  obtain ⟨-, -, -, a, b, c⟩ := H.h2
  --> a : kp 0 = 0;  b : kq 0 = 0;  c : ∀ g < ng, 0 ≤ fc (kf 0) g
  refine ⟨∑ j ∈ univ.erase i, ∑ g ∈ range ng, fc (kf 0) g * prof g (al g) 0 (‖z i - z j‖^2),
    sum_nonneg fun _ _ => sum_nonneg fun g h => mul_nonneg (c g (mem_range.1 h)) ?_, by simp [Y, ker, a, b, jet, jt, jc]⟩
  --> x✝ : x✝¹ ∈ univ.erase i;  g : ℕ;  h : g ∈ range ng  ⊢ 0 ≤ prof g (al g) 0 (‖z i - z x✝¹‖ ^ 2)
  unfold prof; /-> ⊢ 0 ≤ (-al g) ^ 0 * if g = 0 then boys (0 + 1) (al g * ‖z i - z x✝¹‖ ^ 2) else Real.exp (-(al g * ‖z i - z x✝¹‖ ^ 2)) -/ split_ifs <;> simp [(boys_pos _ _).le, Real.exp_nonneg]
lemma Y1 (z : Cf N) (i) : 1 + Y z i 0 ≠ 0 := by
  obtain ⟨y, h, e⟩ := Y0 H z i; rw [e]; norm_cast; /-> y : ℝ;  h : 0 ≤ y;  e : Y z i 0 = ↑y  ⊢ ¬1 + y = 0 -/ positivity

lemma xi_conj (s : St N) (i) {a} (h : a < F2) : conj (xi s i a) = xi s i (cf a) := by
  rw [xi, mon, map_prod]
  --> ⊢ ∏ x ∈ range nv, (starRingEnd ℂ) (var s.1 s.2 i x ^ ex a x) = xi s i (cf a)
  have h1 (x) (h : x ∈ range nv) := H.h3 x (mem_range.1 h)
  --> h1 : ∀ x ∈ range nv, cv x < nv ∧ cv (cv x) = x ∧ ex 0 x = 0 ∧ (ex fv x = if x = 1 then 1 else 0) ∧ (x < 3 ∨ 3 ≤ cv x ∧ kf (cv x) = kf x ∧ kp (cv x) = kq x ∧ kq (cv x) = kp x)
  refine prod_nbij' cv cv (fun x h => mem_range.2 (h1 x h).1) (fun x h => mem_range.2 (h1 x h).1) (fun x h => (h1 x h).2.1) (fun x h => (h1 x h).2.1) fun x hx => ?_
  --> x : ℕ;  hx : x ∈ range nv
  --> ⊢ (starRingEnd ℂ) (var s.1 s.2 i x ^ ex a x) = var s.1 s.2 i (cv x) ^ ex (cf a) (cv x)
  rw [(H.h4 a h).2.2.2.2 x (mem_range.1 hx), map_pow]; congr 1
  --> ⊢ (starRingEnd ℂ) (var s.1 s.2 i x) = var s.1 s.2 i (cv x)
  by_cases e : x < 3
  --> e : x < 3
  · obtain ⟨y, -, hy⟩ := Y0 H s.1 i
    --> y : ℝ;  hy : Y s.1 i 0 = ↑y
    interval_cases x <;> simp [H.h2, var, hy]
  --> e : ¬x < 3
  · obtain ⟨a, b⟩ := (h1 x hx).2.2.2.2.resolve_left e
    --> h : a✝ < F2;  a : 3 ≤ cv x;  b : kf (cv x) = kf x ∧ kp (cv x) = kq x ∧ kq (cv x) = kp x
    rw [var3 _ _ _ a, var3 _ _ _ (not_lt.1 e)]; /-> ⊢ (starRingEnd ℂ) (Y s.1 i x) = Y s.1 i (cv x) -/ simp [Y, ker, b, jet_conj]

lemma xi_te (s : St N) (i) {r l} (hr : r < nR) (hl : l < 2+nv+nv) : xi s i (ta r l) * conj (xi s i (tb r l)) = mon (te r l) (var s.1 s.2 i) := by
  rw [xi_conj H _ _ (H.h5 r hr l hl)]; /-> ⊢ xi s i (ta r l) * xi s i (cf (tb r l)) = mon (te r l) (var s.1 s.2 i) -/ exact (mon_add _ _ _).symm

lemma mon_w {e : ℕ → ℕ} (h1 : e 1 = 0) (h2 : e 2 = 0) {i k : Fin N} {A : ℕ → Cf N → ℂ} (h : ∀ x, Wd i (Y · k x) (A x)) :
    Wd i (fun z => mon e (var z 0 k)) fun z => ∑ x ∈ range nv, sg x (e x) * mon (fun y => sh x y (e y)) (var z 0 k) * A x z := by
  refine (Wd.prod (A := fun x z => sg x (e x) * var z 0 k x ^ sh x x (e x) * A x z) fun x => ?_).cg fun z => sum_congr rfl fun x hx => ?_
  --> x : ℕ
  --> ⊢ Wd i (fun z => var z 0 k x ^ e x) fun z => ↑(sg x (e x)) * var z 0 k x ^ sh x x (e x) * A x z
  · match x with
    | 0 =>
      --> ⊢ Wd i (fun z => var z 0 k 0 ^ e 0) fun z => ↑(sg 0 (e 0)) * var z 0 k 0 ^ sh 0 0 (e 0) * A 0 z
      refine ((((Wd.const 1).add (h 0)).inv (Y1 H · k)).pow _).cg fun z => ?_
      --> z : Cf N  ⊢ ↑(e 0) * (1 + Y z k 0)⁻¹ ^ (e 0 - 1) * (-(1 + Y z k 0)⁻¹ ^ 2 * (0 + A 0 z)) = …
      rcases e 0 with _ | n <;> simp [sg, sh, dl, var, -inv_pow]; /-> n : ℕ  ⊢ -((↑n + 1) * (1 + Y z k 0)⁻¹ ^ n * ((1 + Y z k 0)⁻¹ ^ 2 * A 0 z)) = (-1 + -↑n) * (1 + Y z k 0)⁻¹ ^ (n + 1 + 1) * A 0 z -/ ring
    --> ⊢ Wd i (fun z => var z 0 k 1 ^ e 1) fun z => ↑(sg 1 (e 1)) * var z 0 k 1 ^ sh 1 1 (e 1) * A 1 z
    | 1 => simpa [h1, sg] using Wd.const 1
    --> ⊢ Wd i (fun z => var z 0 k 2 ^ e 2) fun z => ↑(sg 2 (e 2)) * var z 0 k 2 ^ sh 2 2 (e 2) * A 2 z
    | 2 => simpa [h2, sg] using Wd.const 1
    --> ⊢ Wd i (fun z => var z 0 k (x + 3) ^ e (x + 3)) fun z => ↑(sg (x + 3) (e (x + 3))) * var z 0 k (x + 3) ^ sh (x + 3) (x + 3) (e (x + 3)) * A (x + 3) z
    | x+3 => simpa [sg, sh, dl, var] using (h (x+3)).pow (e (x+3))
  --> z : Cf N;  x : ℕ;  hx : x ∈ range nv
  --> ⊢ ↑(sg x (e x)) * var z 0 k x ^ sh x x (e x) * A x z * ∏ u ∈ (range nv).erase x, var z 0 k u ^ e u = …
  · rw [mon, ← mul_prod_erase _ _ hx, prod_congr rfl fun y hy => show var z 0 k y ^ e y = var z 0 k y ^ sh x y (e y) by simp [sh, dl, ne_of_mem_erase hy]]
    --> ⊢ … * ∏ y ∈ (range nv).erase x, var z 0 k y ^ sh x y (e y) = ↑(sg x (e x)) * (var z 0 k x ^ sh x x (e x) * ∏ x_1 ∈ (range nv).erase x, var z 0 k x_1 ^ sh x x_1 (e x_1)) * A x z
    ring

lemma rv_zero (s : St N) {r} (hr : r < nR) (hk : ¬ kind r < 2) : rv s r = 0 := by
  have n3 := H.h0.2.1
  --> n3 : 3 ≤ nv
  rw [rv, ← sum_subset (range_mono (by unfold nL; omega : 3 ≤ nL)) fun l _ h => by
    --> l : ℕ;  x✝ : l ∈ range nL;  h : l ∉ range 3  ⊢ ↑(wt r l) * tv s r l = 0
    rw [mem_range] at h; rw [wt, if_neg hk, if_neg (by omega), if_neg (by omega), if_neg (by omega)]; /-> h : ¬l < 3  ⊢ ↑0 * tv s r l = 0 -/ simp]
  --> ⊢ ∑ x ∈ range 3, ↑(wt r x) * tv s r x = 0
  have e0 (i) := xi_te H s i hr (l := 0) (by omega)
  --> e0 : ∀ (i : Fin N), xi s i (ta r 0) * (starRingEnd ℂ) (xi s i (tb r 0)) = mon (te r 0) (var s.1 s.2 i)
  have e1 (i) := xi_te H s i hr (l := 1) (by omega)
  --> e1 : ∀ (i : Fin N), xi s i (ta r 1) * (starRingEnd ℂ) (xi s i (tb r 1)) = mon (te r 1) (var s.1 s.2 i)
  have e2 (i) := xi_te H s i hr (l := 2) (by omega)
  --> e2 : ∀ (i : Fin N), xi s i (ta r 2) * (starRingEnd ℂ) (xi s i (tb r 2)) = mon (te r 2) (var s.1 s.2 i)
  obtain e | e | e | e : kind r = 2 ∨ kind r = 3 ∨ kind r = 4 ∨ 4 < kind r := by omega
  · obtain h := (H.h8 r hr).resolve_left (by omega)
    --> h : ts r 0 = 3 ∧ ts r 1 = 1 ∧ ts r 2 = 2 ∧ tj r 1 = tj r 0 ∧ tk r 1 = 0 ∧ ta r 1 = ta r 0 ∧ ta r 2 = ta r 0 ∧ tb r 1 = tb r 0 ∧ tb r 2 = tb r 0
    unfold tj tk at h
    --> h : ts r 0 = 3 ∧ ts r 1 = 1 ∧ ts r 2 = 2 ∧ uj (tu r 1) = uj (tu r 0) ∧ uk (tu r 1) = 0 ∧ …
    simp [sum_range_succ, wt, e, tv, val, h, uker, osum_eq, ← sum_mul, rad0, tj, ← ker_re]; /-> ⊢ (∑ x, xi s x (ta r 0) * (starRingEnd ℂ) (xi s x (tb r 0))) * ker (uj (tu r 0)) 0 + -(ker (uj (tu r 0)) 0 * ∑ x, xi s x (ta r 0) * (starRingEnd ℂ) (xi s x (tb r 0))) = 0 -/ ring
  · obtain ⟨h, a, b, c⟩ := (H.h9 r hr).resolve_left (by omega)
    --> h : ts r 0 = 0 ∨ ts r 0 = 2;  a : ts r 1 = ts r 0;  b : tu r 1 = tu r 0
    --> c : ∀ y < nv, te r 1 y = te r 0 y
    rcases h with h | h <;> simp [sum_range_succ, wt, e, tv, val, h, a, b, e0, e1, mon_cg c]
  · obtain ⟨a, b, c, d, f, g, h⟩ := (H.h10 r hr).resolve_left (by omega)
    --> a : ts r 0 = 2;  b : ts r 1 = 0;  c : ts r 2 = 2;  d : tj r 1 = 0;  f : tk r 1 = 0
    --> g : ∀ y < nv, te r 1 y = te r 0 y + dl 0 y;  h : ∀ y < nv, te r 2 y = te r 0 y + dl 0 y
    unfold tj tk at *
    --> d : uj (tu r 1) = 0;  f : uk (tu r 1) = 0
    simp [sum_range_succ, wt, e, tv, val, a, b, c, d, f, e0, e1, e2, uker, mon_dl (by omega) g, mon_dl (by omega) h]
    --> ⊢ (∑ x, mon (te r 0) (var s.1 s.2 x) + -osum fun i j => mon (te r 0) (var s.1 s.2 i) * var s.1 s.2 i 0 * ker 0 (s.1 i - s.1 j)) + -∑ x, mon (te r 0) (var s.1 s.2 x) * var s.1 s.2 x 0 = 0
    simp only [osum, ← mul_sum, ← Y.eq_1, ← sum_neg_distrib, ← sum_add_distrib]
    --> ⊢ ∑ x, (mon (te r 0) (var s.1 s.2 x) + -(… * Y s.1 x 0) + -(mon (te r 0) (var s.1 s.2 x) * var s.1 s.2 x 0)) = 0
    refine sum_eq_zero fun i _ => ?_
    --> i : Fin N;  x✝ : i ∈ univ
    --> ⊢ mon (te r 0) (var s.1 s.2 i) + -(mon (te r 0) (var s.1 s.2 i) * var s.1 s.2 i 0 * Y s.1 i 0) + -(mon (te r 0) (var s.1 s.2 i) * var s.1 s.2 i 0) = 0
    have : var s.1 s.2 i 0 * _ = _ := inv_mul_cancel₀ (Y1 H s.1 i)
    --> this : var s.1 s.2 i 0 * (1 + Y s.1 i 0) = 1
    grind only
  · obtain ⟨a, b, c, d, f, g⟩ := (H.h11 r hr).resolve_left (by omega)
    --> a : ts r 0 = 2;  b : ts r 1 = 0;  c : 3 ≤ tj r 1;  d : tj r 1 < nv;  f : tk r 1 = 0
    --> g : ∀ y < nv, te r 0 y = te r 1 y + dl (tj r 1) y
    unfold tj tk at *
    --> c : 3 ≤ uj (tu r 1);  d : uj (tu r 1) < nv;  f : uk (tu r 1) = 0
    --> g : ∀ y < nv, te r 0 y = te r 1 y + dl (uj (tu r 1)) y
    simp [sum_range_succ, wt, hk, e.ne', show kind r ≠ 2 by omega, tv, val, a, b, f, e0, e1, uker, mon_dl d g, var3 _ _ _ c, osum, Y, mul_sum, -sum_erase_eq_sub]

variable (M : Submodule ℝ (St N → ℝ)) (hM : ∀ i F A, Wd i F A → (fun s : St N => (2 * conj (s.2 i) * F s.1 + A s.1).re) ∈ M)
include hM
lemma rv_mem {r} (hr : r < nR) : (fun s => (rv s r).re) ∈ M := by
  have n3 := H.h0.2.1
  --> n3 : 3 ≤ nv
  obtain e | e | e : kind r = 0 ∨ kind r = 1 ∨ ¬ kind r < 2 := by omega
  · obtain ⟨a, b, c, d, f, g, h1, h2, k, p, q⟩ := (H.h6 r hr).resolve_left (by omega)
    --> a : ts r 0 = 1;  b : ts r 1 = 1;  c : tk r 0 = 0;  d : tk r 1 = 0;  f : tb r 1 = tb r 0
    --> g : kf (tj r 0) = kf (tj r 1) ∧ kp (tj r 0) = kp (tj r 1) + 1 ∧ kq (tj r 0) = kq (tj r 1)
    --> h1 : te r 0 1 = 0;  h2 : te r 0 2 = 0;  k : ∀ y < nv, ex (ta r 1) y = ex (ta r 0) y + dl 2 y
    --> p : ∀ x < nv, ex (ta r 0) x = 0 ∨ ts r (2 + x) = 1 ∧ tu r (2 + x) = tu r 1 ∧ tb r (2 + x) = tb r 0 ∧ 3 ≤ dv x ∧ dv x < nv ∧ (kf (dv x) = kf x ∧ kp (dv x) = kp x + 1 ∧ kq (dv x) = kq x) ∧ ∀ y < nv, ex (ta r (2 + x)) y = sh x y (ex (ta r 0) y) + dl (dv x) y
    --> q : ∀ x < nv, ex (cf (tb r 0)) x = 0 ∨ ts r (2 + nv + x) = 1 ∧ tj r (2 + nv + x) = tj r 1 ∧ ta r (2 + nv + x) = ta r 0 ∧ tk r (2 + nv + x) ≠ 0 ∧ (kf (tk r (2 + nv + x)) = kf x ∧ kp (tk r (2 + nv + x)) = kp x + 1 ∧ kq (tk r (2 + nv + x)) = kq x) ∧ ∀ y < nv, ex (cf (tb r (2 + nv + x))) y = sh x y (ex (cf (tb r 0)) y)
    rw [te, Nat.add_eq_zero_iff] at h1 h2
    --> h1 : ex (ta r 0) 1 = 0 ∧ ex (cf (tb r 0)) 1 = 0;  h2 : ex (ta r 0) 2 = 0 ∧ ex (cf (tb r 0)) 2 = 0
    unfold tj tk at *
    --> c : uk (tu r 0) = 0;  d : uk (tu r 1) = 0
    --> g : kf (uj (tu r 0)) = kf (uj (tu r 1)) ∧ kp (uj (tu r 0)) = kp (uj (tu r 1)) + 1 ∧ kq (uj (tu r 0)) = kq (uj (tu r 1))
    --> q : ∀ x < nv, ex (cf (tb r 0)) x = 0 ∨ ts r (2 + nv + x) = 1 ∧ uj (tu r (2 + nv + x)) = uj (tu r 1) ∧ ta r (2 + nv + x) = ta r 0 ∧ uk (tu r (2 + nv + x)) ≠ 0 ∧ (kf (uk (tu r (2 + nv + x))) = kf x ∧ kp (uk (tu r (2 + nv + x))) = kp x + 1 ∧ kq (uk (tu r (2 + nv + x))) = kq x) ∧ …
    convert M.sum_mem (t := univ) fun i _ => M.sum_mem (t := univ.erase i) fun j hj => hM i _ _
      (((mon_w H h1.1 h2.1 (Y_w · i)).mul (mon_w H h1.2 h2.2 (Y_w' · (ne_of_mem_erase hj)))).mul (ker_w (uj (tu r 1)) (ne_of_mem_erase hj))) using 1
    ext s
    --> s : St N  ⊢ (long)
    simp only [Finset.sum_apply, ← Complex.re_sum, mon_geo h1.1 h2.1 s.1 s.2, mon_geo' h1.1 h2.1 s.1 s.2, mon_geo h1.2 h2.2 s.1 s.2, mon_geo' h1.2 h2.2 s.1 s.2, ← xi.eq_1]
    congr 1
    have cj (l) (hl : l < 2+nv+nv) (i) := xi_conj H s i (H.h5 r hr l hl)
    --> cj : ∀ l < 2 + nv + nv, ∀ (i : Fin N), (starRingEnd ℂ) (xi s i (tb r l)) = xi s i (cf (tb r l))
    --> ⊢ (long)
    have P : ∀ x ∈ range nv, wt r (2+x) * tv s r (2+x) = osum fun i j => sg x (ex (ta r 0) x) * mon (fun y => sh x y (ex (ta r 0) y)) (var s.1 s.2 i) *
        (∑ j ∈ univ.erase i, dker x (s.1 i - s.1 j)) * xi s j (cf (tb r 0)) * ker (uj (tu r 1)) (s.1 i - s.1 j) := fun x hx => by
      --> x : ℕ;  hx : x ∈ range nv
      --> ⊢ ↑(wt r (2 + x)) * tv s r (2 + x) = osum fun i j => (↑(sg x (ex (ta r 0) x)) * mon (fun y => sh x y (ex (ta r 0) y)) (var s.1 s.2 i) * ∑ j ∈ univ.erase i, dker x (s.1 i - s.1 j)) * xi s j (cf (tb r 0)) * ker (uj (tu r 1)) (s.1 i - s.1 j)
      rw [mem_range] at hx
      --> hx : x < nv
      rw [show wt r (2+x) = sg x (ex (ta r 0) x) by simp [wt, e, hx]; /-> ⊢ 2 + x = 1 → 2 = sg x (ex (ta r 0) x) -/ omega]
      --> ⊢ ↑(sg x (ex (ta r 0) x)) * tv s r (2 + x) = …
      rcases p x hx with h | ⟨a, b, c, u, v, w, z⟩
      --> h : ex (ta r 0) x = 0
      · simp [h, sg, osum]
      --> a : ts r (2 + x) = 1;  b : tu r (2 + x) = tu r 1;  c : tb r (2 + x) = tb r 0;  u : 3 ≤ dv x
      --> v : dv x < nv;  w : kf (dv x) = kf x ∧ kp (dv x) = kp x + 1 ∧ kq (dv x) = kq x
      --> z : ∀ y < nv, ex (ta r (2 + x)) y = sh x y (ex (ta r 0) y) + dl (dv x) y
      simp only [tv, val, a, b, c, one_ne_zero, if_false, if_true, uker, d, cj 0 (by omega), osum]
      --> ⊢ ↑(sg x (ex (ta r 0) x)) * ∑ x_1, ∑ x_2 ∈ univ.erase x_1, xi s x_1 (ta r (2 + x)) * xi s x_2 (cf (tb r 0)) * (ker (uj (tu r 1)) (s.1 x_1 - s.1 x_2) * 1) = ∑ x_1, ∑ x_2 ∈ univ.erase x_1, (↑(sg x (ex (ta r 0) x)) * mon (fun y => sh x y (ex (ta r 0) y)) (var s.1 s.2 x_1) * ∑ j ∈ univ.erase x_1, dker x (s.1 x_1 - s.1 j)) * xi s x_2 (cf (tb r 0)) * ker (uj (tu r 1)) (s.1 x_1 - s.1 x_2)
      rw [mul_sum]; congr! 1; rw [mul_sum]; congr! 1
      --> x✝¹ : Fin N;  a✝¹ : x✝¹ ∈ univ;  x✝ : Fin N;  a✝ : x✝ ∈ univ.erase x✝¹
      --> ⊢ ↑(sg x (ex (ta r 0) x)) * (xi s x✝¹ (ta r (2 + x)) * xi s x✝ (cf (tb r 0)) * (ker (uj (tu r 1)) (s.1 x✝¹ - s.1 x✝) * 1)) = (↑(sg x (ex (ta r 0) x)) * mon (fun y => sh x y (ex (ta r 0) y)) (var s.1 s.2 x✝¹) * ∑ j ∈ univ.erase x✝¹, dker x (s.1 x✝¹ - s.1 j)) * xi s x✝ (cf (tb r 0)) * ker (uj (tu r 1)) (s.1 x✝¹ - s.1 x✝)
      rw [xi, mon_dl v z, var3 _ _ _ u]; simp only [Y, is_dker w]; /-> ⊢ ↑(sg x (ex (ta r 0) x)) * ((… * ∑ x_1 ∈ univ.erase x✝¹, dker x (s.1 x✝¹ - s.1 x_1)) * xi s x✝ (cf (tb r 0)) * (… * 1)) = (↑(sg x (ex (ta r 0) x)) * mon (fun y => sh x y (ex (ta r 0) y)) (var s.1 s.2 x✝¹) * ∑ x_1 ∈ univ.erase x✝¹, dker x (s.1 x✝¹ - s.1 x_1)) * xi s x✝ (cf (tb r 0)) * ker (uj (tu r 1)) (s.1 x✝¹ - s.1 x✝) -/ ring
    have Q : ∀ x ∈ range nv, wt r (2+nv+x) * tv s r (2+nv+x) = osum fun i j => xi s i (ta r 0) * (sg x (ex (cf (tb r 0)) x) * mon (fun y => sh x y (ex (cf (tb r 0)) y)) (var s.1 s.2 j) *
        ((-1)^(kp x + kq x) * dker x (s.1 i - s.1 j))) * ker (uj (tu r 1)) (s.1 i - s.1 j) := fun x hx => by
      --> x : ℕ;  hx : x ∈ range nv
      --> ⊢ ↑(wt r (2 + nv + x)) * tv s r (2 + nv + x) = osum fun i j => xi s i (ta r 0) * (↑(sg x (ex (cf (tb r 0)) x)) * mon (fun y => sh x y (ex (cf (tb r 0)) y)) (var s.1 s.2 j) * ((-1) ^ (kp x + kq x) * dker x (s.1 i - s.1 j))) * ker (uj (tu r 1)) (s.1 i - s.1 j)
      rw [mem_range] at hx
      --> hx : x < nv
      rw [show wt r (2+nv+x) = sg x (ex (cf (tb r 0)) x) * (-1)^(kp x + kq x) by simp [wt, e, hx]; /-> ⊢ 2 + nv + x = 1 → 2 = sg x (ex (cf (tb r 0)) x) * (-1) ^ (kp x + kq x) -/ omega]
      --> ⊢ ↑(sg x (ex (cf (tb r 0)) x) * (-1) ^ (kp x + kq x)) * tv s r (2 + nv + x) = …
      rcases q x hx with h | ⟨a, b, c, u, w, z⟩
      --> h : ex (cf (tb r 0)) x = 0
      · simp [h, sg, osum]
      --> a : ts r (2 + nv + x) = 1;  b : uj (tu r (2 + nv + x)) = uj (tu r 1);  c : ta r (2 + nv + x) = ta r 0
      --> u : uk (tu r (2 + nv + x)) ≠ 0
      --> w : kf (uk (tu r (2 + nv + x))) = kf x ∧ kp (uk (tu r (2 + nv + x))) = kp x + 1 ∧ kq (uk (tu r (2 + nv + x))) = kq x
      --> z : ∀ y < nv, ex (cf (tb r (2 + nv + x))) y = sh x y (ex (cf (tb r 0)) y)
      simp only [tv, val, a, b, c, u, one_ne_zero, if_false, if_true, uker, cj (2+nv+x) (by omega), osum]
      --> ⊢ … * ∑ x_1, ∑ x_2 ∈ univ.erase x_1, xi s x_1 (ta r 0) * xi s x_2 (cf (tb r (2 + nv + x))) * (ker (uj (tu r 1)) (s.1 x_1 - s.1 x_2) * ker (uk (tu r (2 + nv + x))) (s.1 x_1 - s.1 x_2)) = ∑ x_1, ∑ x_2 ∈ univ.erase x_1, xi s x_1 (ta r 0) * (↑(sg x (ex (cf (tb r 0)) x)) * mon … (var s.1 s.2 x_2) * ((-1) ^ (kp x + kq x) * dker x (s.1 x_1 - s.1 x_2))) * ker (uj (tu r 1)) (s.1 x_1 - s.1 x_2)
      rw [mul_sum]; congr! 1; rw [mul_sum]; congr! 1
      --> x✝¹ : Fin N;  a✝¹ : x✝¹ ∈ univ;  x✝ : Fin N;  a✝ : x✝ ∈ univ.erase x✝¹
      --> ⊢ … * (xi s x✝¹ (ta r 0) * xi s x✝ (cf (tb r (2 + nv + x))) * (ker (uj (tu r 1)) (s.1 x✝¹ - s.1 x✝) * ker (uk (tu r (2 + nv + x))) (s.1 x✝¹ - s.1 x✝))) = xi s x✝¹ (ta r 0) * (↑(sg x (ex (cf (tb r 0)) x)) * mon … (var s.1 s.2 x✝) * ((-1) ^ (kp x + kq x) * dker x (s.1 x✝¹ - s.1 x✝))) * ker (uj (tu r 1)) (s.1 x✝¹ - s.1 x✝)
      simp only [xi, mon_cg z, is_dker w]; push_cast; /-> ⊢ ↑(sg x (ex (cf (tb r 0)) x)) * (-1) ^ (kp x + kq x) * (mon (ex (ta r 0)) (var s.1 s.2 x✝¹) * … * (… * dker x (s.1 x✝¹ - s.1 x✝))) = mon (ex (ta r 0)) (var s.1 s.2 x✝¹) * (↑(sg x (ex (cf (tb r 0)) x)) * mon (fun y => sh x y (ex (cf (tb r 0)) y)) (var s.1 s.2 x✝) * ((-1) ^ (kp x + kq x) * dker x (s.1 x✝¹ - s.1 x✝))) * ker (uj (tu r 1)) (s.1 x✝¹ - s.1 x✝) -/ ring
    rw [rv, nL, sum_range_add, sum_range_add, sum_congr rfl P, sum_congr rfl Q]
    simp only [osum, sum_comm (s := range nv)]
    simp only [sum_range_succ, sum_range_zero, wt, e, tv, val, a, b, one_ne_zero, if_false, if_true, two_pos, uker, c, d, f, cj 0 (by omega), osum, zero_add,
      mul_sum _ _ ((2:ℝ):ℂ), Complex.ofReal_one, one_mul]
    iterate 2 rw [← sum_add_distrib, ← sum_add_distrib, ← sum_add_distrib]; refine sum_congr rfl fun _ _ => ?_
    --> x✝³ : Fin N;  x✝² : x✝³ ∈ univ;  x✝¹ : Fin N;  x✝ : x✝¹ ∈ univ.erase x✝³  ⊢ (long)
    simp only [← sum_mul, ← mul_sum, xi, mon_dl n3 k, var2, is_dker g]; push_cast; ring
  · obtain ⟨a, h1, h2, k, p⟩ := (H.h7 r hr).resolve_left (by omega)
    --> a : ts r 1 = 2;  h1 : te r 0 1 = 0;  h2 : te r 0 2 = 0;  k : ∀ y < nv, te r 1 y = te r 0 y + dl 2 y
    --> p : ∀ x < nv, te r 0 x = 0 ∨ ts r (2 + x) = 0 ∧ tk r (2 + x) = 0 ∧ (kf (tj r (2 + x)) = kf x ∧ kp (tj r (2 + x)) = kp x + 1 ∧ kq (tj r (2 + x)) = kq x) ∧ ∀ y < nv, te r (2 + x) y = sh x y (te r 0 y)
    unfold tj tk at *
    --> p : ∀ x < nv, te r 0 x = 0 ∨ ts r (2 + x) = 0 ∧ uk (tu r (2 + x)) = 0 ∧ (kf (uj (tu r (2 + x))) = kf x ∧ kp (uj (tu r (2 + x))) = kp x + 1 ∧ kq (uj (tu r (2 + x))) = kq x) ∧ …
    convert M.sum_mem (t := univ) fun i _ => hM i _ _ (mon_w H h1 h2 (Y_w · i)) using 1
    --> ⊢ (fun s => (rv s r).re) = ∑ i, fun s => (2 * (starRingEnd ℂ) (s.2 i) * mon (te r 0) (var s.1 0 i) + ∑ x ∈ range nv, ↑(sg x (te r 0 x)) * mon (fun y => sh x y (te r 0 y)) (var s.1 0 i) * ∑ j ∈ univ.erase i, dker x (s.1 i - s.1 j)).re
    ext s
    --> s : St N  ⊢ (rv s r).re = (∑ i, …) s
    simp only [Finset.sum_apply, ← Complex.re_sum, mon_geo h1 h2 s.1 s.2, mon_geo' h1 h2 s.1 s.2]
    --> ⊢ (rv s r).re = (∑ i, (2 * (starRingEnd ℂ) (s.2 i) * mon (te r 0) (var s.1 s.2 i) + ∑ x ∈ range nv, ↑(sg x (te r 0 x)) * mon (fun y => sh x y (te r 0 y)) (var s.1 s.2 i) * …)).re
    congr 1
    --> ⊢ rv s r = ∑ i, …
    rw [rv, nL, sum_range_add, sum_range_add, add_comm, sum_eq_zero fun x _ => by simp [wt, e]; omega, zero_add, sum_add_distrib, sum_comm]
    --> ⊢ ∑ x ∈ range 2, ↑(wt r x) * tv s r x + ∑ x ∈ range nv, ↑(wt r (2 + x)) * tv s r (2 + x) = ∑ x, 2 * (starRingEnd ℂ) (s.2 x) * mon (te r 0) (var s.1 s.2 x) + ∑ y ∈ range nv, ∑ x, ↑(sg y (te r 0 y)) * mon (fun y_1 => sh y y_1 (te r 0 y_1)) (var s.1 s.2 x) * ∑ j ∈ univ.erase x, dker y (s.1 x - s.1 j)
    congr 1
    --> ⊢ ∑ x ∈ range 2, ↑(wt r x) * tv s r x = ∑ x, 2 * (starRingEnd ℂ) (s.2 x) * mon (te r 0) (var s.1 s.2 x)
    · simp [sum_range_succ, wt, e, tv, val, a, xi_te H s _ hr (l := 1) (by omega), mon_dl n3 k, var2, mul_sum]
      --> ⊢ ∑ x, 2 * (mon (te r 0) (var s.1 s.2 x) * (starRingEnd ℂ) (s.2 x)) = …
      congr! 1; /-> x✝ : Fin N;  a✝ : x✝ ∈ univ  ⊢ 2 * (mon (te r 0) (var s.1 s.2 x✝) * (starRingEnd ℂ) (s.2 x✝)) = 2 * (starRingEnd ℂ) (s.2 x✝) * mon (te r 0) (var s.1 s.2 x✝) -/ ring
    --> ⊢ ∑ x ∈ range nv, ↑(wt r (2 + x)) * tv s r (2 + x) = ∑ y ∈ range nv, ∑ x, ↑(sg y (te r 0 y)) * mon (fun y_1 => sh y y_1 (te r 0 y_1)) (var s.1 s.2 x) * ∑ j ∈ univ.erase x, dker y (s.1 x - s.1 j)
    refine sum_congr rfl fun x hx => ?_
    --> x : ℕ;  hx : x ∈ range nv
    --> ⊢ ↑(wt r (2 + x)) * tv s r (2 + x) = ∑ x_1, ↑(sg x (te r 0 x)) * mon (fun y => sh x y (te r 0 y)) (var s.1 s.2 x_1) * ∑ j ∈ univ.erase x_1, dker x (s.1 x_1 - s.1 j)
    rw [mem_range] at hx
    --> hx : x < nv
    rw [show wt r (2+x) = sg x (te r 0 x) by simp [wt, e, hx]; /-> ⊢ 2 + x = 1 → 2 = sg x (te r 0 x) -/ omega]
    --> ⊢ ↑(sg x (te r 0 x)) * tv s r (2 + x) = …
    rcases p x hx with h | ⟨a, b, w, z⟩
    --> h : te r 0 x = 0
    · simp [h, sg]
    --> a : ts r (2 + x) = 0;  b : uk (tu r (2 + x)) = 0
    --> w : kf (uj (tu r (2 + x))) = kf x ∧ kp (uj (tu r (2 + x))) = kp x + 1 ∧ kq (uj (tu r (2 + x))) = kq x
    --> z : ∀ y < nv, te r (2 + x) y = sh x y (te r 0 y)
    simp only [tv, val, a, b, if_true, uker, xi_te H s _ hr (l := 2+x) (by omega), mon_cg z, is_dker w, osum, mul_sum, mul_one]
    --> ⊢ ∑ x_1, ∑ i ∈ univ.erase x_1, ↑(sg x (te r 0 x)) * (… * dker x (s.1 x_1 - s.1 i)) = ∑ x_1, ∑ i ∈ univ.erase x_1, ↑(sg x (te r 0 x)) * mon (fun y => sh x y (te r 0 y)) (var s.1 s.2 x_1) * dker x (s.1 x_1 - s.1 i)
    simp only [mul_assoc]
  · simp only [rv_zero H _ hr e]; /-> ⊢ (fun s => Complex.re 0) ∈ M -/ exact M.zero_mem
end Lo
end

/-! ## The pointwise certificate -/
noncomputable section
open MeasureTheory Finset Numerics ComplexConjugate
namespace Lo
variable {N : ℕ}
def qf (F : ℕ) (M : ℕ → ℕ → ℝ) (x y : ℕ → ℂ) : ℝ := ∑ a ∈ range F, ∑ b ∈ range F, M a b * (x a * conj (y b)).re
lemma psd_c {F M} (h : psd F M) (x) : 0 ≤ qf F M x x := by
  refine (add_nonneg (h fun a => (x a).re) (h fun a => (x a).im)).trans_eq ?_
  --> ⊢ ∑ i ∈ range F, ∑ j ∈ range F, (x i).re * M i j * (x j).re + ∑ i ∈ range F, ∑ j ∈ range F, (x i).im * M i j * (x j).im = qf F M x x
  simp only [qf, ← sum_add_distrib]; congr! 2; simp; /-> a✝¹ : x✝¹ ∈ range F;  a✝ : x✝ ∈ range F  ⊢ (x x✝¹).re * M x✝¹ x✝ * (x x✝).re + (x x✝¹).im * M x✝¹ x✝ * (x x✝).im = M x✝¹ x✝ * ((x x✝¹).re * (x x✝).re + (x x✝¹).im * (x x✝).im) -/ ring
lemma qf_add (F M L x y) : qf F (fun a b => M a b + L a b) x y = qf F M x y + qf F L x y := by simp only [qf, add_mul, sum_add_distrib]
lemma qf_e {F k} (h : k < F) (c x) : qf F (fun a b => if b = k ∧ a = k then c else 0) x x = c * ‖x k‖^2 := by
  simp [qf, ite_and, h, Complex.sq_norm, Complex.normSq]
lemma polar (z : ℂ) : ∃ e : ℂ, ‖e‖ = 1 ∧ z = e * ‖z‖ := ⟨Complex.exp (z.arg * .I), by simp, by rw [mul_comm]; /-> ⊢ z = ↑‖z‖ * Complex.exp (↑z.arg * Complex.I) -/ simp⟩
lemma ga_mul (s a b c f) : ga s a b (fun u => f u * c) = ga s a b f * c := by simp [ga, sum_mul, mul_assoc]
lemma ga_sum {T} (S : Finset T) (s a b) (f : T → ℕ → ℝ) : ga s a b (fun u => ∑ t ∈ S, f t u) = ∑ t ∈ S, ga s a b (f t) := by
  simp only [ga, mul_sum]; /-> ⊢ ∑ x ∈ range (cnt s a b), ∑ i ∈ S, ic (fst0 s a b + x) * f i (iu (fst0 s a b + x)) = ∑ t ∈ S, ∑ m ∈ range (cnt s a b), ic (fst0 s a b + m) * f t (iu (fst0 s a b + m)) -/ exact sum_comm
def GS (s : St N) (k : ℕ) : ℝ := ∑ a ∈ range (FS k), ∑ b ∈ range (FS k), ga k a b fun u => (val s k a b u).re
def fker (j : ℕ) (k : ℂ) : ℂ := ∑ g ∈ range ng, fc (kf j) g * fj (al g) (kp j) (kq j) k
lemma phase {e : ℂ} (he : ‖e‖ = 1) {a b p q} (h : a + q = b + p) (c : ℕ) (x y : ℂ) (r : ℝ) :
    (x * conj y * (e^q * conj e^p * r)).re = r * (x * (e^c / e^a) * conj (y * (e^c / e^b))).re := by
  have : e ≠ 0 := by rintro rfl; simp at he
  have k := congrArg (e^·) h
  --> k : e ^ (a + q) = e ^ (b + p)
  simp only [pow_add] at k
  --> k : e ^ a * e ^ q = e ^ b * e ^ p
  rw [← Complex.re_ofReal_mul]; congr 1
  --> ⊢ x * (starRingEnd ℂ) y * … = ↑r * …
  simp only [map_mul, map_div₀, map_pow, ← Complex.inv_eq_conj he, inv_pow]
  --> ⊢ x * (starRingEnd ℂ) y * (e ^ q * (e ^ p)⁻¹ * ↑r) = ↑r * (x * (e ^ c / e ^ a) * ((starRingEnd ℂ) y * ((e ^ c)⁻¹ / (e ^ b)⁻¹)))
  field_simp; /-> ⊢ x * (starRingEnd ℂ) y * e ^ q * ↑r * e ^ a = x * (starRingEnd ℂ) y * e ^ p * ↑r * e ^ b -/ linear_combination x * conj y * r * k

variable (H : LF)
include H
lemma gath (s : St N) : ∑ k ∈ range 4, GS s k = ∑ r ∈ range nR, mult r * (rv s r).re := by
  simp only [GS, ga, rv, Complex.re_sum, mul_sum, Complex.re_ofReal_mul]
  --> ⊢ ∑ k ∈ range 4, ∑ x ∈ range (FS k), ∑ b ∈ range (FS k), ∑ x_1 ∈ range (cnt k x b), ic (fst0 k x b + x_1) * (val s k x b (iu (fst0 k x b + x_1))).re = ∑ x ∈ range nR, ∑ i ∈ range nL, mult x * (wt x i * (tv s x i).re)
  simp only [sum_sigma']
  --> ⊢ ∑ x ∈ (range 4).sigma fun a => (range (FS a)).sigma fun a_1 => (range (FS a)).sigma fun a_2 => range (cnt a a_1 a_2), ic (fst0 x.fst x.snd.fst x.snd.snd.fst + x.snd.snd.snd) * (val s x.fst x.snd.fst x.snd.snd.fst (iu (fst0 x.fst x.snd.fst x.snd.snd.fst + x.snd.snd.snd))).re = ∑ x ∈ (range nR).sigma fun a => range nL, mult x.fst * (wt x.fst x.snd * (tv s x.fst x.snd).re)
  refine sum_of_injOn (fun p => ⟨ir (fst0 p.1 p.2.1 p.2.2.1 + p.2.2.2), il (fst0 p.1 p.2.1 p.2.2.1 + p.2.2.2)⟩) ?_ ?_ ?_ ?_
  --> ⊢ Set.InjOn (fun p => ⟨ir (fst0 p.fst p.snd.fst p.snd.snd.fst + p.snd.snd.snd), il (fst0 p.fst p.snd.fst p.snd.snd.fst + p.snd.snd.snd)⟩) ↑((range 4).sigma …)
  · rintro ⟨k, a, b, m⟩ h ⟨k', a', b', m'⟩ h' e
    --> k a b m : ℕ
    --> h : ⟨k, ⟨a, ⟨b, m⟩⟩⟩ ∈ ↑((range 4).sigma fun a => (range (FS a)).sigma fun a_1 => (range (FS a)).sigma fun a_2 => range (cnt a a_1 a_2))
    --> k' a' b' m' : ℕ
    --> h' : ⟨k', ⟨a', ⟨b', m'⟩⟩⟩ ∈ ↑((range 4).sigma fun a => (range (FS a)).sigma fun a_1 => (range (FS a)).sigma fun a_2 => range (cnt a a_1 a_2))
    --> e : (fun p => ⟨ir (fst0 p.fst p.snd.fst p.snd.snd.fst + p.snd.snd.snd), il (fst0 p.fst p.snd.fst p.snd.snd.fst + p.snd.snd.snd)⟩) ⟨k, ⟨a, ⟨b, m⟩⟩⟩ = (fun p => ⟨ir (fst0 p.fst p.snd.fst p.snd.snd.fst + p.snd.snd.snd), il (fst0 p.fst p.snd.fst p.snd.snd.fst + p.snd.snd.snd)⟩) ⟨k', ⟨a', ⟨b', m'⟩⟩⟩
    --> ⊢ ⟨k, ⟨a, ⟨b, m⟩⟩⟩ = ⟨k', ⟨a', ⟨b', m'⟩⟩⟩
    simp only [mem_coe, mem_sigma, mem_range, Sigma.mk.injEq, heq_eq_eq] at *
    --> h : k < 4 ∧ a < FS k ∧ b < FS k ∧ m < cnt k a b
    --> h' : k' < 4 ∧ a' < FS k' ∧ b' < FS k' ∧ m' < cnt k' a' b'
    --> e : ir (fst0 k a b + m) = ir (fst0 k' a' b' + m') ∧ il (fst0 k a b + m) = il (fst0 k' a' b' + m')
    --> ⊢ k = k' ∧ a = a' ∧ b = b' ∧ m = m'
    have := slot_ H h.1 h.2.1 h.2.2.1 h.2.2.2
    --> this : have r := ir (fst0 k a b + m); have l := il (fst0 k a b + m); r < nR ∧ l < nL ∧ ts r l = k ∧ ta r l = a ∧ tb r l = b ∧ tpos r l = m ∧ Sl k a b (iu (fst0 k a b + m))
    have t := slot_ H h'.1 h'.2.1 h'.2.2.1 h'.2.2.2
    --> t : have r := ir (fst0 k' a' b' + m'); have l := il (fst0 k' a' b' + m'); r < nR ∧ l < nL ∧ ts r l = k' ∧ ta r l = a' ∧ tb r l = b' ∧ tpos r l = m' ∧ Sl k' a' b' (iu (fst0 k' a' b' + m'))
    simp only [e] at this t; omega
  --> ⊢ Set.MapsTo (fun p => ⟨ir (fst0 p.fst p.snd.fst p.snd.snd.fst + p.snd.snd.snd), il (fst0 p.fst p.snd.fst p.snd.snd.fst + p.snd.snd.snd)⟩) ↑((range 4).sigma …) ↑((range nR).sigma fun a => range nL)
  · rintro ⟨k, a, b, m⟩ h
    --> k a b m : ℕ
    --> h : ⟨k, ⟨a, ⟨b, m⟩⟩⟩ ∈ ↑((range 4).sigma fun a => (range (FS a)).sigma fun a_1 => (range (FS a)).sigma fun a_2 => range (cnt a a_1 a_2))
    --> ⊢ … ⟨k, ⟨a, ⟨b, m⟩⟩⟩ ∈ …
    simp only [mem_coe, mem_sigma, mem_range] at *
    --> h : k < 4 ∧ a < FS k ∧ b < FS k ∧ m < cnt k a b
    --> ⊢ ir (fst0 k a b + m) < nR ∧ il (fst0 k a b + m) < nL
    have := slot_ H h.1 h.2.1 h.2.2.1 h.2.2.2
    --> this : have r := ir (fst0 k a b + m); have l := il (fst0 k a b + m); r < nR ∧ l < nL ∧ ts r l = k ∧ ta r l = a ∧ tb r l = b ∧ tpos r l = m ∧ Sl k a b (iu (fst0 k a b + m))
    exact ⟨this.1, this.2.1⟩
  --> ⊢ ∀ i ∈ (range nR).sigma fun a => range nL, i ∉ (fun p => ⟨ir (fst0 p.fst p.snd.fst p.snd.snd.fst + p.snd.snd.snd), il (fst0 p.fst p.snd.fst p.snd.snd.fst + p.snd.snd.snd)⟩) '' ↑((range 4).sigma …) → mult i.fst * (wt i.fst i.snd * (tv s i.fst i.snd).re) = 0
  · rintro ⟨r, l⟩ h k
    --> r l : ℕ;  h : ⟨r, l⟩ ∈ (range nR).sigma fun a => range nL
    --> k : ⟨r, l⟩ ∉ (fun p => ⟨ir (fst0 p.fst p.snd.fst p.snd.snd.fst + p.snd.snd.snd), il (fst0 p.fst p.snd.fst p.snd.snd.fst + p.snd.snd.snd)⟩) '' ↑((range 4).sigma fun a => (range (FS a)).sigma fun a_1 => (range (FS a)).sigma fun a_2 => range (cnt a a_1 a_2))
    --> ⊢ mult ⟨r, l⟩.fst * (wt ⟨r, l⟩.fst ⟨r, l⟩.snd * (tv s ⟨r, l⟩.fst ⟨r, l⟩.snd).re) = 0
    simp only [mem_sigma, mem_range] at h
    --> h : r < nR ∧ l < nL
    rcases H.h12 r h.1 l h.2 with e | e
    --> e : ta r l < FS (ts r l) ∧ tb r l < FS (ts r l) ∧ tpos r l < cnt (ts r l) (ta r l) (tb r l) ∧ ir (fst0 (ts r l) (ta r l) (tb r l) + tpos r l) = r ∧ il (fst0 (ts r l) (ta r l) (tb r l) + tpos r l) = l
    · by_cases u : ts r l < 4
      --> u : ts r l < 4
      · exact (k ⟨⟨ts r l, ta r l, tb r l, tpos r l⟩, by simp [e, u], by simp [e]⟩).elim
      --> u : ¬ts r l < 4
      · dsimp only; unfold tv val; split_ifs <;> first | omega | simp
    --> e : wt r l = 0
    · simp [e]
  · rintro ⟨k, a, b, m⟩ h
    --> k a b m : ℕ
    --> h : ⟨k, ⟨a, ⟨b, m⟩⟩⟩ ∈ (range 4).sigma fun a => (range (FS a)).sigma fun a_1 => (range (FS a)).sigma fun a_2 => range (cnt a a_1 a_2)
    --> ⊢ (long)
    simp only [mem_sigma, mem_range] at h
    --> h : k < 4 ∧ a < FS k ∧ b < FS k ∧ m < cnt k a b  ⊢ (long)
    have := slot_ H h.1 h.2.1 h.2.2.1 h.2.2.2
    --> this : have r := ir (fst0 k a b + m); have l := il (fst0 k a b + m); r < nR ∧ l < nL ∧ ts r l = k ∧ ta r l = a ∧ tb r l = b ∧ tpos r l = m ∧ Sl k a b (iu (fst0 k a b + m))
    --> ⊢ (long)
    dsimp only at this
    --> this : ir (fst0 k a b + m) < nR ∧ il (fst0 k a b + m) < nL ∧ ts (ir (fst0 k a b + m)) (il (fst0 k a b + m)) = k ∧ ta (ir (fst0 k a b + m)) (il (fst0 k a b + m)) = a ∧ tb (ir (fst0 k a b + m)) (il (fst0 k a b + m)) = b ∧ tpos (ir (fst0 k a b + m)) (il (fst0 k a b + m)) = m ∧ Sl k a b (iu (fst0 k a b + m))
    --> ⊢ (long)
    simp only [tv, this, ic, iu, mul_assoc]

lemma ga_cg (s) {a b} (hs : s < 4) (ha : a ∈ range (FS s)) (hb : b ∈ range (FS s)) {f g : ℕ → ℝ} (h : ∀ u, Sl s a b u → f u = g u) : ga s a b f = ga s a b g :=
  sum_congr rfl fun m hm => by rw [h _ (sl H hs (mem_range.1 ha) (mem_range.1 hb) hm)]
lemma xi0 (s : St N) (i) : xi s i 0 = 1 := by unfold xi mon; /-> ⊢ ∏ x ∈ range nv, var s.1 s.2 i x ^ ex 0 x = 1 -/ exact prod_eq_one fun x h => by simp [(H.h3 x (mem_range.1 h)).2.2.1]
lemma F02 : F0 ≤ F2 := by have := H.h0; /-> this : 0 < ng ∧ 3 ≤ nv ∧ 0 < F0 ∧ F0 ≤ F1 ∧ F1 ≤ F2 ∧ fv < F2 ∧ 0 < t1 ∧ 0 ≤ eta ∧ eta * t1 ≤ 0.5 ∧ 0 < smar ∧ al 0 = t1 ^ 2 ∧ rn 0 = 0 ∧ kn 0 = 0 ∧ 0 < rn nrc ∧ 0 < kn nkc -/ omega
lemma qf_cf {F} (hF : F = F0 ∨ F = F2) (M) {x : ℕ → ℂ} (h : ∀ a < F2, x (cf a) = conj (x a)) : qf F (fun a b => M (cf a) (cf b)) x x = qf F M x x := by
  have := F02 H
  --> this : F0 ≤ F2
  have k (a) (h : a ∈ range F) : cf a ∈ range F ∧ cf (cf a) = a ∧ a < F2 := by
    simp only [mem_range] at *; have := H.h4 a (by omega); /-> h : a < F;  this : cf a < F2 ∧ cf (cf a) = a ∧ (F0 ≤ a ∨ cf a < F0) ∧ so a + so (cf a) = 2 * so 0 ∧ ∀ x < nv, ex (cf a) (cv x) = ex a x  ⊢ cf a < F ∧ cf (cf a) = a ∧ a < F2 -/ omega
  iterate 2 refine sum_nbij' cf cf (fun a h => (k a h).1) (fun a h => (k a h).1) (fun a h => (k a h).2.1) (fun a h => (k a h).2.1) fun a ha => ?_; rw [h a (k a ha).2.2]
  --> ha✝ : a✝ ∈ range F;  a : ℕ;  ha : a ∈ range F
  --> ⊢ (fun a b => M (cf a) (cf b)) a✝ a * (x a✝ * (starRingEnd ℂ) (x a)).re = M (cf a✝) (cf a) * ((starRingEnd ℂ) (x a✝) * (starRingEnd ℂ) ((starRingEnd ℂ) (x a))).re
  simp

lemma pair_pt (s : St N) (i j) {z : ℂ} (hz : z ≠ 0) :
    let f := fun i j z => ∑ a ∈ range F0, ∑ b ∈ range F0, ((ga 0 a b fun u => (xi s i a * conj (xi s i b) * uker u z).re) + ga 1 a b fun u => (xi s i a * conj (xi s j b) * uker u z).re)
    0 ≤ vT ‖z‖ + f i j z + f j i (-z) := by
  intro f
  --> f : Fin N → Fin N → ℂ → ℝ  ⊢ 0 ≤ vT ‖z‖ + f i j z + f j i (-z)
  obtain ⟨v, hv, L, P⟩ := pair_psd H (norm_pos_iff.2 hz)
  --> v : ℝ;  hv : v ≤ vT ‖z‖;  L : ℝ
  --> P : ∀ s < 2, psd F0 fun a b => P0 ‖z‖ s a b + P0 ‖z‖ s (cf a) (cf b) + if b = 0 ∧ a = 0 then if s = 0 then v else L else 0
  obtain ⟨e, he, h⟩ := polar z
  --> e : ℂ;  he : ‖e‖ = 1;  h : z = e * ↑‖z‖
  generalize ‖z‖ = r at *; subst h
  --> r : ℝ;  hv : v ≤ vT r;  P : ∀ s < 2, psd F0 fun a b => P0 r s a b + P0 r s (cf a) (cf b) + …
  --> hz : e * ↑r ≠ 0  ⊢ 0 ≤ vT r + f i j (e * ↑r) + f j i (-(e * ↑r))
  have he' : ‖-e‖ = 1 := by simpa
  let x (e : ℂ) (i a) := xi s i a * (e^so 0 / e^so a)
  have k {e : ℂ} (he : ‖e‖ = 1) (i j) : f i j (e*r) = ∑ a ∈ range F0, ∑ b ∈ range F0,
      (ga 0 a b (urad · r) * (x e i a * conj (x e i b)).re + ga 1 a b (urad · r) * (x e i a * conj (x e j b)).re) := by
    refine sum_congr rfl fun a ha => sum_congr rfl fun b hb => ?_
    --> a : ℕ;  ha : a ∈ range F0;  b : ℕ;  hb : b ∈ range F0
    --> ⊢ ((ga 0 a b fun u => (xi s i a * (starRingEnd ℂ) (xi s i b) * uker u (e * ↑r)).re) + ga 1 a b fun u => (xi s i a * (starRingEnd ℂ) (xi s j b) * uker u (e * ↑r)).re) = … + …
    simp only [← ga_mul]
    --> ⊢ … = (ga 0 a b fun u => urad u r * …) + ga 1 a b fun u => urad u r * …
    congr 1 <;> refine ga_cg H _ (by omega) ha hb fun u h => ?_
    --> u : ℕ;  h : Sl 0 a b u
    --> ⊢ (xi s i a * (starRingEnd ℂ) (xi s i b) * uker u (e * ↑r)).re = urad u r * (x e i a * (starRingEnd ℂ) (x e i b)).re
    all_goals
      have h := h.2.1.resolve_left (by omega)
      rw [add_assoc, add_assoc] at h
      rw [← phase he h]; congr 2
      unfold uker urad; split_ifs with k <;> simp only [ker_rot _ _ he, k, H.h2] <;> push_cast <;> ring
  have c {e : ℂ} (he : ‖e‖ = 1) (i) : x e i 0 = 1 ∧ ∀ a < F2, x e i (cf a) = conj (x e i a) := by
    have : e ≠ 0 := by rintro rfl; /-> hz : e * ↑r ≠ 0;  he' : ‖-e‖ = 1;  he : ‖0‖ = 1  ⊢ False -/ simp at he
    refine ⟨by simp [x, xi0 H, this], fun a ha => ?_⟩
    --> a : ℕ;  ha : a < F2
    have k := congrArg (e^·) (H.h4 a ha).2.2.2.1
    --> k : e ^ (so a + so (cf a)) = e ^ (2 * so 0)
    simp only [x, map_mul, map_div₀, map_pow, ← Complex.inv_eq_conj he, inv_pow, xi_conj H _ _ ha]
    --> ⊢ xi s i (cf a) * (e ^ so 0 / e ^ so (cf a)) = xi s i (cf a) * ((e ^ so 0)⁻¹ / (e ^ so a)⁻¹)
    field_simp; /-> ⊢ xi s i (cf a) * (e ^ so 0) ^ 2 = xi s i (cf a) * e ^ so (cf a) * e ^ so a -/ linear_combination -xi s i (cf a) * k
  have p0 := psd_c (P 0 (by omega)) fun a => x e i a + x (-e) j a
  --> p0 : 0 ≤ qf F0 (fun a b => P0 r 0 a b + P0 r 0 (cf a) (cf b) + if b = 0 ∧ a = 0 then if 0 = 0 then v else L else 0) (fun a => x e i a + x (-e) j a) fun a => x e i a + x (-e) j a
  have p1 := psd_c (P 1 (by omega)) fun a => x e i a - x (-e) j a
  --> p1 : 0 ≤ qf F0 (fun a b => P0 r 1 a b + P0 r 1 (cf a) (cf b) + if b = 0 ∧ a = 0 then if 1 = 0 then v else L else 0) (fun a => x e i a - x (-e) j a) fun a => x e i a - x (-e) j a
  rw [qf_add, qf_add, qf_e H.h0.2.2.1, qf_cf H (.inl rfl) _ fun a ha => by simp only [(c he i).2 a ha, (c he' j).2 a ha, map_add, map_sub], (c he i).1, (c he' j).1] at p0 p1
  --> p0 : 0 ≤ ((qf F0 (P0 r 0) (fun a => x e i a + x (-e) j a) fun a => x e i a + x (-e) j a) + qf F0 (P0 r 0) (fun a => x e i a + x (-e) j a) fun a => x e i a + x (-e) j a) + (if 0 = 0 then v else L) * ‖1 + 1‖ ^ 2
  --> p1 : 0 ≤ ((qf F0 (P0 r 1) (fun a => x e i a - x (-e) j a) fun a => x e i a - x (-e) j a) + qf F0 (P0 r 1) (fun a => x e i a - x (-e) j a) fun a => x e i a - x (-e) j a) + (if 1 = 0 then v else L) * ‖1 - 1‖ ^ 2
  norm_num at p0 p1
  --> p0 : 0 ≤ … + v * 4
  --> p1 : 0 ≤ qf F0 (P0 r 1) (fun a => x e i a - x (-e) j a) fun a => x e i a - x (-e) j a
  suffices 2 * (f i j (e*r) + f j i (-(e*r))) = qf F0 (P0 r 0) (fun a => x e i a + x (-e) j a) (fun a => x e i a + x (-e) j a) +
    qf F0 (P0 r 1) (fun a => x e i a - x (-e) j a) (fun a => x e i a - x (-e) j a) by linarith
  rw [← neg_mul, k he, k he']
  --> ⊢ 2 * (∑ a ∈ range F0, ∑ b ∈ range F0, ((ga 0 a b fun x => urad x r) * (x e i a * (starRingEnd ℂ) (x e i b)).re + (ga 1 a b fun x => urad x r) * (x e i a * (starRingEnd ℂ) (x e j b)).re) + ∑ a ∈ range F0, ∑ b ∈ range F0, ((ga 0 a b fun x => urad x r) * (x (-e) j a * (starRingEnd ℂ) (x (-e) j b)).re + (ga 1 a b fun x => urad x r) * (x (-e) j a * (starRingEnd ℂ) (x (-e) i b)).re)) = …
  simp only [qf, ← sum_add_distrib, mul_sum]
  congr! 2 with a _ b _
  --> a : ℕ;  a✝¹ : a ∈ range F0;  b : ℕ;  a✝ : b ∈ range F0
  --> ⊢ 2 * (… + … + …) = P0 r 0 a b * ((x e i a + x (-e) j a) * (starRingEnd ℂ) (x e i b + x (-e) j b)).re + P0 r 1 a b * ((x e i a - x (-e) j a) * (starRingEnd ℂ) (x e i b - x (-e) j b)).re
  have n (e i) : x (-e) i b = ((-1)^(so b + so 0) : ℝ) * x e i b := by
    simp only [x, neg_pow e, div_eq_mul_inv, mul_inv, ← inv_pow, inv_neg_one]; push_cast; /-> ⊢ xi s i b * ((-1) ^ so 0 * e ^ so 0 * (-e)⁻¹ ^ so b) = (-1) ^ (so b + so 0) * (xi s i b * (e ^ so 0 * e⁻¹ ^ so b)) -/ ring
  rw [n e i, show x e j b = x (- -e) j b by simp, n (-e) j]
  --> ⊢ 2 * (… + (ga 1 a b fun x => urad x r) * (x e i a * (starRingEnd ℂ) (↑((-1) ^ (so b + so 0)) * x (-e) j b)).re + (… + (ga 1 a b fun x => urad x r) * (x (-e) j a * (starRingEnd ℂ) (↑((-1) ^ (so b + so 0)) * x e i b)).re)) = …
  simp only [P0, zero_add, add_assoc 1, pow_add _ 1]
  --> ⊢ … = ((ga 0 a b fun x => urad x r) + (-1) ^ (so b + so 0) * ga 1 a b fun x => urad x r) * … + ((ga 0 a b fun x => urad x r) + (-1) ^ 1 * (-1) ^ (so b + so 0) * ga 1 a b fun x => urad x r) * …
  generalize (-1:ℝ)^(so b + so 0) = σ; clear_value x
  --> σ : ℝ
  --> ⊢ 2 * (… + (ga 1 a b fun x => urad x r) * (x e i a * (starRingEnd ℂ) (↑σ * x (-e) j b)).re + (… + (ga 1 a b fun x => urad x r) * (x (-e) j a * (starRingEnd ℂ) (↑σ * x e i b)).re)) = ((ga 0 a b fun x => urad x r) + σ * ga 1 a b fun x => urad x r) * … + ((ga 0 a b fun x => urad x r) + (-1) ^ 1 * σ * ga 1 a b fun x => urad x r) * …
  simp; ring

lemma pair_ge (s : St N) (h : s.1.Injective) : 0 ≤ (osum fun i j => vT ‖s.1 i - s.1 j‖) + 2 * (GS s 0 + GS s 1) := by
  have := sum_nonneg (s := univ) fun i _ => sum_nonneg fun j hj => pair_pt H s i j (norm_pos_iff.1 (Dom.zpos h (i := i) hj))
  have e : GS s 0 + GS s 1 = osum fun i j => ∑ a ∈ range F0, ∑ b ∈ range F0, ((ga 0 a b fun u => (xi s i a * conj (xi s i b) * uker u (s.1 i - s.1 j)).re) + ga 1 a b fun u => (xi s i a * conj (xi s j b) * uker u (s.1 i - s.1 j)).re) := by
    simp only [sum_add_distrib, osum, sum_comm (γ := Fin N) (t := range F0), ← ga_sum, ← Complex.re_sum]; /-> ⊢ GS s 0 + GS s 1 = (∑ x ∈ range F0, ∑ x_1 ∈ range F0, ga 0 x x_1 fun u => (∑ i, ∑ i_1 ∈ univ.erase i, xi s i x * (starRingEnd ℂ) (xi s i x_1) * uker u (s.1 i - s.1 i_1)).re) + ∑ x ∈ range F0, ∑ x_1 ∈ range F0, ga 1 x x_1 fun u => (∑ i, ∑ i_1 ∈ univ.erase i, xi s i x * (starRingEnd ℂ) (xi s i_1 x_1) * uker u (s.1 i - s.1 i_1)).re -/ rfl
  rw [two_mul, e]; nth_rw 3 [← osum_swap]
  simpa only [osum, sum_add_distrib, neg_sub, add_assoc] using this

lemma ker_nice {j} (h : fc (kf j) 0 = 0) : FT (ker j) (fker j) ∧ Nice (t1/2) (ker j) (mass j) := by
  have a {g} (hg : g ∈ range ng) := al_pos H (mem_range.1 hg)
  --> a : ∀ {g : ℕ}, g ∈ range ng → 0 < al g
  refine ⟨⟨integrable_finsetSum _ fun g hg => (fj_i (a hg) _ _).const_mul _, fun z => ?_⟩, by unfold ker; fun_prop, ?_, ?_⟩
  --> z : ℂ  ⊢ 4 * ↑Real.pi * ker j z = ∫ (k : ℂ), fker j k * ch k z
  · simp only [fker, ker, sum_mul, mul_sum]
    --> ⊢ ∑ i ∈ range ng, 4 * ↑Real.pi * (↑(fc (kf j) i) * jet i (al i) (kp j) (kq j) z) = ∫ (k : ℂ), ∑ i ∈ range ng, ↑(fc (kf j) i) * fj (al i) (kp j) (kq j) k * ch k z
    rw [integral_finsetSum _ fun g hg => ((fj_i (a hg) _ _).const_mul _).mul_bdd (c := 1) (Continuous.aestronglyMeasurable (by unfold ch; fun_prop)) (by simp)]
    --> ⊢ … = ∑ i ∈ range ng, ∫ (a : ℂ), ↑(fc (kf j) i) * fj (al i) (kp j) (kq j) a * ch a z
    refine sum_congr rfl fun g hg => ?_
    --> g : ℕ;  hg : g ∈ range ng
    --> ⊢ 4 * ↑Real.pi * (↑(fc (kf j) g) * jet g (al g) (kp j) (kq j) z) = ∫ (a : ℂ), ↑(fc (kf j) g) * fj (al g) (kp j) (kq j) a * ch a z
    by_cases e : g = 0
    --> e : g = 0
    · simp [e, h]
    --> e : ¬g = 0
    simp only [mul_assoc, integral_const_mul, ← jet_F e (a hg)]; /-> ⊢ 4 * (↑Real.pi * …) = ↑(fc (kf j) g) * (4 * (↑Real.pi * jet g (al g) (kp j) (kq j) z)) -/ ring
  --> ⊢ ∃ C, ∀ (z : ℂ), ‖ker j z‖ ≤ C * G ((t1 / 2) ^ 2) z
  · have : ∀ g ∈ range ng, ∃ C, ∀ z, ‖fc (kf j) g * jet g (al g) (kp j) (kq j) z‖ ≤ C * G ((t1/2)^2) z := fun g hg => by
      --> g : ℕ;  hg : g ∈ range ng
      --> ⊢ ∃ C, ∀ (z : ℂ), ‖↑(fc (kf j) g) * jet g (al g) (kp j) (kq j) z‖ ≤ C * G ((t1 / 2) ^ 2) z
      by_cases e : g = 0
      --> e : g = 0
      · exact ⟨0, by simp [e, h]⟩
      --> e : ¬g = 0
      obtain ⟨C, hC⟩ := jet_G e (a hg) (kp j) (kq j)
      --> C : ℝ;  hC : ∀ (z : ℂ), ‖jet g (al g) (kp j) (kq j) z‖ ≤ C * G (al g / 2) z
      refine ⟨‖(fc (kf j) g : ℂ)‖ * |C|, fun z => ?_⟩
      --> z : ℂ
      --> ⊢ ‖↑(fc (kf j) g) * jet g (al g) (kp j) (kq j) z‖ ≤ ‖↑(fc (kf j) g)‖ * |C| * G ((t1 / 2) ^ 2) z
      grw [norm_mul, hC, mul_assoc]; unfold G; gcongr
      --> ⊢ C ≤ |C|
      · apply le_abs_self
      --> ⊢ (t1 / 2) ^ 2 ≤ al g / 2
      · linarith [a hg, al0 H, H.h1 g (mem_range.1 hg)]
    choose! C hC using this
    --> C : ℕ → ℝ
    --> hC : ∀ g ∈ range ng, ∀ (z : ℂ), ‖↑(fc (kf j) g) * jet g (al g) (kp j) (kq j) z‖ ≤ C g * G ((t1 / 2) ^ 2) z
    exact ⟨∑ g ∈ range ng, C g, fun z => by rw [sum_mul]; /-> z : ℂ  ⊢ ‖ker j z‖ ≤ ∑ i ∈ range ng, C i * G ((t1 / 2) ^ 2) z -/ exact norm_sum_le_of_le _ fun g hg => hC g hg z⟩
  --> ⊢ ∫ (z : ℂ), ker j z = ↑(Real.pi * mass j)
  · unfold ker mass
    --> ⊢ ∫ (z : ℂ), ∑ g ∈ range ng, ↑(fc (kf j) g) * jet g (al g) (kp j) (kq j) z = ↑(Real.pi * ∑ g ∈ range ng, fc (kf j) g * if kp j + kq j = 0 then 1 / al g else 0)
    rw [integral_finsetSum, mul_sum, Complex.ofReal_sum]
    --> ⊢ ∑ i ∈ range ng, ∫ (a : ℂ), ↑(fc (kf j) i) * jet i (al i) (kp j) (kq j) a = ∑ i ∈ range ng, ↑(Real.pi * (fc (kf j) i * if kp j + kq j = 0 then 1 / al i else 0))
    refine sum_congr rfl ?_
    --> ⊢ ∀ x ∈ range ng, ∫ (a : ℂ), ↑(fc (kf j) x) * jet x (al x) (kp j) (kq j) a = ↑(Real.pi * (fc (kf j) x * if kp j + kq j = 0 then 1 / al x else 0))
    all_goals intro g hg; by_cases e : g = 0; simp [e, h]
    --> g : ℕ;  hg : g ∈ range ng;  e : ¬g = 0
    --> ⊢ ∫ (a : ℂ), ↑(fc (kf j) g) * jet g (al g) (kp j) (kq j) a = ↑(Real.pi * (fc (kf j) g * if kp j + kq j = 0 then 1 / al g else 0))
    · rw [integral_const_mul, jet_int e (a hg)]; push_cast; /-> ⊢ ↑(fc (kf j) g) * (↑Real.pi * ↑(if kp j + kq j = 0 then 1 / al g else 0)) = ↑Real.pi * (↑(fc (kf j) g) * ↑(if kp j + kq j = 0 then 1 / al g else 0)) -/ ring
    --> g : ℕ;  hg : g ∈ range ng;  e : ¬g = 0
    --> ⊢ Integrable (fun z => ↑(fc (kf j) g) * jet g (al g) (kp j) (kq j) z) volume
    · exact (jet_i e (a hg) _ _).const_mul _

def WW (s : St N) (i : Fin N) : ℝ := ∑ a ∈ range F1, ‖xi s i a‖^2

lemma four_ge : ∃ K ≥ 0, ∀ N (D : Dom N) (s : St N), ∑ i, ∑ a ∈ range F0, lin a * (xi s i a).re - N * cst ≤ GS s 3 + smar * ∑ i, WW s i + K * (D.O s.1 (t1/2) + D.B (t1/2)) := by
  let S := (range F0).sigma fun a => (range F0).sigma fun b => range (cnt 3 a b)
  let I (p : (_ : ℕ) × (_ : ℕ) × ℕ) := fst0 3 p.1 p.2.1 + p.2.2
  obtain ⟨K, K0, hK⟩ := boch3 (half_pos (t1_pos H)) H.h0.2.2.2.2.2.2.2.2.2.1 S (fun p => ker (uj (iu (I p)))) (fun p => fker (uj (iu (I p))))
    (fun p => ic (I p)) (fun p => mass (uj (iu (I p)))) (·.1) (·.2.1) mean (fun p h => by
      --> p : (_ : ℕ) × (_ : ℕ) × ℕ;  h : p ∈ S
      --> ⊢ FT (ker (uj (iu (I p)))) (fker (uj (iu (I p)))) ∧ Nice (t1 / 2) (ker (uj (iu (I p)))) (mass (uj (iu (I p))))
      simp only [S, mem_sigma] at h
      --> h : p.fst ∈ range F0 ∧ p.snd.fst ∈ range F0 ∧ p.snd.snd ∈ range (cnt 3 p.fst p.snd.fst)
      exact ker_nice H ((sl H (s := 3) (by omega) (mem_range.1 h.1) (mem_range.1 h.2.1) h.2.2).2.2.resolve_left (by simp)).2.1) (fun k x => by
      --> k : ℂ;  x : ℕ → ℂ
      --> ⊢ 0 ≤ ∑ t ∈ S, ic (I t) * (x t.fst * (starRingEnd ℂ) (x t.snd.fst) * fker (uj (iu (I t))) k).re
      obtain ⟨e, he, h⟩ := polar (.I * k)
      --> e : ℂ;  he : ‖e‖ = 1;  h : Complex.I * k = e * ↑‖Complex.I * k‖
      rw [norm_mul, Complex.norm_I, one_mul] at h
      --> h : Complex.I * k = e * ↑‖k‖
      have h' : .I * conj k = -1 * conj e * ‖k‖ := by have := congrArg conj h; simp at this; /-> this : -(Complex.I * (starRingEnd ℂ) k) = (starRingEnd ℂ) e * ↑‖k‖ -/ linear_combination -this
      refine (psd_c (four_psd H (norm_nonneg k)) fun a => x a * (e^0 / e^so a)).trans_eq ?_
      --> ⊢ (qf F0 (fun a b => ga 3 a b fun u => frad (uj u) ‖k‖) (fun a => x a * (e ^ 0 / e ^ so a)) fun a => x a * (e ^ 0 / e ^ so a)) = …
      simp only [S, sum_sigma, qf, ga, sum_mul, I]
      --> ⊢ ∑ x_1 ∈ range F0, ∑ x_2 ∈ range F0, ∑ i ∈ range (cnt 3 x_1 x_2), ic (fst0 3 x_1 x_2 + i) * frad (uj (iu (fst0 3 x_1 x_2 + i))) ‖k‖ * (x x_1 * (e ^ 0 / e ^ so x_1) * (starRingEnd ℂ) (x x_2 * (e ^ 0 / e ^ so x_2))).re = ∑ x_1 ∈ range F0, ∑ x_2 ∈ range F0, ∑ x_3 ∈ range (cnt 3 x_1 x_2), ic (fst0 3 x_1 x_2 + x_3) * (x x_1 * (starRingEnd ℂ) (x x_2) * fker (uj (iu (fst0 3 x_1 x_2 + x_3))) k).re
      congr! 3 with a ha b hb m hm
      --> a : ℕ;  ha : a ∈ range F0;  b : ℕ;  hb : b ∈ range F0;  m : ℕ;  hm : m ∈ range (cnt 3 a b)
      --> ⊢ ic (fst0 3 a b + m) * frad (uj (iu (fst0 3 a b + m))) ‖k‖ * (x a * (e ^ 0 / e ^ so a) * (starRingEnd ℂ) (x b * (e ^ 0 / e ^ so b))).re = ic (fst0 3 a b + m) * (x a * (starRingEnd ℂ) (x b) * fker (uj (iu (fst0 3 a b + m))) k).re
      obtain ⟨-, h1, h2⟩ := sl H (s := 3) (by omega) (mem_range.1 ha) (mem_range.1 hb) hm
      --> h1 : 3 = 2 ∨ so a + kq (uj (iu (fst0 3 a b + m))) + kq (uk (iu (fst0 3 a b + m))) = so b + kp (uj (iu (fst0 3 a b + m))) + kp (uk (iu (fst0 3 a b + m)))
      --> h2 : 3 ≠ 3 ∨ uk (iu (fst0 3 a b + m)) = 0 ∧ fc (kf (uj (iu (fst0 3 a b + m)))) 0 = 0 ∧ lsz 12 ≤ uj (iu (fst0 3 a b + m))
      simp at h2; simp [h2, H.h2] at h1
      --> h2 : uk (iu (fst0 3 a b + m)) = 0 ∧ fc (kf (uj (iu (fst0 3 a b + m)))) 0 = 0 ∧ lsz 12 ≤ uj (iu (fst0 3 a b + m))
      --> h1 : so a + kq (uj (iu (fst0 3 a b + m))) = so b + kp (uj (iu (fst0 3 a b + m)))
      rw [mul_assoc, ← phase he h1]; congr 3
      --> ⊢ e ^ kq (uj (iu (fst0 3 a b + m))) * (starRingEnd ℂ) e ^ kp (uj (iu (fst0 3 a b + m))) * ↑(frad (uj (iu (fst0 3 a b + m))) ‖k‖) = fker (uj (iu (fst0 3 a b + m))) k
      simp only [frad, fker, fj, h, h', mul_pow, G]; push_cast; rw [mul_sum]; congr! 1; /-> a✝ : x✝ ∈ range ng  ⊢ (long) -/ ring)
  --> K : ℝ;  K0 : K ≥ 0
  refine ⟨K, K0, fun N D s => ?_⟩
  --> N : ℕ;  D : Dom N;  s : St N
  have w {a} (h : a ∈ range F0) (i) : ‖xi s i a‖^2 ≤ WW s i := single_le_sum (f := fun a => ‖xi s i a‖^2) (by simp) (range_mono H.h0.2.2.2.1 h)
  have := hK N D s.1 (xi s) (WW s) (by unfold WW; positivity) fun p h i => by simp only [S, mem_sigma] at h; /-> p : (_ : ℕ) × (_ : ℕ) × ℕ;  i : Fin N;  h : p.fst ∈ range F0 ∧ p.snd.fst ∈ range F0 ∧ p.snd.snd ∈ range (cnt 3 p.fst p.snd.fst)  ⊢ ‖xi s i p.fst‖ ^ 2 ≤ WW s i ∧ ‖xi s i p.snd.fst‖ ^ 2 ≤ WW s i -/ exact ⟨w h.1 i, w h.2.1 i⟩
  --> this : 0 ≤ ∑ t ∈ S, ic (I t) * ((∑ i, ∑ j, xi s i t.fst * (starRingEnd ℂ) (xi s j t.snd.fst) * ker (uj (iu (I t))) (s.1 i - s.1 j)).re - mass (uj (iu (I t))) * (mean t.snd.fst * ∑ i, (xi s i t.fst).re + mean t.fst * ∑ i, (xi s i t.snd.fst).re - mean t.fst * mean t.snd.fst * ↑N)) + smar * ∑ i, WW s i + K * (D.O s.1 (t1 / 2) + D.B (t1 / 2))
  simp only [mul_sub (ic _), sum_sub_distrib, S, sum_sigma, I, ← mul_assoc (ic _) (mass _), ← sum_mul, ← H0.eq_1] at this
  --> this : 0 ≤ ∑ x ∈ range F0, ∑ x_1 ∈ range F0, ∑ x_2 ∈ range (cnt 3 x x_1), ic (fst0 3 x x_1 + x_2) * (∑ x_3, ∑ x_4, xi s x_3 x * (starRingEnd ℂ) (xi s x_4 x_1) * ker (uj (iu (fst0 3 x x_1 + x_2))) (s.1 x_3 - s.1 x_4)).re - ∑ x ∈ range F0, ∑ x_1 ∈ range F0, H0 x x_1 * (mean x_1 * ∑ x_2, (xi s x_2 x).re + mean x * ∑ x, (xi s x x_1).re - mean x * mean x_1 * ↑N) + smar * ∑ i, WW s i + …
  change 0 ≤ GS s 3 - _ + _ + _ at this
  --> this : 0 ≤ GS s 3 - … + smar * ∑ i, WW s i + …
  refine sub_nonneg.1 (this.trans_eq ?_)
  --> ⊢ GS s 3 - ∑ x ∈ range F0, ∑ x_1 ∈ range F0, H0 x x_1 * (mean x_1 * ∑ x_2, (xi s x_2 x).re + mean x * ∑ x, (xi s x x_1).re - mean x * mean x_1 * ↑N) + smar * ∑ i, WW s i + … = GS s 3 + smar * ∑ i, WW s i + K * (D.O s.1 (t1 / 2) + D.B (t1 / 2)) - (∑ i, ∑ a ∈ range F0, lin a * (xi s i a).re - ↑N * cst)
  rw [sub_add_eq_add_sub, sub_add_eq_add_sub, sum_comm (s := univ)]; congr 1
  --> ⊢ … = ∑ y ∈ range F0, ∑ x, lin y * (xi s x y).re - ↑N * cst
  simp only [← mul_sum]
  --> ⊢ … = ∑ x ∈ range F0, lin x * ∑ i, (xi s i x).re - ↑N * cst
  obtain ⟨m, hm⟩ : ∃ m : ℕ → ℝ, ∀ a, ∑ i, (xi s i a).re = m a := ⟨_, fun _ => rfl⟩
  simp only [hm, lin, cst, sum_mul, mul_sum, mul_sub, mul_add, add_mul, sum_add_distrib, sum_sub_distrib]
  --> ⊢ ∑ x ∈ range F0, ∑ x_1 ∈ range F0, H0 x x_1 * (mean x_1 * m x) + ∑ x ∈ range F0, ∑ x_1 ∈ range F0, H0 x x_1 * (mean x * m x_1) - ∑ x ∈ range F0, ∑ x_1 ∈ range F0, H0 x x_1 * (mean x * mean x_1 * ↑N) = ∑ x ∈ range F0, ∑ i ∈ range F0, H0 x i * mean i * m x + ∑ x ∈ range F0, ∑ i ∈ range F0, H0 i x * mean i * m x - ∑ x ∈ range F0, ∑ i ∈ range F0, ↑N * (H0 x i * mean x * mean i)
  nth_rw 2 [sum_comm]; /-> ⊢ … + ∑ y ∈ range F0, ∑ x ∈ range F0, H0 x y * (mean x * m y) - … = … -/ simp only [mul_comm, mul_left_comm, mul_assoc]

lemma site_ge (s : St N) (i) : smar * WW s i + cst + elow ≤ qf F2 S0 (xi s i) (xi s i) + ∑ a ∈ range F0, lin a * (xi s i a).re + ‖s.2 i‖^2 / (2*RS) := by
  obtain ⟨-, n3, f0, f1, f2, f3, -⟩ := H.h0
  --> n3 : 3 ≤ nv;  f0 : 0 < F0;  f1 : F0 ≤ F1;  f2 : F1 ≤ F2;  f3 : fv < F2
  have h1 : smar * WW s i ≤ qf F1 SM (xi s i) (xi s i) := by
    have := psd_c H.h16 (xi s i)
    --> this : 0 ≤ qf F1 (fun a b => SM a b - if a = b then smar else 0) (xi s i) (xi s i)
    simp only [qf, sub_mul, sum_sub_distrib, sub_nonneg] at this
    --> this : ∑ x ∈ range F1, ∑ x_1 ∈ range F1, (if x = x_1 then smar else 0) * (xi s i x * (starRingEnd ℂ) (xi s i x_1)).re ≤ ∑ x ∈ range F1, ∑ x_1 ∈ range F1, SM x x_1 * (xi s i x * (starRingEnd ℂ) (xi s i x_1)).re
    refine le_of_eq_of_le ?_ this
    --> ⊢ smar * WW s i = ∑ x ∈ range F1, ∑ x_1 ∈ range F1, (if x = x_1 then smar else 0) * (xi s i x * (starRingEnd ℂ) (xi s i x_1)).re
    rw [WW, mul_sum]; refine sum_congr rfl fun a ha => ?_
    --> a : ℕ;  ha : a ∈ range F1
    --> ⊢ smar * ‖xi s i a‖ ^ 2 = ∑ x ∈ range F1, (if a = x then smar else 0) * (xi s i a * (starRingEnd ℂ) (xi s i x)).re
    simp [mem_range.1 ha, Complex.sq_norm, Complex.normSq]
  have sy (F x) : qf F (fun a b => SM a b + SM b a) x x = 2 * qf F SM x x := by
    rw [qf_add, two_mul]; congr 1; rw [qf, sum_comm]; /-> ⊢ ∑ y ∈ range F, ∑ x_1 ∈ range F, SM y x_1 * (x x_1 * (starRingEnd ℂ) (x y)).re = qf F SM x x -/ simp [qf, mul_comm]
  have h2 (x) : 2 * qf F1 SM x x = 2 * qf F2 SM x x := by
    rw [← sy, ← sy]; simp only [qf, ← sum_product']
    --> ⊢ ∑ x_1 ∈ range F1 ×ˢ range F1, (SM x_1.1 x_1.2 + SM x_1.2 x_1.1) * (x x_1.1 * (starRingEnd ℂ) (x x_1.2)).re = ∑ x_1 ∈ range F2 ×ˢ range F2, (SM x_1.1 x_1.2 + SM x_1.2 x_1.1) * (x x_1.1 * (starRingEnd ℂ) (x x_1.2)).re
    refine sum_subset (by gcongr) fun p h k => ?_
    --> p : ℕ × ℕ;  h : p ∈ range F2 ×ˢ range F2;  k : p ∉ range F1 ×ˢ range F1
    --> ⊢ (SM p.1 p.2 + SM p.2 p.1) * (x p.1 * (starRingEnd ℂ) (x p.2)).re = 0
    simp only [mem_product, mem_range] at h k
    --> h : p.1 < F2 ∧ p.2 < F2;  k : ¬(p.1 < F1 ∧ p.2 < F1)
    rw [(H.h15 _ h.1 _ h.2).resolve_left k, zero_mul]
  have v : xi s i fv = s.2 i := by
    rw [xi, mon_cg fun x h => (H.h3 x h).2.2.2.1]; simp [mon, var]; /-> ⊢ nv ≤ 1 → 1 = s.2 i -/ omega
  rw [mul_left_cancel₀ two_ne_zero (h2 _)] at h1
  --> h1 : smar * WW s i ≤ qf F2 SM (xi s i) (xi s i)
  unfold SM at h1
  --> h1 : smar * WW s i ≤ qf F2 (fun a b => ((((S0 a b + S0 (cf a) (cf b)) / 2 + if b = 0 then if a < F0 then lin a else 0 else 0) + if b = 0 ∧ a = 0 then -(cst + elow) else 0) + if b = fv ∧ a = fv then 1 / (4 * RS) else 0) + if b = cf fv ∧ a = cf fv then 1 / (4 * RS) else 0) (xi s i) (xi s i)
  simp only [add_div, qf_add, qf_e f3, qf_e (H.h4 _ f3).1, ← xi_conj H s i f3, Complex.norm_conj, qf_e (by omega : 0 < F2), xi0 H, v, qf_cf H (.inr rfl) (fun a b => S0 a b / 2) fun a h => (xi_conj H s i h).symm] at h1
  --> h1 : smar * WW s i ≤ qf F2 (fun a b => S0 a b / 2) (xi s i) (xi s i) + qf F2 (fun a b => S0 a b / 2) (xi s i) (xi s i) + qf F2 (fun a b => …) (xi s i) (xi s i) + -(cst + elow) * ‖1‖ ^ 2 + 1 / (4 * RS) * ‖s.2 i‖ ^ 2 + 1 / (4 * RS) * ‖s.2 i‖ ^ 2
  have e1 (x) : qf F2 (fun a b => S0 a b / 2) x x = qf F2 S0 x x / 2 := by simp only [qf, sum_div, div_mul_eq_mul_div]
  have e2 : qf F2 (fun a b => if b = 0 then if a < F0 then lin a else 0 else 0) (xi s i) (xi s i) = ∑ a ∈ range F0, lin a * (xi s i a).re := by
    simp [qf, (by omega : 0 < F2), xi0 H]; rw [← sum_filter]; congr 1; ext; simp; /-> ⊢ a✝ < F0 → a✝ < F2 -/ omega
  rw [e1, e2, norm_one] at h1; /-> h1 : smar * WW s i ≤ qf F2 S0 (xi s i) (xi s i) / 2 + qf F2 S0 (xi s i) (xi s i) / 2 + ∑ a ∈ range F0, lin a * (xi s i a).re + -(cst + elow) * 1 ^ 2 + 1 / (4 * RS) * ‖s.2 i‖ ^ 2 + 1 / (4 * RS) * ‖s.2 i‖ ^ 2 -/ linear_combination h1

theorem cert : ∃ K ≥ 0, ∀ τ > 0, 4*τ ≤ t1 → ∀ N (D : Dom N) (s : St N), s.1.Injective →
    N * (elow - ((t1+1/t1)/√Real.pi + eta/2)) ≤ (∑ i, ‖s.2 i‖^2) / (2*RS) + D.V s.1 / 2 + ∑ r ∈ range nR, mult r * (rv s r).re + K * (D.B τ + τ * N) := by
  obtain ⟨K, K0, hK⟩ := four_ge H
  --> K : ℝ;  K0 : K ≥ 0
  --> hK : ∀ (N : ℕ) (D : Dom N) (s : St N), ∑ i, ∑ a ∈ range F0, lin a * (xi s i a).re - ↑N * cst ≤ GS s 3 + smar * ∑ i, WW s i + K * (D.O s.1 (t1 / 2) + D.B (t1 / 2))
  obtain ⟨T, e0, e1, -⟩ := H.h0.2.2.2.2.2.2
  --> T : 0 < t1;  e0 : 0 ≤ eta;  e1 : eta * t1 ≤ 0.5
  have p1 : 0 ≤ 6*K + 2/√Real.pi/t1 + eta := by positivity
  have p2 : 0 ≤ 16*K^2 + eta/t1/2 := by positivity
  refine ⟨_, add_nonneg p1 p2, fun τ t0 ht N D s hs => ?_⟩
  --> τ : ℝ;  t0 : τ > 0;  ht : 4 * τ ≤ t1;  N : ℕ;  D : Dom N;  s : St N;  hs : Function.Injective s.1
  --> ⊢ … ≤ … + (6 * K + 2 / √Real.pi / t1 + eta + (16 * K ^ 2 + eta / t1 / 2)) * (D.B τ + τ * ↑N)
  have h1 := hK N D s
  --> h1 : ∑ i, ∑ a ∈ range F0, lin a * (xi s i a).re - ↑N * cst ≤ GS s 3 + smar * ∑ i, WW s i + K * (D.O s.1 (t1 / 2) + D.B (t1 / 2))
  have h2 := pair_ge H s hs
  --> h2 : 0 ≤ (osum fun i j => vT ‖s.1 i - s.1 j‖) + 2 * (GS s 0 + GS s 1)
  have h3 := sum_le_sum (s := univ) fun i _ => site_ge H s i
  --> h3 : ∑ i, (smar * WW s i + cst + elow) ≤ ∑ i, (qf F2 S0 (xi s i) (xi s i) + ∑ a ∈ range F0, lin a * (xi s i a).re + ‖s.2 i‖ ^ 2 / (2 * RS))
  have h4 := D.V_ge hs t0 ht e0 e1 (by positivity : 0 ≤ 2*K)
  --> h4 : (osum fun i j => vS t1 ‖s.1 i - s.1 j‖ + eta * t1 ^ 2 * boys 1 (t1 ^ 2 * ‖s.1 i - s.1 j‖ ^ 2)) - 2 / √Real.pi * t1 * ↑N - (2 / √Real.pi / t1 + eta) * (↑N + 2 * D.B τ) - eta / t1 * τ * ↑N + 2 * K * (D.O s.1 (t1 / 2) - 4 * D.B τ - 8 * (2 * K) * τ * ↑N) ≤ D.V s.1
  have h5 := mul_le_mul_of_nonneg_left (D.B_le t0 (by linarith : τ ≤ t1/2)) K0
  --> h5 : K * D.B (t1 / 2) ≤ K * (2 * D.B τ)
  have e : ∑ i, qf F2 S0 (xi s i) (xi s i) = GS s 2 := by
    simp only [qf, sum_comm (s := univ), ← mul_sum, ← Complex.re_sum]; simp only [S0, sum_mul]; /-> ⊢ ∑ x ∈ range F2, ∑ x_1 ∈ range F2, ∑ i ∈ range (cnt 2 x x_1), ic (fst0 2 x x_1 + i) * (∑ i, xi s i x * (starRingEnd ℂ) (xi s i x_1)).re = GS s 2 -/ rfl
  simp only [sum_add_distrib, e, ← mul_sum, ← sum_div, sum_const, card_univ, Fintype.card_fin, nsmul_eq_mul] at h3
  --> h3 : smar * ∑ i, WW s i + ↑N * cst + ↑N * elow ≤ GS s 2 + ∑ x, ∑ a ∈ range F0, lin a * (xi s x a).re + (∑ i, ‖s.2 i‖ ^ 2) / (2 * RS)
  rw [← gath H]; simp only [sum_range_succ, sum_range_zero]; unfold vT at h2
  --> h2 : 0 ≤ (osum fun i j => vS t1 ‖s.1 i - s.1 j‖ + eta * t1 ^ 2 * boys 1 (t1 ^ 2 * ‖s.1 i - s.1 j‖ ^ 2)) + 2 * (GS s 0 + GS s 1)
  --> ⊢ … ≤ … + (0 + GS s 0 + GS s 1 + GS s 2 + GS s 3) + …
  linear_combination h1 + h2/2 + h3 + h4/2 + h5 + mul_nonneg p2 (D.B_0 τ) + mul_nonneg p1 (by positivity : 0 ≤ τ*N)
end Lo
end

/-! ## The rhombic background; integrability -/
noncomputable section
open MeasureTheory Finset Numerics ComplexConjugate Real
namespace Lo
lemma RS_pos : 0 < RS := by unfold RS; /-> ⊢ 0 < √(76.18 * 38.09 * √3 / π) -/ positivity
def io : Space ≃ₗᵢ[ℝ] ℂ := Complex.orthonormalBasisOneI.repr.symm
def cz (x : Space) : ℂ := RS⁻¹ • io x
lemma cz_n (x y) : 1/‖cz x - cz y‖ = RS * (1/‖x-y‖) := by
  rw [cz, cz, ← smul_sub, ← map_sub, norm_smul, io.norm_map]; /-> ⊢ 1 / (‖RS⁻¹‖ * ‖x - y‖) = RS * (1 / ‖x - y‖) -/ simp [abs_of_pos RS_pos, mul_comm]
def LM : (Fin 2 → ℝ) →ₗ[ℝ] (Fin 2 → ℝ) := Matrix.toLin' !![76.18/RS, 38.09/RS; 0, 38.09*√3/RS]
lemma LM_det : LinearMap.det LM = π := by
  have := RS_pos
  --> this : 0 < RS
  simp [LM]; field_simp; rw [RS, sq_sqrt (by positivity)]; /-> ⊢ 76.18 * 38.09 * √3 = 76.18 * 38.09 * √3 / π * π -/ field_simp
def LE : (Fin 2 → ℝ) ≃L[ℝ] ℂ := ((LM.equivOfDetNeZero (by simp [LM_det])).trans Complex.basisOneI.equivFun.symm).toContinuousLinearEquiv
lemma LE_c : ⇑LE = Complex.measurableEquivPi.symm ∘ LM := rfl
lemma LE_eq (t) : LE t = cz (∑ k, t k • edge k) := by
  simp [LE_c, LM, cz, io, edge, Matrix.vecHead, Matrix.vecTail]; /-> ⊢ 76.18 / ↑RS * ↑(t 0) + 38.09 / ↑RS * ↑(t 1) + 38.09 * ↑√3 / ↑RS * ↑(t 1) * Complex.I = (↑RS)⁻¹ * (↑(t 0) * 76.18) + (↑RS)⁻¹ * (↑(t 1) * 38.09) + (↑RS)⁻¹ * (↑(t 1) * (38.09 * ↑√3) * Complex.I) -/ ring
lemma LE_map : MeasurePreserving LE volume (ENNReal.ofReal π⁻¹ • volume) := by
  rw [LE_c]
  --> ⊢ MeasurePreserving (⇑Complex.measurableEquivPi.symm ∘ ⇑LM) volume (ENNReal.ofReal π⁻¹ • volume)
  refine (Complex.volume_preserving_equiv_pi.symm.smul_measure _).comp ⟨LM.continuous_of_finiteDimensional.measurable, ?_⟩
  --> ⊢ Measure.map (⇑LM) volume = ENNReal.ofReal π⁻¹ • volume
  rw [Real.map_linearMap_volume_pi_eq_smul_volume_pi] <;> simp [LM_det, abs_of_pos pi_pos]
lemma LE_me : MeasurableEmbedding LE := LE.toHomeomorph.measurableEmbedding
abbrev box (n : ℕ) := Set.Icc (0 : Fin 2 → ℝ) fun _ => n
def dom (n : ℕ) : Dom (n^2) where
  s := LE '' box n
  c := (convex_Icc _ _).linear_image LE.toLinearMap
  m := LE_me.measurableSet_image' measurableSet_Icc
  v := by
    --> ⊢ volume (⇑LE '' box n) = ENNReal.ofReal (π * ↑(n ^ 2))
    have := congrArg (ENNReal.ofReal π * ·) (LE_map.measure_preimage_emb LE_me (LE '' box n))
    --> this : ENNReal.ofReal π * volume (⇑LE ⁻¹' ⇑LE '' box n) = ENNReal.ofReal π * (ENNReal.ofReal π⁻¹ • volume) (⇑LE '' box n)
    simp [LE.injective.preimage_image, volume_Icc_pi, ← mul_assoc, ← ENNReal.ofReal_mul pi_pos.le] at this
    --> this : ENNReal.ofReal π * ↑n ^ 2 = volume (⇑LE '' box n)
    simp [← this, ENNReal.ofReal_mul pi_pos.le]
lemma dom_int (n) (f : ℂ → ℝ) : ∫ z, f z ∂(dom n).mu = ∫ t in box n, f (LE t) := by
  rw [← LE_map.setIntegral_image_emb LE_me, Measure.restrict_smul]; /-> ⊢ ∫ (z : ℂ), f z ∂(dom n).mu = ∫ (y : ℂ), f y ∂ENNReal.ofReal π⁻¹ • volume.restrict (⇑LE '' box n) -/ rfl
lemma dom_pot (n x) : (dom n).pot (cz x) = RS * background n x := by
  simp only [Dom.pot, dom_int, LE_eq, cz_n, integral_const_mul, background]
lemma osum_Iio {N} (f : Fin N → Fin N → ℝ) (h : ∀ i j, f i j = f j i) : osum f = 2 * ∑ i, ∑ j ∈ Iio i, f i j := by
  rw [two_mul]; nth_rw 1 [sum_comm' (t' := univ) (s' := fun i => Ioi i) (by simp)]
  --> ⊢ osum f = ∑ y, ∑ x > y, f x y + ∑ i, ∑ j < i, f i j
  rw [← sum_add_distrib]; refine sum_congr rfl fun i _ => ?_
  --> i : Fin N;  x✝ : i ∈ univ  ⊢ ∑ j ∈ univ.erase i, f i j = ∑ x > i, f x i + ∑ j < i, f i j
  simp only [h _ i]; rw [← sum_union (disjoint_Ioi_Iio i)]; congr 1; ext; /-> ⊢ a✝ ∈ univ.erase i ↔ a✝ ∈ Ioi i ∪ Iio i -/ simp [eq_comm]
lemma dom_V (n x) : (dom n).V (fun i => cz (x i)) = 2 * RS * coulomb n x := by
  simp only [Dom.V, dom_int, LE_eq, dom_pot, cz_n, integral_const_mul]
  --> ⊢ (osum fun i j => RS * (1 / ‖x i - x j‖)) - 2 * ∑ x_1, RS * background n (x x_1) + RS * ∫ (a : Fin 2 → ℝ) in box n, background n (∑ k, a k • edge k) = 2 * RS * coulomb n x
  rw [osum_Iio _ fun _ _ => by rw [norm_sub_rev], coulomb]; simp only [← mul_sum]; /-> ⊢ 2 * (RS * ∑ i, ∑ i_1 < i, 1 / ‖x i - x i_1‖) - 2 * (RS * ∑ i, background n (x i)) + … = 2 * RS * (∑ i, ∑ j < i, 1 / ‖x i - x j‖ - ∑ i, background n (x i) + (∫ (a : Fin 2 → ℝ) in Set.Icc 0 fun x => ↑n, background n (∑ k, a k • edge k)) / 2) -/ ring

lemma dom_B (τ) : ∃ C, ∀ n, (dom n).B τ ≤ C * n := by
  let w (u : ℂ) := LE.symm (τ⁻¹ • u)
  have I : Integrable fun u => G 1 u * ‖w u‖ := by
    obtain ⟨C, h⟩ := pow_G one_pos 1
    --> C : ℝ;  h : ∀ (z : ℂ), ‖z‖ ^ 1 * G 1 z ≤ C * G (1 / 2) z
    refine (((G_i one_half_pos).const_mul C).const_mul (‖LE.symm.toContinuousLinearMap‖ * ‖τ⁻¹‖)).mono' (Continuous.aestronglyMeasurable (by fun_prop)) (.of_forall fun u => ?_)
    --> u : ℂ  ⊢ ‖G 1 u * ‖w u‖‖ ≤ ‖↑LE.symm‖ * ‖τ⁻¹‖ * (C * G (1 / 2) u)
    have := G_pos 1 u
    --> this : 0 < G 1 u
    grw [← h, norm_of_nonneg (by positivity), show ‖w u‖ ≤ _ from LE.symm.toContinuousLinearMap.le_opNorm _, norm_smul]; /-> ⊢ G 1 u * (‖↑LE.symm‖ * (‖τ⁻¹‖ * ‖u‖)) ≤ ‖↑LE.symm‖ * ‖τ⁻¹‖ * (‖u‖ ^ 1 * G 1 u) -/ linarith
  refine ⟨π⁻¹ * (∫ u, G 1 u * ‖w u‖) * 4, fun n => ?_⟩
  --> n : ℕ  ⊢ (dom n).B τ ≤ (π⁻¹ * ∫ (u : ℂ), G 1 u * ‖w u‖) * 4 * ↑n
  simp only [Dom.B, Dom.o, integral_const_mul, mul_assoc]; gcongr
  --> ⊢ ∫ (a : ℂ), ∫ (u : ℂ), G 1 u * (dom n).ind (a - τ⁻¹ • u) ∂(dom n).mu ≤ (∫ (u : ℂ), G 1 u * ‖w u‖) * (4 * ↑n)
  rw [integral_integral_swap, ← integral_mul_const]
  swap; /-> ⊢ Integrable (Function.uncurry fun a u => G 1 u * (dom n).ind (a - τ⁻¹ • u)) ((dom n).mu.prod volume) -/ exact ((G_i one_pos).comp_snd _).mul_bdd (Measurable.aestronglyMeasurable (by fun_prop)) (.of_forall fun _ => Dom.ind_1 _ _)
  --> ⊢ ∫ (y : ℂ), ∫ (x : ℂ), G 1 y * (dom n).ind (x - τ⁻¹ • y) ∂(dom n).mu ≤ ∫ (a : ℂ), G 1 a * ‖w a‖ * (4 * ↑n)
  refine integral_mono_of_nonneg (.of_forall fun _ => integral_nonneg fun _ => mul_nonneg (G_pos _ _).le (Dom.ind_0 _ _)) (I.mul_const _) (.of_forall fun u => ?_)
  --> u : ℂ
  --> ⊢ (fun y => ∫ (x : ℂ), G 1 y * (dom n).ind (x - τ⁻¹ • y) ∂(dom n).mu) u ≤ (fun a => G 1 a * ‖w a‖ * (4 * ↑n)) u
  simp only [integral_const_mul, mul_assoc, dom_int]
  --> ⊢ G 1 u * ∫ (t : Fin 2 → ℝ) in box n, (dom n).ind (LE t - τ⁻¹ • u) ≤ G 1 u * (‖w u‖ * (4 * ↑n))
  refine mul_le_mul_of_nonneg_left ?_ (G_pos _ _).le
  --> ⊢ ∫ (t : Fin 2 → ℝ) in box n, (dom n).ind (LE t - τ⁻¹ • u) ≤ ‖w u‖ * (4 * ↑n)
  let S : Set (Fin 2 → ℝ) := .Icc (fun _ => ‖w u‖) fun _ => n - ‖w u‖
  have : IsFiniteMeasure (volume.restrict (box n)) := isFiniteMeasure_restrict.2 measure_Icc_lt_top.ne
  have m : MeasurableSet S := measurableSet_Icc
  refine (integral_mono_of_nonneg (.of_forall fun _ => Dom.ind_0 _ _) ((integrable_const 1).indicator m.compl) (.of_forall fun t => ?_)).trans ?_
  --> t : Fin 2 → ℝ  ⊢ (fun x => (dom n).ind (LE x - τ⁻¹ • u)) t ≤ Sᶜ.indicator (fun x => 1) t
  · by_cases h : t ∈ S
    --> h : t ∈ S
    · have k (i) := abs_le.1 (norm_le_pi_norm (w u) i)
      --> k : ∀ (i : Fin 2), -‖w u‖ ≤ w u i ∧ w u i ≤ ‖w u‖
      have : LE t - τ⁻¹ • u ∈ (dom n).s := ⟨t - w u, ⟨fun i => by simp; linarith [h.1 i, k i], fun i => by simp; linarith [h.2 i, k i]⟩, by simp [w]⟩
      simp only [Dom.ind, Set.indicator, Set.mem_compl_iff, this, h]; /-> ⊢ (if ¬True then 1 (LE t - τ⁻¹ • u) else 0) ≤ if ¬True then 1 else 0 -/ simp
    --> h : t ∉ S
    · simpa [h] using le_of_abs_le (Dom.ind_1 _ _)
  --> ⊢ ∫ (a : Fin 2 → ℝ) in box n, Sᶜ.indicator (fun x => 1) a ∂volume ≤ ‖w u‖ * (4 * ↑n)
  rw [integral_indicator_const _ m.compl, measureReal_compl m, measureReal_restrict_apply m,
    Set.inter_eq_left.2 (Set.Icc_subset_Icc (fun _ => norm_nonneg _) fun _ => by simp)]
  --> ⊢ ((volume.restrict (box n)).real Set.univ - volume.real (Set.Icc (fun x => ‖w u‖) fun x => ↑n - ‖w u‖)) • 1 ≤ ‖w u‖ * (4 * ↑n)
  simp [Measure.real, volume_Icc_pi, S, ENNReal.toReal_ofReal']
  --> ⊢ ↑n ^ 2 ≤ ‖w u‖ * (4 * ↑n) + max (↑n - ‖w u‖ - ‖w u‖) 0 ^ 2
  have := norm_nonneg (w u)
  --> this : 0 ≤ ‖w u‖
  rcases max_cases (n - ‖w u‖ - ‖w u‖) 0 with ⟨e, h⟩ | ⟨e, h⟩ <;> rw [e] <;> nlinarith [n.cast_nonneg (α := ℝ)]

lemma bg_bd (n) : ∃ C, ∀ x, ‖background n x‖ ≤ C := by
  refine ⟨‖2/√π‖ * (∫ t in Set.Ioi (0:ℝ), ((n^2 : ℕ)+1 : ℝ) * (1+t^2)⁻¹) / ‖RS‖, fun x => ?_⟩
  --> x : Space
  --> ⊢ ‖background n x‖ ≤ (‖2 / √π‖ * ∫ (t : ℝ) in Set.Ioi 0, (↑(n ^ 2) + 1) * (1 + t ^ 2)⁻¹) / ‖RS‖
  rw [le_div_iff₀' (norm_pos_iff.2 RS_pos.ne'), ← norm_mul, ← dom_pot, Dom.pot_eq, norm_mul]; gcongr
  --> ⊢ ‖∫ (t : ℝ) in Set.Ioi 0, (dom n).b (cz x) t‖ ≤ ∫ (t : ℝ) in Set.Ioi 0, (↑(n ^ 2) + 1) * (1 + t ^ 2)⁻¹
  exact norm_integral_le_of_norm_le (integrable_inv_one_add_sq.const_mul _).restrict (ae_restrict_of_forall_mem measurableSet_Ioi fun t h => Dom.b_bd _ _ h)
@[fun_prop] lemma bg_m (n) : Measurable (background n) :=
  StronglyMeasurable.measurable (.integral_prod_right (Measurable.stronglyMeasurable (by fun_prop)))

lemma inv_li : LocallyIntegrable fun x : Space => 1/‖x‖ :=
  locallyIntegrable_of_norm_le_rpow (C := 1) (α := 1) (by simp) (by simp) (by simp [rpow_neg_one]) (Measurable.aestronglyMeasurable (by fun_prop))

instance haar (N) : Measure.IsAddHaarMeasure (volume : Measure (Fin N → Space)) := Measure.pi.isAddHaarMeasure _
lemma pair_i {N} {i j : Fin N} (h : i ≠ j) {f : (Fin N → Space) → ℝ} (c : Continuous f) (k : HasCompactSupport f) :
    Integrable fun x => 1/‖x i - x j‖ * f x := by
  have one {f : (Fin N → Space) → ℝ} (c : Continuous f) (k : HasCompactSupport f) : Integrable fun x => 1/‖x i‖ * f x := by
    have K (l : Fin N) := k.image (continuous_apply l)
    --> K : ∀ (l : Fin N), IsCompact ((fun p => p l) '' tsupport f)
    have := Integrable.fintype_prod (f := fun l (y : Space) => if l = i then 1/‖y‖ else 1) (μ := fun l => volume.restrict ((· l) '' tsupport f)) fun l => by
      --> l : Fin N
      --> ⊢ Integrable (fun y => if l = i then 1 / ‖y‖ else 1) (volume.restrict ((fun x => x l) '' tsupport f))
      split_ifs; /-> h✝ : l = i  ⊢ Integrable (fun y => 1 / ‖y‖) (volume.restrict ((fun x => x l) '' tsupport f)) -/ exacts [inv_li.integrableOn_isCompact (K l), (locallyIntegrable_const _).integrableOn_isCompact (K l)]
    --> this : Integrable (fun x => ∏ i_1, if i_1 = i then 1 / ‖x i_1‖ else 1) (Measure.pi fun l => volume.restrict ((fun x => x l) '' tsupport f))
    simp only [prod_ite_eq', mem_univ, if_true, ← Measure.restrict_pi_pi] at this
    --> this : Integrable (fun x => 1 / ‖x i‖) ((Measure.pi fun i => volume).restrict (Set.univ.pi fun i => (fun x => x i) '' tsupport f))
    exact (integrableOn_iff_integrable_of_support_subset fun x hx l _ => by exact ⟨x, subset_closure (right_ne_zero_of_mul hx), rfl⟩).1
      (IntegrableOn.mul_continuousOn this c.continuousOn (isCompact_univ_pi K))
  let e : (Fin N → Space) ≃ₗ[ℝ] (Fin N → Space) :=
    { toFun x := x + Pi.single i (x j), invFun x := x - Pi.single i (x j), left_inv x := by simp [h], right_inv x := by simp [h],
      map_add' x y := by simp [Pi.single_add]; abel, map_smul' a x := by simp [Pi.single_smul] }
  let E := e.toContinuousLinearEquiv
  have : Measure.IsAddHaarMeasure (Measure.map E volume) := E.isAddHaarMeasure_map _
  have := one (c.comp E.continuous) (k.comp_homeomorph E.toHomeomorph)
  --> this : Integrable (fun x => 1 / ‖x i‖ * (f ∘ ⇑E) x) volume
  rw [Measure.isAddLeftInvariant_eq_smul volume (Measure.map E volume)]
  --> ⊢ Integrable (fun x => 1 / ‖x i - x j‖ * f x) (volume.addHaarScalarFactor (Measure.map (⇑E) volume) • Measure.map (⇑E) volume)
  refine .smul_measure_nnreal (E.toHomeomorph.measurableEmbedding.integrable_map_iff.2 (this.congr (.of_forall fun x => ?_)))
  --> x : Fin N → Space
  --> ⊢ (fun x => 1 / ‖x i‖ * (f ∘ ⇑E) x) x = ((fun x => 1 / ‖x i - x j‖ * f x) ∘ ⇑E.toHomeomorph) x
  simp [E, e, h]

lemma coul_i {N} (n) {f : (Fin N → Space) → ℝ} (c : Continuous f) (k : HasCompactSupport f) : Integrable fun x => coulomb n x * f x := by
  have I : Integrable f := c.integrable_of_hasCompactSupport k
  obtain ⟨C, hC⟩ := bg_bd n
  --> C : ℝ;  hC : ∀ (x : Space), ‖background n x‖ ≤ C
  simp only [coulomb, add_mul, sub_mul, sum_mul]
  --> ⊢ Integrable (fun x => ∑ x_1, ∑ i < x_1, 1 / ‖x x_1 - x i‖ * f x - ∑ i, background n (x i) * f x + (∫ (t : Fin 2 → ℝ) in Set.Icc 0 fun x => ↑n, background n (∑ k, t k • edge k)) / 2 * f x) volume
  exact ((integrable_finsetSum _ fun i _ => integrable_finsetSum _ fun j h => pair_i (mem_Iio.1 h).ne' c k).sub
    (integrable_finsetSum _ fun i _ => I.bdd_mul (Measurable.aestronglyMeasurable (by fun_prop)) (.of_forall fun _ => hC _))).add (I.const_mul _)

lemma ae_inj (N) : ∀ᵐ x : Fin N → Space, x.Injective := …  -- left out, as it's proved elsewhere
end Lo
end

/-! ## The lower bound -/
noncomputable section
open MeasureTheory Finset Numerics ComplexConjugate
namespace Lo
variable {N : ℕ} (ψ : (Fin N → Space) → ℝ)
def dp (i : Fin N) (k : Fin 2) (x : Fin N → Space) : ℝ := fderiv ℝ ψ x (Pi.single i (EuclideanSpace.single k 1))
def st (x : Fin N → Space) : St N := (fun i => cz (x i), fun i => ⟨RS * dp ψ i 0 x / ψ x, RS * dp ψ i 1 x / ψ x⟩)
def nul : Submodule ℝ (St N → ℝ) where
  carrier := {f | Integrable (fun x => f (st ψ x) * ψ x^2) ∧ ∫ x, f (st ψ x) * ψ x^2 = 0}
  zero_mem' := by simp
  add_mem' h k := by simp only [Set.mem_setOf, Pi.add_apply, add_mul]; /-> ⊢ Integrable (fun x => a✝ (st ψ x) * ψ x ^ 2 + b✝ (st ψ x) * ψ x ^ 2) volume ∧ ∫ (x : Fin N → Space), a✝ (st ψ x) * ψ x ^ 2 + b✝ (st ψ x) * ψ x ^ 2 = 0 -/ exact ⟨h.1.add k.1, by rw [integral_add h.1 k.1, h.2, k.2, add_zero]⟩
  smul_mem' c _ h := by simpa [mul_assoc, integral_const_mul, h.2] using h.1.const_mul c
variable {ψ} (c : ContDiff ℝ 1 ψ) (k : HasCompactSupport ψ)
include c k
lemma dp_c (i l) : Continuous (dp ψ i l) := (c.continuous_fderiv one_ne_zero).clm_apply continuous_const
lemma ibp (i F A) (h : Wd i F A) : (fun s : St N => (2 * conj (s.2 i) * F s.1 + A s.1).re) ∈ nul ψ := by
  obtain ⟨cF, cA, B, cB, h⟩ := h
  --> cF : Continuous F;  cA : Continuous A;  B : Cf N → ℂ;  cB : Continuous B
  --> h : ∀ (z : Cf N) (h : ℂ), HasDerivAt (fun s => F (z + s • Pi.single i h)) ((A z * h + B z * (starRingEnd ℂ) h) / 2) 0
  have c0 := c.continuous
  --> c0 : Continuous ψ
  have c1 := dp_c c k i
  --> c1 : ∀ (l : Fin 2), Continuous (dp ψ i l)
  let Z (x : Fin N → Space) : Cf N := fun i => cz (x i)
  have cZ : Continuous Z := by unfold Z cz; /-> ⊢ Continuous fun x i => RS⁻¹ • io (x i) -/ fun_prop
  let e (l : Fin 2) := cz (EuclideanSpace.single l 1)
  let g (l) (a : ℂ) (x) := ((a * ((A (Z x) * e l + B (Z x) * conj (e l))/2)).re * ψ x + 2 * (a * F (Z x)).re * dp ψ i l x) * ψ x
  have I (l a) : Integrable (g l a) := Continuous.integrable_of_hasCompactSupport (by fun_prop) k.mul_left
  have J (l a) : ∫ x, g l a x = 0 := by
    have I2 : Integrable fun x => (a * F (Z x)).re * ψ x * ψ x := Continuous.integrable_of_hasCompactSupport (by fun_prop) k.mul_left
    have := integral_bilinear_hasLineDerivAt_right_eq_neg_left_of_integrable (μ := volume) (B := ContinuousLinearMap.mul ℝ ℝ) (v := Pi.single i (EuclideanSpace.single l 1))
      (f := fun _ => 1) (f' := fun _ => 0) (g := fun x => (a * F (Z x)).re * ψ x * ψ x) (g' := g l a) (by simp) (by simpa using I l a) (by simpa using I2)
      (fun _ _ => hasDerivAt_const (0:ℝ) (1:ℝ)) fun x _ => by
        --> x : Fin N → Space;  x✝ : x ∈ tsupport fun x => 1
        --> ⊢ HasLineDerivAt ℝ (fun x => (a * F (Z x)).re * ψ x * ψ x) (g l a x) x (Pi.single i (EuclideanSpace.single l 1))
        have d := ((c.differentiable one_ne_zero x).hasFDerivAt.hasLineDerivAt (Pi.single i (EuclideanSpace.single l 1)))
        --> d : HasLineDerivAt ℝ ψ ((fderiv ℝ ψ x) (Pi.single i (EuclideanSpace.single l 1))) x (Pi.single i (EuclideanSpace.single l 1))
        have z (s : ℝ) : Z (x + s • (Pi.single i (EuclideanSpace.single l 1) : Fin N → Space)) = Z x + s • (Pi.single i (e l) : Cf N) := by
          ext j; by_cases h : j = i <;> simp [Z, cz, e, h]; /-> j : Fin N;  h : j = i  ⊢ (↑RS)⁻¹ * (io (x i) + ↑s * io (EuclideanSpace.single l 1)) = (↑RS)⁻¹ * io (x i) + ↑s * ((↑RS)⁻¹ * io (EuclideanSpace.single l 1)) -/ ring
        simp only [HasLineDerivAt, z] at d ⊢
        --> d : HasDerivAt (fun t => ψ (x + t • Pi.single i (EuclideanSpace.single l 1))) … 0
        --> ⊢ HasDerivAt (fun t => (a * F (Z x + t • Pi.single i (e l))).re * ψ (x + t • Pi.single i (EuclideanSpace.single l 1)) * ψ (x + t • Pi.single i (EuclideanSpace.single l 1))) (g l a x) 0
        refine (((Complex.reCLM.hasFDerivAt.comp_hasDerivAt 0 ((h (Z x) (e l)).const_mul a)).fun_mul d).fun_mul d).congr_deriv ?_
        simp only [g, dp, Function.comp, zero_smul, add_zero, Complex.reCLM_apply]; /-> ⊢ ((a * ((A (Z x) * e l + B (Z x) * (starRingEnd ℂ) (e l)) / 2)).re * ψ x + (a * F (Z x)).re * (fderiv ℝ ψ x) (Pi.single i (EuclideanSpace.single l 1))) * ψ x + (a * F (Z x)).re * ψ x * (fderiv ℝ ψ x) (Pi.single i (EuclideanSpace.single l 1)) = ((a * ((A (Z x) * e l + B (Z x) * (starRingEnd ℂ) (e l)) / 2)).re * ψ x + 2 * (a * F (Z x)).re * (fderiv ℝ ψ x) (Pi.single i (EuclideanSpace.single l 1))) * ψ x -/ ring
    --> this : ∫ (x : Fin N → Space), ((ContinuousLinearMap.mul ℝ ℝ) 1) (g l a x) = -∫ (x : Fin N → Space), ((ContinuousLinearMap.mul ℝ ℝ) 0) ((a * F (Z x)).re * ψ x * ψ x)
    simpa using this
  have E (x) : (2 * conj ((st ψ x).2 i) * F (st ψ x).1 + A (st ψ x).1).re * ψ x^2 = g 0 RS x + g 1 (-.I * RS) x := by
    have := RS_pos
    --> this : 0 < RS
    rw [show (st ψ x).1 = Z x from rfl]
    --> ⊢ (2 * (starRingEnd ℂ) ((st ψ x).2 i) * F (Z x) + A (Z x)).re * ψ x ^ 2 = g 0 (↑RS) x + g 1 (-Complex.I * ↑RS) x
    simp [g, e, cz, io, st]
    --> ⊢ (2 * (RS * dp ψ i 0 x / ψ x) * (F (Z x)).re + 2 * (RS * dp ψ i 1 x / ψ x) * (F (Z x)).im + (A (Z x)).re) * ψ x ^ 2 = (RS * (((A (Z x)).re * RS⁻¹ + (B (Z x)).re * RS⁻¹) / 2) * ψ x + 2 * (RS * (F (Z x)).re) * dp ψ i 0 x) * ψ x + (RS * (((A (Z x)).re * RS⁻¹ + -((B (Z x)).re * RS⁻¹)) / 2) * ψ x + 2 * (RS * (F (Z x)).im) * dp ψ i 1 x) * ψ x
    by_cases h : ψ x = 0
    --> h : ψ x = 0
    · simp [h]
    --> h : ¬ψ x = 0
    field_simp; /-> ⊢ 2 * (2 * RS * (dp ψ i 0 x * (F (Z x)).re + dp ψ i 1 x * (F (Z x)).im) + ψ x * (A (Z x)).re) = ψ x * ((A (Z x)).re + (B (Z x)).re) + 2 ^ 2 * RS * dp ψ i 0 x * (F (Z x)).re + (ψ x * ((A (Z x)).re + -(B (Z x)).re) + 2 ^ 2 * RS * dp ψ i 1 x * (F (Z x)).im) -/ ring
  constructor <;> simp only [E]
  --> ⊢ Integrable (fun x => g 0 (↑RS) x + g 1 (-Complex.I * ↑RS) x) volume
  · exact (I _ _).add (I _ _)
  --> ⊢ ∫ (x : Fin N → Space), g 0 (↑RS) x + g 1 (-Complex.I * ↑RS) x = 0
  · rw [integral_add (I _ _) (I _ _), J, J, add_zero]

lemma low_pt (H : LF) (n) (h1 : ∫ x, ψ x^2 = 1) {e} (h : ∀ x, x.Injective → e ≤ (∑ i, ‖(st ψ x).2 i‖^2) / (2*RS) + RS * coulomb n x + ∑ r ∈ range nR, mult r * (rv (st ψ x) r).re) :
    e ≤ RS * energy (coulomb n) ψ := by
  obtain ⟨I, J⟩ := (nul ψ).sum_mem (t := range nR) fun r hr => (nul ψ).smul_mem (mult r) (rv_mem H _ (ibp c k) (mem_range.1 hr))
  --> I : Integrable (fun x => (∑ i ∈ range nR, mult i • fun s => (rv s i).re) (st ψ x) * ψ x ^ 2) volume
  --> J : ∫ (x : Fin N → Space), (∑ i ∈ range nR, mult i • fun s => (rv s i).re) (st ψ x) * ψ x ^ 2 = 0
  have c1 := dp_c c k
  --> c1 : ∀ (i : Fin N) (l : Fin 2), Continuous (dp ψ i l)
  have I1 : Integrable fun x => ∑ i, ∑ l, dp ψ i l x^2 := integrable_finsetSum _ fun i _ => integrable_finsetSum _ fun l _ =>
    Continuous.integrable_of_hasCompactSupport (by fun_prop) ((k.fderiv_apply ℝ _).comp_left (g := (·^2)) (by simp))
  have I2 := coul_i n (f := fun x => ψ x^2) (c.continuous.pow 2) (k.comp_left (g := (·^2)) (by simp))
  --> I2 : Integrable (fun x => coulomb n x * ψ x ^ 2) volume
  have I3 := ((I1.const_mul (1/2)).add I2).const_mul RS
  --> I3 : Integrable (fun x => RS * ((fun x => 1 / 2 * ∑ i, ∑ l, dp ψ i l x ^ 2) + fun x => coulomb n x * ψ x ^ 2) x) volume
  have := integral_mono_ae ((integrable_of_integral_eq_one h1).const_mul e) (I3.add I) ((ae_inj N).mono fun x hx => by
    --> x : Fin N → Space;  hx : Function.Injective x
    --> ⊢ (fun x => e * ψ x ^ 2) x ≤ ((fun x => RS * ((fun x => 1 / 2 * ∑ i, ∑ l, dp ψ i l x ^ 2) + fun x => coulomb n x * ψ x ^ 2) x) + fun x => (∑ i ∈ range nR, mult i • fun s => (rv s i).re) (st ψ x) * ψ x ^ 2) x
    have := RS_pos
    --> this : 0 < RS
    simp only [Pi.add_apply, Finset.sum_apply, Pi.smul_apply, smul_eq_mul]
    --> ⊢ e * ψ x ^ 2 ≤ RS * (1 / 2 * ∑ i, ∑ l, dp ψ i l x ^ 2 + coulomb n x * ψ x ^ 2) + (∑ x_1 ∈ range nR, mult x_1 * (rv (st ψ x) x_1).re) * ψ x ^ 2
    grw [h x hx]
    --> ⊢ ((∑ i, ‖(st ψ x).2 i‖ ^ 2) / (2 * RS) + RS * coulomb n x + ∑ r ∈ range nR, mult r * (rv (st ψ x) r).re) * ψ x ^ 2 ≤ …
    by_cases z : ψ x = 0
    --> z : ψ x = 0
    · simp [z]; /-> ⊢ 0 ≤ RS * (2⁻¹ * ∑ x_1, (dp ψ x_1 0 x ^ 2 + dp ψ x_1 1 x ^ 2)) -/ positivity
    --> z : ¬ψ x = 0
    have this (i) : ‖(st ψ x).2 i‖^2 = RS^2 / ψ x^2 * ∑ l, dp ψ i l x^2 := by simp [st, Complex.sq_norm]; /-> ⊢ RS * dp ψ i 0 x / ψ x * (RS * dp ψ i 0 x / ψ x) + RS * dp ψ i 1 x / ψ x * (RS * dp ψ i 1 x / ψ x) = RS ^ 2 / ψ x ^ 2 * (dp ψ i 0 x ^ 2 + dp ψ i 1 x ^ 2) -/ ring
    simp only [this, ← mul_sum]; field_simp; /-> ⊢ RS * (∑ x_1, ∑ x_2, dp ψ x_1 x_2 x ^ 2 + ψ x ^ 2 * 2 * coulomb n x) + ψ x ^ 2 * 2 * ∑ x_1 ∈ range nR, mult x_1 * (rv (st ψ x) x_1).re ≤ RS * (∑ x_1, ∑ x_2, dp ψ x_1 x_2 x ^ 2 + ψ x ^ 2 * 2 * coulomb n x) + ψ x ^ 2 * 2 * ∑ x_1 ∈ range nR, mult x_1 * (rv (st ψ x) x_1).re -/ rfl)
  --> this : ∫ (x : Fin N → Space), e * ψ x ^ 2 ≤ ∫ (x : Fin N → Space), ((fun x => RS * ((fun x => 1 / 2 * ∑ i, ∑ l, dp ψ i l x ^ 2) + fun x => coulomb n x * ψ x ^ 2) x) + fun x => (∑ i ∈ range nR, mult i • fun s => (rv s i).re) (st ψ x) * ψ x ^ 2) x
  rwa [integral_add' I3 I, J, integral_const_mul, integral_const_mul, integral_add' (I1.const_mul _) I2, integral_const_mul, h1, mul_one, add_zero] at this

omit c k
theorem low (H : LF) {b} (hb : b < lower) : Claim b := by
  obtain ⟨K, K0, hK⟩ := cert H
  --> K : ℝ;  K0 : K ≥ 0
  --> hK : ∀ τ > 0, 4 * τ ≤ t1 → ∀ (N : ℕ) (D : Dom N) (s : St N), Function.Injective s.1 → ↑N * (elow - ((t1 + 1 / t1) / √Real.pi + eta / 2)) ≤ (∑ i, ‖s.2 i‖ ^ 2) / (2 * RS) + D.V s.1 / 2 + ∑ r ∈ range nR, mult r * (rv s r).re + K * (D.B τ + τ * ↑N)
  rw [lower, lt_div_iff₀ RS_pos] at hb
  --> hb : b * RS < elow - ((t1 + 1 / t1) / √Real.pi + eta / 2)
  generalize elow - _ = e at hb hK
  --> e : ℝ;  hb : b * RS < e
  --> hK : ∀ τ > 0, 4 * τ ≤ t1 → ∀ (N : ℕ) (D : Dom N) (s : St N), Function.Injective s.1 → ↑N * e ≤ …
  obtain ⟨d, d0, hd⟩ := exists_pos_mul_lt (sub_pos.2 hb) (2*K)
  --> d : ℝ;  d0 : 0 < d;  hd : 2 * K * d < e - b * RS
  obtain ⟨τ, t0, h1, h2⟩ : ∃ τ > 0, τ ≤ d ∧ τ ≤ t1/4 := ⟨_, lt_min d0 (by linarith [t1_pos H]), min_le_left _ _, min_le_right _ _⟩
  obtain ⟨C, hC⟩ := dom_B τ
  --> C : ℝ;  hC : ∀ (n : ℕ), (dom n).B τ ≤ C * ↑n
  filter_upwards [tendsto_natCast_atTop_atTop.eventually_ge_atTop (C/d)] with n hn ψ ⟨c, k, _, o⟩
  --> n : ℕ;  hn : C / d ≤ ↑n;  ψ : (Fin (n ^ 2) → Space) → ℝ;  c : ContDiff ℝ (↑⊤) ψ
  --> k : HasCompactSupport ψ
  --> left✝ : ∀ (i j : Fin (n ^ 2)), i ≠ j → (↑i < n ^ 2 / 2 ↔ ↑j < n ^ 2 / 2) → ∀ (x : Fin (n ^ 2) → Space), ψ (x ∘ ⇑(Equiv.swap i j)) = -ψ x
  --> o : ∫ (x : Fin (n ^ 2) → Space), ψ x ^ 2 = 1  ⊢ ↑n ^ 2 * b ≤ energy (coulomb n) ψ
  rw [div_le_iff₀ d0] at hn
  --> hn : C ≤ ↑n * d
  refine le_of_mul_le_mul_left (low_pt (c.of_le (by simp)) k H n o fun x hx => ?_) RS_pos
  --> x : Fin (n ^ 2) → Space;  hx : Function.Injective x
  --> ⊢ RS * (↑n ^ 2 * b) ≤ (∑ i, ‖(st ψ x).2 i‖ ^ 2) / (2 * RS) + RS * coulomb n x + ∑ r ∈ range nR, mult r * (rv (st ψ x) r).re
  have := hK τ t0 (by linarith) _ (dom n) (st ψ x) fun i j h => hx (by simpa [st, cz, RS_pos.ne'] using h)
  --> this : ↑(n ^ 2) * e ≤ (∑ i, ‖(st ψ x).2 i‖ ^ 2) / (2 * RS) + (dom n).V (st ψ x).1 / 2 + ∑ r ∈ range nR, mult r * (rv (st ψ x) r).re + K * ((dom n).B τ + τ * ↑(n ^ 2))
  grw [hC, hn, h1, show (dom n).V (st ψ x).1 = _ from dom_V n x] at this
  --> this : ↑(n ^ 2) * e ≤ … + 2 * RS * coulomb n x / 2 + … + K * (↑n * d * ↑n + d * ↑(n ^ 2))
  push_cast at this
  --> this : ↑n ^ 2 * e ≤ … + K * (↑n * d * ↑n + d * ↑n ^ 2)
  linear_combination this + mul_le_mul_of_nonneg_left hd.le (sq_nonneg (n:ℝ))
end Lo
end

/-! ## C¹ trial states suffice -/
noncomputable section
open MeasureTheory Finset Filter Topology Convolution
namespace Up
variable {N : ℕ}
abbrev XX (N : ℕ) := Fin N → Space
def pe (σ : Equiv.Perm (Fin N)) : XX N ≃L[ℝ] XX N := (LinearEquiv.funCongrLeft ℝ Space σ).toContinuousLinearEquiv
lemma pe_a (σ) (x : XX N) : pe σ x = x ∘ σ := rfl
lemma int_perm (σ : Equiv.Perm (Fin N)) (f : XX N → ℝ) : ∫ x : XX N, f (x ∘ σ) = ∫ x, f x :=
  (volume_measurePreserving_piCongrLeft (fun _ => Space) σ).symm.integral_comp' f
def C1 {E} [NormedAddCommGroup E] [NormedSpace ℝ E] (f : E → ℝ) := ContDiff ℝ 1 f ∧ HasCompactSupport f

lemma moll (N) {e : ℝ} (he : 0 < e) : ∃ ρ : XX N → ℝ, ContDiff ℝ (⊤ : ℕ∞) ρ ∧ (∀ x, 0 ≤ ρ x) ∧ ∫ x, ρ x = 1 ∧ ρ.support ⊆ Metric.ball 0 e ∧ ∀ (σ : Equiv.Perm (Fin N)) x, ρ (x ∘ σ) = ρ x := by
  let b : ContDiffBump (0 : Space) := ⟨e/2, e, by linarith, by linarith⟩
  refine ⟨fun x => ∏ i, b.normed volume (x i), contDiff_prod fun i _ => b.contDiff_normed.comp (by fun_prop), fun x => prod_nonneg fun _ _ => b.nonneg_normed _, ?_, fun x h => ?_, fun σ x => Equiv.prod_comp σ fun i => b.normed volume (x i)⟩
  --> ⊢ ∫ (x : XX N), (fun x => ∏ i, b.normed volume (x i)) x = 1
  · rw [integral_fintype_prod_volume_eq_pow, b.integral_normed, one_pow]
  --> x : XX N;  h : x ∈ Function.support fun x => ∏ i, b.normed volume (x i)  ⊢ x ∈ Metric.ball 0 e
  · exact (dist_pi_lt_iff he).2 fun i => b.support_normed_eq.le (prod_ne_zero_iff.1 h i (mem_univ _))

def den (n : ℕ) (e : ℝ) (f g : XX N → ℝ) (x : XX N) : ℝ := 1/2 * ∑ i, ∑ k, Lo.dp f i k x * Lo.dp g i k x + coulomb n x * (f x * g x) - e * (f x * g x)
lemma den_i0 (n) {f g : XX N → ℝ} (h : C1 f) (k : C1 g) : Integrable (fun x => ∑ i, ∑ k, Lo.dp f i k x * Lo.dp g i k x) ∧
    Integrable (fun x => coulomb n x * (f x * g x)) ∧ Integrable fun x => f x * g x :=
  have c := h.1.continuous.mul k.1.continuous
  ⟨integrable_finsetSum _ fun i _ => integrable_finsetSum _ fun l _ => ((Lo.dp_c h.1 h.2 i l).mul (Lo.dp_c k.1 k.2 i l)).integrable_of_hasCompactSupport (k.2.fderiv_apply ℝ _).mul_left,
    Lo.coul_i n c k.2.mul_left, c.integrable_of_hasCompactSupport k.2.mul_left⟩
lemma den_i (n e) {f g : XX N → ℝ} (h : C1 f) (k : C1 g) : Integrable (den n e f g) :=
  have ⟨a, b, c⟩ := den_i0 n h k
  ((a.const_mul _).add b).sub (c.const_mul _)
lemma den_eq (n e) {f g : XX N → ℝ} (h : C1 f) (k : C1 g) : ∫ x, den n e f g x =
    1/2 * (∫ x, ∑ i, ∑ k, Lo.dp f i k x * Lo.dp g i k x) + (∫ x, coulomb n x * (f x * g x)) - e * ∫ x, f x * g x := by
  have ⟨a, b, c⟩ := den_i0 n h k
  --> a : Integrable (fun x => ∑ i, ∑ k, Lo.dp f i k x * Lo.dp g i k x) volume
  --> b : Integrable (fun x => coulomb n x * (f x * g x)) volume
  --> c : Integrable (fun x => f x * g x) volume
  unfold den
  --> ⊢ ∫ (x : XX N), 1 / 2 * … + coulomb n x * (f x * g x) - e * (f x * g x) = ((1 / 2 * ∫ (x : Fin N → Space), ∑ i, ∑ k, Lo.dp f i k x * Lo.dp g i k x) + …) - e * ∫ (x : XX N), f x * g x
  rw [integral_sub (by exact (a.const_mul _).add b) (c.const_mul _), integral_add (a.const_mul _) b, integral_const_mul, integral_const_mul]

def Anti (s : Fin N → Prop) (f : XX N → ℝ) := ∀ i j, i ≠ j → (s i ↔ s j) → ∀ x, f (x ∘ Equiv.swap i j) = -f x

lemma rough {n up e} (H : ∀ ψ, IsState N up ψ → e ≤ energy (coulomb n) ψ) {f : XX N → ℝ} (c : C1 f) (a : Anti (·.val < up) f) : 0 ≤ ∫ x, den n e f f x := by
  have sm {f : XX N → ℝ} (c : ContDiff ℝ (⊤ : ℕ∞) f) (k : HasCompactSupport f) (a : Anti (·.val < up) f) : 0 ≤ ∫ x, den n e f f x := by
    have c1 : C1 f := ⟨c.of_le (by simp), k⟩
    rcases (integral_nonneg (μ := volume) (f := fun x => f x * f x) fun x => mul_self_nonneg (f x)).eq_or_lt' with h | h
    --> h : ∫ (x : XX N), f x * f x = 0
    · refine integral_nonneg_of_ae (((integral_eq_zero_iff_of_nonneg (fun x => mul_self_nonneg (f x)) (den_i0 n c1 c1).2.2).1 h).mono fun x (hx : f x * f x = 0) => ?_)
      --> x : XX N;  hx : f x * f x = 0  ⊢ 0 x ≤ den n e f f x
      simp only [den, hx]; simp [← sq]; /-> ⊢ 0 ≤ ∑ x_1, (Lo.dp f x_1 0 x ^ 2 + Lo.dp f x_1 1 x ^ 2) -/ positivity
    --> h : 0 < ∫ (x : XX N), f x * f x
    rw [den_eq n e c1 c1]; simp only [← sq] at h ⊢
    --> h : 0 < ∫ (x : XX N), f x ^ 2
    --> ⊢ 0 ≤ ((1 / 2 * ∫ (x : Fin N → Space), ∑ x_1, ∑ x_2, Lo.dp f x_1 x_2 x ^ 2) + ∫ (x : Fin N → Space), coulomb n x * f x ^ 2) - e * ∫ (x : XX N), f x ^ 2
    obtain ⟨t, ht⟩ : ∃ t, t^2 = (∫ x, f x^2)⁻¹ := ⟨_, Real.sq_sqrt (by positivity)⟩
    have := H (fun x => t * f x) ⟨by fun_prop, k.mul_left, fun i j h k x => by simp [a i j h k], by simp [mul_pow, integral_const_mul, ht, h.ne']⟩
    --> this : e ≤ energy (coulomb n) fun x => t * f x
    simp only [energy, kinetic, fderiv_const_mul (c1.1.differentiable one_ne_zero _), ContinuousLinearMap.smul_apply, smul_eq_mul, mul_pow, ← mul_sum,
      mul_left_comm (coulomb _ _), integral_const_mul] at this
    --> this : e ≤ 1 / 2 * (t ^ 2 * ∫ (a : Fin N → Space), ∑ i, ∑ i_1, (fderiv ℝ f a) (Pi.single i (EuclideanSpace.single i_1 1)) ^ 2) + t ^ 2 * ∫ (a : Fin N → Space), coulomb n a * f a ^ 2
    rw [mul_left_comm, ← mul_add, ht, le_inv_mul_iff₀ h] at this; unfold Lo.dp; /-> this : (∫ (x : XX N), f x ^ 2) * e ≤ (1 / 2 * …) + …  ⊢ 0 ≤ ((1 / 2 * ∫ (x : Fin N → Space), ∑ x_1, ∑ x_2, (fderiv ℝ f x) (Pi.single x_1 (EuclideanSpace.single x_2 1)) ^ 2) + …) - e * ∫ (x : XX N), f x ^ 2 -/ linarith
  choose ρ r1 r2 r3 r4 r5 using fun k : ℕ => moll N (Nat.one_div_pos_of_nat (n := k))
  --> ρ : ℕ → XX N → ℝ;  r1 : ∀ (k : ℕ), ContDiff ℝ (↑⊤) (ρ k);  r2 : ∀ (k : ℕ) (x : XX N), 0 ≤ ρ k x
  --> r3 : ∀ (k : ℕ), ∫ (x : XX N), ρ k x = 1
  --> r4 : ∀ (k : ℕ), Function.support (ρ k) ⊆ Metric.ball 0 (1 / (↑k + 1))
  --> r5 : ∀ (k : ℕ) (σ : Equiv.Perm (Fin N)) (x : Fin N → Space), ρ k (x ∘ ⇑σ) = ρ k x
  have r6 (k) : (ρ k).support ⊆ Metric.closedBall 0 1 := fun x h => Metric.mem_closedBall.2 <| (Metric.mem_ball.1 (r4 k h)).le.trans (div_le_self (b := (k:ℝ)+1) zero_le_one (by simp))
  have r7 (k) : HasCompactSupport (ρ k) := .of_support_subset_isCompact (isCompact_closedBall _ _) (r6 k)
  have r8 (k) := integrable_of_integral_eq_one (r3 k)
  --> r8 : ∀ (k : ℕ), Integrable (ρ k) volume
  let cv (k) (f : XX N → ℝ) := ρ k ⋆[.lsmul ℝ ℝ, volume] f
  have lim {f} (h : Continuous f) (x) : Tendsto (cv · f x) atTop (𝓝 (f x)) := by
    have a : Tendsto (fun k => (ρ k).support) atTop (𝓝 0).smallSets := ((tendsto_closedBall_smallSets (0 : XX N)).comp tendsto_one_div_add_atTop_nhds_zero_nat).smallSets_mono
      (.of_forall fun k => (r4 k).trans Metric.ball_subset_closedBall)
    exact convolution_tendsto_right (μ := volume) (φ := ρ) (g := fun _ => f) (k := fun _ => x) (.of_forall r2) (.of_forall r3) a (.of_forall fun _ => h.aestronglyMeasurable) ((h.tendsto x).comp tendsto_snd) tendsto_const_nhds
  have bd {f : XX N → ℝ} (h : Continuous f) (k : HasCompactSupport f) : ∃ B : XX N → ℝ, Continuous B ∧ HasCompactSupport B ∧ ∀ k x, ‖cv k f x * cv k f x‖ ≤ B x := by
    obtain ⟨C, hC⟩ := h.bounded_above_of_compact_support k
    --> C : ℝ;  hC : ∀ (x : XX N), ‖f x‖ ≤ C
    obtain ⟨B, b1, -, b2, b3⟩ := exists_continuous_one_zero_of_isCompact (X := XX N) (IsCompact.add (isCompact_closedBall (0 : XX N) 1) k.isCompact) isClosed_empty (Set.disjoint_empty _)
    --> B : C(XX N, ℝ);  b1 : Set.EqOn (⇑B) 1 (Metric.closedBall 0 1 + tsupport f);  b2 : HasCompactSupport ⇑B
    --> b3 : ∀ (x : XX N), B x ∈ Set.Icc 0 1
    refine ⟨fun x => C^2 * B x, continuous_const.mul B.continuous, b2.mono (Function.support_mul_subset_right _ _), fun k x => ?_⟩
    --> k : ℕ;  x : XX N  ⊢ ‖cv k f x * cv k f x‖ ≤ (fun x => C ^ 2 * B x) x
    by_cases z : cv k f x = 0
    --> z : cv k f x = 0
    · have := (b3 x).1; simp [z]; /-> this : 0 ≤ B x  ⊢ 0 ≤ C ^ 2 * B x -/ positivity
    --> z : ¬cv k f x = 0
    have : ‖cv k f x‖ ≤ ∫ y, ρ k y * C := norm_integral_le_of_norm_le ((r8 k).mul_const C) (.of_forall fun y => by
      --> y : XX N  ⊢ ‖((ContinuousLinearMap.lsmul ℝ ℝ) (ρ k y)) (f (x - y))‖ ≤ ρ k y * C
      simpa [abs_of_nonneg (r2 k y)] using mul_le_mul_of_nonneg_left (hC _) (r2 k y))
    dsimp only
    --> ⊢ ‖cv k f x * cv k f x‖ ≤ C ^ 2 * B x
    grw [b1 (Set.add_subset_add (r6 k) subset_closure (support_convolution_subset _ z)), ← sq, norm_pow, this]
    --> ⊢ (∫ (y : XX N), ρ k y * C) ^ 2 ≤ C ^ 2 * 1 x
    simp [integral_mul_const, r3]
  have dd (k i l x) : Lo.dp (cv k f) i l x = cv k (Lo.dp f i l) x := by
    rw [Lo.dp, (c.2.hasFDerivAt_convolution_right _ (r8 k).locallyIntegrable c.1 x).fderiv,
      convolution_precompR_apply _ (r8 k).locallyIntegrable (c.2.fderiv ℝ) (c.1.continuous_fderiv one_ne_zero)]; /-> ⊢ (ρ k ⋆[ContinuousLinearMap.lsmul ℝ ℝ, volume] fun a => (fderiv ℝ f a) (Pi.single i (EuclideanSpace.single l 1))) x = cv k (Lo.dp f i l) x -/ rfl
  have s1 (k) : ContDiff ℝ (⊤ : ℕ∞) (cv k f) := (r7 k).contDiff_convolution_left _ (r1 k) c.1.continuous.locallyIntegrable
  have s2 (k) : C1 (cv k f) := ⟨(s1 k).of_le (by simp), (r7 k).convolution _ c.2⟩
  obtain ⟨B, b1, b2, b3⟩ := bd c.1.continuous c.2
  --> B : XX N → ℝ;  b1 : Continuous B;  b2 : HasCompactSupport B
  --> b3 : ∀ (k : ℕ) (x : XX N), ‖cv k f x * cv k f x‖ ≤ B x
  choose D d1 d2 d3 using fun i l => bd (Lo.dp_c c.1 c.2 i l) (c.2.fderiv_apply ℝ _)
  --> D : Fin N → Fin 2 → XX N → ℝ;  d1 : ∀ (i : Fin N) (l : Fin 2), Continuous (D i l)
  --> d2 : ∀ (i : Fin N) (l : Fin 2), HasCompactSupport (D i l)
  --> d3 : ∀ (i : Fin N) (l : Fin 2) (k : ℕ) (x : XX N), ‖cv k (Lo.dp f i l) x * cv k (Lo.dp f i l) x‖ ≤ D i l x
  refine ge_of_tendsto' (tendsto_integral_of_dominated_convergence (fun x => ‖(1/2:ℝ)‖ * ∑ i, ∑ l, D i l x + ‖coulomb n x * B x‖ + ‖e‖ * B x) (fun k => (den_i n e (s2 k) (s2 k)).1)
    ((((integrable_finsetSum _ fun i _ => integrable_finsetSum _ fun l _ => (d1 i l).integrable_of_hasCompactSupport (d2 i l)).const_mul _).add (Lo.coul_i n b1 b2).norm).add ((b1.integrable_of_hasCompactSupport b2).const_mul _))
    (fun k => .of_forall fun x => ?_) (.of_forall fun x => ?_)) fun k => sm (s1 k) (s2 k).2 fun i j h l x => ?_
  --> k : ℕ;  x : XX N
  --> ⊢ ‖den n e (cv k f) (cv k f) x‖ ≤ ‖1 / 2‖ * ∑ i, ∑ l, D i l x + ‖coulomb n x * B x‖ + ‖e‖ * B x
  · refine norm_sub_le_of_le (norm_add_le_of_le ?_ ?_) (norm_mul_le_of_le le_rfl (b3 k x))
    --> ⊢ ‖1 / 2 * ∑ i, ∑ k_1, Lo.dp (cv k f) i k_1 x * Lo.dp (cv k f) i k_1 x‖ ≤ ‖1 / 2‖ * ∑ i, ∑ l, D i l x
    · simp only [dd]; /-> ⊢ ‖1 / 2 * ∑ x_1, ∑ x_2, cv k (Lo.dp f x_1 x_2) x * cv k (Lo.dp f x_1 x_2) x‖ ≤ ‖1 / 2‖ * ∑ i, ∑ l, D i l x -/ exact norm_mul_le_of_le le_rfl (norm_sum_le_of_le _ fun i _ => norm_sum_le_of_le _ fun l _ => d3 i l k x)
    --> ⊢ ‖coulomb n x * (cv k f x * cv k f x)‖ ≤ ‖coulomb n x * B x‖
    · rw [norm_mul _ (B x)]; /-> ⊢ ‖coulomb n x * (cv k f x * cv k f x)‖ ≤ ‖coulomb n x‖ * ‖B x‖ -/ exact norm_mul_le_of_le le_rfl ((b3 k x).trans (le_abs_self _))
  --> x : XX N  ⊢ Tendsto (fun n_1 => den n e (cv n_1 f) (cv n_1 f) x) atTop (𝓝 (den n e f f x))
  · simp only [den, dd]
    --> ⊢ Tendsto (fun n_1 => 1 / 2 * ∑ x_1, ∑ x_2, cv n_1 (Lo.dp f x_1 x_2) x * cv n_1 (Lo.dp f x_1 x_2) x + coulomb n x * (cv n_1 f x * cv n_1 f x) - e * (cv n_1 f x * cv n_1 f x)) atTop (𝓝 (1 / 2 * ∑ i, ∑ k, Lo.dp f i k x * Lo.dp f i k x + coulomb n x * (f x * f x) - e * (f x * f x)))
    have h := lim c.1.continuous x
    --> h : Tendsto (fun x_1 => cv x_1 f x) atTop (𝓝 (f x))
    have k (i l) := lim (Lo.dp_c c.1 c.2 i l) x
    --> k : ∀ (i : Fin N) (l : Fin 2), Tendsto (fun x_1 => cv x_1 (Lo.dp f i l) x) atTop (𝓝 (Lo.dp f i l x))
    exact (((tendsto_finsetSum _ fun i _ => tendsto_finsetSum _ fun l _ => (k i l).mul (k i l)).const_mul _).add ((h.mul h).const_mul _)).sub ((h.mul h).const_mul _)
  --> k : ℕ;  i j : Fin N;  h : i ≠ j;  l : (fun x => ↑x < up) i ↔ (fun x => ↑x < up) j;  x : Fin N → Space
  --> ⊢ cv k f (x ∘ ⇑(Equiv.swap i j)) = -cv k f x
  · simp only [cv, convolution_lsmul]
    --> ⊢ ∫ (t : XX N), ρ k t • f (x ∘ ⇑(Equiv.swap i j) - t) = -∫ (t : XX N), ρ k t • f (x - t)
    rw [← int_perm (Equiv.swap i j), ← integral_neg]; congr 1; ext y
    --> y : XX N
    --> ⊢ ρ k (y ∘ ⇑(Equiv.swap i j)) • f (x ∘ ⇑(Equiv.swap i j) - y ∘ ⇑(Equiv.swap i j)) = -(ρ k y • f (x - y))
    rw [r5, ← smul_neg, ← a i j h l]; /-> ⊢ ρ k y • f (x ∘ ⇑(Equiv.swap i j) - y ∘ ⇑(Equiv.swap i j)) = ρ k y • f ((x - y) ∘ ⇑(Equiv.swap i j)) -/ rfl
end Up
end

/-! ## Antisymmetrisation -/
noncomputable section
open MeasureTheory Finset
namespace Up
variable {N : ℕ}
def pd (k : Fin 2) (f : Space → ℝ) (x : Space) : ℝ := fderiv ℝ f x (EuclideanSpace.single k 1)
def ov (f g : Space → ℝ) : ℝ := ∫ x, f x * g x
def hk (f g : Space → ℝ) : ℝ := ∑ k, ov (pd k f) (pd k g)
def hb (n : ℕ) (f g : Space → ℝ) : ℝ := ∫ x, background n x * (f x * g x)
def hw (f g f' g' : Space → ℝ) : ℝ := ∫ p : Space × Space, 1/‖p.1-p.2‖ * (f p.1 * g p.1 * (f' p.2 * g' p.2))
def self (n : ℕ) : ℝ := (∫ t in Set.Icc (0 : Fin 2 → ℝ) (fun _ => n), background n (∑ k, t k • edge k)) / 2
def pr (f : Fin N → Space → ℝ) (x : XX N) : ℝ := ∏ i, f i (x i)
variable {f g : Fin N → Space → ℝ}
lemma pr_c (h : ∀ i, C1 (f i)) : C1 (pr f) := ⟨contDiff_prod fun i _ => (h i).1.comp (by fun_prop),
  .of_support_subset_isCompact (isCompact_univ_pi fun i => (h i).2) fun _ h i _ => subset_closure (prod_ne_zero_iff.1 h i (mem_univ _))⟩
lemma pr_d (h : ∀ i, C1 (f i)) (i k x) : Lo.dp (pr f) i k x = pd k (f i) (x i) * ∏ j ∈ univ.erase i, f j (x j) := by
  have : HasFDerivAt (pr f) _ x := HasFDerivAt.finsetProd fun i _ => ((h i).1.differentiable one_ne_zero _).hasFDerivAt.comp x (hasFDerivAt_apply i x)
  --> this : HasFDerivAt (pr f) (∑ i, (∏ j ∈ univ.erase i, f j (x j)) • fderiv ℝ (f i) (x i) ∘SL ContinuousLinearMap.proj i) x
  rw [Lo.dp, this.fderiv, ContinuousLinearMap.sum_apply, sum_eq_single i] <;> simp +contextual [pd, mul_comm]
lemma int1 (i) (h : Space → ℝ) (f : Fin N → Space → ℝ) : ∫ x : XX N, h (x i) * ∏ j ∈ univ.erase i, f j (x j) = (∫ y, h y) * ∏ j ∈ univ.erase i, ∫ y, f j y := by
  have := integral_fintype_prod_volume_eq_prod (Function.update f i h)
  --> this : ∫ (x : Fin N → Space), ∏ i_1, Function.update f i h i_1 (x i_1) = ∏ i_1, ∫ (x : Space), Function.update f i h i_1 x
  simp only [← mul_prod_erase univ _ (mem_univ i)] at this
  --> this : ∫ (x : Fin N → Space), Function.update f i h i (x i) * ∏ i_1 ∈ univ.erase i, Function.update f i h i_1 (x i_1) = (∫ (x : Space), Function.update f i h i x) * ∏ i_1 ∈ univ.erase i, …
  convert this using 5 <;> first | rfl | simp_all
lemma int2 {i j} (e : j ≠ i) (h : Space × Space → ℝ) (f : Fin N → Space → ℝ) :
    ∫ x : XX N, h (x i, x j) * ∏ k ∈ (univ.erase i).erase j, f k (x k) = (∫ y, h y) * ∏ k ∈ (univ.erase i).erase j, ∫ y, f k y := by
  let S := (univ.erase i).erase j
  let E : Fin 2 ⊕ S ≃ Fin N := .ofBijective (Sum.elim ![i, j] (↑)) ⟨.sumElim (injective_pair_iff_ne.2 e.symm) Subtype.val_injective (by simp [S, Fin.forall_fin_two]; tauto), fun k => by simp [S, Fin.exists_fin_two]; /-> k : Fin N  ⊢ (i = k ∨ j = k) ∨ ¬k = j ∧ ¬k = i -/ tauto⟩
  rw [← (volume_measurePreserving_piCongrLeft (fun _ => Space) E).integral_comp', ← (volume_measurePreserving_sumPiEquivProdPi_symm _).integral_comp',
    ← (volume_preserving_finTwoArrow Space).integral_comp' h, ← prod_coe_sort, ← integral_fintype_prod_volume_eq_prod, ← integral_prod_mul]
  congr 1; ext x
  --> x : (Fin 2 → Space) × (↥S → Space)  ⊢ (long)
  have k := MeasurableEquiv.piCongrLeft_apply_apply (β := fun _ => Space) E
  --> k : ∀ (x : Fin 2 ⊕ ↥S → Space) (i : Fin 2 ⊕ ↥S), (MeasurableEquiv.piCongrLeft (fun i' => Space) E) x (E i) = x i
  --> ⊢ (long)
  rw [← prod_coe_sort]
  congr! 2 with l
  --> ⊢ ((MeasurableEquiv.piCongrLeft (fun x => Space) E) ((MeasurableEquiv.sumPiEquivProdPi fun b => Space).symm x) i, (MeasurableEquiv.piCongrLeft (fun x => Space) E) ((MeasurableEquiv.sumPiEquivProdPi fun b => Space).symm x) j) = MeasurableEquiv.finTwoArrow x.1
  · exact Prod.ext (k _ (.inl 0)) (k _ (.inl 1))
  --> l : ↥((univ.erase i).erase j);  a✝ : l ∈ univ
  --> ⊢ f (↑l) ((MeasurableEquiv.piCongrLeft (fun x => Space) E) ((MeasurableEquiv.sumPiEquivProdPi fun b => Space).symm x) ↑l) = f (↑l) (x.2 l)
  · exact congrArg (f l) (k _ (.inr l))

def EE (n : ℕ) (e : ℝ) (f g : Fin N → Space → ℝ) : ℝ := (self n - e) * ∏ k, ov (f k) (g k) +
  ∑ i, (hk (f i) (g i)/2 - hb n (f i) (g i)) * ∏ k ∈ univ.erase i, ov (f k) (g k) +
  ∑ i, ∑ j ∈ univ.erase i, hw (f i) (g i) (f j) (g j)/2 * ∏ k ∈ (univ.erase i).erase j, ov (f k) (g k)

lemma den_pr (n e) (h : ∀ i, C1 (f i)) (k : ∀ i, C1 (g i)) : ∫ x, den n e (pr f) (pr g) x = EE n e f g := by
  have a := pr_c h; have b := pr_c k
  --> a : C1 (pr f);  b : C1 (pr g)
  have I := (den_i0 n a b).2.2
  --> I : Integrable (fun x => pr f x * pr g x) volume
  have m (x) : pr f x * pr g x = ∏ i, f i (x i) * g i (x i) := prod_mul_distrib.symm
  have e0 : ∫ x, pr f x * pr g x = ∏ k, ov (f k) (g k) := by simp only [m]; /-> ⊢ ∫ (x : XX N), ∏ i, f i (x i) * g i (x i) = ∏ k, ov (f k) (g k) -/ exact integral_fintype_prod_volume_eq_prod fun i y => f i y * g i y
  have I1 (i l) : Integrable fun x => Lo.dp (pr f) i l x * Lo.dp (pr g) i l x := ((Lo.dp_c a.1 a.2 i l).mul (Lo.dp_c b.1 b.2 i l)).integrable_of_hasCompactSupport (b.2.fderiv_apply ℝ _).mul_left
  have e1 (i) : ∫ x, ∑ l, Lo.dp (pr f) i l x * Lo.dp (pr g) i l x = hk (f i) (g i) * ∏ k ∈ univ.erase i, ov (f k) (g k) := by
    rw [integral_finsetSum _ fun _ _ => I1 _ _, hk, sum_mul]; congr! 1
    --> x✝ : Fin 2;  a✝ : x✝ ∈ univ
    --> ⊢ ∫ (a : Fin N → Space), Lo.dp (pr f) i x✝ a * Lo.dp (pr g) i x✝ a = ov (pd x✝ (f i)) (pd x✝ (g i)) * ∏ k ∈ univ.erase i, ov (f k) (g k)
    unfold ov; rw [← int1]; congr 1; ext x; rw [pr_d h, pr_d k, prod_mul_distrib]; /-> x : Fin N → Space  ⊢ (pd x✝ (f i) (x i) * ∏ j ∈ univ.erase i, f j (x j)) * (pd x✝ (g i) (x i) * ∏ j ∈ univ.erase i, g j (x j)) = pd x✝ (f i) (x i) * pd x✝ (g i) (x i) * ((∏ x_1 ∈ univ.erase i, f x_1 (x x_1)) * ∏ x_1 ∈ univ.erase i, g x_1 (x x_1)) -/ ring
  obtain ⟨C, hC⟩ := Lo.bg_bd n
  --> C : ℝ;  hC : ∀ (x : Space), ‖background n x‖ ≤ C
  have I2 (i) (_ : i ∈ univ) : Integrable fun x => background n (x i) * (pr f x * pr g x) := I.bdd_mul (Measurable.aestronglyMeasurable (by fun_prop)) (.of_forall fun _ => hC _)
  have e2 (i) : ∫ x : XX N, background n (x i) * (pr f x * pr g x) = hb n (f i) (g i) * ∏ k ∈ univ.erase i, ov (f k) (g k) := by
    unfold ov hb; rw [← int1]; congr 1; ext x; rw [m, ← mul_prod_erase _ _ (mem_univ i)]; /-> x : XX N  ⊢ background n (x i) * (f i (x i) * g i (x i) * ∏ x_1 ∈ univ.erase i, f x_1 (x x_1) * g x_1 (x x_1)) = background n (x i) * (f i (x i) * g i (x i)) * ∏ j ∈ univ.erase i, f j (x j) * g j (x j) -/ ring
  have I3 (i j) (hj : j ∈ univ.erase i) : Integrable fun x : XX N => 1/‖x i - x j‖ * (pr f x * pr g x) := Lo.pair_i (ne_of_mem_erase hj).symm (a.1.continuous.mul b.1.continuous) b.2.mul_left
  have e3 (i) : ∫ x : XX N, ∑ j ∈ univ.erase i, 1/‖x i - x j‖ * (pr f x * pr g x) = ∑ j ∈ univ.erase i, hw (f i) (g i) (f j) (g j) * ∏ k ∈ (univ.erase i).erase j, ov (f k) (g k) := by
    rw [integral_finsetSum _ (I3 i)]; congr! 1 with j hj
    --> j : Fin N;  hj : j ∈ univ.erase i  ⊢ ∫ (a : XX N), 1 / ‖a i - a j‖ * (pr f a * pr g a) = …
    unfold ov hw; rw [← int2 (ne_of_mem_erase hj)]; congr 1; ext x; rw [m, ← mul_prod_erase _ _ (mem_univ i), ← mul_prod_erase _ _ hj]; /-> x : XX N  ⊢ 1 / ‖x i - x j‖ * (f i (x i) * g i (x i) * (f j (x j) * g j (x j) * ∏ x_1 ∈ (univ.erase i).erase j, f x_1 (x x_1) * g x_1 (x x_1))) = 1 / ‖(x i, x j).1 - (x i, x j).2‖ * (f i (x i, x j).1 * g i (x i, x j).1 * (f j (x i, x j).2 * g j (x i, x j).2)) * ∏ k ∈ (univ.erase i).erase j, f k (x k) * g k (x k) -/ ring
  have I4 (i) (_ : i ∈ univ) := integrable_finsetSum _ (I3 i)
  --> I4 : ∀ i ∈ univ, Integrable (fun a => ∑ i_1 ∈ univ.erase i, 1 / ‖a i - a i_1‖ * (pr f a * pr g a)) volume
  have c (x : XX N) (p) : coulomb n x * p = (∑ i, ∑ j ∈ univ.erase i, 1/‖x i - x j‖ * p)/2 - ∑ i, background n (x i) * p + self n * p := by
    simp only [← sum_mul]; rw [← Lo.osum, Lo.osum_Iio _ fun _ _ => by rw [norm_sub_rev], coulomb, self]; /-> ⊢ (∑ i, ∑ j < i, 1 / ‖x i - x j‖ - ∑ i, background n (x i) + (∫ (t : Fin 2 → ℝ) in Set.Icc 0 fun x => ↑n, background n (∑ k, t k • edge k)) / 2) * p = (2 * ∑ i, ∑ j < i, 1 / ‖x i - x j‖) * p / 2 - (∑ i, background n (x i)) * p + (∫ (t : Fin 2 → ℝ) in Set.Icc 0 fun x => ↑n, background n (∑ k, t k • edge k)) / 2 * p -/ ring
  have I5 := (integrable_finsetSum _ I4).div_const 2
  --> I5 : Integrable (fun x => (∑ i, ∑ i_1 ∈ univ.erase i, 1 / ‖x i - x i_1‖ * (pr f x * pr g x)) / 2) volume
  rw [den_eq n e a b]; simp only [c]
  --> ⊢ ((1 / 2 * ∫ (x : Fin N → Space), ∑ i, ∑ k, Lo.dp (pr f) i k x * Lo.dp (pr g) i k x) + ∫ (x : Fin N → Space), (∑ i, ∑ j ∈ univ.erase i, 1 / ‖x i - x j‖ * (pr f x * pr g x)) / 2 - ∑ i, background n (x i) * (pr f x * pr g x) + self n * (pr f x * pr g x)) - e * ∫ (x : XX N), pr f x * pr g x = EE n e f g
  rw [integral_add (by exact I5.sub (integrable_finsetSum _ I2)) (I.const_mul _), integral_sub I5 (integrable_finsetSum _ I2), integral_div, integral_const_mul,
    integral_finsetSum _ I4, integral_finsetSum _ I2, integral_finsetSum _ fun _ _ => integrable_finsetSum _ fun _ _ => I1 _ _]
  --> ⊢ (1 / 2 * ∑ i, ∫ (a : Fin N → Space), ∑ i_1, Lo.dp (pr f) i i_1 a * Lo.dp (pr g) i i_1 a) + (((∑ i, ∫ (a : XX N), ∑ i_1 ∈ univ.erase i, 1 / ‖a i - a i_1‖ * (pr f a * pr g a)) / 2 - ∑ i, ∫ (a : XX N), background n (a i) * (pr f a * pr g a)) + self n * ∫ (a : XX N), pr f a * pr g a) - e * ∫ (x : XX N), pr f x * pr g x = EE n e f g
  simp only [e0, e1, e2, e3]
  --> ⊢ 1 / 2 * ∑ x, hk (f x) (g x) * ∏ k ∈ univ.erase x, ov (f k) (g k) + ((∑ x, ∑ j ∈ univ.erase x, hw (f x) (g x) (f j) (g j) * ∏ k ∈ (univ.erase x).erase j, ov (f k) (g k)) / 2 - ∑ x, hb n (f x) (g x) * ∏ k ∈ univ.erase x, ov (f k) (g k) + self n * ∏ k, ov (f k) (g k)) - e * ∏ k, ov (f k) (g k) = EE n e f g
  simp only [EE, sub_mul, sum_sub_distrib, div_mul_eq_mul_div, ← sum_div]; /-> ⊢ (1 * …) / 2 + … - e * ∏ k, ov (f k) (g k) = self n * ∏ k, ov (f k) (g k) - e * ∏ k, ov (f k) (g k) + ((∑ i, hk (f i) (g i) * ∏ k ∈ univ.erase i, ov (f k) (g k)) / 2 - ∑ x, hb n (f x) (g x) * ∏ k ∈ univ.erase x, ov (f k) (g k)) + (∑ i, ∑ i_1 ∈ univ.erase i, hw (f i) (g i) (f i_1) (g i_1) * ∏ k ∈ (univ.erase i).erase i_1, ov (f k) (g k)) / 2 -/ ring

lemma EE_perm (n e) (f g : Fin N → Space → ℝ) (σ : Equiv.Perm (Fin N)) : EE n e (f ∘ σ) (g ∘ σ) = EE n e f g := by
  unfold EE
  refine congrArg₂ _ (congrArg₂ _ ?_ (sum_equiv σ (by simp) fun i _ => ?_)) (sum_equiv σ (by simp) fun i _ => sum_equiv σ (by simp) fun j _ => ?_) <;>
    exact congrArg _ (prod_equiv σ (by simp) (by simp))

lemma sum_c {T} (S : Finset T) (c : T → ℝ) {f : T → XX N → ℝ} (h : ∀ t, C1 (f t)) : C1 fun x => ∑ t ∈ S, c t * f t x :=
  ⟨.sum fun t _ => contDiff_const.mul (h t).1, .of_support_subset_isCompact (S.isCompact_biUnion fun t _ => (h t).2) fun x hx => by
    --> ⊢ x ∈ ⋃ i ∈ S, tsupport (f i)
    obtain ⟨t, a, b⟩ := exists_ne_zero_of_sum_ne_zero hx
    --> t : T;  a : t ∈ S;  b : c t * f t x ≠ 0
    exact Set.mem_biUnion a (subset_closure (right_ne_zero_of_mul b))⟩
lemma den_sum (n e) {T} (S : Finset T) (c : T → ℝ) {f : T → XX N → ℝ} (h : ∀ t, C1 (f t)) :
    ∫ x, den n e (fun x => ∑ t ∈ S, c t * f t x) (fun x => ∑ t ∈ S, c t * f t x) x = ∑ t ∈ S, c t * ∑ u ∈ S, c u * ∫ x, den n e (f t) (f u) x := by
  have d (i k x) : Lo.dp (fun x => ∑ t ∈ S, c t * f t x) i k x = ∑ t ∈ S, c t * Lo.dp (f t) i k x := by
    simp [Lo.dp, (HasFDerivAt.fun_sum (u := S) fun t _ => ((h t).1.differentiable one_ne_zero x).hasFDerivAt.const_mul (c t)).fderiv]
  have l {g} (k : C1 g) : ∫ x, den n e (fun x => ∑ t ∈ S, c t * f t x) g x = ∑ t ∈ S, c t * ∫ x, den n e g (f t) x := by
    simp only [← integral_const_mul]; rw [← integral_finsetSum _ fun t _ => (den_i n e k (h t)).const_mul _]
    --> ⊢ ∫ (x : XX N), den n e (fun x => ∑ t ∈ S, c t * f t x) g x = ∫ (a : XX N), ∑ i ∈ S, c i * den n e g (f i) a
    congr 1; ext x
    --> x : XX N  ⊢ den n e (fun x => ∑ t ∈ S, c t * f t x) g x = ∑ i ∈ S, c i * den n e g (f i) x
    simp only [den, d, mul_add, mul_sub, sum_add_distrib, sum_sub_distrib, sum_mul, mul_sum, sum_comm (s := S)]
    --> ⊢ ∑ x_1, ∑ x_2, ∑ i ∈ S, 1 / 2 * (c i * Lo.dp (f i) x_1 x_2 x * Lo.dp g x_1 x_2 x) + ∑ i ∈ S, coulomb n x * (c i * f i x * g x) - ∑ i ∈ S, e * (c i * f i x * g x) = ∑ x_1, ∑ y, ∑ x_2 ∈ S, c x_2 * (1 / 2 * (Lo.dp g x_1 y x * Lo.dp (f x_2) x_1 y x)) + ∑ x_1 ∈ S, c x_1 * (coulomb n x * (g x * f x_1 x)) - ∑ x_1 ∈ S, c x_1 * (e * (g x * f x_1 x))
    simp only [mul_comm, mul_left_comm, mul_assoc]
  rw [l (sum_c S c h)]; /-> ⊢ ∑ t ∈ S, c t * ∫ (x : XX N), den n e (fun x => ∑ t ∈ S, c t * f t x) (f t) x = … -/ simp only [l (h _)]

abbrev D12 := Fin 12
abbrev Op := Matrix D12 D12 ℝ
open Classical Equiv
def SG (s : Fin N → Prop) : Finset (Perm (Fin N)) := {σ | ∀ i, s (σ i) ↔ s i}
lemma SG_mul {s : Fin N → Prop} {τ} (h : τ ∈ SG s) (σ) : σ ∈ SG s ↔ σ * τ ∈ SG s := by
  simp only [SG, mem_filter_univ] at *
  --> h : ∀ (i : Fin N), s (τ i) ↔ s i
  --> ⊢ (∀ (i : Fin N), s (σ i) ↔ s i) ↔ ∀ (i : Fin N), s ((σ * τ) i) ↔ s i
  rw [← τ.forall_congr_right]; /-> ⊢ (∀ (a : Fin N), s (σ (τ a)) ↔ s (τ a)) ↔ ∀ (i : Fin N), s ((σ * τ) i) ↔ s i -/ simp [h]
lemma SG_swap {s : Fin N → Prop} {i j} : swap i j ∈ SG s ↔ (s i ↔ s j) := by
  simp only [SG, mem_filter_univ]; /-> ⊢ (∀ (i_1 : Fin N), s ((swap i j) i_1) ↔ s i_1) ↔ (s i ↔ s j) -/ exact ⟨fun h => by simpa using h j, by grind⟩
def sgn (σ : Perm (Fin N)) : ℝ := (Perm.sign σ : ℤ)
def HM (n : ℕ) (e : ℝ) (s : Fin N → Prop) (φ : Fin N → D12 → Space → ℝ) (a b : Fin N → D12) : ℝ := (self n - e) * ∏ k, (1 : Op) (a k) (b k) +
  ∑ i, (hk (φ i (a i)) (φ i (b i))/2 - hb n (φ i (a i)) (φ i (b i))) * ∏ k ∈ univ.erase i, (1 : Op) (a k) (b k) +
  ∑ i, ∑ j ∈ univ.erase i, (hw (φ i (a i)) (φ i (b i)) (φ j (a j)) (φ j (b j)) - if s i ↔ s j then hw (φ i (a i)) (φ j (b j)) (φ j (a j)) (φ i (b i)) else 0)/2 * ∏ k ∈ (univ.erase i).erase j, (1 : Op) (a k) (b k)

variable {s : Fin N → Prop} {φ : Fin N → D12 → Space → ℝ} (h1 : ∀ i a b, ov (φ i a) (φ i b) = (1 : Op) a b) (h2 : ∀ i j a b, j ≠ i → (s j ↔ s i) → ov (φ i a) (φ j b) = 0)
include h1 h2
lemma condon (n e) (a b : Fin N → D12) : ∑ σ ∈ SG s, sgn σ * EE n e (fun i => φ i (a i)) (fun i => φ (σ i) (b (σ i))) = HM n e s φ a b := by
  have z {σ} (h : σ ∈ SG s) {S : Finset (Fin N)} (x y : ℝ) (k : ¬ ∀ k ∈ S, σ k = k) : x * (y * ∏ k ∈ S, ov (φ k (a k)) (φ (σ k) (b (σ k)))) = 0 := by
    push Not at k; obtain ⟨k, u, v⟩ := k
    --> k : Fin N;  u : k ∈ S;  v : σ k ≠ k
    rw [prod_eq_zero u (h2 _ _ _ _ v ((mem_filter.1 h).2 k))]; /-> ⊢ x * (y * 0) = 0 -/ simp
  have o : 1 ∈ SG s := by simp [SG]
  simp only [EE, HM, mul_add, sum_add_distrib, mul_sum, sum_comm (s := SG s)]
  refine congrArg₂ _ (congrArg₂ _ ?_ (sum_congr rfl fun i _ => ?_)) (sum_congr rfl fun i _ => sum_congr rfl fun j hj => ?_)
  --> ⊢ ∑ x ∈ SG s, sgn x * ((self n - e) * ∏ x_1, ov (φ x_1 (a x_1)) (φ (x x_1) (b (x x_1)))) = (self n - e) * ∏ k, 1 (a k) (b k)
  · rw [sum_eq_single_of_mem 1 o fun σ h k => z h _ _ fun l => k (Equiv.ext (by simpa using l))]; /-> ⊢ sgn 1 * ((self n - e) * ∏ k, ov (φ k (a k)) (φ (1 k) (b (1 k)))) = (self n - e) * ∏ k, 1 (a k) (b k) -/ simp [sgn, h1]
  --> i : Fin N;  x✝ : i ∈ univ
  --> ⊢ ∑ x ∈ SG s, sgn x * ((hk (φ i (a i)) (φ (x i) (b (x i))) / 2 - hb n (φ i (a i)) (φ (x i) (b (x i)))) * ∏ x_1 ∈ univ.erase i, ov (φ x_1 (a x_1)) (φ (x x_1) (b (x x_1)))) = (hk (φ i (a i)) (φ i (b i)) / 2 - hb n (φ i (a i)) (φ i (b i))) * ∏ k ∈ univ.erase i, 1 (a k) (b k)
  · rw [sum_eq_single_of_mem 1 o fun σ h k => z h _ _ fun l => k (Equiv.ext fun m => by have := l m; have := l (σ m); have := @Equiv.injective _ _ σ (σ m) m; simp only [mem_erase, mem_univ, Perm.one_apply] at *; grind only)]; /-> ⊢ sgn 1 * ((hk (φ i (a i)) (φ (1 i) (b (1 i))) / 2 - hb n (φ i (a i)) (φ (1 i) (b (1 i)))) * ∏ k ∈ univ.erase i, ov (φ k (a k)) (φ (1 k) (b (1 k)))) = … -/ simp [sgn, h1]
  --> i : Fin N;  x✝ : i ∈ univ;  j : Fin N;  hj : j ∈ univ.erase i
  --> ⊢ ∑ x ∈ SG s, sgn x * (hw (φ i (a i)) (φ (x i) (b (x i))) (φ j (a j)) (φ (x j) (b (x j))) / 2 * ∏ x_1 ∈ (univ.erase i).erase j, ov (φ x_1 (a x_1)) (φ (x x_1) (b (x x_1)))) = (hw (φ i (a i)) (φ i (b i)) (φ j (a j)) (φ j (b j)) - if s i ↔ s j then hw (φ i (a i)) (φ j (b j)) (φ j (a j)) (φ i (b i)) else 0) / 2 * ∏ k ∈ (univ.erase i).erase j, 1 (a k) (b k)
  have ne := (ne_of_mem_erase hj).symm
  --> ne : i ≠ j
  rw [← sum_ite_mem_eq, Fintype.sum_eq_add 1 (swap i j) (by simp [eq_comm, ne]) fun σ k => ite_eq_right_iff.2 fun h => z h _ _ fun l => ?_]
  · rw [prod_congr rfl fun k (hk : k ∈ (univ.erase i).erase j) => show ov (φ k (a k)) (φ (swap i j k) (b (swap i j k))) = (1 : Op) (a k) (b k) by rw [swap_apply_of_ne_of_ne, h1] <;> simp_all]
    simp only [SG_swap, o]; split_ifs <;> first | contradiction | simp [sgn, ne, h1] <;> ring
  --> σ : Perm (Fin N);  k : σ ≠ 1 ∧ σ ≠ swap i j;  h : σ ∈ SG s;  l : ∀ k ∈ (univ.erase i).erase j, σ k = k
  --> ⊢ False
  simp only [mem_erase, mem_univ, ne_eq, Equiv.ext_iff, not_forall, Perm.one_apply, swap_apply_def] at k l
  --> k : (∃ x, ¬σ x = x) ∧ ∃ x, ¬σ x = if x = i then j else if x = j then i else x
  --> l : ∀ (k : Fin N), ¬k = j ∧ ¬k = i ∧ True → σ k = k
  obtain ⟨⟨u, hu⟩, v, hv⟩ := k
  --> u : Fin N;  hu : ¬σ u = u;  v : Fin N;  hv : ¬σ v = if v = i then j else if v = j then i else v
  have := l u; have := l v; have := l (σ i); have := l (σ j); have := σ.injective.ne ne
  --> this✝³ : ¬u = j ∧ ¬u = i ∧ True → σ u = u;  this✝² : ¬v = j ∧ ¬v = i ∧ True → σ v = v
  --> this✝¹ : ¬σ i = j ∧ ¬σ i = i ∧ True → σ (σ i) = σ i
  --> this✝ : ¬σ j = j ∧ ¬σ j = i ∧ True → σ (σ j) = σ j;  this : σ i ≠ σ j
  have := @Equiv.injective _ _ σ (σ i) i; have := @Equiv.injective _ _ σ (σ j) j
  --> this✝ : σ (σ i) = σ i → σ i = i;  this : σ (σ j) = σ j → σ j = j
  clear z h1 h2 l; grind

lemma slater {n e} (H : ∀ f, C1 f → Anti s f → 0 ≤ ∫ x, den n e f f x) (h : ∀ i a, C1 (φ i a)) {U} [Fintype U] (α : U → Fin N → D12) (c : U → ℝ) :
    0 ≤ ∑ u, ∑ v, c u * c v * HM n e s φ (α u) (α v) := by
  have k (t : U × Perm (Fin N)) : C1 (pr fun i => φ (t.2 i) (α t.1 (t.2 i))) := pr_c fun _ => h _ _
  have := H _ (sum_c (univ ×ˢ SG s) (fun t => c t.1 * sgn t.2) k) fun i j ne e x => by
    --> H : ∀ (f : XX N → ℝ), C1 f → Anti s f → 0 ≤ ∫ (x : XX N), den n e✝ f f x;  i j : Fin N;  ne : i ≠ j
    --> e : s i ↔ s j;  x : Fin N → Space
    --> ⊢ ∑ t ∈ univ ×ˢ SG s, c t.1 * sgn t.2 * pr (fun i => φ (t.2 i) (α t.1 (t.2 i))) (x ∘ ⇑(swap i j)) = -∑ t ∈ univ ×ˢ SG s, c t.1 * sgn t.2 * pr (fun i => φ (t.2 i) (α t.1 (t.2 i))) x
    simp only [sum_product, ← sum_neg_distrib]
    --> ⊢ ∑ x_1, ∑ x_2 ∈ SG s, c x_1 * sgn x_2 * pr (fun i => φ (x_2 i) (α x_1 (x_2 i))) (x ∘ ⇑(swap i j)) = ∑ x_1, ∑ x_2 ∈ SG s, -(c x_1 * sgn x_2 * pr (fun i => φ (x_2 i) (α x_1 (x_2 i))) x)
    refine sum_congr rfl fun u _ => sum_equiv (.mulRight (swap i j)) (SG_mul (SG_swap.2 e)) fun σ _ => ?_
    --> u : U;  x✝¹ : u ∈ univ;  σ : Perm (Fin N);  x✝ : σ ∈ SG s
    --> ⊢ c u * sgn σ * pr (fun i => φ (σ i) (α u (σ i))) (x ∘ ⇑(swap i j)) = -(c u * sgn ((Equiv.mulRight (swap i j)) σ) * pr (fun i_1 => φ (((Equiv.mulRight (swap i j)) σ) i_1) (α u (((Equiv.mulRight (swap i j)) σ) i_1))) x)
    rw [pr, ← Equiv.prod_comp (swap i j)]; /-> ⊢ c u * sgn σ * ∏ i_1, φ (σ ((swap i j) i_1)) (α u (σ ((swap i j) i_1))) ((x ∘ ⇑(swap i j)) ((swap i j) i_1)) = … -/ simp [pr, sgn, ne]
  --> this : 0 ≤ ∫ (x : XX N), den n e (fun x => ∑ t ∈ univ ×ˢ SG s, c t.1 * sgn t.2 * pr (fun i => φ (t.2 i) (α t.1 (t.2 i))) x) (fun x => ∑ t ∈ univ ×ˢ SG s, c t.1 * sgn t.2 * pr (fun i => φ (t.2 i) (α t.1 (t.2 i))) x) x
  rw [den_sum n e _ _ k] at this
  --> this : 0 ≤ ∑ t ∈ univ ×ˢ SG s, c t.1 * sgn t.2 * ∑ u ∈ univ ×ˢ SG s, c u.1 * sgn u.2 * ∫ (x : XX N), den n e (pr fun i => φ (t.2 i) (α t.1 (t.2 i))) (pr fun i => φ (u.2 i) (α u.1 (u.2 i))) x
  rw [← mul_nonneg_iff_of_pos_left (show (0:ℝ) < #(SG s) from Nat.cast_pos.2 (card_pos.2 ⟨1, by simp [SG]⟩)), ← nsmul_eq_mul, ← sum_const]
  --> ⊢ 0 ≤ ∑ _x ∈ SG s, ∑ u, ∑ v, c u * c v * HM n e s φ (α u) (α v)
  refine this.trans_eq ?_
  --> ⊢ ∑ t ∈ univ ×ˢ SG s, c t.1 * sgn t.2 * ∑ u ∈ univ ×ˢ SG s, c u.1 * sgn u.2 * ∫ (x : XX N), den n e (pr fun i => φ (t.2 i) (α t.1 (t.2 i))) (pr fun i => φ (u.2 i) (α u.1 (u.2 i))) x = …
  rw [sum_product_right]; congr! 2 with τ ht u
  --> τ : Perm (Fin N);  ht : τ ∈ SG s;  u : U;  a✝ : u ∈ univ
  --> ⊢ c (u, τ).1 * sgn (u, τ).2 * ∑ u_1 ∈ univ ×ˢ SG s, c u_1.1 * sgn u_1.2 * ∫ (x : XX N), den n e (pr fun i => φ ((u, τ).2 i) (α (u, τ).1 ((u, τ).2 i))) (pr fun i => φ (u_1.2 i) (α u_1.1 (u_1.2 i))) x = …
  rw [sum_product, mul_sum]; congr! 1 with v
  --> v : U;  a✝ : v ∈ univ
  --> ⊢ c (u, τ).1 * sgn (u, τ).2 * ∑ y ∈ SG s, c (v, y).1 * sgn (v, y).2 * ∫ (x : XX N), den n e … (pr fun i => φ ((v, y).2 i) (α (v, y).1 ((v, y).2 i))) x = c u * c v * HM n e s φ (α u) (α v)
  rw [← condon h1 h2, mul_sum, mul_sum]
  --> ⊢ ∑ i ∈ SG s, c (u, τ).1 * sgn (u, τ).2 * (c (v, i).1 * sgn (v, i).2 * ∫ (x : XX N), den n e … (pr fun i_1 => φ ((v, i).2 i_1) (α (v, i).1 ((v, i).2 i_1))) x) = ∑ i ∈ SG s, c u * c v * (sgn i * EE n e (fun i => φ i (α u i)) fun i_1 => φ (i i_1) (α v (i i_1)))
  refine (sum_equiv (.mulRight τ) (SG_mul ht) fun σ _ => ?_).symm
  --> σ : Perm (Fin N);  x✝ : σ ∈ SG s
  --> ⊢ c u * c v * (sgn σ * EE n e (fun i => φ i (α u i)) fun i => φ (σ i) (α v (σ i))) = c (u, τ).1 * sgn (u, τ).2 * (c (v, (Equiv.mulRight τ) σ).1 * sgn (v, (Equiv.mulRight τ) σ).2 * ∫ (x : XX N), den n e … (pr fun i => φ ((v, (Equiv.mulRight τ) σ).2 i) (α (v, (Equiv.mulRight τ) σ).1 ((v, (Equiv.mulRight τ) σ).2 i))) x)
  rw [den_pr _ _ (fun _ => h _ _) fun _ => h _ _, ← EE_perm _ _ _ _ τ]
  --> ⊢ c u * c v * (sgn σ * EE n e ((fun i => φ i (α u i)) ∘ ⇑τ) ((fun i => φ (σ i) (α v (σ i))) ∘ ⇑τ)) = c (u, τ).1 * sgn (u, τ).2 * (… * EE n e (fun x => φ ((u, τ).2 x) (α (u, τ).1 ((u, τ).2 x))) fun x => φ ((v, (Equiv.mulRight τ) σ).2 x) (α (v, (Equiv.mulRight τ) σ).1 ((v, (Equiv.mulRight τ) σ).2 x)))
  rcases Int.units_eq_one_or (Perm.sign τ) with e | e <;> simp [sgn, e, Function.comp_def] <;> ring
end Up
end

/-! ## Spline orbitals and their integrals -/
noncomputable section
open MeasureTheory Finset Numerics Real
namespace Up
def pp (e : ℕ) (x : ℝ) : ℝ := if e = 0 then max x 0^2 else 2 * max x 0
@[fun_prop] lemma pp_c (e) : Continuous (pp e) := by unfold pp; /-> ⊢ Continuous fun x => if e = 0 then max x 0 ^ 2 else 2 * max x 0 -/ split_ifs <;> fun_prop
lemma pp_n {x} (h : x ≤ 0) (e) : pp e x = 0 := by simp [pp, h]
lemma pp_d (x) : HasDerivAt (pp 0) (pp 1 x) x := by
  refine hasDerivAt_of_hasDerivAt_of_ne' (x := 0) (fun y h => ?_) (by fun_prop) (by fun_prop) x
  --> y : ℝ;  h : y ≠ 0  ⊢ HasDerivAt (pp 0) (pp 1 y) y
  rcases h.lt_or_gt with h | h
  --> h : y < 0
  · rw [pp_n h.le]; /-> ⊢ HasDerivAt (pp 0) 0 y -/ exact (hasDerivAt_const y 0).congr_of_eventuallyEq ((eventually_le_nhds h).mono fun _ h => pp_n h _)
  --> h : 0 < y
  · exact ((hasDerivAt_pow 2 y).congr_of_eventuallyEq ((eventually_ge_nhds h).mono fun _ h => by simp [pp, h])).congr_deriv (by simp [pp, h.le])
def Bf (e : ℕ) (x : ℝ) : ℝ := pp e x - 3 * pp e (x-1) + 3 * pp e (x-2) - pp e (x-3)
lemma Bf_z {x} (h : x ≤ 0 ∨ 3 ≤ x) (e) : Bf e x = 0 := by
  rcases h with h | h
  --> h : x ≤ 0
  · unfold Bf; (repeat rw [pp_n (by linarith)]); /-> ⊢ 0 - 3 * 0 + 3 * 0 - 0 = 0 -/ ring
  --> h : 3 ≤ x
  · unfold Bf pp; (repeat rw [max_eq_left (by linarith)]); /-> ⊢ ((((if e = 0 then x ^ 2 else 2 * x) - 3 * if e = 0 then (x - 1) ^ 2 else 2 * (x - 1)) + 3 * if e = 0 then (x - 2) ^ 2 else 2 * (x - 2)) - if e = 0 then (x - 3) ^ 2 else 2 * (x - 3)) = 0 -/ split_ifs <;> ring
lemma Bf_cell (e) (c p : ℕ) {t} (h : t ∈ Set.uIcc (0:ℝ) 1) : Bf e (c+t-p) = ∑ k ∈ range 3, bs e c p k * t^k := by
  rw [Set.uIcc_of_le zero_le_one] at h; obtain ⟨a, b⟩ := h
  --> a : 0 ≤ t;  b : t ≤ 1
  unfold bs; split_ifs
  --> h✝ : c = p  ⊢ Bf e (↑c + t - ↑p) = ∑ x ∈ range 3, tri 0 0 1 e x * t ^ x
  iterate 3
    · subst c; push_cast; unfold Bf pp; (repeat rw [max_eq_left (by linarith)]); (repeat rw [max_eq_right (by linarith)])
      simp [tri, sum_range_succ] <;> split_ifs <;> ring
  --> h✝² : ¬c = p;  h✝¹ : ¬c = p + 1;  h✝ : ¬c = p + 2  ⊢ Bf e (↑c + t - ↑p) = ∑ x ∈ range 3, 0 * t ^ x
  have : c+1 ≤ p ∨ p+3 ≤ c := by omega
  rify at this; rw [Bf_z (this.imp (fun _ => by linarith) fun _ => by linarith)]; /-> this : ↑c + 1 ≤ ↑p ∨ ↑p + 3 ≤ ↑c  ⊢ 0 = ∑ x ∈ range 3, 0 * t ^ x -/ simp
lemma Bf_le (x) : |Bf 0 x| ≤ 12 := by
  by_cases h : x ≤ 0 ∨ 3 ≤ x
  --> h : x ≤ 0 ∨ 3 ≤ x
  · simp [Bf_z h]
  --> h : ¬(x ≤ 0 ∨ 3 ≤ x)
  have k (x c : ℝ) (h : x ≤ c) (k : 0 ≤ c) : 0 ≤ pp 0 x ∧ pp 0 x ≤ c^2 := ⟨sq_nonneg _, pow_le_pow_left₀ (le_max_right _ _) (max_le h k) 2⟩
  push Not at h
  --> h : 0 < x ∧ x < 3
  have := k x 3 (by linarith) (by simp); have := k (x-1) 2 (by linarith) (by simp); have := k (x-2) 1 (by linarith) (by simp)
  --> this✝¹ : 0 ≤ pp 0 x ∧ pp 0 x ≤ 3 ^ 2;  this✝ : 0 ≤ pp 0 (x - 1) ∧ pp 0 (x - 1) ≤ 2 ^ 2
  --> this : 0 ≤ pp 0 (x - 2) ∧ pp 0 (x - 2) ≤ 1 ^ 2
  rw [Bf, pp_n (x := x-3) (by linarith), abs_le]; /-> ⊢ -12 ≤ pp 0 x - 3 * pp 0 (x - 1) + 3 * pp 0 (x - 2) - 0 ∧ pp 0 x - 3 * pp 0 (x - 1) + 3 * pp 0 (x - 2) - 0 ≤ 12 -/ constructor <;> linarith
def sp (e : ℕ) (f : ℕ → ℝ) (x : ℝ) : ℝ := ∑ p ∈ range 30, f p * Bf e (x+16-p)
@[fun_prop] lemma sp_c (e f) : Continuous (sp e f) := by unfold sp Bf; /-> ⊢ Continuous fun x => ∑ p ∈ range 30, f p * (pp e (x + 16 - ↑p) - 3 * pp e (x + 16 - ↑p - 1) + 3 * pp e (x + 16 - ↑p - 2) - pp e (x + 16 - ↑p - 3)) -/ fun_prop
lemma sp_d (f x) : HasDerivAt (sp 0 f) (sp 1 f x) x := by
  have k (x c) := (pp_d (x-c)).comp_sub_const x c
  --> k : ∀ (x c : ℝ), HasDerivAt (fun x => pp 0 (x - c)) (pp 1 (x - c)) x
  have b (x) : HasDerivAt (Bf 0) (Bf 1 x) x := (((pp_d x).sub ((k x 1).const_mul 3)).add ((k x 2).const_mul 3)).sub (k x 3)
  exact .fun_sum fun p _ => (((b _).comp_sub_const _ (p:ℝ)).comp_add_const x 16).const_mul _
lemma sp_z {e f x} (h : sp e f x ≠ 0) : |x| < 16 := by
  contrapose! h; refine sum_eq_zero fun p hp => ?_
  --> h : 16 ≤ |x|;  p : ℕ;  hp : p ∈ range 30  ⊢ f p * Bf e (x + 16 - ↑p) = 0
  have : (p:ℝ) ≤ 29 := by simp at hp; norm_cast; /-> hp : p < 30  ⊢ p ≤ 29 -/ omega
  rw [Bf_z ((le_abs'.1 h).imp (fun _ => by linarith [p.cast_nonneg (α := ℝ)]) fun _ => by linarith), mul_zero]
lemma sp_cell (e f) (c z : ℕ) {t} (h : t ∈ Set.uIcc (0:ℝ) 1) : sp e f (t+(c-16)+16*z) = ∑ p ∈ range 30, ∑ k ∈ range 3, f p * bs e (c+16*z) p k * t^k := by
  refine sum_congr rfl fun p _ => ?_
  --> p : ℕ;  x✝ : p ∈ range 30
  --> ⊢ f p * Bf e (t + (↑c - 16) + 16 * ↑z + 16 - ↑p) = ∑ k ∈ range 3, f p * bs e (c + 16 * z) p k * t ^ k
  simp only [mul_assoc, ← mul_sum, ← Bf_cell _ _ _ h]; push_cast; /-> ⊢ f p * Bf e (t + (↑c - 16) + 16 * ↑z + 16 - ↑p) = f p * Bf e (↑c + 16 * ↑z + t - ↑p) -/ ring_nf
lemma sp_cell0 (e f) (c : ℕ) {t} (h : t ∈ Set.uIcc (0:ℝ) 1) : sp e f (t+(c-16)) = ∑ p ∈ range 30, ∑ k ∈ range 3, f p * bs e c p k * t^k := by
  simpa using sp_cell e f c 0 h
lemma int_cell (e f) {g : ℝ → ℝ} (c : Continuous g) : ∫ x, g x * sp e f x = ∑ c ∈ range 32, ∫ t in 0..1, g (t+(c-16)) * sp e f (t+(c-16)) := by
  simp only [intervalIntegral.integral_comp_add_right fun x => g x * sp e f x]
  --> ⊢ ∫ (x : ℝ), g x * sp e f x = ∑ x ∈ range 32, ∫ (x : ℝ) in 0 + (↑x - 16)..1 + (↑x - 16), g x * sp e f x
  have := intervalIntegral.sum_integral_adjacent_intervals (f := fun x => g x * sp e f x) (μ := volume) (a := fun c => c-16) (n := 32) fun _ _ => Continuous.intervalIntegrable (by fun_prop) _ _
  --> this : ∑ k ∈ range 32, ∫ (x : ℝ) in ↑k - 16..↑(k + 1) - 16, g x * sp e f x = ∫ (x : ℝ) in ↑0 - 16..↑32 - 16, g x * sp e f x
  rw [intervalIntegral.integral_eq_integral_of_support_subset fun x h => by have := abs_lt.1 (sp_z (right_ne_zero_of_mul h)); norm_num; exact ⟨this.1, this.2.le⟩] at this
  --> this : ∑ k ∈ range 32, ∫ (x : ℝ) in ↑k - 16..↑(k + 1) - 16, g x * sp e f x = ∫ (x : ℝ), g x * sp e f x ∂volume
  rw [← this]; /-> ⊢ ∑ k ∈ range 32, ∫ (x : ℝ) in ↑k - 16..↑(k + 1) - 16, g x * sp e f x = … -/ congr! 2 <;> push_cast <;> ring
lemma isum (S : Finset ℕ) (f : ℕ → ℝ → ℝ) (h : ∀ i, Continuous (f i)) : ∫ t in 0..1, ∑ i ∈ S, f i t = ∑ i ∈ S, ∫ t in 0..1, f i t :=
  intervalIntegral.integral_finsetSum fun i _ => (h i).intervalIntegrable _ _
def ip (e z n : ℕ) (f g : ℕ → ℝ) : ℝ := ∑ p ∈ range 30, ∑ q ∈ range 30, f p * g q * BG e z n p q
lemma int_ip (e z n : ℕ) (f g) : ∫ x, x^n * sp e f (x+16*z) * sp e g x = ip e z n f g := by
  rw [int_cell _ _ (by fun_prop)]; simp only [ip, BG, mul_sum, sum_comm (s := range 30) (t := range 32)]
  --> ⊢ ∑ c ∈ range 32, ∫ (t : ℝ) in 0..1, (t + (↑c - 16)) ^ n * sp e f (t + (↑c - 16) + 16 * ↑z) * sp e g (t + (↑c - 16)) = ∑ y ∈ range 32, ∑ x ∈ range 30, ∑ x_1 ∈ range 30, ∑ x_2 ∈ range 3, ∑ x_3 ∈ range 3, ∑ i ∈ range (n + 1), f x * g x_1 * (bs e (y + 16 * z) x x_3 * bs e y x_1 x_2 * ((↑y - 16) ^ (n - i) * ↑(n.choose i)) / ↑(i + x_3 + x_2 + 1))
  refine sum_congr rfl fun c _ => ?_
  --> c : ℕ;  x✝ : c ∈ range 32
  --> ⊢ … = ∑ x ∈ range 30, ∑ x_1 ∈ range 30, ∑ x_2 ∈ range 3, ∑ x_3 ∈ range 3, ∑ i ∈ range (n + 1), f x * g x_1 * (bs e (c + 16 * z) x x_3 * bs e c x_1 x_2 * ((↑c - 16) ^ (n - i) * ↑(n.choose i)) / ↑(i + x_3 + x_2 + 1))
  trans ∫ t in 0..1, ∑ p ∈ range 30, ∑ q ∈ range 30, ∑ l ∈ range 3, ∑ k ∈ range 3, ∑ j ∈ range (n+1), f p * g q * (bs e (c+16*z) p k * bs e c q l * ((c-16)^(n-j) * n.choose j) * t^(j+k+l))
  --> ⊢ … = ∫ (t : ℝ) in 0..1, ∑ p ∈ range 30, ∑ q ∈ range 30, ∑ l ∈ range 3, ∑ k ∈ range 3, ∑ j ∈ range (n + 1), f p * g q * (bs e (c + 16 * z) p k * bs e c q l * ((↑c - 16) ^ (n - j) * ↑(n.choose j)) * t ^ (j + k + l))
  · refine intervalIntegral.integral_congr fun t h => ?_
    --> t : ℝ;  h : t ∈ Set.uIcc 0 1
    --> ⊢ (t + (↑c - 16)) ^ n * sp e f (t + (↑c - 16) + 16 * ↑z) * sp e g (t + (↑c - 16)) = ∑ p ∈ range 30, ∑ q ∈ range 30, ∑ l ∈ range 3, ∑ k ∈ range 3, ∑ j ∈ range (n + 1), f p * g q * (bs e (c + 16 * z) p k * bs e c q l * ((↑c - 16) ^ (n - j) * ↑(n.choose j)) * t ^ (j + k + l))
    rw [sp_cell _ _ _ _ h, sp_cell0 _ _ _ h, mul_assoc, sum_mul_sum, add_pow]
    --> ⊢ (∑ m ∈ range (n + 1), t ^ m * (↑c - 16) ^ (n - m) * ↑(n.choose m)) * ∑ i ∈ range 30, ∑ j ∈ range 30, (∑ k ∈ range 3, f i * bs e (c + 16 * z) i k * t ^ k) * ∑ k ∈ range 3, g j * bs e c j k * t ^ k = …
    simp only [mul_sum (range 30), mul_sum (range 3), sum_mul]; congr! 5; /-> a✝⁴ : x✝⁴ ∈ range 30;  a✝³ : x✝³ ∈ range 30;  a✝² : x✝² ∈ range 3;  a✝¹ : x✝¹ ∈ range 3;  a✝ : x✝ ∈ range (n + 1)  ⊢ t ^ x✝ * (↑c - 16) ^ (n - x✝) * ↑(n.choose x✝) * (f x✝⁴ * bs e (c + 16 * z) x✝⁴ x✝¹ * t ^ x✝¹ * (g x✝³ * bs e c x✝³ x✝² * t ^ x✝²)) = f x✝⁴ * g x✝³ * (bs e (c + 16 * z) x✝⁴ x✝¹ * bs e c x✝³ x✝² * ((↑c - 16) ^ (n - x✝) * ↑(n.choose x✝)) * t ^ (x✝ + x✝¹ + x✝²)) -/ ring
  --> ⊢ ∫ (t : ℝ) in 0..1, ∑ p ∈ range 30, ∑ q ∈ range 30, ∑ l ∈ range 3, ∑ k ∈ range 3, ∑ j ∈ range (n + 1), f p * g q * (bs e (c + 16 * z) p k * bs e c q l * ((↑c - 16) ^ (n - j) * ↑(n.choose j)) * t ^ (j + k + l)) = …
  · simp (disch := intro; fun_prop) only [isum, intervalIntegral.integral_const_mul]; /-> ⊢ ∑ x ∈ range 30, ∑ x_1 ∈ range 30, ∑ x_2 ∈ range 3, ∑ x_3 ∈ range 3, ∑ x_4 ∈ range (n + 1), f x * g x_1 * (… * ((↑c - 16) ^ (n - x_4) * ↑(n.choose x_4)) * ∫ (x : ℝ) in 0..1, x ^ (x_4 + x_3 + x_2)) = ∑ x ∈ range 30, ∑ x_1 ∈ range 30, ∑ x_2 ∈ range 3, ∑ x_3 ∈ range 3, ∑ i ∈ range (n + 1), f x * g x_1 * (bs e (c + 16 * z) x x_3 * bs e c x_1 x_2 * … / ↑(i + x_3 + x_2 + 1)) -/ simp [div_eq_mul_inv]

lemma ip_s (f g) : ip 0 0 0 f g = ip 0 0 0 g f := by simp [← int_ip, mul_comm]
def ipL (z : ℕ) : (ℕ → ℝ) →ₗ[ℝ] (ℕ → ℝ) →ₗ[ℝ] ℝ := by
  refine .mk₂ ℝ (ip 0 z 0) ?_ ?_ ?_ ?_ <;> simp [ip, add_mul, mul_add, sum_add_distrib, mul_sum, mul_assoc, mul_left_comm]
lemma og_eq (w a) : og w a = oraw w a - ∑ b ∈ range a, (ipL 0 (oraw w a) (og w b) / ipL 0 (og w b) (og w b)) • og w b := by
  ext r; rw [og]; simp; /-> r : ℕ  ⊢ ∑ b ∈ range a, ((∑ p ∈ range 30, ∑ q ∈ range 30, oraw w a p * og w b q * BG 0 0 0 p q) / ∑ p ∈ range 30, ∑ q ∈ range 30, og w b p * og w b q * BG 0 0 0 p q) * og w b r = ∑ x ∈ range a, ((ipL 0) (oraw w a)) (og w x) / ((ipL 0) (og w x)) (og w x) * og w x r -/ rfl
lemma oc_eq (z w a b) : ip 0 z 0 (oc w a) (oc w b) = 1/√(onrm w b) * (1/√(onrm w a) * ipL z (og w a) (og w b)) := by
  change ipL z ((1/√(onrm w a)) • og w a) ((1/√(onrm w b)) • og w b) = _; /-> ⊢ ((ipL z) ((1 / √(onrm w a)) • og w a)) ((1 / √(onrm w b)) • og w b) = … -/ simp
lemma oc_on (H : UF) {w a b} (hw : w < 2) (ha : a < 4) (hb : b < 4) : ip 0 0 0 (oc w a) (oc w b) = if a = b then 1 else 0 := by
  have k (n) (h : n ≤ 4) : ∀ a < n, ∀ b < n, a ≠ b → ipL 0 (og w a) (og w b) = 0 := by
    induction n with
    --> h : 0 ≤ 4  ⊢ ∀ a < 0, ∀ b < 0, a ≠ b → ((ipL 0) (og w a)) (og w b) = 0
    | zero => simp
    | succ n ih =>
    --> ih : n ≤ 4 → ∀ a < n, ∀ b < n, a ≠ b → ((ipL 0) (og w a)) (og w b) = 0;  h : n + 1 ≤ 4
    --> ⊢ ∀ a < n + 1, ∀ b < n + 1, a ≠ b → ((ipL 0) (og w a)) (og w b) = 0
    have ih := ih (by omega)
    --> ih : ∀ a < n, ∀ b < n, a ≠ b → ((ipL 0) (og w a)) (og w b) = 0
    have k (b) (hb : b < n) : ipL 0 (og w n) (og w b) = 0 := by
      have : ipL 0 (og w b) (og w b) ≠ 0 := (H.h1 w hw b (by omega)).1.ne'
      rw [og_eq w n]; simp
      --> ⊢ ((ipL 0) (oraw w n)) (og w b) - ∑ x ∈ range n, ((ipL 0) (oraw w n)) (og w x) / ((ipL 0) (og w x)) (og w x) * ((ipL 0) (og w x)) (og w b) = 0
      rw [sum_eq_single_of_mem b (by simpa) fun c hc e => by rw [ih c (by simpa using hc) b hb e, mul_zero]]; /-> ⊢ ((ipL 0) (oraw w n)) (og w b) - ((ipL 0) (oraw w n)) (og w b) / ((ipL 0) (og w b)) (og w b) * ((ipL 0) (og w b)) (og w b) = 0 -/ simp [this]
    intro a ha b hb e
    --> ha✝ : a✝ < 4;  hb✝ : b✝ < 4;  ha : a < n + 1;  hb : b < n + 1;  e : a ≠ b
    obtain ⟨x, y⟩ | ⟨rfl, y⟩ | ⟨rfl, y⟩ : a < n ∧ b < n ∨ a = n ∧ b < n ∨ b = n ∧ a < n := by omega
    exacts [ih a x b y e, k _ y, (ip_s _ _).trans (k _ y)]
  rw [oc_eq]; split_ifs with e
  --> e : a = b  ⊢ 1 / √(onrm w b) * (1 / √(onrm w a) * ((ipL 0) (og w a)) (og w b)) = 1
  · have := (H.h1 w hw b (by omega)).1
    --> this : 0 < onrm w b
    rw [e, show ipL 0 (og w b) (og w b) = onrm w b from rfl]; field_simp; /-> ⊢ onrm w b = √(onrm w b) ^ 2 -/ rw [sq_sqrt this.le]
  --> e : ¬a = b  ⊢ 1 / √(onrm w b) * (1 / √(onrm w a) * ((ipL 0) (og w a)) (og w b)) = 0
  · simp [k 4 le_rfl a ha b hb e]
lemma oc_sh (H : UF) {a b} (ha : a < 4) (hb : b < 4) : ip 0 1 0 (oc 0 a) (oc 0 b) = 0 := by
  have k (L : (ℕ → ℝ) →ₗ[ℝ] ℝ) (h : ∀ a < 4, L (oraw 0 a) = 0) (a) (ha : a < 4) : L (og 0 a) = 0 := by
    induction a using Nat.strong_induction_on with | _ a ih =>
    --> ih : ∀ m < a, m < 4 → L (og 0 m) = 0
    rw [og_eq, map_sub, h a ha, map_sum, sum_eq_zero fun b hb => by rw [mem_range] at hb; simp [ih b hb (by omega)], sub_self]
  suffices ipL 1 (og 0 a) (og 0 b) = 0 by rw [oc_eq, this]; /-> this : ((ipL 1) (og 0 a)) (og 0 b) = 0  ⊢ 1 / √(onrm 0 b) * (1 / √(onrm 0 a) * 0) = 0 -/ simp
  refine k _ (fun b hb => k ((ipL 1).flip _) (fun a ha => ?_) a ha) b hb
  --> ha✝ : a✝ < 4;  hb✝ : b✝ < 4  ⊢ ((ipL 1).flip (oraw 0 b)) (oraw 0 a) = 0
  refine mul_left_cancel₀ (a := 1800) (by simp) (Eq.trans ?_ ((H.h0 a ha b hb).trans (mul_zero _).symm))
  --> ⊢ 1800 * … = ∑ p ∈ range 30, ∑ q ∈ range 30, oraw 0 a p * oraw 0 b q * (30 * ∑ c ∈ range 32, ∑ l ∈ range 3, ∑ k ∈ range 3, bs 0 (c + 16 * 1) p k * bs 0 c q l * ↑(60 / (k + l + 1)))
  change _ * ip 0 1 0 _ _ = _
  --> ⊢ 1800 * ip 0 1 0 (oraw 0 a) (oraw 0 b) = …
  simp only [ip, BG, zero_add, sum_range_one, mul_sum]
  --> ⊢ ∑ x ∈ range 30, ∑ x_1 ∈ range 30, ∑ x_2 ∈ range 32, ∑ x_3 ∈ range 3, ∑ i ∈ range 3, 1800 * (oraw 0 a x * oraw 0 b x_1 * (bs 0 (x_2 + 16 * 1) x i * bs 0 x_2 x_1 x_3 * ((↑x_2 - 16) ^ (0 - 0) * ↑(Nat.choose 0 0)) / ↑(i + x_3 + 1))) = ∑ x ∈ range 30, ∑ x_1 ∈ range 30, ∑ x_2 ∈ range 32, ∑ x_3 ∈ range 3, ∑ i ∈ range 3, oraw 0 a x * oraw 0 b x_1 * (30 * (bs 0 (x_2 + 16 * 1) x i * bs 0 x_2 x_1 x_3 * ↑(60 / (i + x_3 + 1))))
  refine sum_congr rfl fun p _ => sum_congr rfl fun q _ => sum_congr rfl fun c _ => sum_congr rfl fun l hl => sum_congr rfl fun k hk => ?_
  --> p : ℕ;  x✝² : p ∈ range 30;  q : ℕ;  x✝¹ : q ∈ range 30;  c : ℕ;  x✝ : c ∈ range 32;  l : ℕ
  --> hl : l ∈ range 3;  k : ℕ;  hk : k ∈ range 3
  --> ⊢ 1800 * (oraw 0 a p * oraw 0 b q * (bs 0 (c + 16 * 1) p k * bs 0 c q l * ((↑c - 16) ^ (0 - 0) * ↑(Nat.choose 0 0)) / ↑(k + l + 1))) = oraw 0 a p * oraw 0 b q * (30 * (bs 0 (c + 16 * 1) p k * bs 0 c q l * ↑(60 / (k + l + 1))))
  rw [mem_range] at hl hk
  --> hl : l < 3;  hk : k < 3
  interval_cases l <;> interval_cases k <;> push_cast [Nat.choose_self] <;> ring

lemma ibp1 {F : ℕ → ℝ → ℝ} (d : ∀ n x, HasDerivAt (F (n+1)) (F n x) x) (c : ∀ n, Continuous (F n)) {σ : ℝ} (h : σ = 1 ∨ σ = -1) {k} (hk : k < 5) (n x) :
    ∫ t in 0..1, t^k * F n (x+σ*t) = ∑ e ∈ range 2, ∑ i ∈ range (k+1), (-σ)^(i+1) * ib k e i * F (n+i+1) (x+σ*e) := by
  have r (k : ℕ) (n) : ∫ t in 0..1, t^k * F n (x+σ*t) = σ * (F (n+1) (x+σ) - 0^k * F (n+1) x - k * ∫ t in 0..1, t^(k-1) * F (n+1) (x+σ*t)) := by
    have := intervalIntegral.integral_mul_deriv_eq_deriv_mul (a := 0) (b := 1) (fun t _ => hasDerivAt_pow k t)
      (fun t _ => (d n _).comp t (((hasDerivAt_id' t).const_mul σ).const_add x)) (Continuous.intervalIntegrable (by fun_prop) _ _) (Continuous.intervalIntegrable (by fun_prop) _ _)
    --> this : ∫ (x_1 : ℝ) in 0..1, x_1 ^ k * (F n (x + σ * x_1) * (σ * 1)) = 1 ^ k * (F (n + 1) ∘ fun x_1 => x + σ * x_1) 1 - 0 ^ k * (F (n + 1) ∘ fun x_1 => x + σ * x_1) 0 - ∫ (x_1 : ℝ) in 0..1, ↑k * x_1 ^ (k - 1) * (F (n + 1) ∘ fun x_2 => x + σ * x_2) x_1
    simp only [mul_one, ← mul_assoc _ _ σ, mul_assoc (k:ℝ), intervalIntegral.integral_const_mul, intervalIntegral.integral_mul_const, Function.comp, one_pow, one_mul, mul_zero, add_zero] at this
    --> this : (∫ (x_1 : ℝ) in 0..1, x_1 ^ k * F n (x + σ * x_1)) * σ = F (n + 1) (x + σ) - 0 ^ k * F (n + 1) x - ↑k * ∫ (x_1 : ℝ) in 0..1, x_1 ^ (k - 1) * F (n + 1) (x + σ * x_1)
    rw [← this]; /-> ⊢ ∫ (t : ℝ) in 0..1, t ^ k * F n (x + σ * t) = σ * ((∫ (x_1 : ℝ) in 0..1, x_1 ^ k * F n (x + σ * x_1)) * σ) -/ rcases h with rfl | rfl <;> simp
  have r0 := r 0; simp only [Nat.cast_zero, zero_mul] at r0
  --> r0 : ∀ (n : ℕ), ∫ (t : ℝ) in 0..1, t ^ 0 * F n (x + σ * t) = σ * (F (n + 1) (x + σ) - 0 ^ 0 * F (n + 1) x - 0)
  interval_cases k <;> simp only [r0, r 1, r 2, r 3, r 4, Nat.reduceSub] <;> simp [sum_range_succ, ib, ibc, Nat.choose, Nat.factorial, add_assoc] <;> ring

lemma MM_eq (τ x) {k l} (hk : k < 5) (hl : l < 5) : ∫ s in 0..1, s^k * ∫ t in 0..1, t^l * exp (-(τ*(x+s-t))^2) = MM τ x k l := by
  rw [MM]; split_ifs with z
  --> z : τ = 0  ⊢ … = 1 / ↑(k + 1) * (1 / ↑(l + 1))
  · simp [z]
  --> z : ¬τ = 0
  --> ⊢ ∫ (s : ℝ) in 0..1, s ^ k * ∫ (t : ℝ) in 0..1, t ^ l * rexp (-(τ * (x + s - t)) ^ 2) = MM1 τ x k l
  let F (n x) := Gr n (1/(2*τ^2)) x (exp (-(τ*x)^2)) (√π/(2*τ) * erf (τ*x))
  have f0 : F 0 = fun x => exp (-(τ*x)^2) := by ext; simp only [F]; rw [Gr]; /-> ⊢ (if 0 = 0 then rexp (-(τ * x✝) ^ 2) else if 0 = 1 then √π / (2 * τ) * erf (τ * x✝) else (x✝ * Gr (0 - 1) (1 / (2 * τ ^ 2)) x✝ (rexp (-(τ * x✝) ^ 2)) (√π / (2 * τ) * erf (τ * x✝)) + 1 / (2 * τ ^ 2) * Gr (0 - 2) (1 / (2 * τ ^ 2)) x✝ (rexp (-(τ * x✝) ^ 2)) (√π / (2 * τ) * erf (τ * x✝))) / ↑(0 - 1)) = rexp (-(τ * x✝) ^ 2) -/ simp
  have f1 : F 1 = fun x => √π/(2*τ) * erf (τ*x) := by ext; simp only [F]; rw [Gr]; /-> ⊢ (if 1 = 0 then rexp (-(τ * x✝) ^ 2) else if 1 = 1 then √π / (2 * τ) * erf (τ * x✝) else (x✝ * Gr (1 - 1) (1 / (2 * τ ^ 2)) x✝ (rexp (-(τ * x✝) ^ 2)) (√π / (2 * τ) * erf (τ * x✝)) + 1 / (2 * τ ^ 2) * Gr (1 - 2) (1 / (2 * τ ^ 2)) x✝ (rexp (-(τ * x✝) ^ 2)) (√π / (2 * τ) * erf (τ * x✝))) / ↑(1 - 1)) = √π / (2 * τ) * erf (τ * x✝) -/ simp
  have f2 (n) : F (n+1+1) = fun x => (x * F (n+1) x + 1/(2*τ^2) * F n x) / (n+1) := by ext; simp only [F]; rw [Gr]; simp
  have d (n x) : HasDerivAt (F (n+1)) (F n x) x := by
    have i := hasDerivAt_id' x
    --> i : HasDerivAt (fun x => x) 1 x
    have d0 : HasDerivAt (F 1) (F 0 x) x := by
      rw [f0, f1]; /-> ⊢ HasDerivAt (fun x => √π / (2 * τ) * erf (τ * x)) ((fun x => rexp (-(τ * x) ^ 2)) x) x -/ exact (((Lo.erf_d _).comp x (i.const_mul τ)).const_mul _).congr_deriv (by field_simp)
    induction n using Nat.twoStepInduction with
    --> ⊢ HasDerivAt (F (0 + 1)) (F 0 x) x
    | zero => exact d0
    --> ⊢ HasDerivAt (F (1 + 1)) (F 1 x) x
    | one => rw [f2 0, f0]; /-> ⊢ HasDerivAt (fun x => (x * F (0 + 1) x + 1 / (2 * τ ^ 2) * (fun x => rexp (-(τ * x) ^ 2)) x) / (↑0 + 1)) (F 1 x) x -/ exact (((i.mul d0).add (((i.const_mul τ).fun_pow 2).fun_neg.exp.const_mul _)).div_const _).congr_deriv (by simp [f0]; field_simp; /-> ⊢ F 1 x + x * rexp (-(x ^ 2 * τ ^ 2)) + -(x * rexp (-(x ^ 2 * τ ^ 2))) = F 1 x -/ ring)
    --> a : HasDerivAt (F (n + 1)) (F n x) x;  b : HasDerivAt (F (n + 1 + 1)) (F (n + 1) x) x
    --> ⊢ HasDerivAt (F (n + 2 + 1)) (F (n + 2) x) x
    | more n a b => rw [f2 (n+1)]; /-> ⊢ HasDerivAt (fun x => (x * F (n + 1 + 1) x + 1 / (2 * τ ^ 2) * F (n + 1) x) / (↑(n + 1) + 1)) (F (n + 2) x) x -/ exact (((i.mul b).add (a.const_mul _)).div_const _).congr_deriv (by rw [f2 n]; push_cast; field_simp; /-> ⊢ x * F (n + 1) x * 2 * τ ^ 2 + F n x + x * F (n + 1) x * 2 * τ ^ 2 * (↑n + 1) + F n x * (↑n + 1) = (x * F (n + 1) x * 2 * τ ^ 2 + F n x) * (↑n + 1 + 1) -/ ring)
  have c : ∀ n, Continuous (F n)
    | 0 => by rw [f0]; /-> ⊢ Continuous fun x => rexp (-(τ * x) ^ 2) -/ fun_prop
    | n+1 => continuous_iff_continuousAt.2 fun x => (d n x).continuousAt
  have a := ibp1 d c (.inr rfl) hl 0
  --> a : ∀ (x : ℝ), ∫ (t : ℝ) in 0..1, t ^ l * F 0 (x + -1 * t) = ∑ e ∈ range 2, ∑ i ∈ range (l + 1), (- -1) ^ (i + 1) * ib l e i * F (0 + i + 1) (x + -1 * ↑e)
  have b := ibp1 d c (.inl rfl) hk
  --> b : ∀ (n : ℕ) (x : ℝ), ∫ (t : ℝ) in 0..1, t ^ k * F n (x + 1 * t) = ∑ e ∈ range 2, ∑ i ∈ range (k + 1), (-1) ^ (i + 1) * ib k e i * F (n + i + 1) (x + 1 * ↑e)
  simp only [f0, neg_one_mul, ← sub_eq_add_neg, neg_neg, one_pow, one_mul, zero_add, pow_succ (-1:ℝ), mul_neg_one] at a b
  --> a : ∀ (x : ℝ), ∫ (t : ℝ) in 0..1, t ^ l * rexp (-(τ * (x - t)) ^ 2) = ∑ x_1 ∈ range 2, ∑ x_2 ∈ range (l + 1), ib l x_1 x_2 * F (x_2 + 1) (x - ↑x_1)
  --> b : ∀ (n : ℕ) (x : ℝ), ∫ (t : ℝ) in 0..1, t ^ k * F n (x + t) = ∑ x_1 ∈ range 2, ∑ x_2 ∈ range (k + 1), -(-1) ^ x_2 * ib k x_1 x_2 * F (n + x_2 + 1) (x + ↑x_1)
  simp only [a, mul_sum, mul_left_comm _ (ib _ _ _)]
  --> ⊢ ∫ (s : ℝ) in 0..1, ∑ x_1 ∈ range 2, ∑ x_2 ∈ range (l + 1), ib l x_1 x_2 * (s ^ k * F (x_2 + 1) (x + s - ↑x_1)) = MM1 τ x k l
  simp (disch := intro; fun_prop) only [isum, intervalIntegral.integral_const_mul, add_sub_right_comm x, b, mul_sum, MM1]; rfl

def de (w z a b : ℕ) (x : ℝ) : ℝ := sp 0 (oc w a) (x+16*z) * sp 0 (oc w b) x
lemma de_int (w z a b) {g : ℝ → ℝ} (h : Continuous g) : ∫ x, g x * de w z a b x = ∑ c ∈ range 32, ∑ k ∈ range 5, dn w z a b c k * ∫ t in 0..1, t^k * g (t+(c-16)) := by
  simp only [de, ← mul_assoc, ← intervalIntegral.integral_const_mul]; rw [int_cell _ _ (by fun_prop)]
  --> ⊢ ∑ c ∈ range 32, ∫ (t : ℝ) in 0..1, g (t + (↑c - 16)) * sp 0 (oc w a) (t + (↑c - 16) + 16 * ↑z) * sp 0 (oc w b) (t + (↑c - 16)) = ∑ x ∈ range 32, ∑ x_1 ∈ range 5, ∫ (x_2 : ℝ) in 0..1, dn w z a b x x_1 * x_2 ^ x_1 * g (x_2 + (↑x - 16))
  refine sum_congr rfl fun c _ => ?_
  --> c : ℕ;  x✝ : c ∈ range 32
  --> ⊢ … = ∑ x ∈ range 5, ∫ (x_1 : ℝ) in 0..1, dn w z a b c x * x_1 ^ x * g (x_1 + (↑c - 16))
  rw [← isum _ _ (by fun_prop)]; refine intervalIntegral.integral_congr fun t h => ?_
  --> t : ℝ;  h : t ∈ Set.uIcc 0 1  ⊢ … = ∑ i ∈ range 5, dn w z a b c i * t ^ i * g (t + (↑c - 16))
  simp only [sp_cell _ _ _ _ h, sp_cell0 _ _ _ h, sum_comm (s := range 30), ← sum_mul (range 30), ← pc.eq_1]
  --> ⊢ (g (t + (↑c - 16)) * ∑ x ∈ range 3, pc w a (c + 16 * z) x * t ^ x) * ∑ x ∈ range 3, pc w b c x * t ^ x = …
  simp [sum_range_succ, dn]; ring
def XI (w z a b c d : ℕ) (τ m : ℝ) : ℝ := ∑ j ∈ range 63, ∑ k ∈ range 5, ∑ l ∈ range 5, ac w z a b c d j k l * MM τ (m+j-31) k l
lemma XI_eq (w z a b c d τ m) : ∫ x, (∫ y, exp (-(τ*(m+x-y))^2) * de w z c d y) * de w z a b x = XI w z a b c d τ m := by
  have h (x) := de_int w z c d (g := fun y => exp (-(τ*(m+x-y))^2)) (by fun_prop)
  --> h : ∀ (x : ℝ), ∫ (x_1 : ℝ), rexp (-(τ * (m + x - x_1)) ^ 2) * de w z c d x_1 = ∑ c_1 ∈ range 32, ∑ k ∈ range 5, dn w z c d c_1 k * ∫ (t : ℝ) in 0..1, t ^ k * rexp (-(τ * (m + x - (t + (↑c_1 - 16)))) ^ 2)
  simp only [h]; rw [de_int _ _ _ _ (by fun_prop)]
  --> ⊢ ∑ c_1 ∈ range 32, ∑ k ∈ range 5, dn w z a b c_1 k * ∫ (t : ℝ) in 0..1, t ^ k * ∑ c_2 ∈ range 32, ∑ k ∈ range 5, dn w z c d c_2 k * ∫ (t_1 : ℝ) in 0..1, t_1 ^ k * rexp (-(τ * (m + (t + (↑c_1 - 16)) - (t_1 + (↑c_2 - 16)))) ^ 2) = XI w z a b c d τ m
  simp only [XI, ac, sum_mul, mul_sum, mul_left_comm _ (dn _ _ c d _ _)]
  --> ⊢ ∑ x ∈ range 32, ∑ x_1 ∈ range 5, dn w z a b x x_1 * ∫ (t : ℝ) in 0..1, ∑ x_2 ∈ range 32, ∑ x_3 ∈ range 5, dn w z c d x_2 x_3 * (t ^ x_1 * ∫ (t_1 : ℝ) in 0..1, t_1 ^ x_3 * rexp (-(τ * (m + (t + (↑x - 16)) - (t_1 + (↑x_2 - 16)))) ^ 2)) = ∑ x ∈ range 63, ∑ x_1 ∈ range 5, ∑ l ∈ range 5, ∑ i ∈ range 32, (if i ≤ x ∧ x ≤ i + 31 then dn w z a b i x_1 * dn w z c d (i + 31 - x) l else 0) * MM τ (m + ↑x - 31) x_1 l
  have C (p q k l : ℕ) : Continuous fun s : ℝ => dn w z c d q l * (s^k * ∫ t in 0..1, t^l * exp (-(τ*(m+(s+(p-16))-(t+(q-16))))^2)) := by fun_prop
  simp only [fun p k => isum (range 32) _ fun q => continuous_finsetSum (range 5) fun l _ => C p q k l, fun p q k => isum (range 5) _ (C p q k), intervalIntegral.integral_const_mul, mul_sum, sum_comm (s := range 5) (t := range 32), sum_comm (s := range 63) (t := range 32)]
  --> ⊢ ∑ x ∈ range 32, ∑ y ∈ range 32, ∑ x_1 ∈ range 5, ∑ i ∈ range 5, dn w z a b x x_1 * (dn w z c d y i * ∫ (x_2 : ℝ) in 0..1, x_2 ^ x_1 * ∫ (t : ℝ) in 0..1, t ^ i * rexp (-(τ * (m + (x_2 + (↑x - 16)) - (t + (↑y - 16)))) ^ 2)) = ∑ y ∈ range 32, ∑ x ∈ range 63, ∑ x_1 ∈ range 5, ∑ x_2 ∈ range 5, (if y ≤ x ∧ x ≤ y + 31 then dn w z a b y x_1 * dn w z c d (y + 31 - x) x_2 else 0) * MM τ (m + ↑x - 31) x_1 x_2
  refine sum_congr rfl fun p hp => ?_
  --> p : ℕ;  hp : p ∈ range 32
  --> ⊢ ∑ y ∈ range 32, ∑ x ∈ range 5, ∑ i ∈ range 5, dn w z a b p x * (dn w z c d y i * ∫ (x_1 : ℝ) in 0..1, x_1 ^ x * ∫ (t : ℝ) in 0..1, t ^ i * rexp (-(τ * (m + (x_1 + (↑p - 16)) - (t + (↑y - 16)))) ^ 2)) = ∑ x ∈ range 63, ∑ x_1 ∈ range 5, ∑ x_2 ∈ range 5, (if p ≤ x ∧ x ≤ p + 31 then dn w z a b p x_1 * dn w z c d (p + 31 - x) x_2 else 0) * MM τ (m + ↑x - 31) x_1 x_2
  rw [mem_range] at hp
  --> hp : p < 32
  refine sum_of_injOn (p+31-·) (fun _ _ _ _ _ => by grind) (fun _ _ => by grind) (fun j _ h => ?_) fun q hq => ?_
  --> j : ℕ;  x✝ : j ∈ range 63;  h : j ∉ (fun x => p + 31 - x) '' ↑(range 32)
  --> ⊢ ∑ x ∈ range 5, ∑ x_1 ∈ range 5, (if p ≤ j ∧ j ≤ p + 31 then dn w z a b p x * dn w z c d (p + 31 - j) x_1 else 0) * MM τ (m + ↑j - 31) x x_1 = 0
  · have : ¬(p ≤ j ∧ j ≤ p+31) := fun _ => h ⟨p+31-j, mem_range.2 (by omega), Nat.sub_sub_self (by omega)⟩
    simp only [if_neg this]; /-> ⊢ ∑ x ∈ range 5, ∑ x_1 ∈ range 5, 0 * MM τ (m + ↑j - 31) x x_1 = 0 -/ simp
  --> q : ℕ;  hq : q ∈ range 32
  --> ⊢ ∑ x ∈ range 5, ∑ i ∈ range 5, dn w z a b p x * (dn w z c d q i * ∫ (x_1 : ℝ) in 0..1, x_1 ^ x * ∫ (t : ℝ) in 0..1, t ^ i * rexp (-(τ * (m + (x_1 + (↑p - 16)) - (t + (↑q - 16)))) ^ 2)) = ∑ x ∈ range 5, ∑ x_1 ∈ range 5, (if p ≤ p + 31 - q ∧ p + 31 - q ≤ p + 31 then dn w z a b p x * dn w z c d (p + 31 - (p + 31 - q)) x_1 else 0) * MM τ (m + ↑(p + 31 - q) - 31) x x_1
  congr! 2 with k hk l hl
  --> k : ℕ;  hk : k ∈ range 5;  l : ℕ;  hl : l ∈ range 5
  --> ⊢ dn w z a b p k * (dn w z c d q l * ∫ (x : ℝ) in 0..1, x ^ k * ∫ (t : ℝ) in 0..1, t ^ l * rexp (-(τ * (m + (x + (↑p - 16)) - (t + (↑q - 16)))) ^ 2)) = (if … then dn w z a b p k * dn w z c d (p + 31 - (p + 31 - q)) l else 0) * MM τ (m + ↑(p + 31 - q) - 31) k l
  rw [mem_range] at *
  --> hq : q < 32;  hk : k < 5;  hl : l < 5
  rw [if_pos (by omega), ← MM_eq _ _ hk hl, Nat.sub_sub_self (by omega), Nat.cast_sub (by omega), mul_assoc]
  --> ⊢ … = dn w z a b p k * (dn w z c d q l * ∫ (s : ℝ) in 0..1, s ^ k * ∫ (t : ℝ) in 0..1, t ^ l * rexp (-(τ * (m + (↑(p + 31) - ↑q) - 31 + s - t)) ^ 2))
  congr! 12; push_cast; /-> ⊢ m + (x✝¹ + (↑p - 16)) - (x✝ + (↑q - 16)) = m + (↑p + 31 - ↑q) - 31 + x✝¹ - x✝ -/ ring

lemma hh_pos (w) : 4 < hh w := by unfold hh; split_ifs; norm_num; /-> h✝ : ¬w = 0  ⊢ 4 < 38.09 * √3 / 16 -/ linarith [lt_sqrt_of_sq_lt (by norm_num : (1.7:ℝ)^2 < 3)]
def of1 (e w a : ℕ) (x : ℝ) : ℝ := sp e (oc w (ox w a)) (x / hh w) / √(hh w)
def Phi (a : D12) (x : Space) : ℝ := of1 0 0 a (x 0) * of1 0 1 a (x 1)
lemma of1_m (e w a b x y) : of1 e w a x * of1 e w b y = sp e (oc w (ox w a)) (x / hh w) * sp e (oc w (ox w b)) (y / hh w) / hh w := by
  rw [of1, of1, div_mul_div_comm, mul_self_sqrt (by linarith [hh_pos w])]
lemma int_sc (w) (m) (f : ℝ → ℝ) : ∫ x, f x = ∫ x, hh w * f (hh w * (m+x)) := by
  have : 0 < hh w := by linarith [hh_pos w]
  rw [integral_const_mul, integral_add_left_eq_self (fun x => f (hh w * x)), Measure.integral_comp_mul_left]; /-> ⊢ ∫ (x : ℝ), f x = hh w * |(hh w)⁻¹| • ∫ (y : ℝ), f y -/ simp [abs_of_pos this, this.ne']
lemma int_sp (f g : ℝ → ℝ) : ∫ x : Space, f (x 0) * g (x 1) = (∫ x, f x) * ∫ x, g x := by
  rw [← (EuclideanSpace.volume_preserving_symm_measurableEquiv_toLp (Fin 2)).symm.integral_comp']
  --> ⊢ ∫ (x : Fin 2 → ℝ), f (((MeasurableEquiv.toLp 2 (Fin 2 → ℝ)).symm.symm x).ofLp 0) * g (((MeasurableEquiv.toLp 2 (Fin 2 → ℝ)).symm.symm x).ofLp 1) ∂volume = (∫ (x : ℝ), f x) * ∫ (x : ℝ), g x
  simpa using integral_fintype_prod_volume_eq_prod ![f, g]
lemma of1_int (e z n w a b : ℕ) : ∫ x, x^n * (of1 e w a (x + hh w * (16*z)) * of1 e w b x) = hh w^n * ip e z n (oc w (ox w a)) (oc w (ox w b)) := by
  have := hh_pos w
  --> this : 4 < hh w
  rw [int_sc w 0, ← int_ip, ← integral_const_mul]; congr! 2; rw [of1_m, zero_add, mul_pow]; /-> x✝ : ℝ  ⊢ hh w * (hh w ^ n * x✝ ^ n * (sp e (oc w (ox w a)) ((hh w * x✝ + hh w * (16 * ↑z)) / hh w) * sp e (oc w (ox w b)) (hh w * x✝ / hh w) / hh w)) = hh w ^ n * (x✝ ^ n * sp e (oc w (ox w a)) (x✝ + 16 * ↑z) * sp e (oc w (ox w b)) x✝) -/ field_simp
lemma of1_int0 (e n w a b : ℕ) : ∫ x, x^n * (of1 e w a x * of1 e w b x) = hh w^n * mo w e n (ox w a) (ox w b) := by
  simpa [mo, ip] using of1_int e 0 n w a b
lemma of1_2 (w z a b c d : ℕ) (t m) : ∫ x, ∫ y, exp (-(t*(x-y))^2) * (of1 0 w a (x - hh w * m + hh w * (16*z)) * of1 0 w b (x - hh w * m) * (of1 0 w c (y + hh w * (16*z)) * of1 0 w d y))
    = XI w z (ox w a) (ox w b) (ox w c) (ox w d) (t * hh w) m := by
  have := hh_pos w
  --> this : 4 < hh w
  rw [int_sc w m, ← XI_eq]; congr 1; ext x
  --> x : ℝ
  --> ⊢ hh w * ∫ (y : ℝ), rexp (-(t * (hh w * (m + x) - y)) ^ 2) * (of1 0 w a (hh w * (m + x) - hh w * m + hh w * (16 * ↑z)) * of1 0 w b (hh w * (m + x) - hh w * m) * …) = (∫ (y : ℝ), rexp (-(t * hh w * (m + x - y)) ^ 2) * de w z (ox w c) (ox w d) y) * de w z (ox w a) (ox w b) x
  rw [int_sc w 0, ← integral_const_mul, ← integral_mul_const]; congr 1; ext y
  --> y : ℝ
  --> ⊢ hh w * (hh w * (rexp (-(t * (hh w * (m + x) - hh w * (0 + y))) ^ 2) * (… * (of1 0 w c (hh w * (0 + y) + hh w * (16 * ↑z)) * of1 0 w d (hh w * (0 + y)))))) = … * de w z (ox w a) (ox w b) x
  simp only [of1_m, de, ← mul_sub, add_sub_cancel_left, zero_add]; /-> ⊢ hh w * (hh w * (rexp (-(t * (hh w * (m + x - y))) ^ 2) * (sp 0 (oc w (ox w a)) ((hh w * x + hh w * (16 * ↑z)) / hh w) * sp 0 (oc w (ox w b)) (hh w * x / hh w) / hh w * (sp 0 (oc w (ox w c)) ((hh w * y + hh w * (16 * ↑z)) / hh w) * sp 0 (oc w (ox w d)) (hh w * y / hh w) / hh w)))) = … * (sp 0 (oc w (ox w c)) (y + 16 * ↑z) * sp 0 (oc w (ox w d)) y) * (sp 0 (oc w (ox w a)) (x + 16 * ↑z) * sp 0 (oc w (ox w b)) x) -/ field_simp
lemma of1_d (w a x) : HasDerivAt (of1 0 w a) (of1 1 w a x / hh w) x :=
  (((sp_d _ _).comp x ((hasDerivAt_id' x).div_const _)).div_const _).congr_deriv (by unfold of1; /-> ⊢ sp 1 (oc w (ox w a)) (x / hh w) * (1 / hh w) / √(hh w) = sp 1 (oc w (ox w a)) (x / hh w) / √(hh w) / hh w -/ ring)
@[fun_prop] lemma of1_c (w a) : ContDiff ℝ 1 (of1 0 w a) :=
  contDiff_one_iff_deriv.2 ⟨fun x => (of1_d w a x).differentiableAt, by rw [deriv_eq (of1_d w a)]; unfold of1; /-> ⊢ Continuous fun x => sp 1 (oc w (ox w a)) (x / hh w) / √(hh w) / hh w -/ fun_prop⟩
lemma nsq (x : Space) : ‖x‖^2 = x 0^2 + x 1^2 := by simp [EuclideanSpace.norm_sq_eq]
lemma hh1 : hh 1^2 = 4352.5443/256 := by norm_num [hh, div_pow, mul_pow]
lemma hh0 : hh 0 = 76.18/16 := rfl
lemma Phi_z {a x} (h : Phi a x ≠ 0) : |x 0| < 16 * hh 0 ∧ |x 1| < 16 * hh 1 := by
  have k {w x} (h : of1 0 w a x ≠ 0) : |x| < 16 * hh w := by
    have p : 0 < hh w := by linarith [hh_pos w]
    simpa [abs_div, abs_of_pos p, div_lt_iff₀ p] using sp_z (left_ne_zero_of_mul h)
  exact (mul_ne_zero_iff.1 h).imp k k
lemma Phi_n {a x} (h : Phi a x ≠ 0) : ‖x‖ ≤ 101 := by
  refine le_of_sq_le_sq ?_ (by simp)
  --> ⊢ ‖x‖ ^ 2 ≤ 101 ^ 2
  grw [nsq, ← sq_abs (x 0), ← sq_abs (x 1), (Phi_z h).1.le, (Phi_z h).2.le]; /-> ⊢ (16 * hh 0) ^ 2 + (16 * hh 1) ^ 2 ≤ 101 ^ 2 -/ norm_num [mul_pow, hh1, hh0]
lemma Phi_c (a) : C1 (Phi a) := ⟨by unfold Phi; fun_prop, .of_support_subset_isCompact (isCompact_closedBall 0 101) fun x h => by simpa using Phi_n h⟩
lemma Phi_le (H : UF) (a x) : |Phi a x| ≤ 24*24 := by
  have k (w x) (hw : w < 2) (h : ox w a < 4) : ‖of1 0 w a x‖ ≤ 24 := by
    rw [of1, norm_div, norm_of_nonneg (sqrt_nonneg _), sp]
    --> ⊢ ‖∑ p ∈ range 30, oc w (ox w ↑a) p * Bf 0 (x / hh w + 16 - ↑p)‖ / √(hh w) ≤ 24
    grw [norm_sum_le_of_le _ fun p _ => norm_mul_le_of_le le_rfl (Bf_le _), ← sum_mul, ← le_sqrt_of_sq_le (x := 2) (by linarith [hh_pos w])]
    --> ⊢ (∑ i ∈ range 30, ‖oc w (ox w ↑a) i‖) * 12 / 2 ≤ 24
    simp only [norm_eq_abs]; /-> ⊢ (∑ x ∈ range 30, |oc w (ox w ↑a) x|) * 12 / 2 ≤ 24 -/ linarith [(H.h1 w hw (ox w a) (by omega)).2]
  exact norm_mul_le_of_le (k 0 _ (by omega) (H.h2 a a.2).1) (k 1 _ (by omega) (H.h2 a a.2).2.1)
def MO (e f m n : ℕ) : Op := .of fun a b => hh 0^m * mo 0 e m (ox 0 a) (ox 0 b) * (hh 1^n * mo 1 f n (ox 1 a) (ox 1 b))
lemma Phi_mo (m n a b) : ∫ x : Space, x 0^m * x 1^n * (Phi a x * Phi b x) = MO 0 0 m n a b := by
  simp only [MO, Matrix.of_apply, ← of1_int0, ← int_sp, Phi]; congr! 2; /-> x✝ : Space  ⊢ x✝.ofLp 0 ^ m * x✝.ofLp 1 ^ n * (of1 0 0 (↑a) (x✝.ofLp 0) * of1 0 1 (↑a) (x✝.ofLp 1) * (of1 0 0 (↑b) (x✝.ofLp 0) * of1 0 1 (↑b) (x✝.ofLp 1))) = x✝.ofLp 0 ^ m * (of1 0 0 (↑a) (x✝.ofLp 0) * of1 0 0 (↑b) (x✝.ofLp 0)) * (x✝.ofLp 1 ^ n * (of1 0 1 (↑a) (x✝.ofLp 1) * of1 0 1 (↑b) (x✝.ofLp 1))) -/ ring
lemma MO_1 (H : UF) : MO 0 0 0 0 = 1 := by
  ext a b
  --> a b : D12  ⊢ MO 0 0 0 0 a b = 1 a b
  obtain ⟨a0, a1, h⟩ := H.h2 a a.2; obtain ⟨b0, b1, -⟩ := H.h2 b b.2
  --> a0 : ox 0 ↑a < 4;  a1 : ox 1 ↑a < 4;  h : ∀ b < 12, ↑a = b ∨ ox 0 ↑a ≠ ox 0 b ∨ ox 1 ↑a ≠ ox 1 b
  --> b0 : ox 0 ↑b < 4;  b1 : ox 1 ↑b < 4
  have := h b b.2
  --> this : ↑a = ↑b ∨ ox 0 ↑a ≠ ox 0 ↑b ∨ ox 1 ↑a ≠ ox 1 ↑b
  simp only [MO, Matrix.of_apply, mo, ← ip.eq_1, oc_on H two_pos a0 b0, oc_on H one_lt_two a1 b1, Matrix.one_apply]; /-> ⊢ (hh 0 ^ 0 * if ox 0 ↑a = ox 0 ↑b then 1 else 0) * (hh 1 ^ 0 * if ox 1 ↑a = ox 1 ↑b then 1 else 0) = if a = b then 1 else 0 -/ grind
lemma Phi_k (a b) : hk (Phi a) (Phi b) = MO 1 0 0 0 a b / hh 0^2 + MO 0 1 0 0 a b / hh 1^2 := by
  have d (a x) := HasFDerivAt.fderiv (f := Phi a) (((of1_d 0 a _).comp_hasFDerivAt x (EuclideanSpace.proj (𝕜 := ℝ) (0 : Fin 2)).hasFDerivAt).mul ((of1_d 1 a _).comp_hasFDerivAt x (EuclideanSpace.proj (𝕜 := ℝ) (1 : Fin 2)).hasFDerivAt))
  --> d : ∀ (a : D12) (x : EuclideanSpace ℝ (Fin 2)), fderiv ℝ (Phi a) x = (of1 0 0 ↑a ∘ ⇑(EuclideanSpace.proj 0)) x • (of1 1 1 (↑a) (x.ofLp 1) / hh 1) • EuclideanSpace.proj 1 + of1 0 1 (↑a) (x.ofLp 1) • (of1 1 0 (↑a) ((EuclideanSpace.proj 0) x) / hh 0) • EuclideanSpace.proj 0
  simp only [MO, Matrix.of_apply, ← of1_int0, ← int_sp, hk, Fin.sum_univ_two, ov, pd, d, ← integral_div]; congr! 3 <;> simp <;> ring

def RR (d : ℤ × ℤ) : Space := !₂[hh 0 * (16*d.1+8*d.2), hh 1 * (16*d.2)]
def tr (c : Space) (a : D12) (x : Space) : ℝ := Phi a (x-c)
def half (d : ℤ × ℤ) : Prop := d.2 < 0 ∨ d.2 = 0 ∧ d.1 < 0
lemma Phi_sh (H : UF) (a b) : ov (tr (RR (-1,0)) a) (Phi b) = 0 := by
  have := of1_int 0 1 0 0 a b
  --> this : ∫ (x : ℝ), x ^ 0 * (of1 0 0 (↑a) (x + hh 0 * (16 * ↑1)) * of1 0 0 (↑b) x) = hh 0 ^ 0 * ip 0 1 0 (oc 0 (ox 0 ↑a)) (oc 0 (ox 0 ↑b))
  rw [oc_sh H (H.h2 a a.2).1 (H.h2 b b.2).1, mul_zero] at this
  --> this : ∫ (x : ℝ), x ^ 0 * (of1 0 0 (↑a) (x + hh 0 * (16 * ↑1)) * of1 0 0 (↑b) x) = 0
  rw [← mul_eq_zero_of_left this (∫ x, of1 0 1 a x * of1 0 1 b x), ← int_sp, ov]; congr! 2; simp [tr, RR, Phi]; /-> x✝ : Space  ⊢ of1 0 0 (↑a) (x✝.ofLp 0 + hh 0 * 16) * of1 0 1 (↑a) (x✝.ofLp 1) * (of1 0 0 (↑b) (x✝.ofLp 0) * of1 0 1 (↑b) (x✝.ofLp 1)) = of1 0 0 (↑a) (x✝.ofLp 0 + hh 0 * 16) * of1 0 0 (↑b) (x✝.ofLp 0) * (of1 0 1 (↑a) (x✝.ofLp 1) * of1 0 1 (↑b) (x✝.ofLp 1)) -/ ring
lemma Phi_dis {d} (h : half d) (e : d.2 % 2 = 0) (n : d ≠ (-1,0)) (a b x) : tr (RR d) a x * Phi b x = 0 := by
  by_contra z
  --> z : ¬tr (RR d) a x * Phi b x = 0  ⊢ False
  have p := Phi_z (left_ne_zero_of_mul z); have q := Phi_z (right_ne_zero_of_mul z)
  --> p : |(x - RR d).ofLp 0| < 16 * hh 0 ∧ |(x - RR d).ofLp 1| < 16 * hh 1
  --> q : |x.ofLp 0| < 16 * hh 0 ∧ |x.ofLp 1| < 16 * hh 1
  simp [RR, abs_lt] at p q
  --> p : (hh 0 * (16 * ↑d.1 + 8 * ↑d.2) < 16 * hh 0 + x.ofLp 0 ∧ x.ofLp 0 - hh 0 * (16 * ↑d.1 + 8 * ↑d.2) < 16 * hh 0) ∧ hh 1 * (16 * ↑d.2) < 16 * hh 1 + x.ofLp 1 ∧ x.ofLp 1 - hh 1 * (16 * ↑d.2) < 16 * hh 1
  --> q : (-(16 * hh 0) < x.ofLp 0 ∧ x.ofLp 0 < 16 * hh 0) ∧ -(16 * hh 1) < x.ofLp 1 ∧ x.ofLp 1 < 16 * hh 1
  have : d.2 ≤ -2 ∨ d.2 = 0 ∧ d.1 ≤ -2 := by simp [half, Prod.ext_iff] at h n; /-> h : d.2 < 0 ∨ d.2 = 0 ∧ d.1 < 0;  n : d.1 = -1 → ¬d.2 = 0 -/ omega
  rify at this; rcases this with h | ⟨h, k⟩
  --> h : ↑d.2 ≤ -2
  · nlinarith [hh_pos 1, p.2.2, q.2.1]
  --> h : ↑d.2 = 0;  k : ↑d.1 ≤ -2
  · rw [h, hh0] at p; rw [hh0] at q; /-> p : (76.18 / 16 * (16 * ↑d.1 + 8 * 0) < 16 * (76.18 / 16) + x.ofLp 0 ∧ x.ofLp 0 - 76.18 / 16 * (16 * ↑d.1 + 8 * 0) < 16 * (76.18 / 16)) ∧ hh 1 * (16 * 0) < 16 * hh 1 + x.ofLp 1 ∧ x.ofLp 1 - hh 1 * (16 * 0) < 16 * hh 1;  q : (-(16 * (76.18 / 16)) < x.ofLp 0 ∧ x.ofLp 0 < 16 * (76.18 / 16)) ∧ … -/ linarith [p.1.2, q.1.1]

def WD (d : ℤ × ℤ) (a b c e : D12) (p : Space × Space) : ℝ := tr (RR d) a p.1 * tr (RR d) b p.1 * (Phi c p.2 * Phi e p.2)
def WX (d : ℤ × ℤ) (a b c e : D12) (p : Space × Space) : ℝ := tr (RR d) a p.1 * Phi e p.1 * (Phi c p.2 * tr (RR d) b p.2)
def GK (t : ℝ) (p : Space × Space) : ℝ := exp (-(t*‖p.1-p.2‖)^2)
lemma tr_c (c a) : C1 (tr c a) := ⟨(Phi_c a).1.comp (by fun_prop), (Phi_c a).2.comp_homeomorph (.subRight c)⟩
def CS (f : Space × Space → ℝ) := Continuous f ∧ HasCompactSupport f
lemma cs4 {f g h k : Space → ℝ} (a : C1 f) (b : C1 g) (c : C1 h) (d : C1 k) : CS fun p => f p.1 * g p.1 * (h p.2 * k p.2) :=
  ⟨(a.1.mul b.1).continuous.fst'.mul (c.1.mul d.1).continuous.snd', .of_support_subset_isCompact (a.2.isCompact.prod c.2) fun p h => by constructor <;> apply subset_closure <;> simp_all⟩
lemma WD_c (d a b c e) : CS (WD d a b c e) := cs4 (tr_c _ _) (tr_c _ _) (Phi_c _) (Phi_c _)
lemma WX_c (d a b c e) : CS (WX d a b c e) := cs4 (tr_c _ _) (Phi_c _) (Phi_c _) (tr_c _ _)
lemma CS.i {f g} (h : CS f) (c : Continuous g) : Integrable fun p => g p * f p := (c.mul h.1).integrable_of_hasCompactSupport h.2.mul_left
lemma GK_eq (t p) : GK t p = exp (-(t*(p.1 0 - p.2 0))^2) * exp (-(t*(p.1 1 - p.2 1))^2) := by simp [GK, mul_pow, nsq, ← exp_add]; /-> ⊢ -(t ^ 2 * ((p.1.ofLp 0 - p.2.ofLp 0) ^ 2 + (p.1.ofLp 1 - p.2.ofLp 1) ^ 2)) = -(t ^ 2 * (p.1.ofLp 0 - p.2.ofLp 0) ^ 2) + -(t ^ 2 * (p.1.ofLp 1 - p.2.ofLp 1) ^ 2) -/ ring
lemma WD_g (t d a b c e) : ∫ p, GK t p * WD d a b c e p = XI 0 0 (ox 0 a) (ox 0 b) (ox 0 c) (ox 0 e) (t * hh 0) (16*d.1+8*d.2) * XI 1 0 (ox 1 a) (ox 1 b) (ox 1 c) (ox 1 e) (t * hh 1) (16*d.2) := by
  refine (integral_prod _ ((WD_c ..).i (by unfold GK; fun_prop))).trans ?_
  --> ⊢ ∫ (x : Space) (y : Space), GK t (x, y) * WD d a b c e (x, y) = …
  simp only [← of1_2, ← int_sp]; congr! 4; simp [GK_eq, WD, tr, Phi, RR]; /-> x✝¹ x✝ : Space  ⊢ (long) -/ ring
lemma WX_g (t a b c e) : ∫ p, GK t p * WX (-1,0) a b c e p = XI 0 1 (ox 0 a) (ox 0 e) (ox 0 b) (ox 0 c) (t * hh 0) 0 * XI 1 0 (ox 1 a) (ox 1 e) (ox 1 b) (ox 1 c) (t * hh 1) 0 := by
  refine (integral_prod _ ((WX_c ..).i (by unfold GK; fun_prop))).trans ?_
  --> ⊢ ∫ (x : Space) (y : Space), GK t (x, y) * WX (-1, 0) a b c e (x, y) = …
  simp only [← of1_2, ← int_sp]; congr! 4; simp [GK_eq, WX, tr, Phi, RR]; ring
end Up
end

/-! ## The channel of the matrix product state, with rounding bounds -/
noncomputable section
open Finset Numerics Matrix Kronecker
open scoped Matrix.Norms.L2Operator MatrixOrder
namespace Up
section
variable {I J K : Type} [Fintype I] [Fintype J] [Fintype K] [DecidableEq I] [DecidableEq J] [DecidableEq K]
lemma pfac {P : Matrix I I ℝ} (h : P.PosSemidef) : ∃ L : Matrix I I ℝ, P = Lᵀ * L := CStarAlgebra.nonneg_iff_eq_star_mul_self.1 h.nonneg
lemma psq (L : Matrix I J ℝ) : (L * Lᵀ).PosSemidef := posSemidef_self_mul_conjTranspose L
lemma ptr {P Q : Matrix I I ℝ} (h : P.PosSemidef) (k : Q.PosSemidef) : 0 ≤ (P*Q).trace := by
  obtain ⟨L, rfl⟩ := pfac h
  rw [← trace_mul_cycle]; exact (k.mul_mul_conjTranspose_same L).trace_nonneg
lemma pcg {P Q : Matrix I I ℝ} (h : P.PosSemidef) (e : Q = P) : Q.PosSemidef := e ▸ h
lemma ntr (M : Matrix I J ℝ) : ‖Mᵀ‖ = ‖M‖ := l2_opNorm_conjTranspose M
lemma nle {M : Matrix I J ℝ} {c : ℝ} (h : 0 ≤ c) : ‖M‖ ≤ c ↔ (c^2 • 1 - M * Mᵀ).PosSemidef := by
  rw [posSemidef_iff_dotProduct_mulVec, and_iff_right (by simp [IsHermitian]), ← ntr, l2_opNorm_def, ContinuousLinearMap.opNorm_le_iff h]
  --> ⊢ (∀ (x : EuclideanSpace ℝ I), ‖((toEuclideanLin ≪≫ₗ LinearMap.toContinuousLinearMap) Mᵀ) x‖ ≤ c * ‖x‖) ↔ ∀ (x : I → ℝ), 0 ≤ star x ⬝ᵥ (c ^ 2 • 1 - M * Mᵀ) *ᵥ x
  refine (WithLp.equiv 2 _).forall_congr fun x => ?_
  --> x : WithLp 2 ((i : I) → (fun x => ℝ) i)
  --> ⊢ … ↔ 0 ≤ star ((WithLp.equiv 2 ((i : I) → (fun x => ℝ) i)) x) ⬝ᵥ (c ^ 2 • 1 - M * Mᵀ) *ᵥ (WithLp.equiv 2 ((i : I) → (fun x => ℝ) i)) x
  rw [← sq_le_sq₀ (by positivity) (by positivity), mul_pow, EuclideanSpace.norm_sq_eq, EuclideanSpace.norm_sq_eq, sub_mulVec, dotProduct_sub, ← mulVec_mulVec, dotProduct_mulVec _ M]
  --> ⊢ ∑ i, ‖(… x).ofLp i‖ ^ 2 ≤ c ^ 2 * ∑ i, ‖x.ofLp i‖ ^ 2 ↔ 0 ≤ … ⬝ᵥ (c ^ 2 • 1) *ᵥ … - star ((WithLp.equiv 2 ((i : I) → (fun x => ℝ) i)) x) ᵥ* M ⬝ᵥ Mᵀ *ᵥ (WithLp.equiv 2 ((i : I) → (fun x => ℝ) i)) x
  simp [smul_mulVec, mulVec_transpose, sq]; /-> ⊢ ∑ x_1, (x.ofLp ᵥ* M) x_1 * (x.ofLp ᵥ* M) x_1 ≤ c * c * ∑ x_1, x.ofLp x_1 * x.ofLp x_1 ↔ x.ofLp ᵥ* M ⬝ᵥ x.ofLp ᵥ* M ≤ c * c * x.ofLp ⬝ᵥ x.ofLp -/ rfl
lemma nent (M : Matrix I J ℝ) (a b) : |M a b| ≤ ‖M‖ := by
  have := ((nle (norm_nonneg M)).1 le_rfl).diag_nonneg (i := a)
  --> this : 0 ≤ (‖M‖ ^ 2 • 1 - M * Mᵀ) a a
  simp [mul_apply, ← sq] at this
  --> this : ∑ j, M a j ^ 2 ≤ ‖M‖ ^ 2
  exact abs_le_of_sq_le_sq ((single_le_sum (fun b _ => sq_nonneg (M a b)) (mem_univ b)).trans this) (norm_nonneg _)
lemma nfro {M : Matrix I J ℝ} {q c : ℝ} (h : ∀ a b, |M a b| ≤ q) (c0 : 0 ≤ c) (k : Fintype.card I * (Fintype.card J * q^2) ≤ c^2) : ‖M‖ ≤ c := by
  rw [l2_opNorm_def]; refine ContinuousLinearMap.opNorm_le_bound _ c0 fun x => ?_
  --> x : EuclideanSpace ℝ J  ⊢ ‖((toEuclideanLin ≪≫ₗ LinearMap.toContinuousLinearMap) M) x‖ ≤ c * ‖x‖
  rw [← sq_le_sq₀ (by positivity) (by positivity), mul_pow, EuclideanSpace.norm_sq_eq, EuclideanSpace.norm_sq_eq]
  --> ⊢ ∑ i, ‖(((toEuclideanLin ≪≫ₗ LinearMap.toContinuousLinearMap) M) x).ofLp i‖ ^ 2 ≤ c ^ 2 * ∑ i, ‖x.ofLp i‖ ^ 2
  have this (a b) : M a b^2 ≤ q^2 := by rw [← sq_abs]; gcongr; /-> ⊢ |M a b| ≤ q -/ apply h
  simp [mulVec, dotProduct]
  --> ⊢ ∑ x_1, (∑ x_2, M x_1 x_2 * x.ofLp x_2) ^ 2 ≤ c ^ 2 * ∑ x_1, x.ofLp x_1 ^ 2
  refine (sum_le_sum fun a _ => (sum_mul_sq_le_sq_mul_sq _ _ _).trans (mul_le_mul_of_nonneg_right (sum_le_sum fun b _ => this a b) (by positivity))).trans ?_
  --> ⊢ ∑ i, (∑ i, q ^ 2) * ∑ i, x.ofLp i ^ 2 ≤ c ^ 2 * ∑ x_1, x.ofLp x_1 ^ 2
  grw [← k]; /-> ⊢ … ≤ ↑(Fintype.card I) * (↑(Fintype.card J) * q ^ 2) * ∑ x_1, x.ofLp x_1 ^ 2 -/ simp [mul_assoc]
lemma nkr {B : Matrix I I ℝ} {X : Matrix J J ℝ} {c} (h : ‖B‖ ≤ 1) (k : ‖X‖ ≤ c) : ‖B ⊗ₖ X‖ ≤ c := by
  have c0 := (norm_nonneg _).trans k
  --> c0 : 0 ≤ c
  rw [nle (by positivity)] at *
  --> h : (1 ^ 2 • 1 - B * Bᵀ).PosSemidef;  k : (c ^ 2 • 1 - X * Xᵀ).PosSemidef
  --> ⊢ (c ^ 2 • 1 - kroneckerMap (fun x1 x2 => x1 * x2) B X * (kroneckerMap (fun x1 x2 => x1 * x2) B X)ᵀ).PosSemidef
  refine pcg ((PosSemidef.one.kronecker k).add (h.kronecker (psq X))) ?_
  --> ⊢ c ^ 2 • 1 - … = kroneckerMap (fun x1 x2 => x1 * x2) 1 (c ^ 2 • 1 - X * Xᵀ) + kroneckerMap (fun x1 x2 => x1 * x2) (1 ^ 2 • 1 - B * Bᵀ) (X * Xᵀ)
  rw [← kroneckerMap_transpose, ← mul_kronecker_mul, ← one_kronecker_one]
  --> ⊢ c ^ 2 • kroneckerMap (fun x1 x2 => x1 * x2) 1 1 - kroneckerMap (fun x1 x2 => x1 * x2) (B * Bᵀ) (X * Xᵀ) = …
  ext a b; simp [-kroneckerMap_one_one]; /-> a b : I × J  ⊢ c ^ 2 * (1 a.1 b.1 * 1 a.2 b.2) - (B * Bᵀ) a.1 b.1 * (X * Xᵀ) a.2 b.2 = 1 a.1 b.1 * (c ^ 2 * 1 a.2 b.2 - (X * Xᵀ) a.2 b.2) + (1 a.1 b.1 - (B * Bᵀ) a.1 b.1) * (X * Xᵀ) a.2 b.2 -/ ring
lemma none : ‖(1 : Matrix I I ℝ)‖ ≤ 1 := by simp [nle, PosSemidef.zero]
lemma nmul {A : Matrix I J ℝ} {B : Matrix J K ℝ} {c} (h : ‖A‖ ≤ 1) (k : ‖B‖ ≤ c) : ‖A*B‖ ≤ c := by grw [l2_opNorm_mul, h, k, one_mul]
lemma nmul' {A : Matrix I J ℝ} {B : Matrix K J ℝ} {c} (h : ‖B‖ ≤ 1) (k : ‖A‖ ≤ c) : ‖A*Bᵀ‖ ≤ c := by grw [l2_opNorm_mul, ntr, h, k, mul_one]

def Nr (P : Matrix I I ℝ) (U : Matrix I J ℝ) : ℝ := √(P * (U * Uᵀ)).trace
lemma gns {P : Matrix I I ℝ} (h : P.PosSemidef) (U V : Matrix I J ℝ) : (P * (U * Vᵀ)).trace ≤ Nr P U * Nr P V ∧ Nr P (U+V) ≤ Nr P U + Nr P V := by
  obtain ⟨L, rfl⟩ := pfac h
  --> L : Matrix I I ℝ;  h : (Lᵀ * L).PosSemidef
  --> ⊢ (Lᵀ * L * (U * Vᵀ)).trace ≤ Nr (Lᵀ * L) U * Nr (Lᵀ * L) V ∧ Nr (Lᵀ * L) (U + V) ≤ Nr (Lᵀ * L) U + Nr (Lᵀ * L) V
  let f (U : Matrix I J ℝ) : EuclideanSpace ℝ (I × J) := .toLp 2 fun p => (L*U) p.1 p.2
  have e (U V) : (Lᵀ * L * (U * Vᵀ)).trace = inner ℝ (f U) (f V) := by
    rw [← trace_mul_cycle, ← Matrix.mul_assoc, Matrix.mul_assoc, ← transpose_mul]
    --> ⊢ (L * U * (L * V)ᵀ).trace = inner ℝ (f U) (f V)
    simp only [f]; generalize L*U = A; generalize L*V = B
    --> A B : Matrix I J ℝ
    --> ⊢ (A * Bᵀ).trace = inner ℝ (WithLp.toLp 2 fun p => A p.1 p.2) (WithLp.toLp 2 fun p => B p.1 p.2)
    simp [trace, mul_apply, inner, Fintype.sum_prod_type, mul_comm]
  simp only [Nr, e, ← norm_eq_sqrt_real_inner]
  --> ⊢ inner ℝ (f U) (f V) ≤ ‖f U‖ * ‖f V‖ ∧ ‖f (U + V)‖ ≤ ‖f U‖ + ‖f V‖
  exact ⟨real_inner_le_norm _ _, le_of_eq_of_le (by simp only [f, Matrix.mul_add]; rfl) (norm_add_le _ _)⟩
lemma Nr_le {P : Matrix I I ℝ} (h : P.PosSemidef) (t : P.trace = 1) (U : Matrix I J ℝ) : Nr P U ≤ ‖U‖ :=
  (Real.sqrt_le_left (norm_nonneg _)).2 (by simpa [mul_sub, t] using ptr h ((nle (norm_nonneg U)).1 le_rfl))

def Kraus (f : Matrix J J ℝ → Matrix I I ℝ) := ∃ (T : Type) (_ : Fintype T) (V : T → Matrix I J ℝ), ∀ M, f M = ∑ t, V t * M * (V t)ᵀ
lemma Kraus.one (A : Matrix I J ℝ) : Kraus fun M : Matrix J J ℝ => A * M * Aᵀ := ⟨Unit, inferInstance, fun _ => A, by simp⟩
lemma Kraus.add {f g : Matrix J J ℝ → Matrix I I ℝ} (h : Kraus f) (k : Kraus g) : Kraus fun M => f M + g M := by
  obtain ⟨T, _, V, h⟩ := h; obtain ⟨U, _, W, k⟩ := k
  --> T : Type;  w✝¹ : Fintype T;  V : T → Matrix I J ℝ
  --> h : ∀ (M : Matrix J J ℝ), f M = ∑ t, V t * M * (V t)ᵀ;  U : Type;  w✝ : Fintype U
  --> W : U → Matrix I J ℝ;  k : ∀ (M : Matrix J J ℝ), g M = ∑ t, W t * M * (W t)ᵀ
  exact ⟨_, inferInstance, Sum.elim V W, by simp [h, k]⟩
lemma Kraus.tr {P : Matrix J J ℝ} {Q : Matrix I I ℝ} (h : P.PosSemidef) (k : Q.PosSemidef) : Kraus fun M => (P*M).trace • Q := by
  obtain ⟨L, rfl⟩ := pfac h; obtain ⟨R, rfl⟩ := pfac k
  --> L : Matrix J J ℝ;  h : (Lᵀ * L).PosSemidef;  R : Matrix I I ℝ;  k : (Rᵀ * R).PosSemidef
  --> ⊢ Kraus fun M => (Lᵀ * L * M).trace • (Rᵀ * R)
  refine ⟨I × J, inferInstance, fun p => vecMulVec (R p.1) (L p.2), fun M => ?_⟩
  --> M : Matrix J J ℝ
  --> ⊢ (fun M => (Lᵀ * L * M).trace • (Rᵀ * R)) M = ∑ t, (fun p => vecMulVec (R p.1) (L p.2)) t * M * ((fun p => vecMulVec (R p.1) (L p.2)) t)ᵀ
  dsimp only; rw [← trace_mul_cycle]; ext a b
  --> a b : I
  --> ⊢ ((L * M * Lᵀ).trace • (Rᵀ * R)) a b = (∑ t, vecMulVec (R t.1) (L t.2) * M * (vecMulVec (R t.1) (L t.2))ᵀ) a b
  simp [trace, mul_apply, Matrix.sum_apply, vecMulVec, Fintype.sum_prod_type, Finset.mul_sum, Finset.sum_mul]
  --> ⊢ ∑ x, ∑ x_1, ∑ x_2, ∑ i, L x_1 i * M i x_2 * L x_1 x_2 * (R x a * R x b) = ∑ x, ∑ x_1, ∑ x_2, ∑ x_3, R x a * L x_1 x_3 * M x_3 x_2 * (R x b * L x_1 x_2)
  congr! 4; /-> a✝³ : x✝³ ∈ univ;  x✝² : J;  a✝² : x✝² ∈ univ;  x✝¹ : J;  a✝¹ : x✝¹ ∈ univ;  x✝ : J;  a✝ : x✝ ∈ univ  ⊢ L x✝² x✝ * M x✝ x✝¹ * L x✝² x✝¹ * (R x✝³ a * R x✝³ b) = R x✝³ a * L x✝² x✝ * M x✝ x✝¹ * (R x✝³ b * L x✝² x✝¹) -/ ring
lemma Kraus.ks {f : Matrix J J ℝ → Matrix I I ℝ} (h : Kraus f) (o : f 1 = 1) (M) : (f (M*Mᵀ) - f M * (f M)ᵀ).PosSemidef ∧ ‖f M‖ ≤ ‖M‖ := by
  obtain ⟨T, _, V, h⟩ := h
  --> T : Type;  w✝ : Fintype T;  V : T → Matrix I J ℝ
  --> h : ∀ (M : Matrix J J ℝ), f M = ∑ t, V t * M * (V t)ᵀ
  have t : f Mᵀ = (f M)ᵀ := by simp [h, transpose_sum, Matrix.mul_assoc]
  have : (f (M*Mᵀ) - f M * (f M)ᵀ).PosSemidef := by
    convert posSemidef_sum univ fun t _ => psq (V t * M - f M * V t) using 1
    --> ⊢ f (M * Mᵀ) - f M * (f M)ᵀ = ∑ i, (V i * M - f M * V i) * (V i * M - f M * V i)ᵀ
    trans f (M*Mᵀ) - f M * f Mᵀ - (f M * (f M)ᵀ - f M * f 1 * (f M)ᵀ)
    --> ⊢ f (M * Mᵀ) - f M * (f M)ᵀ = f (M * Mᵀ) - f M * f Mᵀ - (f M * (f M)ᵀ - f M * f 1 * (f M)ᵀ)
    · simp [t, o]
    --> ⊢ f (M * Mᵀ) - f M * f Mᵀ - (f M * (f M)ᵀ - f M * f 1 * (f M)ᵀ) = …
    nth_rw 2 [h M]; generalize f M = F
    --> F : Matrix I I ℝ
    --> ⊢ f (M * Mᵀ) - F * f Mᵀ - ((∑ t, V t * M * (V t)ᵀ) * Fᵀ - F * f 1 * Fᵀ) = ∑ i, (V i * M - F * V i) * (V i * M - F * V i)ᵀ
    simp only [h, transpose_sub, transpose_mul, Matrix.mul_sub, Matrix.sub_mul, sum_sub_distrib, Finset.sum_mul, Finset.mul_sum, Matrix.mul_assoc, Matrix.mul_one]
  refine ⟨this, (nle (norm_nonneg _)).2 ?_⟩
  --> ⊢ (‖M‖ ^ 2 • 1 - f M * (f M)ᵀ).PosSemidef
  convert (posSemidef_sum univ fun t _ => ((nle (norm_nonneg M)).1 le_rfl).mul_mul_conjTranspose_same (V t)).add this using 1
  --> ⊢ ‖M‖ ^ 2 • 1 - f M * (f M)ᵀ = ∑ i, V i * (‖M‖ ^ 2 • 1 - M * Mᵀ) * (V i)ᴴ + (f (M * Mᵀ) - f M * (f M)ᵀ)
  simp only [conjTranspose_eq_transpose_of_trivial, Matrix.mul_sub, Matrix.sub_mul, sum_sub_distrib, Matrix.mul_smul, Matrix.smul_mul, ← smul_sum, ← h, o]; /-> ⊢ ‖M‖ ^ 2 • 1 - f M * (f M)ᵀ = ‖M‖ ^ 2 • 1 - f (M * Mᵀ) + (f (M * Mᵀ) - f M * (f M)ᵀ) -/ abel

def GF {U : Type} (F : U → U → Matrix I I ℝ) := ∃ (T : Type) (_ : Fintype T) (V : T → U → I → ℝ), ∀ u v, F u v = ∑ t, vecMulVec (V t u) (V t v)
lemma GF.kr {U} {F : U → U → Matrix J J ℝ} {f : Matrix J J ℝ → Matrix I I ℝ} (h : GF F) (k : Kraus f) : GF fun u v => f (F u v) := by
  obtain ⟨T, _, V, h⟩ := h; obtain ⟨S, _, W, k⟩ := k
  --> T : Type;  w✝¹ : Fintype T;  V : T → U → J → ℝ
  --> h : ∀ (u v : U), F u v = ∑ t, vecMulVec (V t u) (V t v);  S : Type;  w✝ : Fintype S
  --> W : S → Matrix I J ℝ;  k : ∀ (M : Matrix J J ℝ), f M = ∑ t, W t * M * (W t)ᵀ
  exact ⟨S × T, inferInstance, fun p u => W p.1 *ᵥ V p.2 u, by simp [h, k, Fintype.sum_prod_type, Matrix.mul_sum, Matrix.sum_mul, mul_vecMulVec, vecMulVec_mul, vecMul_transpose]⟩
lemma GF.ten {U} {F : U → U → Matrix J J ℝ} (h : GF F) : GF fun u v : I × U => Matrix.single u.1 v.1 (1:ℝ) ⊗ₖ F u.2 v.2 := by
  obtain ⟨T, _, V, h⟩ := h
  --> T : Type;  w✝ : Fintype T;  V : T → U → J → ℝ
  --> h : ∀ (u v : U), F u v = ∑ t, vecMulVec (V t u) (V t v)
  refine ⟨T, inferInstance, fun t u p => if u.1 = p.1 then V t u.2 p.2 else 0, fun u v => ?_⟩
  --> u v : I × U
  --> ⊢ (fun u v => …) u v = ∑ t, vecMulVec ((fun t u p => if u.1 = p.1 then V t u.2 p.2 else 0) t u) ((fun t u p => if u.1 = p.1 then V t u.2 p.2 else 0) t v)
  ext a b; /-> a b : I × J  ⊢ … u v a b = (∑ t, …) a b -/ by_cases e : u.1 = a.1 <;> simp [h, Matrix.sum_apply, vecMulVec, Matrix.single, e]
end

abbrev DI := Fin DD
abbrev DM := Matrix DI DI ℝ
abbrev RM := Matrix DI (D12 × DI) ℝ
abbrev JM := Matrix (D12 × DI) (D12 × DI) ℝ
def mk (n) (f : ℕ → ℕ → ℝ) : Matrix (Fin n) (Fin n) ℝ := of fun a b => f a b
lemma psd_mk {n f} (h : psd n f) {M} (e : mk n f = M) (s : Mᵀ = M) : M.PosSemidef := by
  refine .of_dotProduct_mulVec_nonneg s fun x => ?_
  --> x : Fin n → ℝ  ⊢ 0 ≤ star x ⬝ᵥ M *ᵥ x
  simpa [sum_range, ← e, mk, dotProduct, mulVec, Finset.mul_sum, mul_assoc] using h fun i => if h : i < n then x ⟨i, h⟩ else 0
lemma psd_n {n} {f : ℕ → ℕ → ℝ} {e : ℝ} (e0 : 0 ≤ e) (h : psd n fun a b => (if a = b then e^2 else 0) - ∑ c ∈ range n, f a c * f b c) : ‖mk n f‖ ≤ e :=
  (nle e0).2 (psd_mk h (by ext; simp [mk, mul_apply, one_apply, sum_range, Fin.val_inj]) (by simp))
def dA (x : ℕ) : ℝ := x / 2^23 - 1
def dX (x : ℕ) : ℝ := x / 2^29 - 2
def dP (x : ℕ) : ℝ := x / 2^61 - 1
def AM (s : ℕ) : RM := of fun a p => dA (An s p.1 a p.2)
def RO (s : ℕ) : DM := mk DD (rho s)
def ev (s : ℕ) (X : DM) : ℝ := (RO s * X).trace
def TM (s : ℕ) : JM := Matrix.single 0 0 1 ⊗ₖ ((leak s)⁻¹ • mk DD (Tau s))
def ph (s : ℕ) (M : JM) : DM := AM s * M * (AM s)ᵀ + (TM s * M).trace • mk DD (Del s)
def Ch (s : ℕ) : Op →ₗ[ℝ] DM →ₗ[ℝ] DM := (kroneckerBilinear (R := ℝ)).compr₂
  { toFun := ph s, map_add' _ _ := by simp [ph, Matrix.mul_add, Matrix.add_mul]; module, map_smul' _ _ := by simp [ph]; module }
lemma Ch_a (s B X) : Ch s B X = ph s (B ⊗ₖ X) := rfl
def R1 (s : ℕ) (B : Op) : ℝ := ∑ a, ∑ b, B a b * r1 s a b

lemma join_eq (f g : ℕ → ℕ) : Numerics.join (∑ c ∈ range DD, f c / 1099511627776 * g c) (∑ c ∈ range DD, f c / 1048576 % 1048576 * g c) (∑ c ∈ range DD, f c % 1048576 * g c) = ∑ c ∈ range DD, (f c * g c : ℝ) := by
  unfold Numerics.join; norm_cast
  --> ⊢ (… * 1048576 + ∑ c ∈ range DD, f c / 1048576 % 1048576 * g c) * 1048576 + ∑ c ∈ range DD, f c % 1048576 * g c = ∑ x ∈ range DD, f x * g x
  simp only [Finset.sum_mul, ← sum_add_distrib]; congr! 1 with c
  --> c : ℕ;  a✝ : c ∈ range DD
  --> ⊢ (f c / 1099511627776 * g c * 1048576 + f c / 1048576 % 1048576 * g c) * 1048576 + f c % 1048576 * g c = f c * g c
  conv_rhs => rw [show f c = (f c / 1099511627776 * 1048576 + f c / 1048576 % 1048576) * 1048576 + f c % 1048576 by omega]
  --> ⊢ … = ((f c / 1099511627776 * 1048576 + f c / 1048576 % 1048576) * 1048576 + f c % 1048576) * g c
  ring
lemma aff {T} (S : Finset T) (f g : T → ℝ) (a b c d : ℝ) : ∑ t ∈ S, (f t / a - b) * (g t / c - d) = (∑ t ∈ S, f t * g t) * (a*c)⁻¹ - (∑ t ∈ S, f t) * (d/a) - (∑ t ∈ S, g t) * (b/c) + #S * (b*d) := by
  simp only [← nsmul_eq_mul, ← sum_const, Finset.sum_mul, ← sum_sub_distrib, ← sum_add_distrib]; congr! 1; /-> x✝ : T;  a✝ : x✝ ∈ S  ⊢ (f x✝ / a - b) * (g x✝ / c - d) = f x✝ * g x✝ * (a * c)⁻¹ - f x✝ * (d / a) - g x✝ * (b / c) + b * d -/ ring
lemma dPA_eq (f g : ℕ → ℕ) : dPA (∑ c ∈ range DD, (f c * g c : ℝ)) (∑ c ∈ range DD, (f c : ℝ)) (∑ c ∈ range DD, g c : ℕ) = ∑ c ∈ range DD, dP (f c) * dA (g c) := by
  simp [dPA, dP, dA, aff]; /-> ⊢ (∑ c ∈ range DD, ↑(f c) * ↑(g c) - 8388608 * ∑ c ∈ range DD, ↑(f c) - 2305843009213693952 * ∑ x ∈ range DD, ↑(g x)) / 19342813113834066795298816 = (∑ c ∈ range DD, ↑(f c) * ↑(g c)) * ((2 ^ 23)⁻¹ * (2 ^ 61)⁻¹) - (∑ c ∈ range DD, ↑(f c)) * (2 ^ 61)⁻¹ - (∑ t ∈ range DD, ↑(g t)) * (2 ^ 23)⁻¹ -/ ring
lemma dPX_eq (f g : ℕ → ℕ) : dPX (∑ c ∈ range DD, (f c * g c : ℝ)) (∑ c ∈ range DD, (f c : ℝ)) (∑ c ∈ range DD, g c : ℕ) = ∑ c ∈ range DD, dP (f c) * dX (g c) := by
  simp [dPX, dP, dX, aff]; /-> ⊢ (∑ c ∈ range DD, ↑(f c) * ↑(g c) - 1073741824 * ∑ c ∈ range DD, ↑(f c) - 2305843009213693952 * ∑ x ∈ range DD, ↑(g x)) / 1237940039285380274899124224 + 2 * ↑DD = (∑ c ∈ range DD, ↑(f c) * ↑(g c)) * ((2 ^ 29)⁻¹ * (2 ^ 61)⁻¹) - (∑ c ∈ range DD, ↑(f c)) * (2 / 2 ^ 61) - (∑ t ∈ range DD, ↑(g t)) * (2 ^ 29)⁻¹ + ↑DD * 2 -/ ring
lemma dXX_eq (f g : ℕ → ℕ) : dXX (∑ c ∈ range DD, (f c * g c : ℝ)) (∑ c ∈ range DD, (f c + g c) : ℕ) = ∑ c ∈ range DD, dX (f c) * dX (g c) := by
  simp [dXX, dX, aff, sum_add_distrib]; /-> ⊢ (∑ c ∈ range DD, ↑(f c) * ↑(g c) - 1073741824 * (∑ x ∈ range DD, ↑(f x) + ∑ x ∈ range DD, ↑(g x))) / 288230376151711744 + 4 * ↑DD = (∑ c ∈ range DD, ↑(f c) * ↑(g c)) * ((2 ^ 29)⁻¹ * (2 ^ 29)⁻¹) - (∑ t ∈ range DD, ↑(f t)) * (2 / 2 ^ 29) - (∑ t ∈ range DD, ↑(g t)) * (2 / 2 ^ 29) + ↑DD * (2 * 2) -/ ring
lemma rho_s (s a b) : rho s a b = rho s b a := by simp only [rho, rpm, max_comm, min_comm]
lemma RO_s (s) : (RO s)ᵀ = RO s := by ext; /-> i✝ j✝ : DI  ⊢ (RO s)ᵀ i✝ j✝ = RO s i✝ j✝ -/ apply rho_s
lemma Del_eq (s) : mk DD (Del s) = 1 - AM s * (AM s)ᵀ := by
  ext a b; simp [mk, Del, AM, mul_apply, dA, aff, RA2, RA, one_apply, Fin.val_inj, sum_range]
  --> a b : Fin DD
  --> ⊢ (∑ x, ∑ x_1, ↑(An s ↑x ↑a ↑x_1) * ↑(An s ↑x ↑b ↑x_1) - 8388608 * (∑ x, ∑ x_1, ↑(An s ↑x ↑a ↑x_1) + ∑ x, ∑ x_1, ↑(An s ↑x ↑b ↑x_1))) / 70368744177664 = (∑ t, ↑(An s ↑t.1 ↑a ↑t.2) * ↑(An s ↑t.1 ↑b ↑t.2)) * ((2 ^ 23)⁻¹ * (2 ^ 23)⁻¹) - (∑ t, ↑(An s ↑t.1 ↑a ↑t.2)) * (2 ^ 23)⁻¹ - (∑ t, ↑(An s ↑t.1 ↑b ↑t.2)) * (2 ^ 23)⁻¹
  simp only [Fintype.sum_prod_type]; /-> ⊢ … = (∑ x, ∑ x_1, ↑(An s ↑x ↑a ↑x_1) * ↑(An s ↑x ↑b ↑x_1)) * ((2 ^ 23)⁻¹ * (2 ^ 23)⁻¹) - (∑ x, ∑ x_1, ↑(An s ↑x ↑a ↑x_1)) * (2 ^ 23)⁻¹ - (∑ x, ∑ x_1, ↑(An s ↑x ↑b ↑x_1)) * (2 ^ 23)⁻¹ -/ ring
lemma pv_eq (s) (B : Op) (U : RM) : ev s (U * (B ⊗ₖ (1 : DM)) * (AM s)ᵀ) = ∑ x, ∑ y, B x y * ∑ a, ∑ c, (RO s * AM s) a (y,c) * U a (x,c) := by
  rw [ev, trace_mul_comm, Matrix.mul_assoc, ← RO_s, ← transpose_mul, RO_s]; generalize RO s * AM s = P
  --> P : Matrix DI (D12 × DI) ℝ
  --> ⊢ (U * kroneckerMap (fun x1 x2 => x1 * x2) B 1 * Pᵀ).trace = ∑ x, ∑ y, B x y * ∑ a, ∑ c, P a (y, c) * U a (x, c)
  simp [trace, mul_apply, Fintype.sum_prod_type, one_apply, Finset.mul_sum, Finset.sum_mul, sum_comm (γ := DI) (α := D12)]
  --> ⊢ ∑ x, ∑ y, ∑ x_1, ∑ x_2, U x_1 (y, x_2) * B y x * P x_1 (x, x_2) = ∑ x, ∑ x_1, ∑ x_2, ∑ i, B x x_1 * (P x_2 (x_1, i) * U x_2 (x, i))
  rw [sum_comm]; congr! 4; /-> x✝³ : D12;  a✝³ : x✝³ ∈ univ;  x✝² : D12;  a✝² : x✝² ∈ univ;  x✝¹ : DI;  a✝¹ : x✝¹ ∈ univ;  x✝ : DI;  a✝ : x✝ ∈ univ  ⊢ U x✝¹ (x✝³, x✝) * B x✝³ x✝² * P x✝¹ (x✝², x✝) = B x✝³ x✝² * (P x✝¹ (x✝², x✝) * U x✝¹ (x✝³, x✝)) -/ ring

def MT (s : ℕ) (O : Op) : ℕ → JM
  | 0 => O ⊗ₖ 1
  | k+1 => 1 ⊗ₖ ph (sb s k) (MT s O k)
def TT (s : ℕ) (O : Op) (k : ℕ) : DM := ph (sb s k) (MT s O k)
def CC (s k : ℕ) (B O : Op) : ℝ := ev (sb s (k+1)) (Ch (sb s (k+1)) B (TT s O k))
lemma sb_lt (s k) : sb s k < 7 := by unfold sb; /-> ⊢ (s + 6 * k) % 7 < 7 -/ omega

section
variable (H : UF) {s : ℕ} (hs : s < 7)
include H hs
lemma RO_p : (RO s).PosSemidef := psd_mk (H.h4.2 s hs).2.2.1 rfl (RO_s s)
lemma RO_t : (RO s).trace = 1 := by rw [← (H.h4.2 s hs).2.1, sum_range]; /-> ⊢ trace (RO s) = ∑ i, rho s ↑i ↑i -/ rfl
lemma P_eq (a x c) : (RO s * AM s) a (x,c) = dP (Pn s x a c) := by
  have := (H.h4.2 s hs).2.2.2.2.2.2 x x.2 a a.2 c c.2
  --> this : 0 < Pn s ↑x ↑a ↑c
  rw [dP, Pn, Nat.cast_sub (Nat.lt_of_sub_pos this).le]
  --> ⊢ (RO s * AM s) a (x, c) = (↑(2305843009213693952 + Ph 0 s ↑x ↑a ↑c) - ↑(Ph 1 s ↑x ↑a ↑c)) / 2 ^ 61 - 1
  trans (Ph 0 s x a c - Ph 1 s x a c) / 2^61
  --> ⊢ (RO s * AM s) a (x, c) = (↑(Ph 0 s ↑x ↑a ↑c) - ↑(Ph 1 s ↑x ↑a ↑c)) / 2 ^ 61
  · simp only [Ph, mul_apply, sum_range]; push_cast; rw [← sum_sub_distrib, sum_div]; congr! 1
    --> a✝ : x✝ ∈ univ
    --> ⊢ RO s a x✝ * AM s x✝ (x, c) = (↑(rpm 0 s ↑a ↑x✝) * ↑(An s ↑x ↑x✝ ↑c) + ↑(rpm 1 s ↑a ↑x✝) * 8388608 - (↑(rpm 1 s ↑a ↑x✝) * ↑(An s ↑x ↑x✝ ↑c) + ↑(rpm 0 s ↑a ↑x✝) * 8388608)) / 2 ^ 61
    simp [RO, AM, mk, rho, dA]; /-> ⊢ (↑(rpm 0 s ↑a ↑x✝) - ↑(rpm 1 s ↑a ↑x✝)) / 274877906944 * (↑(An s ↑x ↑x✝ ↑c) / 2 ^ 23 - 1) = … -/ ring
  --> ⊢ (↑(Ph 0 s ↑x ↑a ↑c) - ↑(Ph 1 s ↑x ↑a ↑c)) / 2 ^ 61 = …
  · push_cast; /-> ⊢ … = (2305843009213693952 + ↑(Ph 0 s ↑x ↑a ↑c) - ↑(Ph 1 s ↑x ↑a ↑c)) / 2 ^ 61 - 1 -/ ring
lemma rt_eq (B : Op) : ev s (AM s * (B ⊗ₖ (1 : DM)) * (AM s)ᵀ) = ∑ x, ∑ y, B x y * rt s x y := by
  simp only [pv_eq, P_eq H hs, rt, join_eq, RP, RA, dPA_eq]; simp only [sum_range]; /-> ⊢ ∑ x, ∑ x_1, B x x_1 * ∑ x_2, ∑ x_3, dP (Pn s ↑x_1 ↑x_2 ↑x_3) * AM s x_2 (x, x_3) = ∑ x, ∑ x_1, B x x_1 * ∑ i, ∑ i_1, dP (Pn s ↑x_1 ↑i ↑i_1) * dA (An s ↑x ↑i ↑i_1) -/ rfl
lemma ev_Del : ev s (mk DD (Del s)) = leak s := by
  have := rt_eq H hs 1
  --> this : ev s (AM s * kroneckerMap (fun x1 x2 => x1 * x2) 1 1 * (AM s)ᵀ) = ∑ x, ∑ y, 1 x y * rt s ↑x ↑y
  simp [one_apply, ev] at this
  --> this : (RO s * (AM s * (AM s)ᵀ)).trace = ∑ x, rt s ↑x ↑x
  simp [Del_eq, ev, mul_sub, RO_t H hs, this, leak, sum_range]
lemma Tau_eq : mk DD (Tau s) = RO ((s+1)%7) - ∑ x : D12, ((AM s)ᵀ * (RO s * AM s)).submatrix (x,·) (x,·) := by
  ext a b; simp only [mk, of_apply, Tau, join_eq, CP, dPA_eq, Matrix.sub_apply, Matrix.sum_apply, submatrix_apply, mul_apply (M := _ᵀ), P_eq H hs]
  --> a b : Fin DD
  --> ⊢ rho ((s + 1) % 7) ↑a ↑b - ∑ x ∈ range 12, ∑ c ∈ range DD, dP (Pn s x c ↑b) * dA (An s x c ↑a) = RO ((s + 1) % 7) a b - ∑ c, ∑ x, (AM s)ᵀ (c, a) x * dP (Pn s ↑c ↑x ↑b)
  simp only [sum_range, mul_comm (dP _)]; /-> ⊢ rho ((s + 1) % 7) ↑a ↑b - ∑ i, ∑ i_1, dA (An s ↑i ↑i_1 ↑a) * dP (Pn s ↑i ↑i_1 ↑b) = … -/ rfl
lemma Tau_ev (X : DM) : (mk DD (Tau s) * X).trace = ev ((s+1)%7) X - ev s (AM s * ((1 : Op) ⊗ₖ X) * (AM s)ᵀ) := by
  rw [Tau_eq H hs, sub_mul, trace_sub]; congr 1
  --> ⊢ ((∑ x, ((AM s)ᵀ * (RO s * AM s)).submatrix (fun x_1 => (x, x_1)) fun x_1 => (x, x_1)) * X).trace = …
  rw [ev, trace_mul_cycle', ← Matrix.mul_assoc (RO s), ← Matrix.mul_assoc _ (RO s * _)]; generalize (AM s)ᵀ * (RO s * AM s) = M
  --> M : Matrix (D12 × DI) (D12 × DI) ℝ
  --> ⊢ ((∑ x, M.submatrix (fun x_1 => (x, x_1)) fun x_1 => (x, x_1)) * X).trace = (M * …).trace
  simp [Finset.sum_mul]; /-> ⊢ ∑ i, ((M.submatrix (fun x => (i, x)) fun x => (i, x)) * X).trace = … -/ simp [trace, mul_apply, Fintype.sum_prod_type, one_apply]
lemma TM_p : (TM s).PosSemidef := .kronecker (by simpa using psq (Matrix.single (0:D12) (0:D12) 1))
  (.smul (psd_mk (H.h4.2 s hs).2.2.2.2.1 rfl (by simp [Tau_eq H hs, transpose_sum, RO_s, Matrix.mul_assoc])) (inv_pos.2 (H.h4.2 s hs).1).le)
lemma TM_ev (B : Op) (X : DM) : (TM s * (B ⊗ₖ X)).trace * leak s = B 0 0 * (mk DD (Tau s) * X).trace := by
  have := (H.h4.2 s hs).1
  --> this : 0 < leak s
  simp [TM, ← mul_kronecker_mul, trace_kronecker, trace_single_mul]; /-> ⊢ B 0 0 * ((leak s)⁻¹ * (mk DD (Tau s) * X).trace) * leak s = B 0 0 * (mk DD (Tau s) * X).trace -/ field_simp
lemma Tau_t : (mk DD (Tau s)).trace = leak s := by
  simpa [← ev_Del H hs, Del_eq, ev, mul_sub, RO_t H hs, RO_t H (Nat.mod_lt _ (by omega))] using Tau_ev H hs 1
lemma TM_le (M : JM) : |(TM s * M).trace| ≤ ‖M‖ := by
  have t : (TM s).trace = 1 := by simpa [Tau_t H hs, (H.h4.2 s hs).1.ne'] using TM_ev H hs 1 1
  have k (M : JM) : (TM s * M).trace ≤ ‖M‖ := le_trans (by simpa [Nr, t] using (gns (TM_p H hs) M 1).1) (Nr_le (TM_p H hs) t M)
  exact abs_le'.2 ⟨k M, by simpa using k (-M)⟩
lemma ev_Ch (B X) : ev s (Ch s B X) = ev s (AM s * (B ⊗ₖ X) * (AM s)ᵀ) + B 0 0 * (mk DD (Tau s) * X).trace := by
  simp [Ch_a, ph, ← TM_ev H hs, ← ev_Del H hs, ev, mul_add]
lemma ev_1 (X) : ev s (Ch s 1 X) = ev ((s+1)%7) X := by simp [ev_Ch H hs, Tau_ev H hs]
lemma ev_R (B) : ev s (Ch s B 1) = R1 s B := by simp [ev_Ch H hs, rt_eq H hs, Tau_t H hs, R1, r1, mul_add, sum_add_distrib, ite_and]
lemma ph_1 : ph s 1 = 1 := by
  have t : (TM s).trace = 1 := by simpa [Tau_t H hs, (H.h4.2 s hs).1.ne'] using TM_ev H hs 1 1
  simp [ph, t, Del_eq]
lemma Ch_1 : Ch s 1 1 = 1 := by simp [Ch_a, ph_1 H hs]
lemma R1_1 : R1 s 1 = 1 := by simp [← ev_R H hs, Ch_1 H hs, ev, RO_t H hs]
lemma Del_p : (mk DD (Del s)).PosSemidef := psd_mk (H.h4.2 s hs).2.2.2.1 rfl (by simp [Del_eq])
lemma ph_k : Kraus (ph s) := (Kraus.one _).add (.tr (TM_p H hs) (Del_p H hs))
lemma AM_n : ‖AM s‖ ≤ 1 := by simpa [nle, Del_eq] using Del_p H hs
lemma ph_err {M U c} (h : ‖M‖ ≤ 1) (k : ‖AM s * M - U‖ ≤ c) : ‖ph s M - U * (AM s)ᵀ‖ ≤ c + eiso := by
  rw [ph, add_sub_right_comm, ← Matrix.sub_mul]
  --> ⊢ ‖(AM s * M - U) * (AM s)ᵀ + (TM s * M).trace • mk DD (Del s)‖ ≤ c + eiso
  refine norm_add_le_of_le (nmul' (AM_n H hs) k) ?_
  --> ⊢ ‖(TM s * M).trace • mk DD (Del s)‖ ≤ eiso
  grw [norm_smul, Real.norm_eq_abs, TM_le H hs, h, one_mul]; /-> ⊢ ‖mk DD (Del s)‖ ≤ eiso -/ exact psd_n H.h4.1 (H.h4.2 s hs).2.2.2.2.2.1
lemma Nr_Ch (X) : Nr (RO s) (Ch s 1 X) ≤ Nr (RO ((s+1)%7)) X := by
  have := ptr (RO_p H hs) ((ph_k H hs).ks (ph_1 H hs) (1 ⊗ₖ X)).1
  --> this : 0 ≤ (RO s * (ph s (kroneckerMap (fun x1 x2 => x1 * x2) 1 X * (kroneckerMap (fun x1 x2 => x1 * x2) 1 X)ᵀ) - ph s (kroneckerMap (fun x1 x2 => x1 * x2) 1 X) * (ph s (kroneckerMap (fun x1 x2 => x1 * x2) 1 X))ᵀ)).trace
  rw [← kroneckerMap_transpose, ← mul_kronecker_mul, transpose_one, mul_one, ← Ch_a, mul_sub, trace_sub, ← ev, ev_1 H hs, sub_nonneg] at this
  --> this : (RO s * (… * …)).trace ≤ ev ((s + 1) % 7) (X * Xᵀ)
  exact Real.sqrt_le_sqrt this
lemma Ch_cs (B X) : ev s (Ch s B X) ≤ Nr (RO ((s+1)%7)) X * √(R1 s (Bᵀ*B)) := by
  obtain ⟨T, _, V, h⟩ := ph_k H hs
  --> T : Type;  w✝ : Fintype T;  V : T → Matrix DI (D12 × DI) ℝ
  --> h : ∀ (M : Matrix (D12 × DI) (D12 × DI) ℝ), ph s M = ∑ t, V t * M * (V t)ᵀ
  have := (gns (posSemidef_sum univ fun t _ => (RO_p H hs).conjTranspose_mul_mul_same (V t)) ((1 : Op) ⊗ₖ X) (Bᵀ ⊗ₖ 1)).1
  --> this : ((∑ i, (V i)ᴴ * RO s * V i) * (kroneckerMap (fun x1 x2 => x1 * x2) 1 X * (kroneckerMap (fun x1 x2 => x1 * x2) Bᵀ 1)ᵀ)).trace ≤ Nr (∑ i, (V i)ᴴ * RO s * V i) (kroneckerMap (fun x1 x2 => x1 * x2) 1 X) * Nr (∑ i, (V i)ᴴ * RO s * V i) (kroneckerMap (fun x1 x2 => x1 * x2) Bᵀ 1)
  have e (M : JM) : ((∑ t, (V t)ᴴ * RO s * V t) * M).trace = ev s (ph s M) := by
    simp only [ev, h, Finset.sum_mul, Finset.mul_sum, trace_sum, Matrix.mul_assoc]; congr! 1
    --> x✝ : T;  a✝ : x✝ ∈ univ
    --> ⊢ ((V x✝)ᴴ * (RO s * (V x✝ * M))).trace = trace (RO s * (V x✝ * (M * (V x✝)ᵀ)))
    rw [trace_mul_comm]; /-> ⊢ (RO s * (V x✝ * M) * (V x✝)ᴴ).trace = trace (RO s * (V x✝ * (M * (V x✝)ᵀ))) -/ simp [Matrix.mul_assoc]
  simp only [Nr, e, ← kroneckerMap_transpose, ← mul_kronecker_mul, ← Ch_a, transpose_one, transpose_transpose, one_mul, mul_one, ev_1 H hs, ev_R H hs] at this
  --> this : ev s (((Ch s) B) X) ≤ √(ev ((s + 1) % 7) (X * Xᵀ)) * √(R1 s (Bᵀ * B))
  exact this
lemma Ch_ap (B : Op) {X : DM} {U c} (h : ‖X‖ ≤ 1) (k : ‖AM s * ((1 : Op) ⊗ₖ X) - U‖ ≤ c) :
    ev s (Ch s B X) ≤ ev s (U * (B ⊗ₖ (1 : DM)) * (AM s)ᵀ) + (c * √(R1 s (Bᵀ*B)) + |B 0 0| * leak s) := by
  have l := (H.h4.2 s hs).1
  --> l : 0 < leak s
  rw [ev_Ch H hs, ← add_assoc]; apply add_le_add
  --> ⊢ ev s (AM s * kroneckerMap (fun x1 x2 => x1 * x2) B X * (AM s)ᵀ) ≤ … + c * √(R1 s (Bᵀ * B))
  · rw [← sub_le_iff_le_add']
    --> ⊢ … - … ≤ c * √(R1 s (Bᵀ * B))
    refine le_of_eq_of_le ?_ ((gns (RO_p H hs) _ (AM s * (Bᵀ ⊗ₖ (1 : DM)))).1.trans (mul_le_mul ((Nr_le (RO_p H hs) (RO_t H hs) _).trans k) (Real.sqrt_le_sqrt ?_) (Real.sqrt_nonneg _) ((norm_nonneg _).trans k)))
    --> ⊢ … = (RO s * ((AM s * kroneckerMap (fun x1 x2 => x1 * x2) 1 X - U) * (AM s * kroneckerMap (fun x1 x2 => x1 * x2) Bᵀ 1)ᵀ)).trace
    · rw [show B ⊗ₖ X = ((1:Op) ⊗ₖ X) * (B ⊗ₖ (1:DM)) by simp [← mul_kronecker_mul]]
      --> ⊢ ev s (AM s * (… * kroneckerMap (fun x1 x2 => x1 * x2) B 1) * (AM s)ᵀ) - ev s (U * kroneckerMap (fun x1 x2 => x1 * x2) B 1 * (AM s)ᵀ) = (RO s * ((AM s * kroneckerMap (fun x1 x2 => x1 * x2) 1 X - U) * …)).trace
      simp [ev, Matrix.sub_mul, Matrix.mul_sub, Matrix.mul_assoc, ← kroneckerMap_transpose]
    --> ⊢ (RO s * (AM s * kroneckerMap (fun x1 x2 => x1 * x2) Bᵀ 1 * (AM s * kroneckerMap (fun x1 x2 => x1 * x2) Bᵀ 1)ᵀ)).trace ≤ R1 s (Bᵀ * B)
    · rw [← ev_R H hs, ev_Ch H hs, show (Bᵀ*B) ⊗ₖ (1:DM) = (Bᵀ ⊗ₖ (1:DM)) * (B ⊗ₖ (1:DM)) by simp [← mul_kronecker_mul]]
      --> ⊢ … ≤ ev s (AM s * (kroneckerMap (fun x1 x2 => x1 * x2) Bᵀ 1 * kroneckerMap (fun x1 x2 => x1 * x2) B 1) * (AM s)ᵀ) + (Bᵀ * B) 0 0 * (mk DD (Tau s) * 1).trace
      simpa [ev, Matrix.mul_assoc, ← kroneckerMap_transpose, Tau_t H hs, l] using (psq Bᵀ).diag_nonneg (i := 0)
  --> ⊢ B 0 0 * (mk DD (Tau s) * X).trace ≤ |B 0 0| * leak s
  · have := TM_ev H hs 1 X
    --> this : (TM s * kroneckerMap (fun x1 x2 => x1 * x2) 1 X).trace * leak s = 1 0 0 * (mk DD (Tau s) * X).trace
    rw [one_apply_eq, one_mul] at this
    --> this : (TM s * kroneckerMap (fun x1 x2 => x1 * x2) 1 X).trace * leak s = (mk DD (Tau s) * X).trace
    grw [← this, le_abs_self (B 0 0 * _), abs_mul, abs_mul, TM_le H hs, nkr none h, abs_of_pos l, one_mul]
end

lemma MT_n (H : UF) (s) {O} (h : ‖O‖ ≤ 1) (k) : ‖MT s O k‖ ≤ 1 ∧ ‖TT s O k‖ ≤ 1 := by
  have t (k) : ‖TT s O k‖ ≤ ‖MT s O k‖ := ((ph_k H (sb_lt _ _)).ks (ph_1 H (sb_lt _ _)) _).2
  suffices _ from ⟨this, (t k).trans this⟩
  --> ⊢ ‖MT s O k‖ ≤ 1
  induction k with
  --> ⊢ ‖MT s O 0‖ ≤ 1
  | zero => exact nkr h none
  --> ih : ‖MT s O k‖ ≤ 1  ⊢ ‖MT s O (k + 1)‖ ≤ 1
  | succ k ih => exact nkr none ((t k).trans ih)
lemma CC_le (H : UF) (s O k j B) : CC s (k+j) B O ≤ Nr (RO (sb s k)) (TT s O k) * √(R1 (sb s (k+j+1)) (Bᵀ*B)) := by
  have e (k) : (sb s (k+1) + 1) % 7 = sb s k := by unfold sb; /-> ⊢ ((s + 6 * (k + 1)) % 7 + 1) % 7 = (s + 6 * k) % 7 -/ omega
  grw [CC, Ch_cs H (sb_lt _ _), e]; gcongr
  --> ⊢ Nr (RO (sb s (k + j))) (TT s O (k + j)) ≤ Nr (RO (sb s k)) (TT s O k)
  induction j with
  --> ⊢ Nr (RO (sb s (k + 0))) (TT s O (k + 0)) ≤ Nr (RO (sb s k)) (TT s O k)
  | zero => rfl
  --> ih : Nr (RO (sb s (k + j))) (TT s O (k + j)) ≤ Nr (RO (sb s k)) (TT s O k)
  --> ⊢ Nr (RO (sb s (k + (j + 1)))) (TT s O (k + (j + 1))) ≤ Nr (RO (sb s k)) (TT s O k)
  | succ j ih => exact (e (k+j) ▸ Nr_Ch H (sb_lt s (k+j+1)) (TT s O (k+j))).trans ih

lemma rq_lt (a b c d) : rq a b c d < 2147483648 := Nat.mod_lt _ (by omega)
lemma rq_ap {T} (S : Finset T) (f g : T → ℕ) {v n x y} (h1 : 16*v ≤ ∑ t ∈ S, f t * g t) (h2 : ∑ t ∈ S, f t * g t ≤ 16*v+192) (hn : n = #S) (hx : x = ∑ t ∈ S, f t) (hy : y = ∑ t ∈ S, g t)
    {w} (e : w = ∑ t ∈ S, dX (f t) * dA (g t)) (h : |w| ≤ 1.5) : |w - dX (rq v n x y)| ≤ 2e-9 := by
  simp only [dX, dA, aff, ← Nat.cast_mul, ← Nat.cast_sum, ← hn, ← hx, ← hy] at e
  --> e : w = ↑(∑ x ∈ S, f x * g x) * (2 ^ 29 * 2 ^ 23)⁻¹ - ↑x * (1 / 2 ^ 29) - ↑y * (2 / 2 ^ 23) + ↑n * (2 * 1)
  generalize ∑ t ∈ S, f t * g t = z at *; clear hn hx hy
  --> z : ℕ;  h1 : 16 * v ≤ z;  h2 : z ≤ 16 * v + 192
  --> e : w = ↑z * (2 ^ 29 * 2 ^ 23)⁻¹ - ↑x * (1 / 2 ^ 29) - ↑y * (2 / 2 ^ 23) + ↑n * (2 * 1)
  rw [abs_le] at *
  --> h : -1.5 ≤ w ∧ w ≤ 1.5  ⊢ -2e-9 ≤ w - dX (rq v n x y) ∧ w - dX (rq v n x y) ≤ 2e-9
  have a : x*2^23 + y*2^30 + 1000 ≤ z + (n+1)*2^53 := by rify; norm_num at h e ⊢; /-> h : -(3 / 2) ≤ w ∧ w ≤ 3 / 2;  e : w = ↑z * (1 / 4503599627370496) - ↑x * (1 / 536870912) - ↑y * (1 / 4194304) + ↑n * 2  ⊢ ↑x * 8388608 + ↑y * 1073741824 + 1000 ≤ ↑z + (↑n + 1) * 9007199254740992 -/ linarith
  have b : z + n*2^53 < x*2^23 + y*2^30 + 2^53 := by rify; norm_num at h e ⊢; /-> h : -(3 / 2) ≤ w ∧ w ≤ 3 / 2;  e : w = ↑z * (1 / 4503599627370496) - ↑x * (1 / 536870912) - ↑y * (1 / 4194304) + ↑n * 2  ⊢ ↑z + ↑n * 9007199254740992 < ↑x * 8388608 + ↑y * 1073741824 + 9007199254740992 -/ linarith
  have : rq v n x y * 2^23 + x*2^23 + y*2^30 ≤ z + (n+1)*2^53 ∧ z + (n+1)*2^53 ≤ (rq v n x y + 1) * 2^23 + x*2^23 + y*2^30 + 192 := by
    rw [rq, Nat.mod_eq_of_lt (by omega)]; /-> ⊢ (v + (n + 1) * 562949953421312 - (x * 524288 + y * 67108864)) / 524288 * 2 ^ 23 + x * 2 ^ 23 + y * 2 ^ 30 ≤ z + (n + 1) * 2 ^ 53 ∧ z + (n + 1) * 2 ^ 53 ≤ ((v + (n + 1) * 562949953421312 - (x * 524288 + y * 67108864)) / 524288 + 1) * 2 ^ 23 + x * 2 ^ 23 + y * 2 ^ 30 + 192 -/ omega
  rify at this; unfold dX; norm_num at this e ⊢; /-> this : ↑(rq v n x y) * 8388608 + ↑x * 8388608 + ↑y * 1073741824 ≤ ↑z + (↑n + 1) * 9007199254740992 ∧ ↑z + (↑n + 1) * 9007199254740992 ≤ (↑(rq v n x y) + 1) * 8388608 + ↑x * 8388608 + ↑y * 1073741824 + 192;  e : w = ↑z * (1 / 4503599627370496) - ↑x * (1 / 536870912) - ↑y * (1 / 4194304) + ↑n * 2  ⊢ ↑(rq v n x y) / 536870912 ≤ w + 1 / 500000000 + 2 ∧ w ≤ 1 / 500000000 + (↑(rq v n x y) / 536870912 - 2) -/ constructor <;> linarith
lemma pmul_eq {s} (hs : s < 7) (x : D12) (a) (f : ℕ → ℕ) (h : ∀ c, f c < 2147483648) :
    ∑ c ∈ range DH, pmul (pack (f c) (f (DH+c))) (AP ((a*7+s)*12+x) c) = ∑ c : DI, f c * An s x a c := by
  rw [← sum_range fun c => f c * An s x a c, DD, sum_range_add, ← sum_add_distrib]; congr! 1 with c
  --> c : ℕ;  a✝ : c ∈ range DH  ⊢ … = f c * An s (↑x) a c + f (DH + c) * An s (↑x) a (DH + c)
  have k (c) : An s x a c < 2147483648 := by unfold An; /-> ⊢ Af (((s * 12 + ↑x) * DD + a) * DD + c) % 16777216 < 2147483648 -/ omega
  have p {a} (h : a < 2147483648) (b) : pack a b % 4294967296 = a ∧ pack a b / 4294967296 = b := by unfold pack; /-> ⊢ (a + 4294967296 * b) % 4294967296 = a ∧ (a + 4294967296 * b) / 4294967296 = b -/ omega
  simp only [AP, show ((a*7+s)*12+x)/12 = a*7+s by omega, show ((a*7+s)*12+x)%12 = x by omega, show (a*7+s)%7 = s by omega, show (a*7+s)/7 = a by omega, pmul, p (k _), p (h _)]

abbrev N3 := ℕ → ℕ → ℕ → ℕ
def Xf (s : ℕ) (Y : N3) (b a : ℕ) : ℕ := rq (∑ x ∈ range 12, (∑ c ∈ range DH, pmul (pack (Y ((a*12+x)%12) ((a*12+x)/12) c) (Y ((a*12+x)%12) ((a*12+x)/12) (DH+c))) (AP ((b*7+s)*12+x) c)) / 16)
  (12*DD) (∑ x ∈ range 12, ∑ c ∈ range DD, Y x a c) (RA2 s b)
def Yf (z : ℕ) (X : ℕ → ℕ → ℕ) (x a c : ℕ) : ℕ := rq ((∑ b ∈ range DH, pmul (pack (X c b) (X c (DH+b))) (AP ((a*7+z)*12+x) b)) / 16) DD (∑ b ∈ range DD, X c b) (RA z x a)
def Yi (s u y a c : ℕ) : ℕ := rq ((∑ x ∈ range 12, On s u x y * An s x a c) / 16) 12 (∑ x ∈ range 12, On s u x y) (∑ x ∈ range 12, An s x a c)
def jn (f g : ℕ → ℕ) : ℝ := Numerics.join (∑ c ∈ range DD, f c / 1099511627776 * g c) (∑ c ∈ range DD, f c / 1048576 % 1048576 * g c) (∑ c ∈ range DD, f c % 1048576 * g c)
def accf (s u k : ℕ) (X : ℕ → ℕ → ℕ) (Y : N3) (acc : ℝ) : ℝ := if k < Kmu s u then acc +
  (∑ x ∈ range 12, ∑ y ∈ range 12, Bk s u k x y * ∑ a ∈ range DD, dPX (jn (Pn (sb s (k+1)) y a) (Y x a)) (RP (sb s (k+1)) y a) (∑ c ∈ range DD, Y x a c : ℕ)) + cerr s u k +
  (if k+1 = Kmu s u then rest s u k (∑ a ∈ range DD, ∑ b ∈ range DD, rho (sb s k) a b * dXX (jn (X · b) (X · a)) (∑ c ∈ range DD, (X c b + X c a) : ℕ)) else 0) else acc
def YM (Y : N3) : RM := of fun a p => dX (Y p.1 a p.2)
def XM (X : ℕ → ℕ → ℕ) : DM := of fun a b => dX (X b a)

lemma Xf_ap {s} (hs : s < 7) {Y : N3} (l : ∀ x a c, Y x a c < 2147483648) (h : ‖YM Y * (AM s)ᵀ‖ ≤ 1.5) : ‖YM Y * (AM s)ᵀ - XM (Xf s Y)‖ ≤ 2e-9 * DD := by
  refine nfro (q := 2e-9) (fun a b => ?_) (by positivity) (by simp; /-> ⊢ ↑DD * (↑DD * 2e-9 ^ 2) ≤ (2e-9 * ↑DD) ^ 2 -/ linarith)
  --> a b : DI  ⊢ |(YM Y * (AM s)ᵀ - XM (Xf s Y)) a b| ≤ 2e-9
  have e (x : D12) : (a.1*12+x)%12 = x ∧ (a.1*12+x)/12 = a := by omega
  simp only [Matrix.sub_apply, XM, of_apply, Xf, sum_range (n := 12), e, pmul_eq hs _ _ _ (l _ _)]
  --> ⊢ |(YM Y * (AM s)ᵀ) a b - dX (rq (∑ x, (∑ x_1, Y ↑x ↑a ↑x_1 * An s ↑x ↑b ↑x_1) / 16) (12 * DD) (∑ i, ∑ c ∈ range DD, Y (↑i) (↑a) c) (RA2 s ↑b))| ≤ 2e-9
  refine rq_ap univ (fun p : D12 × DI => Y p.1 a p.2) (fun p => An s p.1 b p.2) ?_ ?_ (by simp) ?_ ?_ rfl ((nent _ _ _).trans h) <;>
    simp only [Fintype.sum_prod_type, RA2, RA, sum_range, Finset.mul_sum]
  --> ⊢ ∑ i, 16 * ((∑ x, Y ↑i ↑a ↑x * An s ↑i ↑b ↑x) / 16) ≤ ∑ x, ∑ x_1, Y ↑x ↑a ↑x_1 * An s ↑x ↑b ↑x_1
  · exact sum_le_sum fun _ _ => by omega
  --> ⊢ ∑ x, ∑ x_1, Y ↑x ↑a ↑x_1 * An s ↑x ↑b ↑x_1 ≤ ∑ i, 16 * ((∑ x, Y ↑i ↑a ↑x * An s ↑i ↑b ↑x) / 16) + 192
  · rw [show 192 = ∑ _ : D12, 16 by simp, ← sum_add_distrib]; /-> ⊢ ∑ x, ∑ x_1, Y ↑x ↑a ↑x_1 * An s ↑x ↑b ↑x_1 ≤ ∑ x, (16 * ((∑ x_1, Y ↑x ↑a ↑x_1 * An s ↑x ↑b ↑x_1) / 16) + 16) -/ exact sum_le_sum fun _ _ => by omega
lemma Yf_ap {s} (hs : s < 7) {X} (l : ∀ a c, X a c < 2147483648) (h : ‖AM s * ((1:Op) ⊗ₖ XM X)‖ ≤ 1.5) : ‖AM s * ((1:Op) ⊗ₖ XM X) - YM (Yf s X)‖ ≤ 7e-9 * DD := by
  refine nfro (q := 2e-9) (fun a p => ?_) (by positivity) (by simp; /-> ⊢ ↑DD * (12 * ↑DD * 2e-9 ^ 2) ≤ (7e-9 * ↑DD) ^ 2 -/ nlinarith)
  --> a : DI;  p : D12 × DI
  --> ⊢ |(AM s * kroneckerMap (fun x1 x2 => x1 * x2) 1 (XM X) - YM (Yf s X)) a p| ≤ 2e-9
  simp only [Matrix.sub_apply, YM, of_apply, Yf, pmul_eq hs _ _ _ (l _)]
  --> ⊢ |(AM s * …) a p - dX (rq ((∑ c, X ↑p.2 ↑c * An s ↑p.1 ↑a ↑c) / 16) DD (∑ b ∈ range DD, X (↑p.2) b) (RA s ↑p.1 ↑a))| ≤ 2e-9
  refine rq_ap univ (fun b : DI => X p.2 b) (fun b => An s p.1 a b) (by omega) (by omega) (by simp) (sum_range _) (sum_range _) ?_ ((nent _ _ _).trans h)
  --> ⊢ (AM s * kroneckerMap (fun x1 x2 => x1 * x2) 1 (XM X)) a p = ∑ t, dX (X ↑p.2 ↑t) * dA (An s ↑p.1 ↑a ↑t)
  simp [mul_apply, Fintype.sum_prod_type, one_apply, AM, XM, mul_comm]
lemma Yi_ap {s u} (h : ‖AM s * (mk 12 (Os s u) ⊗ₖ (1:DM))‖ ≤ 1.5) : ‖AM s * (mk 12 (Os s u) ⊗ₖ (1:DM)) - YM (Yi s u)‖ ≤ 7e-9 * DD := by
  refine nfro (q := 2e-9) (fun a p => ?_) (by positivity) (by simp; nlinarith)
  --> a : DI;  p : Fin 12 × DI
  --> ⊢ |(AM s * kroneckerMap (fun x1 x2 => x1 * x2) (mk 12 (Os s u)) 1 - YM (Yi s u)) a p| ≤ 2e-9
  simp only [Matrix.sub_apply, YM, of_apply, Yi]
  --> ⊢ |(AM s * …) a p - dX (rq ((∑ x ∈ range 12, On s u x ↑p.1 * An s x ↑a ↑p.2) / 16) 12 (∑ x ∈ range 12, On s u x ↑p.1) (∑ x ∈ range 12, An s x ↑a ↑p.2))| ≤ 2e-9
  refine rq_ap (range 12) (fun x => On s u x p.1) (fun x => An s x a p.2) (by omega) (by omega) (by simp) rfl rfl ?_ ((nent _ _ _).trans h)
  --> ⊢ … = ∑ t ∈ range 12, dX (On s u t ↑p.1) * dA (An s t ↑a ↑p.2)
  norm_num [mul_apply, Fintype.sum_prod_type, one_apply, AM, mk, Os, dX, sum_range, mul_comm]

def cu (s u k : ℕ) : ℝ := CC s k (mk 12 (Bk s u k)) (mk 12 (Os s u))
def Iv (s u k : ℕ) (Y : N3) (acc : ℝ) : Prop := (∀ x a c, Y x a c < 2147483648) ∧ ‖AM (sb s k) * MT s (mk 12 (Os s u)) k - YM Y‖ ≤ ek k - eiso - 2e-9 * DD ∧
  ∑ j ∈ range (if k < Kmu s u then k else 700 + s), cu s u j ≤ acc

variable (H : UF) {s u : ℕ} (hs : s < 7) (hu : u < 144)
include H hs hu
lemma Iv0 : Iv s u 0 (Yi s u) 0 := by
  obtain ⟨a, -, b, -⟩ := H.h5 s hs u hu
  --> a : 0 < Kmu s u
  --> b : psd 12 fun a b => (if a = b then 1 ^ 2 else 0) - ∑ c ∈ range 12, Os s u a c * Os s u b c
  refine ⟨fun _ _ _ => rq_lt _ _ _ _, ?_, by simp [a]⟩
  --> ⊢ ‖AM (sb s 0) * MT s (mk 12 (Os s u)) 0 - YM (Yi s u)‖ ≤ ek 0 - eiso - 2e-9 * ↑DD
  rw [show sb s 0 = s from Nat.mod_eq_of_lt hs]
  --> ⊢ ‖AM s * MT s (mk 12 (Os s u)) 0 - YM (Yi s u)‖ ≤ ek 0 - eiso - 2e-9 * ↑DD
  exact (Yi_ap (nmul (AM_n H hs) (nkr (psd_n zero_le_one b) (none.trans (by norm_num))))).trans_eq (by simp [ek]; /-> ⊢ 7e-9 * ↑DD = 9e-9 * ↑DD - 2e-9 * ↑DD -/ ring)

lemma IvS {k Y acc} (hk : k < 50) (h : Iv s u k Y acc) {X Y' acc'} (e1 : X = Xf (sb s k) Y) (e2 : Y' = Yf (sb s (k+1)) X) (e3 : acc' = accf s u k X Y' acc) : Iv s u (k+1) Y' acc' := by
  obtain ⟨l, h, ha⟩ := h
  --> l : ∀ (x a c : ℕ), Y x a c < 2147483648
  --> h : ‖AM (sb s k) * MT s (mk 12 (Os s u)) k - YM Y‖ ≤ ek k - eiso - 2e-9 * ↑DD
  --> ha : ∑ j ∈ range (if k < Kmu s u then k else 700 + s), cu s u j ≤ acc
  obtain ⟨m1, m2⟩ := MT_n H s (psd_n zero_le_one (H.h5 s hs u hu).2.2.1) k
  --> m1 : ‖MT s (mk 12 (Os s u)) k‖ ≤ 1;  m2 : ‖TT s (mk 12 (Os s u)) k‖ ≤ 1
  have e0 := H.h4.1
  --> e0 : 0 ≤ eiso
  have d0 := DD.cast_nonneg (α := ℝ)
  --> d0 : 0 ≤ ↑DD
  have sm : ek k ≤ 0.1 := le_trans (by unfold ek; gcongr) H.h7.2.2
  have a := ph_err H (sb_lt _ _) m1 h
  --> a : ‖ph (sb s k) (MT s (mk 12 (Os s u)) k) - YM Y * (AM (sb s k))ᵀ‖ ≤ ek k - eiso - 2e-9 * ↑DD + eiso
  rw [← TT] at a
  --> a : ‖TT s (mk 12 (Os s u)) k - YM Y * (AM (sb s k))ᵀ‖ ≤ ek k - eiso - 2e-9 * ↑DD + eiso
  have b : ‖TT s (mk 12 (Os s u)) k - XM X‖ ≤ ek k := by
    grw [e1, norm_sub_le_norm_sub_add_norm_sub _ (YM Y * (AM (sb s k))ᵀ), a, Xf_ap (sb_lt _ _) l (by grw [norm_le_insert (TT s (mk 12 (Os s u)) k), a, m2]; linarith)]; /-> ⊢ ek k - eiso - 2e-9 * ↑DD + eiso + 2e-9 * ↑DD ≤ ek k -/ linarith
  have c : ‖AM (sb s (k+1)) * ((1:Op) ⊗ₖ TT s (mk 12 (Os s u)) k) - YM Y'‖ ≤ ek k + 7e-9 * DD := by
    rw [e2]
    --> ⊢ ‖… - YM (Yf (sb s (k + 1)) X)‖ ≤ ek k + 7e-9 * ↑DD
    refine (norm_sub_le_norm_sub_add_norm_sub _ _ _).trans (add_le_add ?_ (Yf_ap (sb_lt _ _) (fun _ _ => by rw [e1]; /-> ⊢ Xf (sb s k) Y x✝¹ x✝ < 2147483648 -/ apply rq_lt)
      (nmul (AM_n H (sb_lt _ _)) (nkr none (by grw [norm_le_insert (TT s (mk 12 (Os s u)) k), b, m2]; /-> ⊢ 1 + ek k ≤ 1.5 -/ linarith)))))
    --> ⊢ ‖… - AM (sb s (k + 1)) * kroneckerMap (fun x1 x2 => x1 * x2) 1 (XM X)‖ ≤ ek k
    rw [← Matrix.mul_sub]; refine nmul (AM_n H (sb_lt _ _)) (le_of_eq_of_le (congrArg _ ?_) (nkr (I := D12) none b))
    --> ⊢ … - … = kroneckerMap (fun x1 x2 => x1 * x2) 1 (TT s (mk 12 (Os s u)) k - XM X)
    ext; /-> i✝ j✝ : D12 × DI  ⊢ (… - …) i✝ j✝ = kroneckerMap (fun x1 x2 => x1 * x2) 1 (TT s (mk 12 (Os s u)) k - XM X) i✝ j✝ -/ simp [mul_sub]
  refine ⟨fun _ _ _ => by rw [e2]; apply rq_lt, c.trans_eq (by simp [ek]; ring), ?_⟩
  --> ⊢ ∑ j ∈ range (if k + 1 < Kmu s u then k + 1 else 700 + s), cu s u j ≤ acc'
  have nb {k} (h : k < 700+s) : √(R1 (sb s (k+1)) ((mk 12 (Bk s u k))ᵀ * mk 12 (Bk s u k))) = NB s u k := by simp only [NB, if_pos h, sum_range]; /-> ⊢ … = √(∑ i, ∑ i_1, (∑ i_2, Bk s u k ↑i_2 ↑i * Bk s u k ↑i_2 ↑i_1) * r1 (sb s (k + 1)) ↑i ↑i_1) -/ rfl
  rw [e3, accf]; clear e1 e2 e3
  --> ⊢ … ≤ if k < Kmu s u then acc + ∑ x ∈ range 12, ∑ y ∈ range 12, Bk s u k x y * ∑ a ∈ range DD, dPX (jn (Pn (sb s (k + 1)) y a) (Y' x a)) (RP (sb s (k + 1)) y a) ↑(∑ c ∈ range DD, Y' x a c) + cerr s u k + if k + 1 = Kmu s u then rest s u k (∑ a ∈ range DD, ∑ b ∈ range DD, rho (sb s k) a b * dXX (jn (fun x => X x b) fun x => X x a) ↑(∑ c ∈ range DD, (X c b + X c a))) else 0 else acc
  by_cases k1 : k < Kmu s u
  swap; /-> k1 : ¬k < Kmu s u -/ rwa [if_neg (by omega), if_neg k1, ← if_neg k1 (t := k) (e := 700+s)]
  --> k1 : k < Kmu s u
  rw [if_pos k1] at ha ⊢
  --> ha : ∑ j ∈ range k, cu s u j ≤ acc
  --> ⊢ ∑ j ∈ range (if k + 1 < Kmu s u then k + 1 else 700 + s), cu s u j ≤ acc + ∑ x ∈ range 12, ∑ y ∈ range 12, Bk s u k x y * ∑ a ∈ range DD, dPX (jn (Pn (sb s (k + 1)) y a) (Y' x a)) (RP (sb s (k + 1)) y a) ↑(∑ c ∈ range DD, Y' x a c) + cerr s u k + if k + 1 = Kmu s u then rest s u k (∑ a ∈ range DD, ∑ b ∈ range DD, rho (sb s k) a b * dXX (jn (fun x => X x b) fun x => X x a) ↑(∑ c ∈ range DD, (X c b + X c a))) else 0
  have d := Ch_ap H (sb_lt _ _) (mk 12 (Bk s u k)) m2 c
  --> d : ev (sb s (k + 1)) (((Ch (sb s (k + 1))) (mk 12 (Bk s u k))) (TT s (mk 12 (Os s u)) k)) ≤ ev (sb s (k + 1)) (YM Y' * kroneckerMap (fun x1 x2 => x1 * x2) (mk 12 (Bk s u k)) 1 * (AM (sb s (k + 1)))ᵀ) + ((ek k + 7e-9 * ↑DD) * √(R1 (sb s (k + 1)) ((mk 12 (Bk s u k))ᵀ * mk 12 (Bk s u k))) + |mk 12 (Bk s u k) 0 0| * leak (sb s (k + 1)))
  rw [nb (by omega), pv_eq, ← CC, ← cu] at d
  --> d : cu s u k ≤ ∑ x, ∑ y, mk 12 (Bk s u k) x y * ∑ a, ∑ c, (RO (sb s (k + 1)) * AM (sb s (k + 1))) a (y, c) * YM Y' a (x, c) + ((ek k + 7e-9 * ↑DD) * NB s u k + …)
  simp only [P_eq H (sb_lt _ _), YM, mk, of_apply, Fin.val_zero] at d
  --> d : cu s u k ≤ ∑ x, ∑ y, Bk s u k ↑x ↑y * ∑ x_1, ∑ c, dP (Pn (sb s (k + 1)) ↑y ↑x_1 ↑c) * dX (Y' ↑x ↑x_1 ↑c) + ((ek k + 7e-9 * ↑DD) * NB s u k + |Bk s u k 0 0| * leak (sb s (k + 1)))
  have ha := add_le_add ha d
  --> ha : ∑ j ∈ range k, cu s u j + cu s u k ≤ acc + (∑ x, ∑ y, Bk s u k ↑x ↑y * ∑ x_1, ∑ c, dP (Pn (sb s (k + 1)) ↑y ↑x_1 ↑c) * dX (Y' ↑x ↑x_1 ↑c) + ((ek k + 7e-9 * ↑DD) * NB s u k + |Bk s u k 0 0| * leak (sb s (k + 1))))
  simp only [jn, join_eq, RP, dPX_eq, dXX_eq, cerr]; simp only [sum_range (n := 12), sum_range (n := DD)]
  --> ⊢ … ≤ acc + ∑ i, ∑ i_1, Bk s u k ↑i ↑i_1 * ∑ i_2, ∑ i_3, dP (Pn (sb s (k + 1)) ↑i_1 ↑i_2 ↑i_3) * dX (Y' ↑i ↑i_2 ↑i_3) + ((ek k + 7e-9 * ↑DD) * NB s u k + |Bk s u k 0 0| * leak (sb s (k + 1))) + if k + 1 = Kmu s u then rest s u k (∑ i, ∑ i_1, rho (sb s k) ↑i ↑i_1 * ∑ i_2, dX (X ↑i_2 ↑i_1) * dX (X ↑i_2 ↑i)) else 0
  split_ifs with k2 k3 k3 <;> try omega
  --> k2 : k + 1 < Kmu s u;  k3 : ¬k + 1 = Kmu s u  ⊢ ∑ x ∈ range (k + 1), cu s u x ≤ … + 0
  · rw [sum_range_succ]; /-> ⊢ ∑ x ∈ range k, cu s u x + cu s u k ≤ … -/ linear_combination ha
  --> k2 : ¬k + 1 < Kmu s u;  k3 : k + 1 = Kmu s u  ⊢ ∑ x ∈ range (700 + s), cu s u x ≤ … + …
  rw [show 700+s = k+1+(699+s-k) by omega, sum_range_add, sum_range_succ, rest, Finset.mul_sum]
  --> ⊢ ∑ x ∈ range k, cu s u x + cu s u k + ∑ x ∈ range (699 + s - k), cu s u (k + 1 + x) ≤ … + ∑ i ∈ range (699 + s - k), (√… + ek k) * NB s u (k + 1 + i)
  refine add_le_add (by linear_combination ha) (sum_le_sum fun j hj => ?_)
  --> j : ℕ;  hj : j ∈ range (699 + s - k)  ⊢ cu s u (k + 1 + j) ≤ … * NB s u (k + 1 + j)
  rw [mem_range] at hj
  --> hj : j < 699 + s - k
  grw [← nb (by omega), cu, add_assoc k, CC_le H]; gcongr ?_ * _
  --> ⊢ Nr (RO (sb s k)) (TT s (mk 12 (Os s u)) k) ≤ … + ek k
  have := (gns (RO_p H (sb_lt s k)) (XM X) (TT s (mk 12 (Os s u)) k - XM X)).2
  --> this : Nr (RO (sb s k)) (XM X + (TT s (mk 12 (Os s u)) k - XM X)) ≤ Nr (RO (sb s k)) (XM X) + Nr (RO (sb s k)) (TT s (mk 12 (Os s u)) k - XM X)
  grw [add_sub_cancel, Nr_le (RO_p H (sb_lt s k)) (RO_t H (sb_lt s k)) (_ - _), b] at this
  --> this : Nr (RO (sb s k)) (TT s (mk 12 (Os s u)) k) ≤ Nr (RO (sb s k)) (XM X) + ek k
  exact this
end Up
end

/-! ## The unrolled contraction -/
open Numerics in
lemma Up.chain_ok (H : UF) {s u : ℕ} (hs : s < 7) (hu : u < 144) : ∃ Y, Iv s u 50 Y (chain s u) := by
  delta Numerics.chain
  extract_lets -merge Y0 acc0 n0 m0 s0 z0 YP0 RY0 X0 XP0 RX0 Y1 Z0 acc1 n1 m1 s1 z1 YP1 RY1 X1 XP1 RX1 Y2 Z1 acc2 n2 m2 s2 z2 YP2 RY2 X2 XP2 RX2 Y3 Z2 acc3 n3 m3 s3 z3 YP3 RY3 X3 XP3 RX3 Y4 Z3 acc4 n4 m4 s4 z4 YP4 RY4 X4 XP4 RX4 Y5 Z4 acc5 n5 m5 s5 z5 YP5 RY5 X5 XP5 RX5 Y6 Z5 acc6 n6 m6 s6 z6 YP6 RY6 X6 XP6 RX6 Y7 Z6 acc7 n7 m7 s7 z7 YP7 RY7 X7 XP7 RX7 Y8 Z7 acc8 n8 m8 s8 z8 YP8 RY8 X8 XP8 RX8 Y9 Z8 acc9 n9 m9 s9 z9 YP9 RY9 X9 XP9 RX9 Y10 Z9 acc10 n10 m10 s10 z10 YP10 RY10 X10 XP10 RX10 Y11 Z10 acc11 n11 m11 s11 z11 YP11 RY11 X11 XP11 RX11 Y12 Z11 acc12 n12 m12 s12 z12 YP12 RY12 X12 XP12 RX12 Y13 Z12 acc13 n13 m13 s13 z13 YP13 RY13 X13 XP13 RX13 Y14 Z13 acc14 n14 m14 s14 z14 YP14 RY14 X14 XP14 RX14 Y15 Z14 acc15 n15 m15 s15 z15 YP15 RY15 X15 XP15 RX15 Y16 Z15 acc16 n16 m16 s16 z16 YP16 RY16 X16 XP16 RX16 Y17 Z16 acc17 n17 m17 s17 z17 YP17 RY17 X17 XP17 RX17 Y18 Z17 acc18 n18 m18 s18 z18 YP18 RY18 X18 XP18 RX18 Y19 Z18 acc19 n19 m19 s19 z19 YP19 RY19 X19 XP19 RX19 Y20 Z19 acc20 n20 m20 s20 z20 YP20 RY20 X20 XP20 RX20 Y21 Z20 acc21 n21 m21 s21 z21 YP21 RY21 X21 XP21 RX21 Y22 Z21 acc22 n22 m22 s22 z22 YP22 RY22 X22 XP22 RX22 Y23 Z22 acc23 n23 m23 s23 z23 YP23 RY23 X23 XP23 RX23 Y24 Z23 acc24 n24 m24 s24 z24 YP24 RY24 X24 XP24 RX24 Y25 Z24 acc25 n25 m25 s25 z25 YP25 RY25 X25 XP25 RX25 Y26 Z25 acc26 n26 m26 s26 z26 YP26 RY26 X26 XP26 RX26 Y27 Z26 acc27 n27 m27 s27 z27 YP27 RY27 X27 XP27 RX27 Y28 Z27 acc28 n28 m28 s28 z28 YP28 RY28 X28 XP28 RX28 Y29 Z28 acc29 n29 m29 s29 z29 YP29 RY29 X29 XP29 RX29 Y30 Z29 acc30 n30 m30 s30 z30 YP30 RY30 X30 XP30 RX30 Y31 Z30 acc31 n31 m31 s31 z31 YP31 RY31 X31 XP31 RX31 Y32 Z31 acc32 n32 m32 s32 z32 YP32 RY32 X32 XP32 RX32 Y33 Z32 acc33 n33 m33 s33 z33 YP33 RY33 X33 XP33 RX33 Y34 Z33 acc34 n34 m34 s34 z34 YP34 RY34 X34 XP34 RX34 Y35 Z34 acc35 n35 m35 s35 z35 YP35 RY35 X35 XP35 RX35 Y36 Z35 acc36 n36 m36 s36 z36 YP36 RY36 X36 XP36 RX36 Y37 Z36 acc37 n37 m37 s37 z37 YP37 RY37 X37 XP37 RX37 Y38 Z37 acc38 n38 m38 s38 z38 YP38 RY38 X38 XP38 RX38 Y39 Z38 acc39 n39 m39 s39 z39 YP39 RY39 X39 XP39 RX39 Y40 Z39 acc40 n40 m40 s40 z40 YP40 RY40 X40 XP40 RX40 Y41 Z40 acc41 n41 m41 s41 z41 YP41 RY41 X41 XP41 RX41 Y42 Z41 acc42 n42 m42 s42 z42 YP42 RY42 X42 XP42 RX42 Y43 Z42 acc43 n43 m43 s43 z43 YP43 RY43 X43 XP43 RX43 Y44 Z43 acc44 n44 m44 s44 z44 YP44 RY44 X44 XP44 RX44 Y45 Z44 acc45 n45 m45 s45 z45 YP45 RY45 X45 XP45 RX45 Y46 Z45 acc46 n46 m46 s46 z46 YP46 RY46 X46 XP46 RX46 Y47 Z46 acc47 n47 m47 s47 z47 YP47 RY47 X47 XP47 RX47 Y48 Z47 acc48 n48 m48 s48 z48 YP48 RY48 X48 XP48 RX48 Y49 Z48 acc49 n49 m49 s49 z49 YP49 RY49 X49 XP49 RX49 Y50 Z49 acc50
  have h0 : Iv s u 0 Y0 acc0 := Iv0 H hs hu
  have h1 : Iv s u 1 Y1 acc1 := IvS H hs hu (X := X0) (by decide) h0 (by delta Xf; rfl) (by delta Yf; rfl) (by delta accf jn; rfl)
  have h2 : Iv s u 2 Y2 acc2 := IvS H hs hu (X := X1) (by decide) h1 (by delta Xf; rfl) (by delta Yf; rfl) (by delta accf jn; rfl)
  have h3 : Iv s u 3 Y3 acc3 := IvS H hs hu (X := X2) (by decide) h2 (by delta Xf; rfl) (by delta Yf; rfl) (by delta accf jn; rfl)
  have h4 : Iv s u 4 Y4 acc4 := IvS H hs hu (X := X3) (by decide) h3 (by delta Xf; rfl) (by delta Yf; rfl) (by delta accf jn; rfl)
  have h5 : Iv s u 5 Y5 acc5 := IvS H hs hu (X := X4) (by decide) h4 (by delta Xf; rfl) (by delta Yf; rfl) (by delta accf jn; rfl)
  have h6 : Iv s u 6 Y6 acc6 := IvS H hs hu (X := X5) (by decide) h5 (by delta Xf; rfl) (by delta Yf; rfl) (by delta accf jn; rfl)
  … (43 more lines like those above)
  have h50 : Iv s u 50 Y50 acc50 := IvS H hs hu (X := X49) (by decide) h49 (by delta Xf; rfl) (by delta Yf; rfl) (by delta accf jn; rfl)
  exact ⟨_, h50⟩

/-! ## The trial state and its marginals -/
noncomputable section
open Finset Numerics Matrix MeasureTheory
namespace Up
def Om (M N : ℕ) (O : ℕ → Op) (l : ℕ) : DM :=
  if l < N then Ch (l%7) (O l) (if (l+1)%M = 0 then ev ((l+1)%7) (Om M N O (l+1)) • 1 else Om M N O (l+1)) else 1
termination_by N-l
def om (M N : ℕ) (O : ℕ → Op) : ℝ := ev 0 (Om M N O 0)
def evL (s : ℕ) : DM →ₗ[ℝ] ℝ := { toFun := ev s, map_add' := by simp [ev, mul_add], map_smul' := by simp [ev] }
abbrev BL := Op →ₗ[ℝ] Op →ₗ[ℝ] ℝ
def CL (s k : ℕ) : BL := ((Ch (sb s (k+1))).compr₂ (evL (sb s (k+1)))).compl₂ (Nat.rec ((Ch (sb s 0)).flip 1) (fun k T => Ch (sb s (k+1)) 1 ∘ₗ T) k)
lemma CL_a (s k B O) : CL s k B O = CC s k B O := by
  refine congrArg (fun X => ev _ (Ch _ B X)) ?_
  --> ⊢ (Nat.rec ((Ch (sb s 0)).flip 1) (fun k T => (Ch (sb s (k + 1))) 1 ∘ₗ T) k) O = TT s O k
  induction k with
  --> ⊢ (Nat.rec ((Ch (sb s 0)).flip 1) (fun k T => (Ch (sb s (k + 1))) 1 ∘ₗ T) 0) O = TT s O 0
  | zero => rfl
  --> ih : (Nat.rec ((Ch (sb s 0)).flip 1) (fun k T => (Ch (sb s (k + 1))) 1 ∘ₗ T) k) O = TT s O k
  --> ⊢ (Nat.rec ((Ch (sb s 0)).flip 1) (fun k T => (Ch (sb s (k + 1))) 1 ∘ₗ T) (k + 1)) O = TT s O (k + 1)
  | succ k ih => exact congrArg (Ch _ 1) ih
def RL (s : ℕ) : Op →ₗ[ℝ] ℝ := { toFun := R1 s, map_add' := by simp [R1, add_mul, sum_add_distrib], map_smul' := by simp [R1, Finset.mul_sum, mul_assoc] }
def PL (s z : ℕ) : BL := (RL z).smulRight (RL s)
lemma PL_a (s z B O) : PL s z B O = R1 z B * R1 s O := rfl
def EL (a b : D12) : Op := Matrix.single a b 1
lemma op_eq (B : Op) : B = ∑ a, ∑ b, B a b • EL a b := by simpa [EL] using matrix_eq_sum_single B
abbrev Q4 := D12 × D12 × D12 × D12
def T4 (L : BL) (q : Q4) : ℝ := L (EL q.1 q.2.1) (EL q.2.2.1 q.2.2.2)
def S4 (L : BL) (f : D12 → D12 → D12 → D12 → ℝ) : ℝ := ∑ q : Q4, f q.1 q.2.1 q.2.2.1 q.2.2.2 * T4 L q
lemma S4_mul (L : BL) (B O : Op) : S4 L (fun a b c e => B a b * O c e) = L B O := by
  conv_rhs => rw [op_eq B]; simp only [map_sum, LinearMap.sum_apply]; rw [op_eq O]
  --> ⊢ (S4 L fun a b c e => B a b * O c e) = ∑ x, ∑ d, (L (B x d • EL x d)) (∑ a, ∑ b, O a b • EL a b)
  simp [S4, T4, Fintype.sum_prod_type, mul_assoc, mul_left_comm]
lemma m7 (l : ℕ) : l%7 < 7 := by omega
def two (i j : ℕ) (B O : Op) (l : ℕ) : Op := if l = j then O else if l = i then B else 1
lemma two_prod {N} {i j : Fin N} (h : i ≠ j) (B O) (a b : Fin N → D12) : ∏ k : Fin N, two i j B O k (a k) (b k) = B (a i) (b i) * O (a j) (b j) * ∏ k ∈ (univ.erase i).erase j, (1:Op) (a k) (b k) := by
  rw [← mul_prod_erase _ _ (mem_univ i), ← mul_prod_erase (a := j) _ _ (by simpa using h.symm), ← mul_assoc]
  --> ⊢ two (↑i) (↑j) B O (↑i) (a i) (b i) * two (↑i) (↑j) B O (↑j) (a j) (b j) * ∏ x ∈ (univ.erase i).erase j, two (↑i) (↑j) B O (↑x) (a x) (b x) = …
  refine congrArg₂ _ (by simp [two, Fin.val_inj, h]) (prod_congr rfl (by simp +contextual [two, Fin.val_inj]))
structure POK (s z : ℕ) (L : BL) : Prop where
  l B : L B 1 = R1 z B
  r O : L 1 O = R1 s O
  cs (a b c e : D12 → ℝ) : L (vecMulVec a b) (vecMulVec c e) + L (vecMulVec b a) (vecMulVec e c) ≤ L (vecMulVec a a) (vecMulVec c c) + L (vecMulVec b b) (vecMulVec e e)
  sy (a b c e : D12) : L (EL a b) (EL c e) = L (EL b a) (EL e c)
def PE (s : ℕ) (d : ℤ × ℤ) : BL := if 0 ≤ s + d.1 ∧ s + d.1 < 7 then CL s (-7*d.2-d.1-1).toNat else PL s ((s+d.1)%7).toNat

section
variable (H : UF) {M N : ℕ}
include H
lemma Om_rep (M N l) (h : l ≤ N) : ∃ (U : Type) (_ : Fintype U) (α : U → ℕ → D12) (F : U → U → DM), GF F ∧ ∀ O, Om M N O l = ∑ u, ∑ v, (∏ i ∈ Ico l N, O i (α u i) (α v i)) • F u v := by
  induction h using Nat.decreasingInduction with
  --> ⊢ ∃ U x α F, GF F ∧ ∀ (O : ℕ → Op), Om M N O N = ∑ u, ∑ v, (∏ i ∈ Ico N N, O i (α u i) (α v i)) • F u v
  | self => exact ⟨Unit, inferInstance, 0, fun _ _ => 1, ⟨DI, inferInstance, fun t _ => (1:DM) t, fun _ _ => by ext; simp [Matrix.sum_apply, vecMulVec, one_apply, eq_comm]⟩, fun O => by rw [Om]; /-> O : ℕ → Op  ⊢ (if N < N then ((Ch (N % 7)) (O N)) (if (N + 1) % M = 0 then ev ((N + 1) % 7) (Om M N O (N + 1)) • 1 else Om M N O (N + 1)) else 1) = ∑ u, ∑ v, (∏ i ∈ Ico N N, O i (0 u i) (0 v i)) • (fun x x_1 => 1) u v -/ simp⟩
  | of_succ l h ih =>
  --> h : l < N
  --> ih : ∃ U x α F, GF F ∧ ∀ (O : ℕ → Op), Om M N O (l + 1) = ∑ u, ∑ v, (∏ i ∈ Ico (l + 1) N, O i (α u i) (α v i)) • F u v
  obtain ⟨U, _, α, F, g, e⟩ := ih
  --> U : Type;  w✝ : Fintype U;  α : U → ℕ → D12;  F : U → U → DM;  g : GF F
  --> e : ∀ (O : ℕ → Op), Om M N O (l + 1) = ∑ u, ∑ v, (∏ i ∈ Ico (l + 1) N, O i (α u i) (α v i)) • F u v
  obtain ⟨F, g, e⟩ : ∃ F : U → U → DM, GF F ∧ ∀ O, (if (l+1)%M = 0 then ev ((l+1)%7) (Om M N O (l+1)) • 1 else Om M N O (l+1)) = ∑ u, ∑ v, (∏ i ∈ Ico (l+1) N, O i (α u i) (α v i)) • F u v := by
    split_ifs
    --> h✝ : (l + 1) % M = 0  ⊢ ∃ F, GF F ∧ ∀ (O : ℕ → Op), … = …
    · exact ⟨_, g.kr (.tr (RO_p H (m7 (l+1))) .one), by simp [e, ev, Finset.mul_sum, sum_smul, mul_smul]⟩
    --> h✝ : ¬(l + 1) % M = 0
    --> ⊢ ∃ F, GF F ∧ ∀ (O : ℕ → Op), Om M N O (l + 1) = ∑ u, ∑ v, (∏ i ∈ Ico (l + 1) N, O i (α u i) (α v i)) • F u v
    · exact ⟨F, g, e⟩
  refine ⟨D12 × U, inferInstance, fun u i => if i = l then u.1 else α u.2 i, _, g.ten.kr (ph_k H (m7 l)), fun O => ?_⟩
  --> O : ℕ → Op
  --> ⊢ Om M N O l = ∑ u, ∑ v, (∏ i ∈ Ico l N, O i ((fun u i => if i = l then u.1 else α u.2 i) u i) ((fun u i => if i = l then u.1 else α u.2 i) v i)) • ph (l % 7) (kroneckerMap (fun x1 x2 => x1 * x2) (single u.1 v.1 1) (F u.2 v.2))
  have p (u v : D12 × U) : ∏ i ∈ Ico l N, O i (if i = l then u.1 else α u.2 i) (if i = l then v.1 else α v.2 i) = O l u.1 v.1 * ∏ i ∈ Ico (l+1) N, O i (α u.2 i) (α v.2 i) := by
    rw [prod_eq_prod_Ico_succ_bot h]; /-> ⊢ O l (if l = l then u.1 else α u.2 l) (if l = l then v.1 else α v.2 l) * ∏ k ∈ Ico (l + 1) N, O k (if k = l then u.1 else α u.2 k) (if k = l then v.1 else α v.2 k) = … -/ exact congrArg₂ _ (by simp) (prod_congr rfl fun i hi => by simp [show i ≠ l by simp at hi; /-> i : ℕ;  hi : l < i ∧ i < N -/ omega])
  simp only [p, ← Ch_a]; conv_lhs => rw [Om, if_pos h, e, op_eq (O l)]
  --> ⊢ ((Ch (l % 7)) (∑ a, ∑ b, O l a b • EL a b)) (∑ u, ∑ v, (∏ i ∈ Ico (l + 1) N, O i (α u i) (α v i)) • F u v) = ∑ x, ∑ v, (O l x.1 v.1 * ∏ i ∈ Ico (l + 1) N, O i (α x.2 i) (α v.2 i)) • ((Ch (l % 7)) (single x.1 v.1 1)) (F x.2 v.2)
  simp only [map_sum, LinearMap.sum_apply, _root_.map_smul, LinearMap.smul_apply, Fintype.sum_prod_type_right, smul_sum, sum_comm (γ := D12) (α := U), smul_smul, mul_comm, EL]
lemma om_rep (M N) : ∃ (U T : Type) (_ : Fintype U) (_ : Fintype T) (α : U → Fin N → D12) (c : T → U → ℝ), ∀ O, om M N O = ∑ p : T × U × U, c p.1 p.2.1 * c p.1 p.2.2 * ∏ i : Fin N, O i (α p.2.1 i) (α p.2.2 i) := by
  obtain ⟨U, _, α, F, g, e⟩ := Om_rep H M N 0 (by omega)
  --> U : Type;  w✝ : Fintype U;  α : U → ℕ → D12;  F : U → U → DM;  g : GF F
  --> e : ∀ (O : ℕ → Op), Om M N O 0 = ∑ u, ∑ v, (∏ i ∈ Ico 0 N, O i (α u i) (α v i)) • F u v
  obtain ⟨T, _, c, h⟩ := g.kr (Kraus.tr (I := Unit) (RO_p H (s := 0) (by omega)) .one)
  --> T : Type;  w✝ : Fintype T;  c : T → U → Unit → ℝ
  --> h : ∀ (u v : U), (fun u v => (RO 0 * F u v).trace • 1) u v = ∑ t, vecMulVec (c t u) (c t v)
  have k (u v) := congrFun₂ (h u v) () ()
  --> k : ∀ (u v : U), (fun u v => (RO 0 * F u v).trace • 1) u v () () = (∑ t, vecMulVec (c t u) (c t v)) () ()
  simp [Matrix.sum_apply, vecMulVec] at k
  --> k : ∀ (u v : U), (RO 0 * F u v).trace = ∑ c_1, c c_1 u () * c c_1 v ()
  refine ⟨U, T, inferInstance, inferInstance, fun u i => α u i, fun t u => c t u (), fun O => ?_⟩
  --> O : ℕ → Op
  --> ⊢ om M N O = ∑ p, (fun t u => c t u ()) p.1 p.2.1 * (fun t u => c t u ()) p.1 p.2.2 * ∏ i, O (↑i) ((fun u i => α u ↑i) p.2.1 i) ((fun u i => α u ↑i) p.2.2 i)
  rw [Fintype.sum_prod_type_right]; simp only [← Finset.sum_mul, ← k]
  --> ⊢ om M N O = ∑ x, (RO 0 * F x.1 x.2).trace * ∏ x_1, O (↑x_1) (α x.1 ↑x_1) (α x.2 ↑x_1)
  simp [om, ev, e, Finset.mul_sum, Fintype.sum_prod_type, prod_range, mul_comm]

lemma Om_a {O : ℕ → Op} {l} (h : ∀ i ≥ l, O i = 1) : Om M N O l = 1 := by
  fun_induction Om M N O l with
  --> h✝ : l < N;  ih : (∀ i ≥ l + 1, O i = 1) → Om M N O (l + 1) = 1
  --> ⊢ ((Ch (l % 7)) (O l)) (if (l + 1) % M = 0 then ev ((l + 1) % 7) (Om M N O (l + 1)) • 1 else Om M N O (l + 1)) = 1
  | case1 l _ ih => simp [ih fun i _ => h i (by omega), h l, ev, RO_t H (m7 _), Ch_1 H (m7 _)]
  --> h✝ : ¬x✝ < N;  h : ∀ i ≥ x✝, O i = 1  ⊢ 1 = 1
  | case2 => rfl
lemma Om_b {O : ℕ → Op} (l) (hl : l ≤ N) (h : ∀ i < l, O i = 1) : om M N O = ev (l%7) (Om M N O l) := by
  induction l with
  --> hl : 0 ≤ N;  h : ∀ i < 0, O i = 1  ⊢ om M N O = ev (0 % 7) (Om M N O 0)
  | zero => rfl
  --> ih : l ≤ N → (∀ i < l, O i = 1) → om M N O = ev (l % 7) (Om M N O l);  hl : l + 1 ≤ N
  --> h : ∀ i < l + 1, O i = 1  ⊢ om M N O = ev ((l + 1) % 7) (Om M N O (l + 1))
  | succ l ih => rw [ih (by omega) fun i _ => h i (by omega), Om, if_pos (by omega), h l (by omega), ev_1 H (m7 _)]; /-> ⊢ ev ((l % 7 + 1) % 7) (if (l + 1) % M = 0 then ev ((l + 1) % 7) (Om M N O (l + 1)) • 1 else Om M N O (l + 1)) = ev ((l + 1) % 7) (Om M N O (l + 1)) -/ split_ifs <;> simp [ev, RO_t H (m7 _)]
lemma ev_TT {s} (hs : s < 7) (O k) : ev (sb s k) (TT s O k) = R1 s O := by
  induction k with
  --> ⊢ ev (sb s 0) (TT s O 0) = R1 s O
  | zero => exact (ev_R H (sb_lt s 0) O).trans (by rw [show sb s 0 = s from Nat.mod_eq_of_lt hs])
  --> ih : ev (sb s k) (TT s O k) = R1 s O  ⊢ ev (sb s (k + 1)) (TT s O (k + 1)) = R1 s O
  | succ k ih => exact (ev_1 H (sb_lt s (k+1)) (TT s O k)).trans (by rwa [show (sb s (k+1)+1)%7 = sb s k by unfold sb; omega])
lemma om_two {i j} (h : i < j) (hj : j < N) (B O) : om M N (two i j B O) = (if i/M = j/M then CL (j%7) (j-i-1) else PL (j%7) (i%7)) B O := by
  have e (c : ℝ) (l) : ev (l%7) (c • 1) = c := by simp [ev, RO_t H (m7 _)]
  have k (k) : ∀ l, l+1+k = j → i ≤ l → (if (l+1)%M = 0 then ev ((l+1)%7) (Om M N (two i j B O) (l+1)) • 1 else Om M N (two i j B O) (l+1)) = if l/M = j/M then TT (j%7) O k else R1 (j%7) O • 1 := by
    induction k using Nat.strong_induction_on with | _ k ih =>
    --> ih : ∀ m < k, ∀ (l : ℕ), l + 1 + m = j → i ≤ l → (if (l + 1) % M = 0 then ev ((l + 1) % 7) (Om M N (two i j B O) (l + 1)) • 1 else Om M N (two i j B O) (l + 1)) = if l / M = j / M then TT (j % 7) O m else R1 (j % 7) O • 1
    intro l a b
    --> l : ℕ;  a : l + 1 + k = j;  b : i ≤ l
    have s : (l+1)%7 = sb (j%7) k := by unfold sb; /-> ⊢ (l + 1) % 7 = (j % 7 + 6 * k) % 7 -/ omega
    have : Om M N (two i j B O) (l+1) = if (l+1)/M = j/M then TT (j%7) O k else R1 (j%7) O • 1 := by
      rw [Om, if_pos (by omega)]
      --> ⊢ ((Ch ((l + 1) % 7)) (two i j B O (l + 1))) (if (l + 1 + 1) % M = 0 then ev ((l + 1 + 1) % 7) (Om M N (two i j B O) (l + 1 + 1)) • 1 else Om M N (two i j B O) (l + 1 + 1)) = …
      rcases k with _ | k
      --> ih : ∀ m < 0, ∀ (l : ℕ), l + 1 + m = j → i ≤ l → (if (l + 1) % M = 0 then ev ((l + 1) % 7) (Om M N (two i j B O) (l + 1)) • 1 else Om M N (two i j B O) (l + 1)) = if l / M = j / M then TT (j % 7) O m else R1 (j % 7) O • 1
      --> a : l + 1 + 0 = j;  s : (l + 1) % 7 = sb (j % 7) 0
      --> ⊢ … = if (l + 1) / M = j / M then TT (j % 7) O 0 else R1 (j % 7) O • 1
      · rw [Om_a H fun _ _ => by unfold two; /-> x✝ : x✝¹ ≥ l + 1 + 1  ⊢ (if x✝¹ = j then O else if x✝¹ = i then B else 1) = 1 -/ split_ifs <;> first | rfl | omega]
        --> ⊢ … (if (l + 1 + 1) % M = 0 then ev ((l + 1 + 1) % 7) 1 • 1 else 1) = …
        subst a; simp [ev, RO_t H (m7 _), two, TT, MT, Ch_a, sb]
      --> ih : ∀ m < k + 1, …;  a : l + 1 + (k + 1) = j;  s : (l + 1) % 7 = sb (j % 7) (k + 1)
      --> ⊢ … = if (l + 1) / M = j / M then TT (j % 7) O (k + 1) else R1 (j % 7) O • 1
      · rw [ih k (by omega) _ (by omega) (by omega), two, if_neg (by omega), if_neg (by omega), s]
        --> ⊢ ((Ch (sb (j % 7) (k + 1))) 1) (if (l + 1) / M = j / M then TT (j % 7) O k else R1 (j % 7) O • 1) = …
        split_ifs; rfl; /-> h✝ : ¬(l + 1) / M = j / M  ⊢ ((Ch (sb (j % 7) (k + 1))) 1) (R1 (j % 7) O • 1) = R1 (j % 7) O • 1 -/ simp [Ch_1 H (sb_lt _ _)]
    have d : (l+1)/M ≤ j/M := Nat.div_le_div_right (by omega)
    rw [this]; simp only [Nat.succ_div, Nat.dvd_iff_mod_eq_zero] at d ⊢
    --> d : (l / M + if (l + 1) % M = 0 then 1 else 0) ≤ j / M
    --> ⊢ (if (l + 1) % M = 0 then ev ((l + 1) % 7) (if (l / M + if (l + 1) % M = 0 then 1 else 0) = j / M then TT (j % 7) O k else R1 (j % 7) O • 1) • 1 else if (l / M + if (l + 1) % M = 0 then 1 else 0) = j / M then TT (j % 7) O k else R1 (j % 7) O • 1) = …
    by_cases z : (l+1)%M = 0
    --> z : (l + 1) % M = 0
    · simp only [if_pos z] at d ⊢; rw [if_neg (by omega : ¬l/M = j/M)]
      --> d : l / M + 1 ≤ j / M
      --> ⊢ ev ((l + 1) % 7) (if l / M + 1 = j / M then TT (j % 7) O k else R1 (j % 7) O • 1) • 1 = R1 (j % 7) O • 1
      split_ifs; rw [s, ev_TT H (m7 _)]; /-> h✝ : ¬l / M + 1 = j / M  ⊢ ev ((l + 1) % 7) (R1 (j % 7) O • 1) • 1 = R1 (j % 7) O • 1 -/ rw [e]
    --> z : ¬(l + 1) % M = 0
    · simp [z]
  rw [Om_b H i (by omega) fun _ _ => by unfold two; split_ifs <;> first | rfl | omega, Om, if_pos (by omega), k (j-i-1) i (by omega) le_rfl, two, if_neg h.ne, if_pos rfl]
  --> ⊢ ev (i % 7) (((Ch (i % 7)) B) (if i / M = j / M then TT (j % 7) O (j - i - 1) else R1 (j % 7) O • 1)) = …
  split_ifs
  --> h✝ : i / M = j / M
  --> ⊢ ev (i % 7) (((Ch (i % 7)) B) (TT (j % 7) O (j - i - 1))) = ((CL (j % 7) (j - i - 1)) B) O
  · rw [CL_a, CC, show sb (j%7) (j-i-1+1) = i%7 by unfold sb; /-> ⊢ (j % 7 + 6 * (j - i - 1 + 1)) % 7 = i % 7 -/ omega]
  --> h✝ : ¬i / M = j / M  ⊢ ev (i % 7) (((Ch (i % 7)) B) (R1 (j % 7) O • 1)) = ((PL (j % 7) (i % 7)) B) O
  · simp [PL_a, ← ev_R H (m7 i), ev, mul_comm]
lemma om_one {j} (hj : j < N) (O) : om M N (fun l => if l = j then O else 1) = R1 (j%7) O := by
  rw [Om_b H j hj.le fun _ _ => if_neg (by omega), Om, if_pos hj, Om_a H fun _ _ => if_neg (by omega), ← ev_R H (m7 _)]
  --> ⊢ ev (j % 7) (((Ch (j % 7)) (if j = j then O else 1)) (if (j + 1) % M = 0 then ev ((j + 1) % 7) 1 • 1 else 1)) = ev (j % 7) (((Ch (j % 7)) O) 1)
  simp [ev, RO_t H (m7 _)]

lemma pok (M) {i j} (h : i < j) : POK (j%7) (i%7) (if i/M = j/M then CL (j%7) (j-i-1) else PL (j%7) (i%7)) := by
  obtain ⟨U, T, _, _, α, w, r⟩ := om_rep H M (j+1)
  --> U T : Type;  w✝¹ : Fintype U;  w✝ : Fintype T;  α : U → Fin (j + 1) → D12;  w : T → U → ℝ
  --> r : ∀ (O : ℕ → Op), om M (j + 1) O = ∑ p, w p.1 p.2.1 * w p.1 p.2.2 * ∏ i, O (↑i) (α p.2.1 i) (α p.2.2 i)
  let I : Fin (j+1) := ⟨i, by omega⟩; let J : Fin (j+1) := ⟨j, by omega⟩
  have p (B O a b) : ∏ k : Fin (j+1), two i j B O k _ _ = _ := two_prod (i := I) (j := J) (Fin.ne_of_lt h) B O a b
  --> p : ∀ (B O : Op) (a b : Fin (j + 1) → D12), ∏ k, two i j B O (↑k) (a k) (b k) = B (a I) (b I) * O (a J) (b J) * ∏ k ∈ (univ.erase I).erase J, 1 (a k) (b k)
  constructor <;> simp only [← om_two H h (Nat.lt_add_one j)]
  --> ⊢ ∀ (B : Op), om M (j + 1) (two i j B 1) = R1 (i % 7) B
  · intro B; rw [← om_one H (M := M) I.2]; congr 1; funext l; unfold two; /-> B : Op;  l : ℕ  ⊢ (if l = j then 1 else if l = i then B else 1) = if l = ↑I then B else 1 -/ grind
  --> ⊢ ∀ (O : Op), om M (j + 1) (two i j 1 O) = R1 (j % 7) O
  · intro O; rw [← om_one H (M := M) J.2]; congr 1; funext l; /-> O : Op;  l : ℕ  ⊢ two i j 1 O l = if l = ↑J then O else 1 -/ simp [two, J]
  --> ⊢ ∀ (a b c e : D12 → ℝ), om M (j + 1) (two i j (vecMulVec a b) (vecMulVec c e)) + om M (j + 1) (two i j (vecMulVec b a) (vecMulVec e c)) ≤ om M (j + 1) (two i j (vecMulVec a a) (vecMulVec c c)) + om M (j + 1) (two i j (vecMulVec b b) (vecMulVec e e))
  · intro a b c e
    --> a b c e : D12 → ℝ
    simp only [r, p, Fintype.sum_prod_type (α₁ := T)]; rw [← sum_add_distrib, ← sum_add_distrib]
    refine sum_le_sum fun t _ => sub_nonneg.1 ?_
    --> t : T;  x✝ : t ∈ univ  ⊢ (long)
    generalize (univ.erase I).erase J = S
    --> S : Finset (Fin (j + 1))  ⊢ (long)
    let x (u) := w t u * (a (α u I) * c (α u J) - b (α u I) * e (α u J))
    refine (sum_nonneg (s := univ) fun (γ : S → D12) _ => mul_self_nonneg (∑ u, if (fun k : S => α u k) = γ then x u else 0)).trans_eq ?_
    simp only [sum_mul_sum, sum_comm (γ := S → D12), ← sum_add_distrib, ← sum_sub_distrib, Fintype.sum_prod_type]
    refine sum_congr rfl fun u _ => sum_congr rfl fun v _ => ?_
    --> u : U;  x✝¹ : u ∈ univ;  v : U;  x✝ : v ∈ univ  ⊢ (long)
    simp only [ite_mul, zero_mul, sum_ite_eq, one_apply, prod_boole]; simp [funext_iff, vecMulVec, x]
    simp only [eq_comm (a := α v _)]; split_ifs <;> ring
  --> ⊢ ∀ (a b c e : D12), om M (j + 1) (two i j (EL a b) (EL c e)) = om M (j + 1) (two i j (EL b a) (EL e c))
  · intro a b c e
    --> a b c e : D12
    simp only [r, p]
    --> ⊢ ∑ x, w x.1 x.2.1 * w x.1 x.2.2 * (EL a b (α x.2.1 I) (α x.2.2 I) * EL c e (α x.2.1 J) (α x.2.2 J) * ∏ k ∈ (univ.erase I).erase J, 1 (α x.2.1 k) (α x.2.2 k)) = ∑ x, w x.1 x.2.1 * w x.1 x.2.2 * (EL b a (α x.2.1 I) (α x.2.2 I) * EL e c (α x.2.1 J) (α x.2.2 J) * ∏ k ∈ (univ.erase I).erase J, 1 (α x.2.1 k) (α x.2.2 k))
    exact Fintype.sum_equiv (.prodCongr (.refl _) (.prodComm _ _)) _ _ fun q => by simp [EL, Matrix.single, one_apply, and_comm, eq_comm]; /-> q : T × U × U  ⊢ (if c = α q.2.1 J ∧ e = α q.2.2 J then if a = α q.2.1 I ∧ b = α q.2.2 I then w q.1 q.2.1 * w q.1 q.2.2 * ∏ x ∈ (univ.erase I).erase J, if α q.2.1 x = α q.2.2 x then 1 else 0 else 0 else 0) = if c = α q.2.1 J ∧ e = α q.2.2 J then if a = α q.2.1 I ∧ b = α q.2.2 I then w q.1 q.2.2 * w q.1 q.2.1 * ∏ x ∈ (univ.erase I).erase J, if α q.2.1 x = α q.2.2 x then 1 else 0 else 0 else 0 -/ rw [mul_comm (w _ _)]
lemma PE_ok {s d} (hs : s < 7) (h : half d) : POK s ((s+d.1)%7).toNat (PE s d) := by
  unfold half at h; unfold PE; split_ifs
  --> h : d.2 < 0 ∨ d.2 = 0 ∧ d.1 < 0;  h✝ : 0 ≤ ↑s + d.1 ∧ ↑s + d.1 < 7
  --> ⊢ POK s ((↑s + d.1) % 7).toNat (CL s (-7 * d.2 - d.1 - 1).toNat)
  · have := pok H 0 (i := (s+d.1).toNat) (j := s + 7 * (-d.2).toNat) (by omega)
    --> this : POK ((s + 7 * (-d.2).toNat) % 7) ((↑s + d.1).toNat % 7) (if (↑s + d.1).toNat / 0 = (s + 7 * (-d.2).toNat) / 0 then CL ((s + 7 * (-d.2).toNat) % 7) (s + 7 * (-d.2).toNat - (↑s + d.1).toNat - 1) else PL ((s + 7 * (-d.2).toNat) % 7) ((↑s + d.1).toNat % 7))
    rw [if_pos (by simp)] at this; /-> this : POK ((s + 7 * (-d.2).toNat) % 7) ((↑s + d.1).toNat % 7) (CL ((s + 7 * (-d.2).toNat) % 7) …) -/ convert this using 2 <;> omega
  --> h : d.2 < 0 ∨ d.2 = 0 ∧ d.1 < 0;  h✝ : ¬(0 ≤ ↑s + d.1 ∧ ↑s + d.1 < 7)
  --> ⊢ POK s ((↑s + d.1) % 7).toNat (PL s ((↑s + d.1) % 7).toNat)
  · have := pok H 7 (i := ((s+d.1)%7).toNat) (j := s+7) (by omega)
    --> this : POK ((s + 7) % 7) (((↑s + d.1) % 7).toNat % 7) (if ((↑s + d.1) % 7).toNat / 7 = (s + 7) / 7 then CL ((s + 7) % 7) (s + 7 - ((↑s + d.1) % 7).toNat - 1) else PL ((s + 7) % 7) (((↑s + d.1) % 7).toNat % 7))
    rw [if_neg (by omega)] at this; /-> this : POK ((s + 7) % 7) (((↑s + d.1) % 7).toNat % 7) (PL ((s + 7) % 7) (((↑s + d.1) % 7).toNat % 7)) -/ convert this using 2 <;> omega
end

def iv (x : Space) : ℝ := 1/‖x‖
def WW (d : ℤ × ℤ) (a b c e : D12) (p : Space × Space) : ℝ := WD d a b c e p - if d = (-1,0) then WX d a b c e p else 0
def VV (s : ℕ) (d : ℤ × ℤ) : ℝ := S4 (PE s d) fun a b c e => ∫ p, iv (p.1-p.2) * WW d a b c e p
lemma CS.v {f} (h : CS f) : Integrable fun p => iv (p.1-p.2) * f p := by
  rw [← (volume_preserving_finTwoArrow Space).integrable_comp_emb (MeasurableEquiv.measurableEmbedding _)]
  --> ⊢ Integrable ((fun p => iv (p.1 - p.2) * f p) ∘ ⇑MeasurableEquiv.finTwoArrow) volume
  exact Lo.pair_i (N := 2) (i := 0) (j := 1) (by simp) (h.1.comp Homeomorph.finTwoArrow.continuous) (h.2.comp_homeomorph Homeomorph.finTwoArrow)
def c0 : Space := ∑ k, (1/2:ℝ) • edge k
def grid (n : ℕ) : Finset (ℤ × ℤ) := Ico 0 (n:ℤ) ×ˢ Ico 0 (n:ℤ)
def sj (j : ℤ × ℤ) : ℕ := (j.1%7).toNat
def H1 (n : ℕ) (j : ℤ × ℤ) : Op := of fun a b => hk (tr (RR j + c0) a) (tr (RR j + c0) b)/2 - hb n (tr (RR j + c0) a) (tr (RR j + c0) b)
lemma RR_sub (i j) : RR (i-j) = RR i - RR j := by ext k; /-> k : Fin 2  ⊢ (RR (i - j)).ofLp k = (RR i - RR j).ofLp k -/ fin_cases k <;> simp [RR] <;> ring
lemma tr_sh (i j a x) : tr (RR i + c0) a (x + (RR j + c0)) = tr (RR (i-j)) a x := by simp only [tr, RR_sub]; congr 1; /-> ⊢ x + (RR j + c0) - (RR i + c0) = x - (RR i - RR j) -/ abel
lemma tr_0 (a) : tr (RR 0) a = Phi a := by ext; /-> x✝ : Space  ⊢ tr (RR 0) a x✝ = Phi a x✝ -/ simp [tr, show RR 0 = 0 by simpa using RR_sub 0 0]
lemma hw_eq {i j} (h : half (i-j)) (a b c e) : hw (tr (RR i + c0) a) (tr (RR i + c0) b) (tr (RR j + c0) c) (tr (RR j + c0) e) -
    (if (i-j).2%2 = 0 then hw (tr (RR i + c0) a) (tr (RR j + c0) e) (tr (RR j + c0) c) (tr (RR i + c0) b) else 0) = ∫ p, iv (p.1-p.2) * WW (i-j) a b c e p := by
  have k (p q r s a b c e) : hw (tr (RR p + c0) a) (tr (RR q + c0) b) (tr (RR r + c0) c) (tr (RR s + c0) e) = hw (tr (RR (p-j)) a) (tr (RR (q-j)) b) (tr (RR (r-j)) c) (tr (RR (s-j)) e) := by
    refine (integral_add_right_eq_self (μ := .prod volume volume) _ (RR j + c0, RR j + c0)).symm.trans ?_
    --> ⊢ ∫ (x : Space × Space), 1 / ‖(x + (RR j + c0, RR j + c0)).1 - (x + (RR j + c0, RR j + c0)).2‖ * (tr (RR p + c0) a (x + (RR j + c0, RR j + c0)).1 * tr (RR q + c0) b (x + (RR j + c0, RR j + c0)).1 * (tr (RR r + c0) c (x + (RR j + c0, RR j + c0)).2 * tr (RR s + c0) e (x + (RR j + c0, RR j + c0)).2)) ∂volume.prod volume = …
    simp only [Prod.fst_add, Prod.snd_add, tr_sh, add_sub_add_right_eq_sub]; /-> ⊢ ∫ (x : Space × Space), 1 / ‖x.1 - x.2‖ * (tr (RR (p - j)) a x.1 * tr (RR (q - j)) b x.1 * (tr (RR (r - j)) c x.2 * tr (RR (s - j)) e x.2)) ∂volume.prod volume = … -/ rfl
  simp only [k, sub_self, tr_0, WW]; generalize i-j = d at *
  --> d : ℤ × ℤ;  h : half d
  --> ⊢ (hw (tr (RR d) a) (tr (RR d) b) (Phi c) (Phi e) - if d.2 % 2 = 0 then hw (tr (RR d) a) (Phi e) (Phi c) (tr (RR d) b) else 0) = ∫ (p : Space × Space), iv (p.1 - p.2) * (WD d a b c e p - if d = (-1, 0) then WX d a b c e p else 0)
  by_cases z : d = (-1,0)
  --> z : d = (-1, 0)
  · simp only [if_pos z, mul_sub]; rw [integral_sub (WD_c ..).v (WX_c ..).v, if_pos (by simp [z])]; /-> ⊢ … - … = (∫ (a_1 : Space × Space), iv (a_1.1 - a_1.2) * WD d a b c e a_1) - ∫ (a_1 : Space × Space), iv (a_1.1 - a_1.2) * WX d a b c e a_1 -/ rfl
  --> z : ¬d = (-1, 0)
  · simp only [if_neg z, sub_zero]
    --> ⊢ … = ∫ (p : Space × Space), iv (p.1 - p.2) * WD d a b c e p
    exact sub_eq_self.2 (ite_eq_right_iff.2 fun e => by simp [hw, Phi_dis h e z])
lemma ov_z (H : UF) {i j} (h : half (i-j)) (e : (i-j).2%2 = 0) (a b) : ov (tr (RR i + c0) a) (tr (RR j + c0) b) = 0 := by
  rw [ov, ← integral_add_right_eq_self _ (RR j + c0)]; simp only [tr_sh, sub_self, tr_0]
  --> ⊢ ∫ (x : Space), tr (RR (i - j)) a x * Phi b x ∂volume = 0
  by_cases z : i-j = (-1,0)
  --> z : i - j = (-1, 0)
  · rw [z]; /-> ⊢ ∫ (x : Space), tr (RR (-1, 0)) a x * Phi b x ∂volume = 0 -/ exact Phi_sh H a b
  --> z : ¬i - j = (-1, 0)
  · simp [Phi_dis h e z]

def site (n l : ℕ) : ℤ × ℤ := ((7*(l/7/n) + l%7 : ℕ), (l/7%n : ℕ))
lemma site_inj (n) : (site n).Injective := fun a b h => by
  --> ⊢ a = b
  simp only [site, Prod.mk.injEq, Nat.cast_inj] at h
  --> h : 7 * (a / 7 / n) + a % 7 = 7 * (b / 7 / n) + b % 7 ∧ a / 7 % n = b / 7 % n
  have := Nat.ext_div_mod (a := a/7) (b := b/7) (by omega) h.2; /-> this : a / 7 = b / 7 -/ omega
lemma site_sum {n} (h : 7 ∣ n) (n0 : 0 < n) (f : ℤ × ℤ → ℝ) : ∑ j ∈ grid n, f j = ∑ l : Fin (n^2), f (site n l) := by
  rw [← sum_range fun l => f (site n l), ← sum_image (site_inj n).injOn]; congr 1
  --> ⊢ grid n = image (site n) (range (n ^ 2))
  refine (eq_of_subset_of_card_le (image_subset_iff.2 fun l hl => ?_) (by simp [card_image_of_injective _ (site_inj n), grid, sq])).symm
  --> l : ℕ;  hl : l ∈ range (n ^ 2)  ⊢ site n l ∈ grid n
  obtain ⟨m, h⟩ := h
  --> m : ℕ;  h : n = 7 * m
  have := Nat.mod_lt (l/7) n0
  --> this : l / 7 % n < n
  have : l/7/n < m := Nat.div_lt_of_lt_mul (Nat.div_lt_of_lt_mul (by simp at hl; /-> hl : l < n ^ 2  ⊢ l < 7 * (n * m) -/ nlinarith))
  simp only [site, grid, mem_product, mem_Ico]; /-> ⊢ (0 ≤ ↑(7 * (l / 7 / n) + l % 7) ∧ ↑(7 * (l / 7 / n) + l % 7) < ↑n) ∧ 0 ≤ ↑(l / 7 % n) ∧ ↑(l / 7 % n) < ↑n -/ omega
lemma per_sum (k m : ℕ) (f : ℕ → ℝ) : ∑ p ∈ Ico 0 ((k*m : ℕ) : ℤ), f (p%k).toNat = m * ∑ s ∈ range k, f s := by
  rw [Int.Ico_eq_finset_map, sum_map, sub_zero, Int.toNat_natCast]; simp; norm_cast
  --> ⊢ ∑ x ∈ range (k * m), f (x % k) = ↑m * ∑ s ∈ range k, f s
  induction m with
  --> ⊢ ∑ x ∈ range (k * 0), f (x % k) = ↑0 * ∑ s ∈ range k, f s
  | zero => simp
  --> ih : ∑ x ∈ range (k * m), f (x % k) = ↑m * ∑ s ∈ range k, f s
  --> ⊢ ∑ x ∈ range (k * (m + 1)), f (x % k) = ↑(m + 1) * ∑ s ∈ range k, f s
  | succ m ih => rw [mul_add_one, sum_range_add, ih]; simp [add_mul]; /-> ⊢ ∑ x ∈ range k, f (x % k) = ∑ s ∈ range k, f s -/ exact sum_congr rfl (by simp +contextual [Nat.mod_eq_of_lt])
open Classical
lemma HM_perm {N} (n e) (s : Fin N → Prop) (φ a b) (σ : Equiv.Perm (Fin N)) : HM n e (fun i => s (σ i)) (fun i => φ (σ i)) (fun i => a (σ i)) (fun i => b (σ i)) = HM n e s φ a b := by
  unfold HM
  refine congrArg₂ _ (congrArg₂ _ ?_ (sum_equiv σ (by simp) fun i _ => ?_)) (sum_equiv σ (by simp) fun i _ => sum_equiv σ (by simp) fun j _ => ?_) <;>
    exact congrArg _ (prod_equiv σ (by simp) (by simp))

theorem trial (H : UF) {n e} (h7 : 7 ∣ n) (h2 : 2 ∣ n) (n0 : 0 < n) (h : ∀ ψ, IsState (n^2) (n^2/2) ψ → e ≤ energy (coulomb n) ψ) :
    e ≤ self n + ∑ j ∈ grid n, (R1 (sj j) (H1 n j) + ∑ i ∈ grid n, if half (i-j) then VV (sj j) (i-j) else 0) := by
  obtain ⟨U, T, _, _, α, w, r⟩ := om_rep H (7*n) (n^2)
  --> U T : Type;  w✝¹ : Fintype U;  w✝ : Fintype T;  α : U → Fin (n ^ 2) → D12;  w : T → U → ℝ
  --> r : ∀ (O : ℕ → Op), om (7 * n) (n ^ 2) O = ∑ p, w p.1 p.2.1 * w p.1 p.2.2 * ∏ i, O (↑i) (α p.2.1 i) (α p.2.2 i)
  let s (l : Fin (n^2)) := (site n l).2%2 = 0
  let φ (l : Fin (n^2)) := tr (RR (site n l) + c0)
  have hf {i j : Fin (n^2)} (h : i ≠ j) : half (site n j - site n i) ↔ ¬half (site n i - site n j) := by
    have := (site_inj n).ne (Fin.val_ne_of_ne h)
    --> this : site n ↑i ≠ site n ↑j
    simp [half, Prod.ext_iff] at this ⊢; /-> this : (site n ↑i).1 = (site n ↑j).1 → ¬(site n ↑i).2 = (site n ↑j).2  ⊢ (site n ↑j).2 < (site n ↑i).2 ∨ (site n ↑j).2 - (site n ↑i).2 = 0 ∧ (site n ↑j).1 < (site n ↑i).1 ↔ (site n ↑j).2 ≤ (site n ↑i).2 ∧ ((site n ↑i).2 - (site n ↑j).2 = 0 → (site n ↑j).1 ≤ (site n ↑i).1) -/ omega
  obtain ⟨σ, hσ⟩ : ∃ σ : Equiv.Perm (Fin (n^2)), (fun i => s (σ i)) = (·.val < n^2/2) := by
    have E : {i : Fin (n^2) // i < n^2/2} ≃ {i // s i} := Fintype.equivOfCardEq (by
      --> ⊢ Fintype.card { i // ↑i < n ^ 2 / 2 } = Fintype.card { i // s i }
      rw [Fintype.card_fin_lt_of_le (by omega), Fintype.card_subtype]
      --> ⊢ n ^ 2 / 2 = #{x | s x}
      have := site_sum h7 n0 fun j => if j.2%2 = 0 then 1 else 0
      --> this : (∑ j ∈ grid n, if j.2 % 2 = 0 then 1 else 0) = ∑ l, if (site n ↑l).2 % 2 = 0 then 1 else 0
      obtain ⟨m, hm⟩ := h2
      --> m : ℕ;  hm : n = 2 * m
      have p := per_sum 2 m fun s => if s = 0 then 1 else 0
      --> p : (∑ p ∈ Ico 0 ↑(2 * m), if (p % ↑2).toNat = 0 then 1 else 0) = ↑m * ∑ s ∈ range 2, if s = 0 then 1 else 0
      simp only [← hm, show ∀ p : ℤ, (p%(2:ℕ)).toNat = 0 ↔ p%2 = 0 by omega] at p
      --> p : (∑ x ∈ Ico 0 ↑n, if x % 2 = 0 then 1 else 0) = ↑m * ∑ s ∈ range 2, if s = 0 then 1 else 0
      simp only [grid, sum_product, p] at this; simp only [sum_boole, sum_const, Int.card_Ico, sub_zero, Int.toNat_natCast, nsmul_eq_mul, ← Nat.cast_mul, Nat.cast_inj] at this
      --> this : n * (m * #({x ∈ range 2 | x = 0})) = #{x | (site n ↑x).2 % 2 = 0}
      exact .trans (Nat.div_eq_of_eq_mul_left two_pos (by simp [hm, filter_eq']; ring)) this)
    exact ⟨E.extendSubtype, funext fun i => propext ⟨not_imp_not.1 (E.extendSubtype_not_mem i), E.extendSubtype_mem i⟩⟩
  have P (t) := slater (s := fun i => s (σ i)) (φ := fun i => φ (σ i)) (fun i a b => by
      --> t : T;  i : Fin (n ^ 2);  a b : D12  ⊢ ov (φ (σ i) a) (φ (σ i) b) = 1 a b
      rw [← MO_1 H, ← Phi_mo]; simp only [pow_zero, one_mul]; /-> ⊢ ov (φ (σ i) a) (φ (σ i) b) = ∫ (x : Space), Phi a x * Phi b x -/ exact integral_sub_right_eq_self (fun x => Phi a x * Phi b x) _)
    (fun i j a b ne e => by
      --> h : ∀ (ψ : (Fin (n ^ 2) → Space) → ℝ), IsState (n ^ 2) (n ^ 2 / 2) ψ → e✝ ≤ energy (coulomb n) ψ
      --> t : T;  i j : Fin (n ^ 2);  a b : D12;  ne : j ≠ i;  e : s (σ j) ↔ s (σ i)
      --> ⊢ ov (φ (σ i) a) (φ (σ j) b) = 0
      simp only [s] at e
      --> e : (site n ↑(σ j)).2 % 2 = 0 ↔ (site n ↑(σ i)).2 % 2 = 0
      by_cases k : half (site n (σ i) - site n (σ j))
      --> k : half (site n ↑(σ i) - site n ↑(σ j))
      · exact ov_z H k (by rw [Prod.snd_sub]; omega) a b
      --> k : ¬half (site n ↑(σ i) - site n ↑(σ j))
      · simpa only [ov, mul_comm] using ov_z H ((hf (σ.injective.ne ne.symm)).2 k) (by rw [Prod.snd_sub]; omega) b a)
    (fun f c a => rough h c (hσ ▸ a)) (fun _ _ => tr_c _ _) (fun u i => α u (σ i)) (w t)
  --> P : ∀ (t : T), 0 ≤ ∑ u, ∑ v, w t u * w t v * HM n e (fun i => s (σ i)) (fun i => φ (σ i)) (fun i => α u (σ i)) fun i => α v (σ i)
  simp only [HM_perm] at P
  --> P : ∀ (t : T), 0 ≤ ∑ x, ∑ x_1, w t x * w t x_1 * HM n e s φ (α x) (α x_1)
  have Q : 0 ≤ ∑ p : T × U × U, w p.1 p.2.1 * w p.1 p.2.2 * HM n e s φ (α p.2.1) (α p.2.2) := by
    simp only [Fintype.sum_prod_type]; /-> ⊢ 0 ≤ ∑ x, ∑ x_1, ∑ x_2, w x x_1 * w x x_2 * HM n e s φ (α x_1) (α x_2) -/ exact sum_nonneg fun t _ => P t
  have sj' (l) : sj (site n l) = l%7 := by simp only [sj, site]; /-> ⊢ (↑(7 * (l / 7 / n) + l % 7) % 7).toNat = l % 7 -/ omega
  rw [← sub_nonneg, add_sub_right_comm, sum_add_distrib, ← add_assoc]; refine Q.trans_eq ?_
  --> ⊢ ∑ p, w p.1 p.2.1 * w p.1 p.2.2 * HM n e s φ (α p.2.1) (α p.2.2) = self n - e + ∑ x ∈ grid n, R1 (sj x) (H1 n x) + ∑ x ∈ grid n, ∑ i ∈ grid n, if half (i - x) then VV (sj x) (i - x) else 0
  simp only [HM, mul_add, sum_add_distrib, site_sum h7 n0, sj', Finset.mul_sum, sum_comm (γ := T × U × U) (α := Fin _)]
  refine congrArg₂ _ (congrArg₂ _ ?_ (sum_congr rfl fun i _ => ?_)) ?_
  --> ⊢ ∑ x, w x.1 x.2.1 * w x.1 x.2.2 * ((self n - e) * ∏ k, 1 (α x.2.1 k) (α x.2.2 k)) = self n - e
  · simp only [mul_left_comm _ (self n - e), ← Finset.mul_sum]
    --> ⊢ (self n - e) * ∑ i, w i.1 i.2.1 * w i.1 i.2.2 * ∏ k, 1 (α i.2.1 k) (α i.2.2 k) = self n - e
    rw [← r fun _ => 1, om, Om_a H fun _ _ => rfl]; /-> ⊢ (self n - e) * ev 0 1 = self n - e -/ simp [ev, RO_t H]
  --> i : Fin (n ^ 2);  x✝ : i ∈ univ
  --> ⊢ ∑ x, w x.1 x.2.1 * w x.1 x.2.2 * ((hk (φ i (α x.2.1 i)) (φ i (α x.2.2 i)) / 2 - hb n (φ i (α x.2.1 i)) (φ i (α x.2.2 i))) * ∏ k ∈ univ.erase i, 1 (α x.2.1 k) (α x.2.2 k)) = R1 (↑i % 7) (H1 n (site n ↑i))
  · rw [← om_one H i.2, r]; congr! 2
    --> x✝ : T × U × U;  a✝ : x✝ ∈ univ
    --> ⊢ (hk (φ i (α x✝.2.1 i)) (φ i (α x✝.2.2 i)) / 2 - hb n (φ i (α x✝.2.1 i)) (φ i (α x✝.2.2 i))) * ∏ k ∈ univ.erase i, 1 (α x✝.2.1 k) (α x✝.2.2 k) = ∏ i_1, (if ↑i_1 = ↑i then H1 n (site n ↑i) else 1) (α x✝.2.1 i_1) (α x✝.2.2 i_1)
    rw [← mul_prod_erase _ _ (mem_univ i), if_pos rfl]; /-> ⊢ … = H1 n (site n ↑i) (α x✝.2.1 i) (α x✝.2.2 i) * ∏ x ∈ univ.erase i, (if ↑x = ↑i then H1 n (site n ↑i) else 1) (α x✝.2.1 x) (α x✝.2.2 x) -/ exact congrArg _ (prod_congr rfl (by simp +contextual [Fin.val_inj]))
  have sy (f : Fin (n^2) → Fin (n^2) → ℝ) (h : ∀ i j, f i j = f j i) : Lo.osum f = ∑ j : Fin (n^2), ∑ i : Fin (n^2), if half (site n i - site n j) then 2 * f i j else 0 := by
    simp only [two_mul, ite_add_zero, sum_add_distrib]; nth_rw 1 [sum_comm]; simp only [← sum_add_distrib]
    --> ⊢ Lo.osum f = ∑ x, ∑ x_1, ((if half (site n ↑x - site n ↑x_1) then f x x_1 else 0) + if half (site n ↑x_1 - site n ↑x) then f x_1 x else 0)
    refine sum_congr rfl fun i _ => ?_
    --> i : Fin (n ^ 2);  x✝ : i ∈ univ
    --> ⊢ ∑ j ∈ univ.erase i, f i j = ∑ x, ((if half (site n ↑i - site n ↑x) then f i x else 0) + if half (site n ↑x - site n ↑i) then f x i else 0)
    rw [← sum_erase univ (a := i) (by simp [half])]; refine sum_congr rfl fun j hj => ?_
    --> j : Fin (n ^ 2);  hj : j ∈ univ.erase i
    --> ⊢ f i j = (if half (site n ↑i - site n ↑j) then f i j else 0) + if half (site n ↑j - site n ↑i) then f j i else 0
    simp only [hf (ne_of_mem_erase hj), h j i]; /-> ⊢ f i j = (if ¬half (site n ↑j - site n ↑i) then f i j else 0) + if half (site n ↑j - site n ↑i) then f i j else 0 -/ split_ifs <;> simp
  have hs (f g f' g') : hw f g f' g' = hw f' g' f g := (integral_prod_swap _).symm.trans (congrArg _ (funext fun p => by simp only [Prod.swap, norm_sub_rev p.1]; /-> f g f' g' : Space → ℝ;  p : Space × Space  ⊢ 1 / ‖p.2 - p.1‖ * (f p.2 * g p.2 * (f' p.1 * g' p.1)) = 1 / ‖p.2 - p.1‖ * (f' p.1 * g' p.1 * (f p.2 * g p.2)) -/ ring))
  refine (sy _ fun i j => sum_congr rfl fun p _ => ?_).trans (sum_congr rfl fun j _ => sum_congr rfl fun i _ => ite_congr rfl (fun k => ?_) fun _ => rfl)
  --> i j : Fin (n ^ 2);  p : T × U × U;  x✝ : p ∈ univ  ⊢ (long)
  · simp only [hs (φ i _) _ (φ j _), erase_right_comm (a := i) (b := j), iff_comm (a := s i) (b := s j)]; split_ifs <;> rfl
  --> j : Fin (n ^ 2);  x✝¹ : j ∈ univ;  i : Fin (n ^ 2);  x✝ : i ∈ univ;  k : half (site n ↑i - site n ↑j)
  --> ⊢ 2 * ∑ x, w x.1 x.2.1 * w x.1 x.2.2 * ((hw (φ i (α x.2.1 i)) (φ i (α x.2.2 i)) (φ j (α x.2.1 j)) (φ j (α x.2.2 j)) - if s i ↔ s j then hw (φ i (α x.2.1 i)) (φ j (α x.2.2 j)) (φ j (α x.2.1 j)) (φ i (α x.2.2 i)) else 0) / 2 * ∏ k ∈ (univ.erase i).erase j, 1 (α x.2.1 k) (α x.2.2 k)) = VV (↑j % 7) (site n ↑i - site n ↑j)
  have ne : i ≠ j := by rintro rfl; /-> k : half (site n ↑i - site n ↑i)  ⊢ False -/ simp [half] at k
  have o (B O) : PE (j%7) (site n i - site n j) B O = om (7*n) (n^2) (two i j B O) := by
    have a := Nat.div_add_mod (i/7) n; have b := Nat.div_add_mod (j/7) n
    --> a : n * (↑i / 7 / n) + ↑i / 7 % n = ↑i / 7;  b : n * (↑j / 7 / n) + ↑j / 7 % n = ↑j / 7
    simp only [half, site, Prod.mk_sub_mk] at k ⊢
    --> k : ↑(↑i / 7 % n) - ↑(↑j / 7 % n) < 0 ∨ ↑(↑i / 7 % n) - ↑(↑j / 7 % n) = 0 ∧ ↑(7 * (↑i / 7 / n) + ↑i % 7) - ↑(7 * (↑j / 7 / n) + ↑j % 7) < 0
    --> ⊢ ((PE (↑j % 7) (↑(7 * (↑i / 7 / n) + ↑i % 7) - ↑(7 * (↑j / 7 / n) + ↑j % 7), ↑(↑i / 7 % n) - ↑(↑j / 7 % n))) B) O = …
    have pe (s : ℕ) (p q : ℤ) : PE s (p,q) = if 0 ≤ s+p ∧ s+p < 7 then CL s (-7*q-p-1).toNat else PL s ((s+p)%7).toNat := rfl
    rw [pe]; clear pe
    --> ⊢ ((if 0 ≤ ↑(↑j % 7) + (↑(7 * (↑i / 7 / n) + ↑i % 7) - ↑(7 * (↑j / 7 / n) + ↑j % 7)) ∧ ↑(↑j % 7) + (↑(7 * (↑i / 7 / n) + ↑i % 7) - ↑(7 * (↑j / 7 / n) + ↑j % 7)) < 7 then CL (↑j % 7) (-7 * (↑(↑i / 7 % n) - ↑(↑j / 7 % n)) - (↑(7 * (↑i / 7 / n) + ↑i % 7) - ↑(7 * (↑j / 7 / n) + ↑j % 7)) - 1).toNat else PL (↑j % 7) ((↑(↑j % 7) + (↑(7 * (↑i / 7 / n) + ↑i % 7) - ↑(7 * (↑j / 7 / n) + ↑j % 7))) % 7).toNat) B) O = …
    generalize i.1/7%n = x at *; generalize j.1/7%n = y at *
    --> x : ℕ;  a : n * (↑i / 7 / n) + x = ↑i / 7;  y : ℕ;  b : n * (↑j / 7 / n) + y = ↑j / 7
    --> k : ↑x - ↑y < 0 ∨ ↑x - ↑y = 0 ∧ ↑(7 * (↑i / 7 / n) + ↑i % 7) - ↑(7 * (↑j / 7 / n) + ↑j % 7) < 0
    --> ⊢ ((if … then CL (↑j % 7) (-7 * (↑x - ↑y) - … - 1).toNat else …) B) O = …
    by_cases z : i.1/7/n = j/7/n
    --> z : ↑i / 7 / n = ↑j / 7 / n
    · rw [z] at a
      --> a : n * (↑j / 7 / n) + x = ↑i / 7
      rw [om_two H (by omega) j.2, if_pos (show i/(7*n) = j/(7*n) by simpa only [Nat.div_div_eq_div_mul] using z), if_pos]
      --> ⊢ ((CL (↑j % 7) …) B) O = ((CL (↑j % 7) (↑j - ↑i - 1)) B) O
      congr 3; /-> ⊢ (-7 * (↑x - ↑y) - (↑(7 * (↑i / 7 / n) + ↑i % 7) - ↑(7 * (↑j / 7 / n) + ↑j % 7)) - 1).toNat = ↑j - ↑i - 1 -/ all_goals omega
    --> z : ¬↑i / 7 / n = ↑j / 7 / n
    rw [if_neg, PL_a]; swap; /-> ⊢ ¬(0 ≤ ↑(↑j % 7) + (↑(7 * (↑i / 7 / n) + ↑i % 7) - ↑(7 * (↑j / 7 / n) + ↑j % 7)) ∧ ↑(↑j % 7) + (↑(7 * (↑i / 7 / n) + ↑i % 7) - ↑(7 * (↑j / 7 / n) + ↑j % 7)) < 7) -/ omega
    --> ⊢ R1 … B * R1 (↑j % 7) O = …
    trans R1 (i%7) B * R1 (j%7) O
    --> ⊢ … = R1 (↑i % 7) B * R1 (↑j % 7) O
    · congr 2; /-> ⊢ ((↑(↑j % 7) + (↑(7 * (↑i / 7 / n) + ↑i % 7) - ↑(7 * (↑j / 7 / n) + ↑j % 7))) % 7).toNat = ↑i % 7 -/ omega
    --> ⊢ R1 (↑i % 7) B * R1 (↑j % 7) O = om (7 * n) (n ^ 2) (two (↑i) (↑j) B O)
    simp only [Nat.div_div_eq_div_mul] at z
    --> z : ¬↑i / (7 * n) = ↑j / (7 * n)
    rcases ne.lt_or_gt with l | l
    --> l : i < j
    · rw [om_two H l j.2, if_neg z, PL_a]
    --> l : j < i
    · rw [show two i j B O = two j i O B by funext; unfold two; split_ifs <;> first | rfl | omega, om_two H l i.2, if_neg (Ne.symm z), PL_a, mul_comm]
  simp only [VV, S4, T4, o, r, two_prod ne, Finset.mul_sum]; rw [sum_comm]
  refine sum_congr rfl fun p _ => ?_
  --> p : T × U × U;  x✝ : p ∈ univ  ⊢ (long)
  rw [Fintype.sum_eq_single (α p.2.1 i, α p.2.2 i, α p.2.1 j, α p.2.2 j) fun q h => by
    --> q : D12 × D12 × D12 × D12;  h : q ≠ (α p.2.1 i, α p.2.2 i, α p.2.1 j, α p.2.2 j)
    --> ⊢ (∫ (p : Space × Space), iv (p.1 - p.2) * WW (site n ↑i - site n ↑j) q.1 q.2.1 q.2.2.1 q.2.2.2 p) * (w p.1 p.2.1 * w p.1 p.2.2 * (EL q.1 q.2.1 (α p.2.1 i) (α p.2.2 i) * EL q.2.2.1 q.2.2.2 (α p.2.1 j) (α p.2.2 j) * ∏ k ∈ (univ.erase i).erase j, 1 (α p.2.1 k) (α p.2.2 k))) = 0
    simp only [EL, Matrix.single, of_apply]; split_ifs with a b; exact (h (by rw [← a.1, ← a.2, ← b.1, ← b.2])).elim; (all_goals simp), ← hw_eq k]
  simp only [show (s i ↔ s j) ↔ (site n i - site n j).2%2 = 0 by simp only [s, Prod.snd_sub]; omega, EL, single_apply_same, φ]; ring
end Up
end

/-! ## Lattice sums and the thermodynamic limit -/
noncomputable section
open Finset Numerics MeasureTheory Metric Filter Topology
namespace Up
lemma iv_nn (x) : 0 ≤ iv x := by unfold iv; /-> ⊢ 0 ≤ 1 / ‖x‖ -/ positivity
lemma iv_neg (x) : iv (-x) = iv x := by simp [iv]
def dt (x y : Space) : ℝ := x 0 * y 0 + x 1 * y 1
lemma dt_sq (R y) : (dt R y * iv R)^2 ≤ ‖y‖^2 := by
  rw [iv, mul_one_div, div_pow]; apply div_le_of_le_mul₀ (sq_nonneg _) (sq_nonneg _)
  --> ⊢ dt R y ^ 2 ≤ ‖y‖ ^ 2 * ‖R‖ ^ 2
  rw [nsq, nsq, dt]; /-> ⊢ (R.ofLp 0 * y.ofLp 0 + R.ofLp 1 * y.ofLp 1) ^ 2 ≤ (y.ofLp 0 ^ 2 + y.ofLp 1 ^ 2) * (R.ofLp 0 ^ 2 + R.ofLp 1 ^ 2) -/ linarith [sq_nonneg (R 0 * y 1 - R 1 * y 0)]
lemma T3 {R y : Space} (h0 : 0 < ‖R‖) (h : 2*‖y‖ ≤ ‖R‖) : |iv (R+y) - iv R + dt R y * iv R^3 - (3*(dt R y * iv R)^2 - ‖y‖^2)/2 * iv R^3| ≤ 4*‖y‖^3 * iv R^4 := by
  have d : |‖R+y‖ - ‖R‖| ≤ ‖y‖ := by simpa using abs_norm_sub_norm_le (R+y) R
  rw [show dt R y = (‖R+y‖^2 - ‖R‖^2 - ‖y‖^2)/2 by simp [nsq, dt]; ring]; unfold iv
  --> ⊢ |1 / ‖R + y‖ - 1 / ‖R‖ + (‖R + y‖ ^ 2 - ‖R‖ ^ 2 - ‖y‖ ^ 2) / 2 * (1 / ‖R‖) ^ 3 - (3 * ((‖R + y‖ ^ 2 - ‖R‖ ^ 2 - ‖y‖ ^ 2) / 2 * (1 / ‖R‖)) ^ 2 - ‖y‖ ^ 2) / 2 * (1 / ‖R‖) ^ 3| ≤ 4 * ‖y‖ ^ 3 * (1 / ‖R‖) ^ 4
  have y0 := norm_nonneg y
  --> y0 : 0 ≤ ‖y‖
  generalize ‖R+y‖ = s at *; generalize ‖R‖ = r at *; generalize ‖y‖ = e at *
  --> s r : ℝ;  h0 : 0 < r;  e : ℝ;  y0 : 0 ≤ e;  h : 2 * e ≤ r;  d : |s - r| ≤ e
  --> ⊢ |1 / s - 1 / r + (s ^ 2 - r ^ 2 - e ^ 2) / 2 * (1 / r) ^ 3 - (3 * ((s ^ 2 - r ^ 2 - e ^ 2) / 2 * (1 / r)) ^ 2 - e ^ 2) / 2 * (1 / r) ^ 3| ≤ 4 * e ^ 3 * (1 / r) ^ 4
  have s1 : r/2 ≤ s := by linarith [abs_le.1 d]
  have s0 : 0 < s := by linarith
  have w : |e^2 - (s-r)^2| ≤ e^2 := by rw [abs_le] at *; /-> d : -e ≤ s - r ∧ s - r ≤ e  ⊢ -e ^ 2 ≤ e ^ 2 - (s - r) ^ 2 ∧ e ^ 2 - (s - r) ^ 2 ≤ e ^ 2 -/ constructor <;> nlinarith [sq_nonneg (s-r)]
  refine le_of_eq_of_le (b := |3*(s-r)*(e^2-(s-r)^2)/(2*r^4) - (s-r)^3/(r^3*s) - 3*(e^2-(s-r)^2)^2/(8*r^5)|) (congrArg _ (by field_simp; ring)) ?_
  --> ⊢ |3 * (s - r) * (e ^ 2 - (s - r) ^ 2) / (2 * r ^ 4) - (s - r) ^ 3 / (r ^ 3 * s) - 3 * (e ^ 2 - (s - r) ^ 2) ^ 2 / (8 * r ^ 5)| ≤ 4 * e ^ 3 * (1 / r) ^ 4
  grw [abs_sub, abs_sub]; simp only [abs_div, abs_mul, abs_pow, abs_of_pos h0, abs_of_pos s0, Nat.abs_ofNat]
  --> ⊢ 3 * |s - r| * |e ^ 2 - (s - r) ^ 2| / (2 * r ^ 4) + |s - r| ^ 3 / (r ^ 3 * s) + 3 * |e ^ 2 - (s - r) ^ 2| ^ 2 / (8 * r ^ 5) ≤ 4 * e ^ 3 * (1 / r) ^ 4
  grw [w, d, ← s1]; field_simp; /-> ⊢ e ^ 3 * (r * (3 + 2 ^ 2) * 8 + 3 * e * 2) ≤ e ^ 3 * 2 * r * 8 * 4 -/ nlinarith [pow_nonneg y0 3]
lemma T2 {R y : Space} (h0 : 400 ≤ ‖R‖) (h : ‖y‖ ≤ 200) : |iv (R+y) - iv R + dt R y * iv R^3| ≤ 200000 * iv R^3 := by
  have a := T3 (R := R) (y := y) (by linarith) (by linarith)
  --> a : |iv (R + y) - iv R + dt R y * iv R ^ 3 - (3 * (dt R y * iv R) ^ 2 - ‖y‖ ^ 2) / 2 * iv R ^ 3| ≤ 4 * ‖y‖ ^ 3 * iv R ^ 4
  have v0 := iv_nn R
  --> v0 : 0 ≤ iv R
  have v : iv R ≤ 1/400 := by unfold iv; /-> ⊢ 1 / ‖R‖ ≤ 1 / 400 -/ gcongr
  rw [pow_succ _ 3] at a
  --> a : … ≤ 4 * ‖y‖ ^ 3 * (iv R ^ 3 * iv R)
  have b := abs_le.1 (a.trans (by gcongr : _ ≤ 4*200^3*(iv R^3*(1/400))))
  --> b : -(4 * 200 ^ 3 * (iv R ^ 3 * (1 / 400))) ≤ iv (R + y) - iv R + dt R y * iv R ^ 3 - (3 * (dt R y * iv R) ^ 2 - ‖y‖ ^ 2) / 2 * iv R ^ 3 ∧ iv (R + y) - iv R + dt R y * iv R ^ 3 - (3 * (dt R y * iv R) ^ 2 - ‖y‖ ^ 2) / 2 * iv R ^ 3 ≤ 4 * 200 ^ 3 * (iv R ^ 3 * (1 / 400))
  have c : ‖y‖^2 ≤ 200^2 := by gcongr
  have := dt_sq R y; have := sq_nonneg (dt R y * iv R); have := pow_nonneg v0 3
  --> this✝¹ : (dt R y * iv R) ^ 2 ≤ ‖y‖ ^ 2;  this✝ : 0 ≤ (dt R y * iv R) ^ 2;  this : 0 ≤ iv R ^ 3
  generalize (dt R y * iv R)^2 = p at *; generalize iv R^3 = w at *
  --> p : ℝ;  this✝¹ : p ≤ ‖y‖ ^ 2;  this✝ : 0 ≤ p;  w : ℝ;  this : 0 ≤ w
  --> a : |iv (R + y) - iv R + dt R y * w - (3 * p - ‖y‖ ^ 2) / 2 * w| ≤ 4 * ‖y‖ ^ 3 * (w * iv R)
  --> b : -(4 * 200 ^ 3 * (w * (1 / 400))) ≤ iv (R + y) - iv R + dt R y * w - (3 * p - ‖y‖ ^ 2) / 2 * w ∧ iv (R + y) - iv R + dt R y * w - (3 * p - ‖y‖ ^ 2) / 2 * w ≤ 4 * 200 ^ 3 * (w * (1 / 400))
  --> ⊢ |iv (R + y) - iv R + dt R y * w| ≤ 200000 * w
  rw [abs_le]; /-> ⊢ -(200000 * w) ≤ iv (R + y) - iv R + dt R y * w ∧ iv (R + y) - iv R + dt R y * w ≤ 200000 * w -/ constructor <;> nlinarith
lemma T1 {R y : Space} {r} (h0 : 0 < r) (h : r + ‖y‖ ≤ ‖R‖) : |iv (R+y) - iv R| ≤ ‖y‖ / (r*r) := by
  have d : |‖R‖ - ‖R+y‖| ≤ ‖y‖ := by simpa using abs_norm_sub_norm_le R (R+y)
  have a : r ≤ ‖R‖ := by linarith [norm_nonneg y]
  have b : r ≤ ‖R+y‖ := by linarith [abs_le.1 d]
  rw [iv, iv, div_sub_div _ _ (by linarith) (by linarith)]; simp [abs_div]; /-> ⊢ |‖R‖ - ‖R + y‖| / (‖R + y‖ * ‖R‖) ≤ ‖y‖ / (r * r) -/ gcongr

abbrev P2 := Fin 2 → ℝ
def Em : P2 →L[ℝ] Space := (Fintype.linearCombination ℝ edge).toContinuousLinearMap
lemma Em_a (t) : ∑ k, t k • edge k = Em t := rfl
lemma Em_0 (t) : Em t 0 = 76.18 * t 0 + 38.09 * t 1 := by simp [← Em_a, edge]; /-> ⊢ t 0 * 76.18 + t 1 * 38.09 = 76.18 * t 0 + 38.09 * t 1 -/ ring
lemma Em_1 (t) : Em t 1 = 38.09 * √3 * t 1 := by simp [← Em_a, edge]; /-> ⊢ t 1 * (38.09 * √3) = 38.09 * √3 * t 1 -/ ring
lemma Em_sq (t) : ‖Em t‖^2 = 76.18^2 * (t 0 * (t 0 + t 1) + t 1 * t 1) := by simp [nsq, Em_0, Em_1, mul_pow]; /-> ⊢ (76.18 * t 0 + 38.09 * t 1) ^ 2 + 38.09 ^ 2 * 3 * t 1 ^ 2 = 76.18 ^ 2 * (t 0 * (t 0 + t 1) + t 1 * t 1) -/ ring
lemma Em_ge (t) : 65 * ‖t‖ ≤ ‖Em t‖ := by
  rw [← le_div_iff₀' (by simp), pi_norm_le_iff_of_nonneg (by positivity)]
  --> ⊢ ∀ (i : Fin 2), ‖t i‖ ≤ ‖Em t‖ / 65
  refine fun i => abs_le_of_sq_le_sq ?_ (by positivity)
  --> i : Fin 2  ⊢ t i ^ 2 ≤ (‖Em t‖ / 65) ^ 2
  rw [div_pow, Em_sq]; /-> ⊢ t i ^ 2 ≤ 76.18 ^ 2 * (t 0 * (t 0 + t 1) + t 1 * t 1) / 65 ^ 2 -/ fin_cases i <;> simp <;> linarith [sq_nonneg (t 0 + 2*t 1), sq_nonneg (2*t 0 + t 1), sq_nonneg (t 0), sq_nonneg (t 1)]
lemma Em_le (t) : ‖Em t‖ ≤ 132 * ‖t‖ := by
  refine le_of_sq_le_sq ?_ (by positivity)
  --> ⊢ ‖Em t‖ ^ 2 ≤ (132 * ‖t‖) ^ 2
  have k (i) : t i^2 ≤ ‖t‖^2 := by rw [← sq_abs]; gcongr; /-> ⊢ |t i| ≤ ‖t‖ -/ exact norm_le_pi_norm t i
  rw [Em_sq]; /-> ⊢ 76.18 ^ 2 * (t 0 * (t 0 + t 1) + t 1 * t 1) ≤ (132 * ‖t‖) ^ 2 -/ linarith [k 0, k 1, sq_nonneg (t 0 - t 1), sq_nonneg ‖t‖]
lemma Em_s (x : Space) : ∃ t, Em t = x := ⟨![(x 0 - x 1/√3)/76.18, x 1/(38.09*√3)], by ext k; /-> k : Fin 2  ⊢ (Em ![(x.ofLp 0 - x.ofLp 1 / √3) / 76.18, x.ofLp 1 / (38.09 * √3)]).ofLp k = x.ofLp k -/ fin_cases k <;> simp [Em_0, Em_1] <;> field⟩
def zc (d : ℤ × ℤ) : P2 := ![d.1, d.2]
def nz (d : ℤ × ℤ) : ℕ := max d.1.natAbs d.2.natAbs
lemma RR_eq (d) : RR d = Em (zc d) := by ext k; /-> k : Fin 2  ⊢ (RR d).ofLp k = (Em (zc d)).ofLp k -/ fin_cases k <;> simp [Em_0, Em_1, RR, zc, hh] <;> ring
lemma zc_n (d) : ‖zc d‖ = nz d := by simp [zc, nz, Pi.norm_def, Fin.univ_succ]
lemma RR_ge (d) : 65 * nz d ≤ ‖RR d‖ := by rw [RR_eq, ← zc_n]; /-> ⊢ 65 * ‖zc d‖ ≤ ‖Em (zc d)‖ -/ apply Em_ge
lemma RR_le (d) : ‖RR d‖ ≤ 132 * nz d := by rw [RR_eq, ← zc_n]; /-> ⊢ ‖Em (zc d)‖ ≤ 132 * ‖zc d‖ -/ apply Em_le
lemma RR_far {d} (h : 100 < nz d) : 6500 ≤ ‖RR d‖ ∧ iv (RR d)^3 ≤ 1/65^3 * (1/nz d^3) := by
  rify at h; refine ⟨by linarith [RR_ge d], ?_⟩
  --> h : 100 < ↑(nz d)  ⊢ iv (RR d) ^ 3 ≤ 1 / 65 ^ 3 * (1 / ↑(nz d) ^ 3)
  grw [iv, ← RR_ge]; apply le_of_eq; /-> ⊢ (1 / (65 * ↑(nz d))) ^ 3 = 1 / 65 ^ 3 * (1 / ↑(nz d) ^ 3) -/ ring
lemma vv_eq (d : ℤ × ℤ) : iv (RR d) = vv d.1 d.2 := by
  rw [iv, ← Real.sqrt_sq (norm_nonneg _), RR_eq, Em_sq, Real.sqrt_mul (sq_nonneg _), Real.sqrt_sq (by norm_num)]; /-> ⊢ 1 / (76.18 * √(zc d 0 * (zc d 0 + zc d 1) + zc d 1 * zc d 1)) = vv ↑d.1 ↑d.2 -/ rfl
def Bx (D : ℕ) : Finset (ℤ × ℤ) := Ico (-D:ℤ) (D+1) ×ˢ Ico (-D:ℤ) (D+1)
@[simp] lemma mem_Bx {D d} : d ∈ Bx D ↔ nz d ≤ D := by simp [Bx, nz]; /-> ⊢ (-↑D ≤ d.1 ∧ d.1 ≤ ↑D) ∧ -↑D ≤ d.2 ∧ d.2 ≤ ↑D ↔ d.1.natAbs ≤ D ∧ d.2.natAbs ≤ D -/ omega
lemma Bx_m : Monotone Bx := fun _ _ _ _ => by simp; /-> ⊢ nz x✝ ≤ x✝³ → nz x✝ ≤ x✝² -/ omega
lemma Bx_t : Tendsto Bx atTop atTop := Bx_m.tendsto_atTop_finset fun d => ⟨nz d, by simp⟩
lemma Bx_sum (D) (f : ℤ × ℤ → ℝ) : ∑ d ∈ Bx D, f d = ∑ p ∈ range (2*D+1), ∑ q ∈ range (2*D+1), f (p-D, q-D) := by
  rw [Bx, sum_product, Int.Ico_eq_finset_map, show ((D:ℤ)+1 - -D).toNat = 2*D+1 by omega]; /-> ⊢ ∑ x ∈ Finset.map (Nat.castEmbedding.trans (addLeftEmbedding (-↑D))) (range (2 * D + 1)), ∑ y ∈ Finset.map (Nat.castEmbedding.trans (addLeftEmbedding (-↑D))) (range (2 * D + 1)), f (x, y) = … -/ simp [neg_add_eq_sub]
lemma tail3 {D : ℕ} (h0 : 0 < D) {S : Finset (ℤ × ℤ)} (h : ∀ d ∈ S, D < nz d) : ∑ d ∈ S, (1/nz d^3 : ℝ) ≤ 8/D := by
  have k (M) (h : D ≤ M) : ∑ d ∈ Bx M, (1/nz d^3 : ℝ) - ∑ d ∈ Bx D, (1/nz d^3 : ℝ) ≤ 8/D - 8/M := by
    induction M, h using Nat.le_induction with
    --> h : ∀ d ∈ S, D < nz d  ⊢ ∑ d ∈ Bx D, 1 / ↑(nz d) ^ 3 - ∑ d ∈ Bx D, 1 / ↑(nz d) ^ 3 ≤ 8 / ↑D - 8 / ↑D
    | base => simp
    | succ M h ih =>
    --> ih : ∑ d ∈ Bx M, 1 / ↑(nz d) ^ 3 - ∑ d ∈ Bx D, 1 / ↑(nz d) ^ 3 ≤ 8 / ↑D - 8 / ↑M
    --> ⊢ ∑ d ∈ Bx (M + 1), 1 / ↑(nz d) ^ 3 - ∑ d ∈ Bx D, 1 / ↑(nz d) ^ 3 ≤ 8 / ↑D - 8 / ↑(M + 1)
    have e (f : _ → ℝ) := sum_sdiff_eq_sub (f := f) (Bx_m (M.le_add_right 1))
    --> e : ∀ (f : ℤ × ℤ → ℝ), ∑ x ∈ Bx (M + 1) \ Bx M, f x = ∑ x ∈ Bx (M + 1), f x - ∑ x ∈ Bx M, f x
    have a := e fun d => 1/nz d^3
    --> a : ∑ x ∈ Bx (M + 1) \ Bx M, 1 / ↑(nz x) ^ 3 = ∑ x ∈ Bx (M + 1), 1 / ↑(nz x) ^ 3 - ∑ x ∈ Bx M, 1 / ↑(nz x) ^ 3
    rw [sum_congr rfl (g := fun _ => (1/(M+1:ℕ)^3 : ℝ)) fun d hd => by congr; simp at hd; omega, e, Bx_sum, Bx_sum] at a
    --> a : ∑ p ∈ range (2 * (M + 1) + 1), ∑ q ∈ range (2 * (M + 1) + 1), 1 / ↑(M + 1) ^ 3 - ∑ p ∈ range (2 * M + 1), ∑ q ∈ range (2 * M + 1), 1 / ↑(M + 1) ^ 3 = …
    have := h0.trans_le h
    --> this : 0 < M
    have : ∑ x ∈ Bx (M+1), (1/nz x^3 : ℝ) - ∑ x ∈ Bx M, (1/nz x^3 : ℝ) ≤ 8/M - 8/(M+1:ℕ) := (by rw [← a]; simp; field_simp; /-> ⊢ ↑M * (2 * (↑M + 1) + 1) ^ 2 ≤ (↑M + 1) ^ 2 * 8 * (↑M + 1 - ↑M) + ↑M * (2 * ↑M + 1) ^ 2 -/ nlinarith [M.cast_nonneg (α := ℝ)])
    linarith
  obtain ⟨M, a, b⟩ := ((Bx_t.eventually_ge_atTop S).and (eventually_ge_atTop D)).exists
  --> M : ℕ;  a : S ⊆ Bx M;  b : D ≤ M
  grw [sum_le_sum_of_subset_of_nonneg (t := Bx M \ Bx D) (fun d hd => mem_sdiff.2 ⟨a hd, by simpa using h d hd⟩) fun _ _ _ => by positivity, sum_sdiff_eq_sub (Bx_m b), k M b]
  --> ⊢ 8 / ↑D - 8 / ↑M ≤ 8 / ↑D
  simp; /-> ⊢ 0 ≤ 8 / ↑M -/ positivity
lemma sum3 : Summable fun d => (1/nz d^3 : ℝ) := by
  refine summable_of_sum_le (c := ∑ d ∈ Bx 1, (1/nz d^3 : ℝ) + 8/(1:ℕ)) (fun _ => by positivity) fun S => ?_
  --> S : Finset (ℤ × ℤ)  ⊢ ∑ x ∈ S, 1 / ↑(nz x) ^ 3 ≤ ∑ d ∈ Bx 1, 1 / ↑(nz d) ^ 3 + 8 / ↑1
  rw [← sum_inter_add_sum_sdiff S (Bx 1)]
  --> ⊢ ∑ x ∈ S ∩ Bx 1, 1 / ↑(nz x) ^ 3 + ∑ x ∈ S \ Bx 1, 1 / ↑(nz x) ^ 3 ≤ ∑ d ∈ Bx 1, 1 / ↑(nz d) ^ 3 + 8 / ↑1
  exact add_le_add (sum_le_sum_of_subset_of_nonneg inter_subset_right fun _ _ _ => by positivity) (tail3 one_pos (by simp))
lemma sum3' {f : ℤ × ℤ → ℝ} (C) (h : ∀ d, 100 < nz d → ‖f d‖ ≤ C * iv (RR d)^3) : Summable f :=
  ((sum3.mul_left (1/65^3)).mul_left |C|).of_norm_bounded_eventually ((Bx 100).eventually_cofinite_notMem.mono fun d k => by
    --> ⊢ ‖f d‖ ≤ |C| * (1 / 65 ^ 3 * (1 / ↑(nz d) ^ 3))
    simp at k; /-> k : 100 < nz d -/ exact (h d k).trans (mul_le_mul (le_abs_self _) (RR_far k).2 (pow_nonneg (iv_nn _) _) (abs_nonneg _)))

abbrev cell : Measure P2 := volume.restrict (closedBall 0 (1/2))
instance : IsProbabilityMeasure cell := ⟨by simp [Real.volume_pi_closedBall]⟩
lemma ball_eq {r : ℝ} (h : 0 ≤ r) : closedBall (0:P2) r = .Icc (fun _ => -r) fun _ => r := by
  simp [closedBall_pi _ h, Real.closedBall_eq_Icc]
lemma cell_ae : ∀ᵐ s ∂cell, ‖Em s‖ ≤ 66 := ae_restrict_of_forall_mem measurableSet_closedBall fun s h => by linarith [Em_le s, mem_closedBall_zero_iff.1 h]
lemma cell_i {f : P2 → ℝ} (h : Continuous f) : Integrable f cell := h.continuousOn.integrableOn_compact (isCompact_closedBall _ _)
lemma cell_q (a b c : ℝ) (R) : ∫ s, a + dt R (Em s) * b + ‖Em s‖^2 * c ∂cell = a + 76.18^2/6 * c := by
  have m (i j : ℕ) : ∫ s, s 0^i * s 1^j ∂cell = (∫ x in -(1/2)..1/2, x^i : ℝ) * ∫ x in -(1/2)..1/2, x^j := by
    simp only [intervalIntegral.integral_of_le (by norm_num : -(1/2:ℝ) ≤ 1/2), ← integral_Icc_eq_integral_Ioc]
    --> ⊢ ∫ (s : P2), s 0 ^ i * s 1 ^ j ∂cell = (∫ (x : ℝ) in Set.Icc (-(1 / 2)) (1 / 2), x ^ i ∂volume) * ∫ (x : ℝ) in Set.Icc (-(1 / 2)) (1 / 2), x ^ j ∂volume
    rw [cell, ball_eq (by simp), ← Set.pi_univ_Icc, volume_pi, Measure.restrict_pi_pi]
    --> ⊢ (∫ (s : P2), s 0 ^ i * s 1 ^ j ∂Measure.pi fun i => volume.restrict (Set.Icc (-(1 / 2)) (1 / 2))) = …
    simpa using integral_fintype_prod_eq_prod (μ := fun _ => volume.restrict (Set.Icc (-(1/2:ℝ)) (1/2))) ![fun x : ℝ => x^i, (·^j)]
  trans ∫ s, a * (s 0^0 * s 1^0) + b*76.18*R 0 * (s 0^1 * s 1^0) + b*38.09*(R 0 + √3*R 1) * (s 0^0 * s 1^1) + 76.18^2*c*(s 0^2 * s 1^0 + s 0^1 * s 1^1 + s 0^0 * s 1^2) ∂cell
  --> ⊢ … = ∫ (s : P2), a * (s 0 ^ 0 * s 1 ^ 0) + b * 76.18 * R.ofLp 0 * (s 0 ^ 1 * s 1 ^ 0) + b * 38.09 * (R.ofLp 0 + √3 * R.ofLp 1) * (s 0 ^ 0 * s 1 ^ 1) + 76.18 ^ 2 * c * (s 0 ^ 2 * s 1 ^ 0 + s 0 ^ 1 * s 1 ^ 1 + s 0 ^ 0 * s 1 ^ 2) ∂cell
  · congr 1; ext; rw [Em_sq, dt, Em_0, Em_1]; /-> x✝ : P2  ⊢ a + (R.ofLp 0 * (76.18 * x✝ 0 + 38.09 * x✝ 1) + R.ofLp 1 * (38.09 * √3 * x✝ 1)) * b + 76.18 ^ 2 * (x✝ 0 * (x✝ 0 + x✝ 1) + x✝ 1 * x✝ 1) * c = a * (x✝ 0 ^ 0 * x✝ 1 ^ 0) + b * 76.18 * R.ofLp 0 * (x✝ 0 ^ 1 * x✝ 1 ^ 0) + … * (x✝ 0 ^ 0 * x✝ 1 ^ 1) + 76.18 ^ 2 * c * (x✝ 0 ^ 2 * x✝ 1 ^ 0 + x✝ 0 ^ 1 * x✝ 1 ^ 1 + x✝ 0 ^ 0 * x✝ 1 ^ 2) -/ ring
  --> ⊢ ∫ (s : P2), a * (s 0 ^ 0 * s 1 ^ 0) + b * 76.18 * R.ofLp 0 * (s 0 ^ 1 * s 1 ^ 0) + b * 38.09 * (R.ofLp 0 + √3 * R.ofLp 1) * (s 0 ^ 0 * s 1 ^ 1) + 76.18 ^ 2 * c * (s 0 ^ 2 * s 1 ^ 0 + s 0 ^ 1 * s 1 ^ 1 + s 0 ^ 0 * s 1 ^ 2) ∂cell = a + 76.18 ^ 2 / 6 * c
  simp (disch := exact cell_i (by fun_prop)) only [integral_add, integral_const_mul, m, integral_pow]; ring
def pot (x : Space) : ℝ := ∫ s, iv (x + Em s) ∂cell
lemma shift (f : P2 → ℝ) (S w) : ∫ t in (w+·) ⁻¹' S, f (w+t) = ∫ t in S, f t :=
  (measurePreserving_add_left volume w).setIntegral_preimage_emb (measurableEmbedding_addLeft w) f S
lemma iv_i (x) {S : Set P2} (h : IsCompact S) : IntegrableOn (fun t => iv (x + Em t)) S := by
  obtain ⟨w, rfl⟩ := Em_s x
  --> w : P2  ⊢ IntegrableOn (fun t => iv (Em w + Em t)) S volume
  have : LocallyIntegrable fun t => iv (Em t) := locallyIntegrable_of_norm_le_rpow (C := 1) (α := 1) (by simp) (by simp) (.of_forall fun t => by
    --> t : P2  ⊢ ‖iv (Em t)‖ ≤ 1 * ‖t‖ ^ (-1)
    by_cases z : t = 0
    --> z : t = 0
    · simp [iv, z]
    --> z : ¬t = 0
    simp [iv, Real.rpow_neg_one]; gcongr; linarith [Em_ge t, norm_nonneg t]) (Measurable.aestronglyMeasurable (by unfold iv; /-> ⊢ Measurable fun t => 1 / ‖Em t‖ -/ fun_prop))
  simp only [← map_add]
  --> ⊢ IntegrableOn (fun t => iv (Em (w + t))) S volume
  exact ((measurePreserving_add_left volume w).integrableOn_image (measurableEmbedding_addLeft w)).1 (this.integrableOn_isCompact (h.image (by fun_prop)))
lemma tile (a b : ℤ) (o : ℝ) {f : P2 → ℝ} (h : ∀ S, IsCompact S → IntegrableOn f S) :
    ∫ t in Set.Icc (fun _ => a+o) (fun _ => b+o), f t = ∑ d ∈ Ico a b ×ˢ Ico a b, ∫ s, f (zc d + (fun _ => o+1/2) + s) ∂cell := by
  have e (p q : P2) := setIntegral_congr_set (f := f) (μ := volume) (Measure.univ_pi_Ico_ae_eq_Icc (f := p) (g := q))
  --> e : ∀ (p q : P2), ∫ (x : P2) in Set.univ.pi fun i => Set.Ico (p i) (q i), f x = ∫ (x : P2) in Set.Icc p q, f x
  let S (d) : Set P2 := Set.univ.pi fun i => .Ico (zc d i + o) (zc d i + 1 + o)
  have m (d t) : t ∈ S d ↔ (⌊t 0 - o⌋, ⌊t 1 - o⌋) = d := by simp [S, zc, Prod.ext_iff, Int.floor_eq_iff, le_sub_iff_add_le, sub_lt_iff_lt_add]
  trans ∫ t in ⋃ d ∈ Ico a b ×ˢ Ico a b, S d, f t
  --> ⊢ … = ∫ (t : P2) in ⋃ d ∈ Ico a b ×ˢ Ico a b, S d, f t
  · rw [← e]; congr 2; ext t; simp only [Set.mem_iUnion, m, exists_prop, exists_eq_right']; /-> t : Fin 2 → ℝ  ⊢ (t ∈ Set.univ.pi fun i => Set.Ico (↑a + o) (↑b + o)) ↔ (⌊t 0 - o⌋, ⌊t 1 - o⌋) ∈ Ico a b ×ˢ Ico a b -/ simp [Int.le_floor, Int.floor_lt, le_sub_iff_add_le, sub_lt_iff_lt_add]
  --> ⊢ ∫ (t : P2) in ⋃ d ∈ Ico a b ×ˢ Ico a b, S d, f t = …
  rw [integral_biUnion_finset _ (fun _ _ => .univ_pi fun _ => measurableSet_Ico) (fun c _ d _ ne => Set.disjoint_left.2 fun t p q => ne (((m _ _).1 p).symm.trans ((m _ _).1 q)))
    fun d _ => (h _ (isCompact_univ_pi fun _ => isCompact_Icc)).mono_set (Set.pi_mono fun _ _ => Set.Ico_subset_Icc_self)]
  --> ⊢ ∑ i ∈ Ico a b ×ˢ Ico a b, ∫ (x : Fin 2 → ℝ) in Set.univ.pi fun x => Set.Ico (zc i x + o) (zc i x + 1 + o), f x ∂volume = …
  refine sum_congr rfl fun d _ => ?_
  --> d : ℤ × ℤ;  x✝ : d ∈ Ico a b ×ˢ Ico a b
  --> ⊢ ∫ (x : Fin 2 → ℝ) in Set.univ.pi fun x => Set.Ico (zc d x + o) (zc d x + 1 + o), f x ∂volume = …
  rw [e, ← shift _ _ (zc d + fun _ => o+1/2), cell, ball_eq (by simp), Set.preimage_const_add_Icc]
  --> ⊢ ∫ (t : P2) in Set.Icc ((fun x => zc d x + o) - (zc d + fun x => o + 1 / 2)) ((fun x => zc d x + 1 + o) - (zc d + fun x => o + 1 / 2)), f ((zc d + fun x => o + 1 / 2) + t) = ∫ (s : P2) in Set.Icc (fun x => -(1 / 2)) fun x => 1 / 2, f ((zc d + fun x => o + 1 / 2) + s) ∂volume
  congr 3 <;> ext <;> simp <;> ring
lemma box_sum (x) (D : ℕ) : ∑ d ∈ Bx D, pot (RR d + x) = ∫ t in closedBall 0 (D+1/2), iv (x + Em t) := by
  have := tile (-D) (D+1) (-(1/2)) fun _ => iv_i x
  --> this : ∫ (t : Fin 2 → ℝ) in Set.Icc (fun x => ↑(-↑D) + -(1 / 2)) fun x => ↑(↑D + 1) + -(1 / 2), iv (x + Em t) = ∑ d ∈ Ico (-↑D) (↑D + 1) ×ˢ Ico (-↑D) (↑D + 1), ∫ (s : P2), iv (x + Em ((zc d + fun x => -(1 / 2) + 1 / 2) + s)) ∂cell
  rw [ball_eq (by positivity)]; refine .trans ?_ (this.symm.trans ?_)
  --> ⊢ ∑ d ∈ Bx D, pot (RR d + x) = ∑ d ∈ Ico (-↑D) (↑D + 1) ×ˢ Ico (-↑D) (↑D + 1), ∫ (s : P2), iv (x + Em ((zc d + fun x => -(1 / 2) + 1 / 2) + s)) ∂cell
  · simp [Bx, pot, RR_eq, ← Pi.zero_def, add_assoc, add_left_comm]
  --> ⊢ ∫ (t : Fin 2 → ℝ) in Set.Icc (fun x => ↑(-↑D) + -(1 / 2)) fun x => ↑(↑D + 1) + -(1 / 2), iv (x + Em t) = ∫ (t : P2) in Set.Icc (fun x => -(↑D + 1 / 2)) fun x => ↑D + 1 / 2, iv (x + Em t)
  · congr 3 <;> ext <;> push_cast <;> ring
lemma tile0 (n : ℕ) {f : Space → ℝ} (h : ∀ S, IsCompact S → IntegrableOn (fun t => f (Em t)) S) : ∫ t in Lo.box n, f (Em t) = ∑ d ∈ grid n, ∫ s, f (Em s + (RR d + c0)) ∂cell := by
  have := tile 0 n 0 h
  --> this : ∫ (t : Fin 2 → ℝ) in Set.Icc (fun x => ↑0 + 0) fun x => ↑↑n + 0, f (Em t) = ∑ d ∈ Ico 0 ↑n ×ˢ Ico 0 ↑n, ∫ (s : P2), f (Em ((zc d + fun x => 0 + 1 / 2) + s)) ∂cell
  simp only [Int.cast_zero, zero_add, add_zero, map_add, ← RR_eq, Int.cast_natCast, add_comm (_+_)] at this; /-> this : ∫ (t : Fin 2 → ℝ) in Set.Icc (fun x => 0) fun x => ↑n, f (Em t) = ∑ x ∈ Ico 0 ↑n ×ˢ Ico 0 ↑n, ∫ (s : P2), f (Em s + (RR x + Em fun x => 1 / 2)) ∂cell -/ exact this
lemma bg_eq (n j u) : background n (u + (RR j + c0)) = ∑ i ∈ grid n, pot (RR (i-j) - u) := by
  refine .trans ?_ ((tile0 n (f := fun x => iv (-(u + (RR j + c0)) + x)) fun _ => iv_i _).trans ?_)
  --> ⊢ background n (u + (RR j + c0)) = ∫ (t : Fin 2 → ℝ) in Lo.box n, iv (-(u + (RR j + c0)) + Em t)
  · simp only [background, Em_a, iv, neg_add_eq_sub, norm_sub_rev]
  --> ⊢ ∑ d ∈ grid n, ∫ (s : P2), iv (-(u + (RR j + c0)) + (Em s + (RR d + c0))) ∂cell = ∑ i ∈ grid n, pot (RR (i - j) - u)
  · unfold pot; congr! 4; rw [RR_sub]; /-> a✝ : x✝¹ ∈ grid n;  x✝ : P2  ⊢ -(u + (RR j + c0)) + (Em x✝ + (RR x✝¹ + c0)) = RR x✝¹ - RR j - u + Em x✝ -/ abel
@[fun_prop] lemma pot_m : Measurable pot := StronglyMeasurable.measurable (.integral_prod_right (Measurable.stronglyMeasurable (by unfold iv; /-> ⊢ Measurable (Function.uncurry fun x y => 1 / ‖x + Em y‖) -/ fun_prop)))
lemma pot_bd : ∃ C, ∀ x, ‖pot x‖ ≤ C := (Lo.bg_bd 1).imp fun C h x => by simpa [bg_eq, show grid 1 = {0} by decide] using h (RR 0 - x + (RR 0 + c0))
lemma pot_i {T} [MeasurableSpace T] {ν : Measure T} {u : T → Space} {w : T → ℝ} (m : Measurable u) (h : Integrable w ν) : Integrable (fun t => pot (u t) * w t) ν :=
  h.bdd_mul (Measurable.aestronglyMeasurable (by fun_prop)) (.of_forall fun _ => pot_bd.choose_spec _)
lemma self_eq (n) : self n = ∑ j ∈ grid n, ∑ i ∈ grid n, (∫ s, pot (RR (i-j) - Em s) ∂cell) / 2 := by
  simp only [← sum_div, self, Em_a]
  --> ⊢ (∫ (t : Fin 2 → ℝ) in Set.Icc 0 fun x => ↑n, background n (Em t)) / 2 = (∑ i ∈ grid n, ∑ i_1 ∈ grid n, ∫ (s : P2), pot (RR (i_1 - i) - Em s) ∂cell) / 2
  rw [tile0 n fun S h => Measure.integrableOn_of_bounded h.measure_lt_top.ne (Measurable.aestronglyMeasurable (by fun_prop)) (.of_forall fun _ => (Lo.bg_bd n).choose_spec _)]
  --> ⊢ (∑ d ∈ grid n, ∫ (s : P2), background n (Em s + (RR d + c0)) ∂cell) / 2 = …
  simp only [bg_eq]; congr! 2
  --> x✝ : ℤ × ℤ;  a✝ : x✝ ∈ grid n
  --> ⊢ ∫ (s : P2), ∑ i ∈ grid n, pot (RR (i - x✝) - Em s) ∂cell = ∑ i ∈ grid n, ∫ (s : P2), pot (RR (i - x✝) - Em s) ∂cell
  exact integral_finsetSum _ fun i _ => .of_bound (Measurable.aestronglyMeasurable (by fun_prop)) _ (.of_forall fun _ => pot_bd.choose_spec _)

def gg (u : Space) (d : ℤ × ℤ) : ℝ := pot (RR d + u) - pot (RR d) + dt (RR d) u * iv (RR d)^3
lemma gg_bd : ∃ B : ℤ × ℤ → ℝ, Summable B ∧ ∀ u d, ‖u‖ ≤ 101 → ‖gg u d‖ ≤ B d := by
  obtain ⟨C, hC⟩ := pot_bd
  --> C : ℝ;  hC : ∀ (x : Space), ‖pot x‖ ≤ C
  refine ⟨fun d => if 100 < nz d then 400000 * iv (RR d)^3 else C + C + (‖RR d 0‖*101 + ‖RR d 1‖*101) * ‖iv (RR d)^3‖, sum3' 400000 fun d h => by simp [h, abs_of_nonneg (iv_nn _)], fun u d hu => ?_⟩
  --> u : Space;  d : ℤ × ℤ;  hu : ‖u‖ ≤ 101
  --> ⊢ ‖gg u d‖ ≤ (fun d => if 100 < nz d then 400000 * iv (RR d) ^ 3 else C + C + (‖(RR d).ofLp 0‖ * 101 + ‖(RR d).ofLp 1‖ * 101) * ‖iv (RR d) ^ 3‖) d
  dsimp only; split_ifs with h
  swap
  --> h : ¬100 < nz d
  --> ⊢ ‖gg u d‖ ≤ C + C + (‖(RR d).ofLp 0‖ * 101 + ‖(RR d).ofLp 1‖ * 101) * ‖iv (RR d) ^ 3‖
  · have k (i) := norm_mul_le_of_le (le_refl ‖RR d i‖) ((PiLp.norm_apply_le u i).trans hu)
    --> k : ∀ (i : Fin 2), ‖(RR d).ofLp i * u.ofLp i‖ ≤ ‖(RR d).ofLp i‖ * 101
    exact norm_add_le_of_le (norm_sub_le_of_le (hC _) (hC _)) (norm_mul_le_of_le (norm_add_le_of_le (k 0) (k 1)) le_rfl)
  --> h : 100 < nz d  ⊢ ‖gg u d‖ ≤ 400000 * iv (RR d) ^ 3
  have r := (RR_far h).1
  --> r : 6500 ≤ ‖RR d‖
  unfold gg; generalize RR d = R at *
  --> R : Space;  r : 6500 ≤ ‖R‖  ⊢ ‖pot (R + u) - pot R + dt R u * iv R ^ 3‖ ≤ 400000 * iv R ^ 3
  have k (u) (hu : ‖u‖ ≤ 101) : |pot (R+u) + (dt R u * iv R^3 - iv R)| ≤ 200000 * iv R^3 := by
    have := norm_integral_le_of_norm_le_const (μ := cell) (f := fun s => iv (R+u+Em s) + (dt R u * iv R^3 - iv R + dt R (Em s) * iv R^3 + ‖Em s‖^2*0))
      (cell_ae.mono fun s hs => le_of_eq_of_le (congrArg abs (by simp [dt, add_assoc]; ring)) (T2 (R := R) (y := u + Em s) (by linarith) (by linarith [norm_add_le u (Em s)])))
    --> this : ‖∫ (x : P2), iv (R + u + Em x) + (dt R u * iv R ^ 3 - iv R + dt R (Em x) * iv R ^ 3 + ‖Em x‖ ^ 2 * 0) ∂cell‖ ≤ 200000 * iv R ^ 3 * cell.real Set.univ
    rw [integral_add (iv_i _ (isCompact_closedBall _ _)) (cell_i (by unfold dt; fun_prop)), cell_q, ← pot] at this
    --> this : ‖pot (R + u) + (dt R u * iv R ^ 3 - iv R + 76.18 ^ 2 / 6 * 0)‖ ≤ 200000 * iv R ^ 3 * cell.real Set.univ
    simpa only [probReal_univ, mul_one, mul_zero, add_zero, Real.norm_eq_abs] using this
  have a := abs_le.1 (k u hu); have b := abs_le.1 (k 0 (by simp))
  --> a : -(200000 * iv R ^ 3) ≤ pot (R + u) + (dt R u * iv R ^ 3 - iv R) ∧ pot (R + u) + (dt R u * iv R ^ 3 - iv R) ≤ 200000 * iv R ^ 3
  --> b : -(200000 * iv R ^ 3) ≤ pot (R + 0) + (dt R 0 * iv R ^ 3 - iv R) ∧ pot (R + 0) + (dt R 0 * iv R ^ 3 - iv R) ≤ 200000 * iv R ^ 3
  rw [add_zero, show dt R 0 = 0 by simp [dt]] at b
  --> b : -(200000 * iv R ^ 3) ≤ pot R + (0 * iv R ^ 3 - iv R) ∧ pot R + (0 * iv R ^ 3 - iv R) ≤ 200000 * iv R ^ 3
  exact abs_le.2 ⟨by linarith, by linarith⟩

lemma box_lim {u : Space} (hu : ‖u‖ ≤ 101) {L : ℝ} (hL : 10 ≤ L) : ‖(∫ t in closedBall 0 L, iv (u + Em t)) - ∫ t in closedBall 0 L, iv (0 + Em t)‖ ≤ 1616 / L := by
  obtain ⟨w, rfl⟩ := Em_s u
  --> w : P2;  hu : ‖Em w‖ ≤ 101
  --> ⊢ ‖(∫ (t : P2) in closedBall 0 L, iv (Em w + Em t)) - ∫ (t : P2) in closedBall 0 L, iv (0 + Em t)‖ ≤ 1616 / L
  have w2 : ‖w‖ ≤ 2 := by linarith [Em_ge w]
  let f (x) := (closedBall 0 L).indicator fun t => iv (x + Em t)
  have I (x) : Integrable (f x) := (iv_i x (isCompact_closedBall _ _)).integrable_indicator measurableSet_closedBall
  have J := (I (Em w)).sub (I 0)
  --> J : Integrable (f (Em w) - f 0) volume
  simp only [← integral_indicator measurableSet_closedBall]; rw [← integral_sub' (I _) (I _)]
  --> ⊢ ‖∫ (a : P2), (f (Em w) - f 0) a‖ ≤ 1616 / L
  have m : MeasurableSet (closedBall (0:P2) (L+2) \ closedBall 0 (L-2)) := measurableSet_closedBall.diff measurableSet_closedBall
  have := norm_integral_le_of_norm_le (μ := volume) (f := fun t => (f (Em w) - f 0) t + (f (Em w) - f 0) (-w-t))
    (((integrableOn_const (C := 101/(L*L)) measure_closedBall_lt_top.ne).mono_set Set.diff_subset).integrable_indicator m) (.of_forall fun t => by
      --> t : P2
      --> ⊢ ‖(f (Em w) - f 0) t + (f (Em w) - f 0) (-w - t)‖ ≤ (closedBall 0 (L + 2) \ closedBall 0 (L - 2)).indicator (fun x => 101 / (L * L)) t
      have d : |‖t+w‖ - ‖t‖| ≤ ‖w‖ := by simpa using abs_norm_sub_norm_le (t+w) t
      rw [abs_le] at d
      --> d : -‖w‖ ≤ ‖t + w‖ - ‖t‖ ∧ ‖t + w‖ - ‖t‖ ≤ ‖w‖
      have k (h : L-2 < ‖t‖) : |iv (Em t + Em w) - iv (Em t)| ≤ 101/(L*L) := (T1 (r := L) (by linarith) (by linarith [Em_ge t])).trans (by gcongr)
      have p : 0 ≤ 101/(L*L) := by positivity
      simp only [f, Pi.sub_apply, Set.indicator, Set.mem_diff, mem_closedBall_zero_iff, show -w-t = -(t+w) by abel, norm_neg, map_neg, map_add, zero_add, iv_neg,
        show Em w + -(Em t + Em w) = -Em t by abel, add_comm (Em w) (Em t), Real.norm_eq_abs]
      --> ⊢ |((if ‖t‖ ≤ L then iv (Em t + Em w) else 0) - if ‖t‖ ≤ L then iv (Em t) else 0) + ((if ‖t + w‖ ≤ L then iv (Em t) else 0) - if ‖t + w‖ ≤ L then iv (Em t + Em w) else 0)| ≤ if ‖t‖ ≤ L + 2 ∧ ¬‖t‖ ≤ L - 2 then 101 / (L * L) else 0
      generalize 101/(L*L) = c at *; clear J I m f
      --> c : ℝ;  k : L - 2 < ‖t‖ → |iv (Em t + Em w) - iv (Em t)| ≤ c;  p : 0 ≤ c
      --> ⊢ … ≤ if ‖t‖ ≤ L + 2 ∧ ¬‖t‖ ≤ L - 2 then c else 0
      rcases lt_or_ge (L-2) ‖t‖ with h | h
      --> h : L - 2 < ‖t‖
      · have := abs_le.1 (k h); simp only [h.not_ge, not_false_iff, and_true]; rw [abs_le]; /-> this : -c ≤ iv (Em t + Em w) - iv (Em t) ∧ iv (Em t + Em w) - iv (Em t) ≤ c  ⊢ (-if ‖t‖ ≤ L + 2 then c else 0) ≤ … ∧ ((if ‖t‖ ≤ L then iv (Em t + Em w) else 0) - if ‖t‖ ≤ L then iv (Em t) else 0) + ((if ‖t + w‖ ≤ L then iv (Em t) else 0) - if ‖t + w‖ ≤ L then iv (Em t + Em w) else 0) ≤ if ‖t‖ ≤ L + 2 then c else 0 -/ split_ifs <;> constructor <;> linarith
      --> h : ‖t‖ ≤ L - 2
      · simp [h, show ‖t‖ ≤ L by linarith, show ‖t+w‖ ≤ L by linarith])
  --> this : ‖∫ (x : P2), (f (Em w) - f 0) x + (f (Em w) - f 0) (-w - x)‖ ≤ ∫ (x : P2), (closedBall 0 (L + 2) \ closedBall 0 (L - 2)).indicator (fun x => 101 / (L * L)) x
  rw [integral_add J (J.comp_sub_left _), integral_sub_left_eq_self _ volume, ← two_mul, norm_mul, integral_indicator_const _ m,
    measureReal_diff (closedBall_subset_closedBall (by linarith)) measurableSet_closedBall measure_closedBall_lt_top.ne] at this
  --> this : ‖2‖ * ‖∫ (a : P2), (f (Em w) - f 0) a‖ ≤ (volume.real (closedBall 0 (L + 2)) - volume.real (closedBall 0 (L - 2))) • (101 / (L * L))
  refine le_of_mul_le_mul_left (this.trans_eq ?_) (by simp)
  --> ⊢ (volume.real (closedBall 0 (L + 2)) - volume.real (closedBall 0 (L - 2))) • (101 / (L * L)) = ‖2‖ * (1616 / L)
  have a : 0 ≤ L-2 := by linarith
  rw [Measure.real, Measure.real, Real.volume_pi_closedBall _ a, Real.volume_pi_closedBall _ (by linarith), ENNReal.toReal_ofReal (by positivity), ENNReal.toReal_ofReal (by positivity)]; simp; /-> ⊢ ((2 * (L + 2)) ^ 2 - (2 * (L - 2)) ^ 2) * (101 / (L * L)) = 2 * (1616 / L) -/ field

lemma gg_sum {u : Space} (hu : ‖u‖ ≤ 101) : HasSum (gg u) 0 := by
  obtain ⟨B, s, h⟩ := gg_bd
  --> B : ℤ × ℤ → ℝ;  s : Summable B;  h : ∀ (u : Space) (d : ℤ × ℤ), ‖u‖ ≤ 101 → ‖gg u d‖ ≤ B d
  have := (s.of_norm_bounded fun d => h u d hu).hasSum
  --> this : HasSum (gg u) (∑' (b : ℤ × ℤ), gg u b)
  rwa [tendsto_nhds_unique (Tendsto.comp this Bx_t) (squeeze_zero_norm' ((eventually_ge_atTop 10).mono fun D hD => ?_) (tendsto_const_div_atTop_nhds_zero_nat (1616:ℝ)))] at this
  --> D : ℕ;  hD : 10 ≤ D  ⊢ ‖((fun s => ∑ b ∈ s, gg u b) ∘ Bx) D‖ ≤ 1616 / ↑D
  have z : ∑ d ∈ Bx D, dt (RR d) u * iv (RR d)^3 = 0 := by
    rw [← CharZero.eq_neg_self_iff, ← sum_neg_distrib]
    --> ⊢ ∑ d ∈ Bx D, dt (RR d) u * iv (RR d) ^ 3 = ∑ x ∈ Bx D, -(dt (RR x) u * iv (RR x) ^ 3)
    refine sum_equiv (.neg _) (by simp [nz]) fun d _ => ?_
    --> d : ℤ × ℤ;  x✝ : d ∈ Bx D
    --> ⊢ dt (RR d) u * iv (RR d) ^ 3 = -(dt (RR ((Equiv.neg (ℤ × ℤ)) d)) u * iv (RR ((Equiv.neg (ℤ × ℤ)) d)) ^ 3)
    simp [show RR (-d) = -RR d by ext k; fin_cases k <;> simp [RR]; ring, iv_neg, dt]; /-> ⊢ ((RR d).ofLp 0 * u.ofLp 0 + (RR d).ofLp 1 * u.ofLp 1) * iv (RR d) ^ 3 = -((-((RR d).ofLp 0 * u.ofLp 0) + -((RR d).ofLp 1 * u.ofLp 1)) * iv (RR d) ^ 3) -/ ring
  rify at hD
  --> hD : 10 ≤ ↑D
  have := box_lim hu (L := D+1/2) (by linarith)
  --> this : ‖(∫ (t : P2) in closedBall 0 (↑D + 1 / 2), iv (u + Em t)) - ∫ (t : P2) in closedBall 0 (↑D + 1 / 2), iv (0 + Em t)‖ ≤ 1616 / (↑D + 1 / 2)
  simp only [← box_sum, add_zero] at this
  --> this : ‖∑ d ∈ Bx D, pot (RR d + u) - ∑ x ∈ Bx D, pot (RR x)‖ ≤ 1616 / (↑D + 1 / 2)
  simp only [Function.comp, gg, sum_add_distrib, z, add_zero, sum_sub_distrib]
  --> ⊢ ‖∑ x ∈ Bx D, pot (RR x + u) - ∑ x ∈ Bx D, pot (RR x)‖ ≤ 1616 / ↑D
  refine this.trans ?_; gcongr; /-> ⊢ ↑D ≤ ↑D + 1 / 2 -/ simp

lemma smear {T} [MeasurableSpace T] {ν : Measure T} {u : T → Space} {w : T → ℝ} (m : Measurable u) (h : ∫ t, w t ∂ν = 1) (b : ∀ᵐ t ∂ν, w t = 0 ∨ ‖u t‖ ≤ 101)
    (i : ∀ R, Integrable (fun t => dt R (u t) * w t) ν) :
    HasSum (fun d => ∫ t, pot (RR d - u t) * w t ∂ν - pot (RR d) - (∫ t, dt (RR d) (u t) * w t ∂ν) * iv (RR d)^3) 0 := by
  obtain ⟨B, s, k⟩ := gg_bd
  --> B : ℤ × ℤ → ℝ;  s : Summable B;  k : ∀ (u : Space) (d : ℤ × ℤ), ‖u‖ ≤ 101 → ‖gg u d‖ ≤ B d
  have I := integrable_of_integral_eq_one h
  --> I : Integrable w ν
  have J (d) := pot_i (m.const_sub (RR d)) I
  --> J : ∀ (d : ℤ × ℤ), Integrable (fun t => pot (RR d - u t) * w t) ν
  have e (d t) : gg (-u t) d * w t = pot (RR d - u t) * w t - pot (RR d) * w t - dt (RR d) (u t) * w t * iv (RR d)^3 := by simp [gg, dt, sub_eq_add_neg]; /-> ⊢ (pot (RR d + -u t) + -pot (RR d) + (-((RR d).ofLp 0 * (u t).ofLp 0) + -((RR d).ofLp 1 * (u t).ofLp 1)) * iv (RR d) ^ 3) * w t = pot (RR d + -u t) * w t + -(pot (RR d) * w t) + -(((RR d).ofLp 0 * (u t).ofLp 0 + (RR d).ofLp 1 * (u t).ofLp 1) * w t * iv (RR d) ^ 3) -/ ring
  have := hasSum_integral_of_dominated_convergence (μ := ν) (F := fun d t => gg (-u t) d * w t) (f := fun _ => 0) (fun d t => B d * ‖w t‖)
    (fun d => by simp only [e]; /-> d : ℤ × ℤ  ⊢ AEStronglyMeasurable (fun t => pot (RR d - u t) * w t - pot (RR d) * w t - dt (RR d) (u t) * w t * iv (RR d) ^ 3) ν -/ exact (((J d).sub (I.const_mul _)).sub ((i _).mul_const _)).1)
    (fun d => b.mono fun t h => h.elim (by simp +contextual) fun h => norm_mul_le_of_le (k _ _ (by simpa)) le_rfl)
    (.of_forall fun _ => s.mul_right _) (by simp only [tsum_mul_right]; /-> ⊢ Integrable (fun a => (∑' (x : ℤ × ℤ), B x) * ‖w a‖) ν -/ exact I.norm.const_mul _)
    (b.mono fun t h => h.elim (by simp +contextual) fun h => by simpa using (gg_sum (u := -u t) (by simpa)).mul_right (w t))
  --> this : HasSum (fun n => ∫ (a : T), gg (-u a) n * w a ∂ν) (∫ (a : T), 0 ∂ν)
  simp only [e, integral_zero] at this
  --> this : HasSum (fun n => ∫ (a : T), pot (RR n - u a) * w a - pot (RR n) * w a - dt (RR n) (u a) * w a * iv (RR n) ^ 3 ∂ν) 0
  refine this.congr_fun fun d => ?_
  --> d : ℤ × ℤ
  --> ⊢ … = ∫ (a : T), pot (RR d - u a) * w a - pot (RR d) * w a - dt (RR d) (u a) * w a * iv (RR d) ^ 3 ∂ν
  rw [integral_sub (by exact (J d).sub (I.const_mul _)) ((i _).mul_const _), integral_sub (J d) (I.const_mul _), integral_const_mul, integral_mul_const, h, mul_one]
lemma cell_sum : HasSum (fun d => ∫ s, pot (RR d - Em s) ∂cell - pot (RR d)) 0 := by
  have e (R) : ∫ s, dt R (Em s) ∂cell = 0 := by simpa using cell_q 0 1 0 R
  simpa only [mul_one, e, zero_mul, sub_zero] using smear (ν := cell) (w := fun _ => 1) Em.measurable (by simp only [integral_const, probReal_univ, one_smul])
    (cell_ae.mono fun _ h => .inr (by linarith)) fun R => cell_i (by unfold dt; /-> R : Space  ⊢ Continuous fun t => (R.ofLp 0 * (Em t).ofLp 0 + R.ofLp 1 * (Em t).ofLp 1) * 1 -/ fun_prop)

def mad (d : ℤ × ℤ) : ℝ := if d ∈ Bx (3*NM+1) then iv (RR d) - pot (RR d) else 530/65^3 * (1/nz d^3)
lemma pot_ge {d} (h : 100 < nz d) : iv (RR d) - pot (RR d) ≤ 530/65^3 * (1/nz d^3) := by
  obtain ⟨a, b⟩ := RR_far h
  --> a : 6500 ≤ ‖RR d‖;  b : iv (RR d) ^ 3 ≤ 1 / 65 ^ 3 * (1 / ↑(nz d) ^ 3)
  generalize RR d = R at *
  --> R : Space;  a : 6500 ≤ ‖R‖;  b : iv R ^ 3 ≤ 1 / 65 ^ 3 * (1 / ↑(nz d) ^ 3)
  --> ⊢ iv R - pot R ≤ 530 / 65 ^ 3 * (1 / ↑(nz d) ^ 3)
  have v0 := iv_nn R
  --> v0 : 0 ≤ iv R
  have v : iv R ≤ 1/6500 := by unfold iv; /-> ⊢ 1 / ‖R‖ ≤ 1 / 6500 -/ gcongr
  have := integral_mono_ae (cell_i (f := fun s => iv R + dt R (Em s) * -iv R^3 + ‖Em s‖^2 * (-0.545 * iv R^3)) (by unfold dt; fun_prop)) (iv_i R (isCompact_closedBall _ _))
    (cell_ae.mono fun s hs => by
      --> s : P2;  hs : ‖Em s‖ ≤ 66
      --> ⊢ (fun s => iv R + dt R (Em s) * -iv R ^ 3 + ‖Em s‖ ^ 2 * (-0.545 * iv R ^ 3)) s ≤ (fun t => iv (R + Em t)) s
      have := abs_le.1 (T3 (R := R) (y := Em s) (by linarith) (by linarith))
      --> this : -(4 * ‖Em s‖ ^ 3 * iv R ^ 4) ≤ iv (R + Em s) - iv R + dt R (Em s) * iv R ^ 3 - (3 * (dt R (Em s) * iv R) ^ 2 - ‖Em s‖ ^ 2) / 2 * iv R ^ 3 ∧ iv (R + Em s) - iv R + dt R (Em s) * iv R ^ 3 - (3 * (dt R (Em s) * iv R) ^ 2 - ‖Em s‖ ^ 2) / 2 * iv R ^ 3 ≤ 4 * ‖Em s‖ ^ 3 * iv R ^ 4
      have : ‖Em s‖^2 * iv R^3 * ‖Em s‖ * iv R ≤ ‖Em s‖^2 * iv R^3 * 66 * (1/6500) := by gcongr
      have : 0 ≤ ‖Em s‖^2 * iv R^3 := by positivity
      have : 0 ≤ (dt R (Em s) * iv R)^2 * iv R^3 := by positivity
      dsimp only; /-> ⊢ iv R + dt R (Em s) * -iv R ^ 3 + ‖Em s‖ ^ 2 * (-0.545 * iv R ^ 3) ≤ iv (R + Em s) -/ linarith)
  --> this : ∫ (x : P2), iv R + dt R (Em x) * -iv R ^ 3 + ‖Em x‖ ^ 2 * (-0.545 * iv R ^ 3) ∂cell ≤ ∫ (x : P2), iv (R + Em x) ∂cell
  rw [cell_q, ← pot] at this; /-> this : iv R + 76.18 ^ 2 / 6 * (-0.545 * iv R ^ 3) ≤ pot R -/ linarith [pow_nonneg v0 3]
lemma tsum_cut {f : ℤ × ℤ → ℝ} (s : Summable f) (D) {c} (h : ∀ S : Finset _, (∀ d ∈ S, D < nz d) → ∑ d ∈ S, f d ≤ c) : ∑' d, f d ≤ ∑ d ∈ Bx D, f d + c :=
  le_of_tendsto (Tendsto.comp s.hasSum Bx_t) ((eventually_ge_atTop D).mono fun M k => by
    --> ⊢ ((fun s => ∑ b ∈ s, f b) ∘ Bx) M ≤ ∑ d ∈ Bx D, f d + c
    have := h (Bx M \ Bx D) (by simp)
    --> this : ∑ d ∈ Bx M \ Bx D, f d ≤ c
    rwa [sum_sdiff_eq_sub (Bx_m k), sub_le_iff_le_add'] at this)
lemma mad_sum (H : UF) : Summable mad ∧ ∑' d, mad d ≤ 2 * Emad := by
  have s : Summable mad := (sum3.mul_left (530/65^3)).congr_cofinite ((Bx (3*NM+1)).eventually_cofinite_notMem.mono fun d h => (if_neg h).symm)
  have n := H.h7.2.1
  --> n : 100 ≤ NM
  have a := tsum_cut s (3*NM+1) (c := 530/65^3 * (8/(3*NM:ℕ))) fun S h => by
    --> S : Finset (ℤ × ℤ);  h : ∀ d ∈ S, 3 * NM + 1 < nz d
    --> ⊢ ∑ d ∈ S, mad d ≤ 530 / 65 ^ 3 * (8 / ↑(3 * NM))
    grw [← tail3 (S := S) (by omega) fun d k => Nat.lt_of_succ_lt (h d k), mul_sum]
    --> ⊢ ∑ d ∈ S, mad d ≤ ∑ i ∈ S, 530 / 65 ^ 3 * (1 / ↑(nz i) ^ 3)
    exact sum_le_sum fun d k => (if_neg (by simpa using h d k)).le
  --> a : ∑' (d : ℤ × ℤ), mad d ≤ ∑ d ∈ Bx (3 * NM + 1), mad d + 530 / 65 ^ 3 * (8 / ↑(3 * NM))
  rw [sum_congr rfl fun d h => show mad d = _ from if_pos h] at a
  --> a : ∑' (d : ℤ × ℤ), mad d ≤ ∑ d ∈ Bx (3 * NM + 1), (iv (RR d) - pot (RR d)) + 530 / 65 ^ 3 * (8 / ↑(3 * NM))
  have b := sum_le_sum (s := Bx (3*NM+1) \ Bx NM) fun d h => pot_ge (d := d) (by simp at h; /-> d : ℤ × ℤ;  h : nz d ≤ 3 * NM + 1 ∧ NM < nz d  ⊢ 100 < nz d -/ omega)
  --> b : ∑ i ∈ Bx (3 * NM + 1) \ Bx NM, (iv (RR i) - pot (RR i)) ≤ ∑ i ∈ Bx (3 * NM + 1) \ Bx NM, 530 / 65 ^ 3 * (1 / ↑(nz i) ^ 3)
  grw [← mul_sum, tail3 (D := NM) (by omega) (by simp), sum_sdiff_eq_sub (Bx_m (by omega))] at b
  --> b : ∑ x ∈ Bx (3 * NM + 1), (iv (RR x) - pot (RR x)) - ∑ x ∈ Bx NM, (iv (RR x) - pot (RR x)) ≤ 530 / 65 ^ 3 * (8 / ↑NM)
  have l (D) : ∑ d ∈ Bx D, iv (RR d) = lat D := by
    rw [Bx_sum, lat]; congr! 2; rw [vv_eq]; /-> a✝¹ : x✝¹ ∈ range (2 * D + 1);  a✝ : x✝ ∈ range (2 * D + 1)  ⊢ vv ↑(↑x✝¹ - ↑D, ↑x✝ - ↑D).1 ↑(↑x✝¹ - ↑D, ↑x✝ - ↑D).2 = if x✝¹ = D ∧ x✝ = D then 0 else vv (↑x✝¹ - ↑D) (↑x✝ - ↑D) -/ split_ifs with h <;> simp [h, vv]
  have e : ∑ d ∈ Bx (3*NM+1), pot (RR d + 0) = 3 * ∑ d ∈ Bx NM, pot (RR d + 0) := by
    have := Measure.setIntegral_comp_smul_of_pos volume (fun t => iv (Em t)) (closedBall 0 (NM+1/2)) (R := 3) (by simp)
    --> this : ∫ (x : P2) in closedBall 0 (↑NM + 1 / 2), iv (Em (3 • x)) = (3 ^ Module.finrank ℝ P2)⁻¹ • ∫ (x : P2) in 3 • closedBall 0 (↑NM + 1 / 2), iv (Em x)
    rw [_root_.smul_closedBall _ _ (by positivity), smul_zero, show ‖(3:ℝ)‖ * (NM+1/2) = (3*NM+1:ℕ)+1/2 by simp; ring] at this
    --> this : … = (3 ^ Module.finrank ℝ P2)⁻¹ • ∫ (x : P2) in closedBall 0 (↑(3 * NM + 1) + 1 / 2), iv (Em x)
    simp only [show ∀ t, iv (Em ((3:ℝ) • t)) = iv (Em t) * 3⁻¹ by simp [iv, norm_smul], integral_mul_const, Module.finrank_fin_fun, smul_eq_mul] at this
    --> this : (∫ (a : P2) in closedBall 0 (↑NM + 1 / 2), iv (Em a)) * 3⁻¹ = (3 ^ 2)⁻¹ * ∫ (a : P2) in …, iv (Em a)
    simp only [box_sum, zero_add]; /-> ⊢ ∫ (t : P2) in closedBall 0 (↑(3 * NM + 1) + 1 / 2), iv (Em t) = 3 * ∫ (t : P2) in closedBall 0 (↑NM + 1 / 2), iv (Em t) -/ linarith
  simp only [sum_sub_distrib, l, add_zero] at a b e; push_cast at a
  --> b : lat (3 * NM + 1) - ∑ x ∈ Bx (3 * NM + 1), pot (RR x) - (lat NM - ∑ x ∈ Bx NM, pot (RR x)) ≤ 530 / 65 ^ 3 * (8 / ↑NM)
  --> e : ∑ x ∈ Bx (3 * NM + 1), pot (RR x) = 3 * ∑ x ∈ Bx NM, pot (RR x)
  --> a : ∑' (d : ℤ × ℤ), mad d ≤ lat (3 * NM + 1) - ∑ x ∈ Bx (3 * NM + 1), pot (RR x) + 530 / 65 ^ 3 * (8 / (3 * ↑NM))
  exact ⟨s, by unfold Emad; /-> ⊢ ∑' (d : ℤ × ℤ), mad d ≤ 2 * ((3 * lat NM - lat (3 * NM + 1)) / 4 + 142e-4 / ↑NM) -/ linear_combination a + 3/2*b + e/2 + (0.0284 - 530/65^3*44/3) * (by positivity : (0:ℝ) ≤ 1/NM)⟩

lemma thermo {f : ℕ → ℤ × ℤ → ℝ} {e : ℕ → ℝ} (h : ∀ s ∈ range 7, HasSum (f s) (e s)) {ε : ℝ} (e0 : 0 < ε) :
    ∀ᶠ n in atTop, ∑ j ∈ grid n, ∑ i ∈ grid n, f (sj j) (i-j) ≤ ∑ j ∈ grid n, e (sj j) + 2*ε*n^2 := by
  obtain ⟨S, hS⟩ := eventually_atTop.1 ((eventually_all_finset _).2 fun s k => Tendsto.eventually_le_const (lt_add_of_pos_right _ e0) (h s k))
  --> S : Finset (ℤ × ℤ);  hS : ∀ (b : Finset (ℤ × ℤ)), S ⊆ b → ∀ i ∈ range 7, ∑ b ∈ b, f i b ≤ e i + ε
  obtain ⟨D, hD⟩ := (Bx_t.eventually_ge_atTop S).exists
  --> D : ℕ;  hD : S ⊆ Bx D
  obtain ⟨C, C0, hC⟩ := ((eventually_ge_atTop 0).and ((eventually_all_finset (range 7)).2 fun s _ => eventually_ge_atTop (∑' d, |f s d| - e s))).exists
  --> C : ℝ;  C0 : 0 ≤ C;  hC : ∀ i ∈ range 7, ∑' (d : ℤ × ℤ), |f i d| - e i ≤ C
  filter_upwards [eventually_ge_atTop (2*D), tendsto_natCast_atTop_atTop.eventually_ge_atTop (4*D*C/ε)] with n n1 n2
  --> n : ℕ;  n1 : 2 * D ≤ n;  n2 : 4 * ↑D * C / ε ≤ ↑n
  let G := Ico (D:ℤ) (n-D) ×ˢ Ico (D:ℤ) (n-D)
  refine (sum_le_sum (g := fun j => e (sj j) + ε + C - if j ∈ G then C else 0) fun j _ => ?_).trans ?_
  --> j : ℤ × ℤ;  x✝ : j ∈ grid n
  --> ⊢ ∑ i ∈ grid n, f (sj j) (i - j) ≤ e (sj j) + ε + C - if j ∈ G then C else 0
  · have s : sj j ∈ range 7 := by simp only [sj, mem_range]; /-> ⊢ (j.1 % 7).toNat < 7 -/ omega
    rw [← sum_image (g := (·-j)) (by simp)]; split_ifs with k
    --> k : j ∈ G  ⊢ ∑ x ∈ image (fun x => x - j) (grid n), f (sj j) x ≤ e (sj j) + ε + C - C
    · rw [add_sub_cancel_right]; refine hS _ (hD.trans fun d hd => mem_image.2 ⟨d+j, ?_, by simp⟩) _ s
      --> d : ℤ × ℤ;  hd : d ∈ Bx D  ⊢ d + j ∈ grid n
      simp [grid, G, nz] at k hd ⊢; /-> k : (↑D ≤ j.1 ∧ j.1 < ↑n - ↑D) ∧ ↑D ≤ j.2 ∧ j.2 < ↑n - ↑D;  hd : d.1.natAbs ≤ D ∧ d.2.natAbs ≤ D  ⊢ (0 ≤ d.1 + j.1 ∧ d.1 + j.1 < ↑n) ∧ 0 ≤ d.2 + j.2 ∧ d.2 + j.2 < ↑n -/ omega
    --> k : j ∉ G  ⊢ ∑ x ∈ image (fun x => x - j) (grid n), f (sj j) x ≤ e (sj j) + ε + C - 0
    · grw [sum_le_sum fun d _ => le_abs_self (f (sj j) d), (h _ s).summable.abs.sum_le_tsum _ (by simp)]; /-> ⊢ ∑' (i : ℤ × ℤ), |f (sj j) i| ≤ e (sj j) + ε + C - 0 -/ linarith [hC _ s]
  --> ⊢ ∑ i ∈ grid n, (e (sj i) + ε + C - if i ∈ G then C else 0) ≤ ∑ j ∈ grid n, e (sj j) + 2 * ε * ↑n ^ 2
  rw [sum_sub_distrib, sum_ite_mem, inter_eq_right.2 fun d => by simp [G, grid]; /-> d : ℤ × ℤ  ⊢ ↑D ≤ d.1 → d.1 < ↑n - ↑D → ↑D ≤ d.2 → d.2 < ↑n - ↑D → (0 ≤ d.1 ∧ d.1 < ↑n) ∧ 0 ≤ d.2 ∧ d.2 < ↑n -/ omega]
  --> ⊢ ∑ x ∈ grid n, (e (sj x) + ε + C) - ∑ i ∈ G, C ≤ ∑ j ∈ grid n, e (sj j) + 2 * ε * ↑n ^ 2
  simp [sum_add_distrib, grid, G, show ((n:ℤ)-D-D).toNat = n-2*D by omega, show n-D-D = n-2*D by omega, n1]
  --> ⊢ ∑ x ∈ Ico 0 ↑n ×ˢ Ico 0 ↑n, e (sj x) + ↑n * ↑n * ε + ↑n * ↑n * C ≤ ∑ x ∈ Ico 0 ↑n ×ˢ Ico 0 ↑n, e (sj x) + 2 * ε * ↑n ^ 2 + (↑n - 2 * ↑D) * (↑n - 2 * ↑D) * C
  rw [div_le_iff₀ e0] at n2
  --> n2 : 4 * ↑D * C ≤ ↑n * ε
  nlinarith [mul_le_mul_of_nonneg_left n2 n.cast_nonneg, mul_nonneg C0 (sq_nonneg (D:ℝ))]
end Up
end

/-! ## Bounds on pair energies -/
noncomputable section
open Finset Numerics MeasureTheory Metric Filter Topology
namespace Up
abbrev SS := Space × Space
def dens (L : BL) (d : ℤ × ℤ) (p : SS) : ℝ := S4 L fun a b c e => WW d a b c e p
def HI {T} [MeasureSpace T] (f : T → ℝ) (e : ℝ) := Integrable f ∧ ∫ p, f p = e
section
variable {T : Type} [MeasureSpace T] {f g : T → ℝ} {a b : ℝ}
lemma HI.add (h : HI f a) (k : HI g b) : HI (fun p => f p + g p) (a+b) := ⟨h.1.add k.1, by rw [integral_add h.1 k.1, h.2, k.2]⟩
lemma HI.sub (h : HI f a) (k : HI g b) : HI (fun p => f p - g p) (a-b) := ⟨h.1.sub k.1, by rw [integral_sub h.1 k.1, h.2, k.2]⟩
lemma HI.mul (h : HI f a) (c) : HI (fun p => f p * c) (a*c) := ⟨h.1.mul_const c, by rw [integral_mul_const, h.2]⟩
lemma HI.sum {I} (S : Finset I) {f : I → T → ℝ} {a : I → ℝ} (h : ∀ i, HI (f i) (a i)) : HI (fun p => ∑ i ∈ S, f i p) (∑ i ∈ S, a i) :=
  ⟨integrable_finsetSum _ fun i _ => (h i).1, (integral_finsetSum _ fun i _ => (h i).1).trans (sum_congr rfl fun i _ => (h i).2)⟩
lemma HI.cg (h : HI f a) (e : ∀ p, f p = g p) (k : a = b) : HI g b := by rwa [← funext e, ← k]
lemma HI.le (h : HI f a) (k : HI g b) (e : ∀ p, f p ≤ g p) : a ≤ b := h.2 ▸ k.2 ▸ integral_mono h.1 k.1 e
end
variable {s z : ℕ} {L : BL} {d : ℤ × ℤ}
lemma dens_I {g : SS → ℝ} {h : D12 → D12 → D12 → D12 → ℝ} (k : ∀ a b c e, HI (fun p => g p * WW d a b c e p) (h a b c e)) (L) : HI (fun p => g p * dens L d p) (S4 L h) :=
  (HI.sum univ fun q : Q4 => (k q.1 q.2.1 q.2.2.1 q.2.2.2).mul (T4 L q)).cg (by simp [dens, S4, mul_sum, mul_assoc]) rfl
lemma VV_I (s d) : HI (fun p => iv (p.1-p.2) * dens (PE s d) d p) (VV s d) := dens_I (fun a b c e => ⟨by
  --> ⊢ Integrable (fun p => iv (p.1 - p.2) * WW d a b c e p) volume
  simp only [WW, mul_sub]; refine (WD_c ..).v.sub ?_; split_ifs; exact (WX_c ..).v; simp, rfl⟩) _
lemma dens_z {p} (h : dens L d p ≠ 0) : ‖p.1 - RR d‖ ≤ 101 ∧ ‖p.2‖ ≤ 101 := by
  unfold dens S4 at h
  --> h : ∑ q, (fun a b c e => WW d a b c e p) q.1 q.2.1 q.2.2.1 q.2.2.2 * T4 L q ≠ 0
  obtain ⟨q, -, h⟩ := exists_ne_zero_of_sum_ne_zero h
  --> q : Q4;  h : (fun a b c e => WW d a b c e p) q.1 q.2.1 q.2.2.1 q.2.2.2 * T4 L q ≠ 0
  exact ⟨Phi_n (a := q.1) fun e => by simp [WW, WD, WX, tr, e] at h, Phi_n (a := q.2.2.1) fun e => by simp [WW, WD, WX, tr, e] at h⟩
lemma dens_eq (L d p) : dens L d p = L (.vecMulVec (tr (RR d) · p.1) (tr (RR d) · p.1)) (.vecMulVec (Phi · p.2) (Phi · p.2)) -
    if d = (-1,0) then L (.vecMulVec (tr (RR d) · p.1) (tr (RR d) · p.2)) (.vecMulVec (Phi · p.2) (Phi · p.1)) else 0 := by
  simp only [← S4_mul, dens, S4, WW, WD, WX, Matrix.vecMulVec_apply]; split_ifs
  --> h✝ : d = (-1, 0)
  --> ⊢ ∑ x, (tr (RR d) x.1 p.1 * tr (RR d) x.2.1 p.1 * (Phi x.2.2.1 p.2 * Phi x.2.2.2 p.2) - tr (RR d) x.1 p.1 * Phi x.2.2.2 p.1 * (Phi x.2.2.1 p.2 * tr (RR d) x.2.1 p.2)) * T4 L x = ∑ q, tr (RR d) q.1 p.1 * tr (RR d) q.2.1 p.1 * (Phi q.2.2.1 p.2 * Phi q.2.2.2 p.2) * T4 L q - ∑ q, tr (RR d) q.1 p.1 * tr (RR d) q.2.1 p.2 * (Phi q.2.2.1 p.2 * Phi q.2.2.2 p.1) * T4 L q
  · rw [← sum_sub_distrib]; /-> ⊢ … = ∑ x, (tr (RR d) x.1 p.1 * tr (RR d) x.2.1 p.1 * (Phi x.2.2.1 p.2 * Phi x.2.2.2 p.2) * T4 L x - tr (RR d) x.1 p.1 * tr (RR d) x.2.1 p.2 * (Phi x.2.2.1 p.2 * Phi x.2.2.2 p.1) * T4 L x) -/ exact sum_congr rfl fun _ _ => by ring
  --> h✝ : ¬d = (-1, 0)
  --> ⊢ ∑ x, (tr (RR d) x.1 p.1 * tr (RR d) x.2.1 p.1 * (Phi x.2.2.1 p.2 * Phi x.2.2.2 p.2) - 0) * T4 L x = ∑ q, tr (RR d) q.1 p.1 * tr (RR d) q.2.1 p.1 * (Phi q.2.2.1 p.2 * Phi q.2.2.2 p.2) * T4 L q - 0
  · simp
lemma POK.nn (h : POK s z L) (a c) : 0 ≤ L (.vecMulVec a a) (.vecMulVec c c) := by simpa using h.cs a 0 c 0
lemma dens_nn (h : POK s z L) (d p) : 0 ≤ dens L d p + dens L d p.swap := by
  simp only [dens_eq, Prod.swap]; split_ifs
  --> h✝ : d = (-1, 0)  ⊢ (long)
  · linarith [h.cs (tr (RR d) · p.1) (tr (RR d) · p.2) (Phi · p.2) (Phi · p.1)]
  --> h✝ : ¬d = (-1, 0)
  --> ⊢ 0 ≤ (L (Matrix.vecMulVec (fun x => tr (RR d) x p.1) fun x => tr (RR d) x p.1)) (Matrix.vecMulVec (fun x => Phi x p.2) fun x => Phi x p.2) - 0 + ((L (Matrix.vecMulVec (fun x => tr (RR d) x p.2) fun x => tr (RR d) x p.2)) (Matrix.vecMulVec (fun x => Phi x p.1) fun x => Phi x p.1) - 0)
  · simpa using add_nonneg (h.nn _ _) (h.nn _ _)
lemma T4_le (H : UF) (hs : s < 7) (h : POK s z L) (q) : |T4 L q| ≤ 1 := by
  have v (a b) : Matrix.vecMulVec (Pi.single a 1) (Pi.single b 1) = EL a b := (Matrix.single_eq_single_vecMulVec_single _ _).symm
  have k (a c) : L (EL a a) (EL c c) ≤ 1 := by
    refine (single_le_sum (f := fun p : D12 × D12 => L (EL p.1 p.1) (EL p.2 p.2)) (fun p _ => by simpa only [← v] using h.nn _ _) (mem_univ (a,c))).trans_eq ?_
    --> ⊢ ∑ x, (L (EL x.1 x.1)) (EL x.2 x.2) = 1
    simp only [Fintype.sum_prod_type, ← map_sum, ← LinearMap.sum_apply, EL, Matrix.sum_single_one, h.r, R1_1 H hs]
  obtain ⟨a, b, c, e⟩ := q
  --> a b c e : D12  ⊢ |T4 L (a, b, c, e)| ≤ 1
  have p := h.cs (Pi.single a 1) (Pi.single b 1) (Pi.single c 1) (Pi.single e 1)
  have q := h.cs (-Pi.single a 1) (Pi.single b 1) (Pi.single c 1) (Pi.single e 1)
  simp only [Matrix.neg_vecMulVec, Matrix.vecMulVec_neg, map_neg, LinearMap.neg_apply, v] at p q
  --> p : (L (EL a b)) (EL c e) + (L (EL b a)) (EL e c) ≤ (L (EL a a)) (EL c c) + (L (EL b b)) (EL e e)
  --> q : -(L (EL a b)) (EL c e) + -(L (EL b a)) (EL e c) ≤ - -(L (EL a a)) (EL c c) + (L (EL b b)) (EL e e)
  rw [T4, abs_le]; /-> ⊢ -1 ≤ (L (EL (a, b, c, e).1 (a, b, c, e).2.1)) (EL (a, b, c, e).2.2.1 (a, b, c, e).2.2.2) ∧ (L (EL (a, b, c, e).1 (a, b, c, e).2.1)) (EL (a, b, c, e).2.2.1 (a, b, c, e).2.2.2) ≤ 1 -/ constructor <;> linarith [k a c, k b e, h.sy a b c e]
lemma S4_le (H : UF) (hs : s < 7) (h : POK s z L) (f) : |S4 L f| ≤ ∑ q : Q4, |f q.1 q.2.1 q.2.2.1 q.2.2.2| :=
  (abs_sum_le_sum_abs _ _).trans (sum_le_sum fun q _ => by grw [abs_mul, T4_le H hs h, mul_one])

lemma major (H : UF) {g} (hg : g < 2) {r} (lo : qr g 0 ≤ r) (hi : r ≤ if g = 0 then 900 else 16000) : 1/r ≤ ∑ t ∈ range (nt g), qw g t * Real.exp (-(qt g t * r)^2) := by
  obtain ⟨w, a, b⟩ := H.h3 g hg
  --> w : ∀ t < nt g, 0 ≤ qw g t;  a : ↑(if g = 0 then 900 else 16000) < qr g (qn g)
  --> b : ∀ i < qn g, 0 ≤ qgap g (qr g i) (qr g i) ∧ 0 ≤ qgap g (qr g i) (qr g (i + 1))
  push_cast at a
  --> a : (if g = 0 then 900 else 16000) < qr g (qn g)
  obtain ⟨i, hi, -, t, ⟨t0, t1⟩, e⟩ := (Lo.cover (qr g) (qn g) r lo).resolve_left (by linarith)
  --> i : ℕ;  hi : i < qn g;  t : ℝ;  e : r = qr g i + (qr g (i + 1) - qr g i) * t;  t0 : 0 ≤ t;  t1 : t ≤ 1
  have p (i) : 0 < qr g i := by unfold qr; push_cast; /-> ⊢ 0 < (if g = 0 then 1e-34 else 100) * 1.0002 ^ i -/ positivity
  have r0 := (p 0).trans_le lo
  --> r0 : 0 < r
  obtain ⟨k1, k2⟩ := b i hi
  --> k1 : 0 ≤ qgap g (qr g i) (qr g i);  k2 : 0 ≤ qgap g (qr g i) (qr g (i + 1))
  have a0 := p i; have b0 := p (i+1)
  --> a0 : 0 < qr g i;  b0 : 0 < qr g (i + 1)
  clear a b; generalize qr g i = a at *; generalize qr g (i+1) = b at *
  --> a : ℝ;  k1 : 0 ≤ qgap g a a;  a0 : 0 < a;  b : ℝ;  b0 : 0 < b;  e : r = a + (b - a) * t
  --> k2 : 0 ≤ qgap g a b
  rw [← sub_nonneg] at t1
  --> t1 : 0 ≤ 1 - t
  have k := add_nonneg (mul_nonneg t1 k1) (mul_nonneg t0 k2)
  --> k : 0 ≤ (1 - t) * qgap g a a + t * qgap g a b
  have n : 0 ≤ t*(1-t)*(b-a)^2 := by positivity
  rw [qgap, qgap, mul_sub (1-t), mul_sub t, sub_add_sub_comm, sub_nonneg, mul_sum, mul_sum, ← sum_add_distrib] at k
  --> k : (1 - t) * (1 / a) + t * (1 / b) ≤ ∑ x ∈ range (nt g), ((1 - t) * (qw g x * (Real.exp (-(qt g x * a) ^ 2) * ((qt g x * a) ^ 2 - (qt g x * a) ^ 2 + 1))) + t * (qw g x * (Real.exp (-(qt g x * a) ^ 2) * ((qt g x * a) ^ 2 - (qt g x * b) ^ 2 + 1))))
  refine le_trans ?_ (k.trans (sum_le_sum fun j hj => ?_))
  --> ⊢ 1 / r ≤ (1 - t) * (1 / a) + t * (1 / b)
  · field_simp; rw [e]; /-> ⊢ a * b ≤ (a + (b - a) * t) * ((1 - t) * b + t * a) -/ linarith
  --> j : ℕ;  hj : j ∈ range (nt g)
  --> ⊢ (1 - t) * (qw g j * (Real.exp (-(qt g j * a) ^ 2) * ((qt g j * a) ^ 2 - (qt g j * a) ^ 2 + 1))) + t * (qw g j * (Real.exp (-(qt g j * a) ^ 2) * ((qt g j * a) ^ 2 - (qt g j * b) ^ 2 + 1))) ≤ qw g j * Real.exp (-(qt g j * r) ^ 2)
  have w := w j (mem_range.1 hj)
  --> w : 0 ≤ qw g j
  generalize qt g j = q
  --> q : ℝ
  --> ⊢ (1 - t) * (qw g j * (Real.exp (-(q * a) ^ 2) * ((q * a) ^ 2 - (q * a) ^ 2 + 1))) + t * (qw g j * (Real.exp (-(q * a) ^ 2) * ((q * a) ^ 2 - (q * b) ^ 2 + 1))) ≤ qw g j * Real.exp (-(q * r) ^ 2)
  grw [← add_sub_cancel (-(q*a)^2) (-(q*r)^2), Real.exp_add, ← Real.add_one_le_exp (_-_), e]
  --> ⊢ … ≤ qw g j * (Real.exp (-(q * a) ^ 2) * (-(q * (a + (b - a) * t)) ^ 2 - -(q * a) ^ 2 + 1))
  linarith [mul_nonneg (mul_nonneg w (Real.exp_nonneg (-(q*a)^2))) (mul_nonneg n (sq_nonneg q))]

def I2 (f : ℝ → ℝ → ℝ) (e : ℝ) := Continuous ↿f ∧ ∫ s in 0..1, ∫ t in 0..1, f s t = e
lemma I2.sum (S : Finset ℕ) (c : ℕ → ℝ) {f : ℕ → ℝ → ℝ → ℝ} {e : ℕ → ℝ} (h : ∀ i, I2 (f i) (e i)) {g : ℝ → ℝ → ℝ} (k : ∀ s t, g s t = ∑ i ∈ S, c i * f i s t) : I2 g (∑ i ∈ S, c i * e i) := by
  have this (i) := (h i).1
  --> this : ∀ (i : ℕ), Continuous ↿(f i)
  rw [funext₂ k]; refine ⟨continuous_finsetSum _ fun i _ => (this i).const_mul _, ?_⟩
  --> ⊢ ∫ (s : ℝ) (t : ℝ) in 0..1, (fun a b => ∑ i ∈ S, c i * f i a b) s t = ∑ i ∈ S, c i * e i
  simp only [fun s => isum S (fun i t => c i * f i s t) fun i => ((this i).comp (.prodMk_right s)).const_mul _, intervalIntegral.integral_const_mul]
  --> ⊢ ∫ (s : ℝ) in 0..1, ∑ x ∈ S, c x * ∫ (x_1 : ℝ) in 0..1, f x s x_1 = ∑ i ∈ S, c i * e i
  rw [isum _ _ fun i => (intervalIntegral.continuous_parametric_intervalIntegral_of_continuous' (this i) 0 1).const_mul _]
  --> ⊢ ∑ i ∈ S, ∫ (t : ℝ) in 0..1, c i * ∫ (t_1 : ℝ) in 0..1, f i t t_1 = ∑ i ∈ S, c i * e i
  simp only [intervalIntegral.integral_const_mul, (h _).2]
lemma I2.le {f g : ℝ → ℝ} {a b c : ℝ} {k l : ℕ} (p : I2 (fun s t => s^k * (t^l * f (s-t))) a) (q : I2 (fun s t => s^k * (t^l * g (s-t))) b) (w) (h : ∀ y, |y| ≤ 1 → |f y - w * g y| ≤ c) : |a-w*b| ≤ c := by
  have := (I2.sum {0,1} (fun i => if i = 0 then 1 else -w) (f := fun i => if i = 0 then _ else _) (e := fun i => if i = 0 then a else b)
    (fun i => by split_ifs; exacts [p, q]) (g := fun s t => s^k * t^l * (f (s-t) - w * g (s-t))) fun _ _ => by simp; ring).2
  --> this : ∫ (s : ℝ) (t : ℝ) in 0..1, (fun s t => s ^ k * t ^ l * (f (s - t) - w * g (s - t))) s t = ∑ i ∈ {0, 1}, (if i = 0 then 1 else -w) * if i = 0 then a else b
  rw [← show _ = a-w*b from this.trans (by simp; /-> ⊢ a + -(w * b) = a - w * b -/ ring)]
  --> ⊢ |∫ (s : ℝ) (t : ℝ) in 0..1, (fun s t => s ^ k * t ^ l * (f (s - t) - w * g (s - t))) s t| ≤ c
  have k {f : ℝ → ℝ} (h : ∀ x, 0 < x → x ≤ 1 → |f x| ≤ c) : |∫ x in 0..1, f x| ≤ c := by
    simpa using intervalIntegral.norm_integral_le_of_norm_le_const (a := 0) (b := 1) (f := f) (C := c) (by simpa using h)
  --> ⊢ |∫ (s : ℝ) (t : ℝ) in 0..1, (fun s t => s ^ k✝ * t ^ l * (f (s - t) - w * g (s - t))) s t| ≤ c
  refine k fun s s0 s1 => k fun t t0 t1 => ?_
  --> s : ℝ;  s0 : 0 < s;  s1 : s ≤ 1;  t : ℝ;  t0 : 0 < t;  t1 : t ≤ 1
  --> ⊢ |(fun s t => s ^ k✝ * t ^ l * (f (s - t) - w * g (s - t))) s t| ≤ c
  grw [abs_mul, abs_of_pos (by positivity), s1, t1]; /-> ⊢ 1 ^ k✝ * 1 ^ l * |f (s - t) - w * g (s - t)| ≤ c -/ simpa using h (s-t) (abs_le.2 ⟨by linarith, by linarith⟩)
lemma MA_ap (τ x) {k l} (hk : k < 5) (hl : l < 5) : |MM τ x k l| ≤ 1 ∧ |MM τ x k l - MA τ x k l| ≤ 1e-19 := by
  have D (n) : I2 (fun s t => s^k * (t^l * (s-t)^n)) (dmom n k l) := I2.sum _ _ (f := fun j s t => s^(k+j) * t^(l+(n-j))) (fun j => ⟨by fun_prop, by simp⟩)
    fun s t => by simp only [sub_pow, mul_sum]; congr! 1; /-> n : ℕ;  s t : ℝ;  a✝ : x✝ ∈ range (n + 1)  ⊢ s ^ k * (t ^ l * ((-1) ^ (x✝ + n) * s ^ x✝ * t ^ (n - x✝) * ↑(n.choose x✝))) = (-1) ^ (x✝ + n) * ↑(n.choose x✝) * (s ^ (k + x✝) * t ^ (l + (n - x✝))) -/ ring
  have E (n) := I2.sum (range (n+1)) (fun i => (2*x)^(n-i) * n.choose i) (fun i => D (n+i)) (g := fun s t => s^k * (t^l * ((s-t)*(s-t+2*x))^n))
    fun s t => by rw [mul_pow, add_pow]; simp only [mul_sum]; congr! 1; /-> n : ℕ;  s t : ℝ;  a✝ : x✝ ∈ range (n + 1)  ⊢ s ^ k * (t ^ l * ((s - t) ^ n * ((s - t) ^ x✝ * (2 * x) ^ (n - x✝) * ↑(n.choose x✝)))) = (2 * x) ^ (n - x✝) * ↑(n.choose x✝) * (s ^ k * (t ^ l * (s - t) ^ (n + x✝))) -/ ring
  --> E : ∀ (n : ℕ), I2 (fun s t => s ^ k * (t ^ l * ((s - t) * (s - t + 2 * x)) ^ n)) (∑ i ∈ range (n + 1), (2 * x) ^ (n - i) * ↑(n.choose i) * dmom (n + i) k l)
  have F := I2.sum (range 14) (fun n => (-τ^2)^n/n.factorial) E (g := fun s t => s^k * (t^l * ∑ n ∈ range 14, (-τ^2*((s-t)*(s-t+2*x)))^n/n.factorial))
    fun s t => by simp only [mul_sum, mul_pow]; congr! 1; /-> s t : ℝ;  a✝ : x✝ ∈ range 14  ⊢ s ^ k * (t ^ l * ((-τ ^ 2) ^ x✝ * ((s - t) ^ x✝ * (s - t + 2 * x) ^ x✝) / ↑x✝.factorial)) = (-τ ^ 2) ^ x✝ / ↑x✝.factorial * (s ^ k * (t ^ l * ((s - t) ^ x✝ * (s - t + 2 * x) ^ x✝))) -/ ring
  --> F : I2 (fun s t => s ^ k * (t ^ l * ∑ n ∈ range 14, (-τ ^ 2 * ((s - t) * (s - t + 2 * x))) ^ n / ↑n.factorial)) (∑ i ∈ range 14, (-τ ^ 2) ^ i / ↑i.factorial * ∑ i_1 ∈ range (i + 1), (2 * x) ^ (i - i_1) * ↑(i.choose i_1) * dmom (i + i_1) k l)
  have G (w c) := I2.le (f := fun y => Real.exp (-(τ*(x+y))^2)) (g := fun y => ∑ n ∈ range 14, (-τ^2*(y*(y+2*x)))^n/n.factorial) (a := MM τ x k l) (c := c)
    ⟨by fun_prop, by simp only [← MM_eq _ _ hk hl, intervalIntegral.integral_const_mul, add_sub]⟩ F w
  --> G : ∀ (w c : ℝ), (∀ (y : ℝ), |y| ≤ 1 → |Real.exp (-(τ * (x + y)) ^ 2) - w * ∑ n ∈ range 14, (-τ ^ 2 * (y * (y + 2 * x))) ^ n / ↑n.factorial| ≤ c) → |MM τ x k l - w * ∑ i ∈ range 14, (-τ ^ 2) ^ i / ↑i.factorial * ∑ i_1 ∈ range (i + 1), (2 * x) ^ (i - i_1) * ↑(i.choose i_1) * dmom (i + i_1) k l| ≤ c
  have G0 := G 0; simp only [zero_mul, sub_zero, Real.abs_exp] at G0
  --> G0 : ∀ (c : ℝ), (∀ (y : ℝ), |y| ≤ 1 → Real.exp (-(τ * (x + y)) ^ 2) ≤ c) → |MM τ x k l| ≤ c
  refine ⟨G0 _ fun _ _ => by simp [sq_nonneg], ?_⟩
  --> ⊢ |MM τ x k l - MA τ x k l| ≤ 1e-19
  rw [MA]; split_ifs with h h
  --> h : τ ^ 2 * (1 + 2 * |x|) ≤ 0.25
  --> ⊢ |MM τ x k l - Real.exp (-(τ * x) ^ 2) * ∑ n ∈ range 14, (-τ ^ 2) ^ n / ↑n.factorial * ∑ i ∈ range (n + 1), (2 * x) ^ (n - i) * ↑(n.choose i) * dmom (n + i) k l| ≤ 1e-19
  · refine G _ _ fun y hy => ?_
    --> y : ℝ;  hy : |y| ≤ 1
    --> ⊢ |Real.exp (-(τ * (x + y)) ^ 2) - Real.exp (-(τ * x) ^ 2) * ∑ n ∈ range 14, (-τ ^ 2 * (y * (y + 2 * x))) ^ n / ↑n.factorial| ≤ 1e-19
    have z : |-τ^2*(y*(y+2*x))| ≤ 0.25 := by grw [← h, abs_mul, abs_mul, abs_add_le, hy]; simp; /-> ⊢ τ ^ 2 * (|y| + 2 * |x|) ≤ τ ^ 2 * (1 + 2 * |x|) -/ gcongr
    rw [show -(τ*(x+y))^2 = -(τ*x)^2 + -τ^2*(y*(y+2*x)) by ring, Real.exp_add, ← mul_sub, abs_mul, Real.abs_exp]
    --> ⊢ Real.exp (-(τ * x) ^ 2) * |Real.exp (-τ ^ 2 * (y * (y + 2 * x))) - …| ≤ 1e-19
    grw [Real.exp_bound (z.trans (by norm_num)) (by omega), z, Real.exp_le_one_iff.2 (neg_nonpos.2 (sq_nonneg _))]; /-> ⊢ 1 * (0.25 ^ 14 * (↑(Nat.succ 14) / (↑(Nat.factorial 14) * ↑14))) ≤ 1e-19 -/ norm_num [Nat.factorial]
  --> h✝ : ¬τ ^ 2 * (1 + 2 * |x|) ≤ 0.25;  h : 7 ≤ |τ| * (|x| - 1)  ⊢ |MM τ x k l - 0| ≤ 1e-19
  · rw [sub_zero]; refine G0 _ fun y hy => ?_
    --> y : ℝ;  hy : |y| ≤ 1  ⊢ Real.exp (-(τ * (x + y)) ^ 2) ≤ 1e-19
    have z : 7 ≤ |τ*(x+y)| := by grw [h, abs_mul, ← abs_sub_abs_le_abs_add, hy]
    grw [← sq_abs, ← z, show -(7:ℝ)^2 = (49:ℕ) * -1 by norm_num, Real.exp_nat_mul, Real.exp_neg_one_lt_d9.le]; /-> ⊢ 0.3678794412 ^ 49 ≤ 1e-19 -/ norm_num
  --> h✝ : ¬τ ^ 2 * (1 + 2 * |x|) ≤ 0.25;  h : ¬7 ≤ |τ| * (|x| - 1)  ⊢ |MM τ x k l - MM τ x k l| ≤ 1e-19
  · norm_num
def XA (w a b c d : ℕ) (τ m : ℝ) : ℝ := ∑ j ∈ range 63, ∑ k ∈ range 5, ∑ l ∈ range 5, ac w 0 a b c d j k l * MA τ (m+j-31) k l
lemma XA_ap (H : UF) {w} (hw : w < 2) (a b c d : D12) (τ m) : |XI w 0 (ox w a) (ox w b) (ox w c) (ox w d) τ m| ≤ 10*1 ∧
    |XI w 0 (ox w a) (ox w b) (ox w c) (ox w d) τ m - XA w (ox w a) (ox w b) (ox w c) (ox w d) τ m| ≤ 10*1e-19 := by
  have o (a : D12) : ox w a < 4 := by obtain ⟨_, _, _⟩ := H.h2 a a.2; /-> left✝¹ : ox 0 ↑a < 4;  left✝ : ox 1 ↑a < 4;  right✝ : ∀ b < 12, ↑a = b ∨ ox 0 ↑a ≠ ox 0 b ∨ ox 1 ↑a ≠ ox 1 b -/ interval_cases w <;> assumption
  have := H.h8.2 w hw _ (o a) _ (o b) _ (o c) _ (o d)
  --> this : ∑ j ∈ range 63, ∑ k ∈ range 5, ∑ l ∈ range 5, |ac w 0 (ox w ↑a) (ox w ↑b) (ox w ↑c) (ox w ↑d) j k l| ≤ 10
  simp only [XI, XA, ← sum_sub_distrib, ← mul_sub]
  --> ⊢ |∑ j ∈ range 63, ∑ k ∈ range 5, ∑ l ∈ range 5, ac w 0 (ox w ↑a) (ox w ↑b) (ox w ↑c) (ox w ↑d) j k l * MM τ (m + ↑j - 31) k l| ≤ 10 * 1 ∧ |∑ x ∈ range 63, ∑ x_1 ∈ range 5, ∑ x_2 ∈ range 5, ac w 0 (ox w ↑a) (ox w ↑b) (ox w ↑c) (ox w ↑d) x x_1 x_2 * (MM τ (m + ↑x - 31) x_1 x_2 - MA τ (m + ↑x - 31) x_1 x_2)| ≤ 10 * 1e-19
  constructor <;> grw [← this] <;> simp only [sum_mul] <;> refine norm_sum_le_of_le (E := ℝ) _ fun _ _ => norm_sum_le_of_le _ fun k hk => norm_sum_le_of_le _ fun l hl => norm_mul_le_of_le le_rfl ?_
  --> x✝ : x✝¹ ∈ range 63;  k : ℕ;  hk : k ∈ range 5;  l : ℕ;  hl : l ∈ range 5
  --> ⊢ ‖MM τ (m + ↑x✝¹ - 31) k l‖ ≤ 1
  exacts [(MA_ap _ _ (mem_range.1 hk) (mem_range.1 hl)).1, (MA_ap _ _ (mem_range.1 hk) (mem_range.1 hl)).2]
lemma mul_ap {x y a b : ℝ} (w) (h : |x| ≤ 10*1 ∧ |x-a| ≤ 10*1e-19) (k : |y| ≤ 10*1 ∧ |y-b| ≤ 10*1e-19) : |x*y*w - a*(w*b)| ≤ |w| * 1e-16 := by
  rw [show x*y*w - a*(w*b) = w * (x*(y-b) + (x-a)*y - (x-a)*(y-b)) by ring, abs_mul]; gcongr
  --> ⊢ |x * (y - b) + (x - a) * y - (x - a) * (y - b)| ≤ 1e-16
  grw [abs_sub, abs_add_le, abs_mul, abs_mul, abs_mul, h.1, h.2, k.1, k.2]; /-> ⊢ 10 * 1 * (10 * 1e-19) + 10 * 1e-19 * (10 * 1) + 10 * 1e-19 * (10 * 1e-19) ≤ 1e-16 -/ norm_num
lemma ac_s (w a b c d) : ac w 0 (max a b) (min a b) (max c d) (min c d) = ac w 0 a b c d := by
  have k (a b) : dn w 0 (max a b) (min a b) = dn w 0 a b := by
    rcases le_total a b with h | h <;> simp [h]
    --> h : a ≤ b  ⊢ dn w 0 b a = dn w 0 a b
    ext; rw [dn, sum_comm]; /-> ⊢ (∑ y ∈ range 3, ∑ x ∈ range 3, if x + y = x✝ then pc w b (x✝¹ + 16 * 0) x * pc w a x✝¹ y else 0) = dn w 0 a b x✝¹ x✝ -/ simp [dn, mul_comm, add_comm]
  unfold ac; /-> ⊢ (fun j k l => ∑ p ∈ range 32, if p ≤ j ∧ j ≤ p + 31 then dn w 0 (max a b) (min a b) p k * dn w 0 (max c d) (min c d) (p + 31 - j) l else 0) = fun j k l => ∑ p ∈ range 32, if p ≤ j ∧ j ≤ p + 31 then dn w 0 a b p k * dn w 0 c d (p + 31 - j) l else 0 -/ simp only [k]
lemma XS_eq (m a b c d t) : XS0 m a b c d t = XI 0 0 a b c d (qt 0 t * hh 0) (8*m-96) ∧ XS1 m a b c d t = qw 0 t * XI 1 0 a b c d (qt 0 t * hh 1) (16*m-64) ∧
    XS2 m a b c d t = XA 0 a b c d (qt 1 t * hh 0) (8*m-2400) ∧ XS3 m a b c d t = qw 1 t * XA 1 a b c d (qt 1 t * hh 1) (16*m-1600) ∧ XE a b c d t = XI 0 1 a b c d (qt 0 t * hh 0) 0 := by
  simp only [XS0, XS1, XS2, XS3, XT0, XT1, XT2, XT3, XE, XI, XA, MT0, MT1, MT2, MT3, ac_s, min_le_max, jo, stp, KS, Nat.reduceMod, Nat.reduceDiv, Nat.reduceEqDiff, Nat.reduceLT, and_self, if_true, if_false, one_mul]
  push_cast; ring_nf; /-> ⊢ True ∧ True ∧ True ∧ True ∧ True -/ simp
def gs (p q : ℕ) : ℕ := if 96 ≤ p ∧ p ≤ 104 ∧ q ≤ 4 then 0 else 1
lemma hint_I (H : UF) {p q : ℕ} (hq : q < 101) (a b c e : D12) : ∃ h, |h - hdir p q a b c e| ≤ 0.1*1e-16 ∧ HI (fun x => (∑ t ∈ range (nt (gs p q)), qw (gs p q) t * GK (qt (gs p q) t) x) * WW (p-100, -q) a b c e x) (h - hex p q a b c e) := by
  have k (t) : Continuous (GK t) := by unfold GK; /-> ⊢ Continuous fun p => Real.exp (-(t * ‖p.1 - p.2‖) ^ 2) -/ fun_prop
  simp only [WW, mul_sub]; refine ⟨_, ?_, HI.sub ((HI.sum (range (nt (gs p q))) fun t => .mul ⟨(WD_c ..).i (k _), WD_g (qt (gs p q) t) (p-100, -q) a b c e⟩ (qw (gs p q) t)).cg (fun _ => by rw [sum_mul]; congr! 1; ring) rfl) ?_⟩
  --> ⊢ |∑ i ∈ range (nt (gs p q)), XI 0 0 (ox 0 ↑a) (ox 0 ↑b) (ox 0 ↑c) (ox 0 ↑e) (qt (gs p q) i * hh 0) (16 * ↑(↑p - 100, -↑q).1 + 8 * ↑(↑p - 100, -↑q).2) * XI 1 0 (ox 1 ↑a) (ox 1 ↑b) (ox 1 ↑c) (ox 1 ↑e) (qt (gs p q) i * hh 1) (16 * ↑(↑p - 100, -↑q).2) * qw (gs p q) i - hdir p q ↑a ↑b ↑c ↑e| ≤ 0.1 * 1e-16
  · unfold gs hdir; split_ifs <;> simp only [XS_eq]
    --> h✝ : 96 ≤ p ∧ p ≤ 104 ∧ q ≤ 4  ⊢ (long)
    · rw [sub_eq_zero.2 (sum_congr rfl fun t _ => ?_)]; /-> ⊢ |0| ≤ 0.1 * 1e-16 -/ norm_num
      --> t : ℕ;  x✝ : t ∈ range (nt 0)
      --> ⊢ XI 0 0 (ox 0 ↑a) (ox 0 ↑b) (ox 0 ↑c) (ox 0 ↑e) (qt 0 t * hh 0) (16 * ↑(↑p - 100) + 8 * ↑(-↑q)) * XI 1 0 (ox 1 ↑a) (ox 1 ↑b) (ox 1 ↑c) (ox 1 ↑e) (qt 0 t * hh 1) (16 * ↑(-↑q)) * qw 0 t = XI 0 0 (ox 0 ↑a) (ox 0 ↑b) (ox 0 ↑c) (ox 0 ↑e) (qt 0 t * hh 0) (8 * ↑(2 * p - (q + 188)) - 96) * (qw 0 t * XI 1 0 (ox 1 ↑a) (ox 1 ↑b) (ox 1 ↑c) (ox 1 ↑e) (qt 0 t * hh 1) (16 * ↑(4 - q) - 64))
      rw [Nat.cast_sub (by omega), Nat.cast_sub (by omega)]; push_cast; /-> ⊢ XI 0 0 (ox 0 ↑a) (ox 0 ↑b) (ox 0 ↑c) (ox 0 ↑e) (qt 0 t * hh 0) (16 * (↑p - 100) + 8 * -↑q) * XI 1 0 (ox 1 ↑a) (ox 1 ↑b) (ox 1 ↑c) (ox 1 ↑e) (qt 0 t * hh 1) (16 * -↑q) * qw 0 t = XI 0 0 (ox 0 ↑a) (ox 0 ↑b) (ox 0 ↑c) (ox 0 ↑e) (qt 0 t * hh 0) (8 * (2 * ↑p - (↑q + 188)) - 96) * (qw 0 t * XI 1 0 (ox 1 ↑a) (ox 1 ↑b) (ox 1 ↑c) (ox 1 ↑e) (qt 0 t * hh 1) (16 * (4 - ↑q) - 64)) -/ ring_nf
    --> h✝ : ¬(96 ≤ p ∧ p ≤ 104 ∧ q ≤ 4)  ⊢ (long)
    · grw [← sum_sub_distrib, abs_sum_le_sum_abs, ← H.h8.1, sum_mul]
      refine sum_le_sum fun t _ => le_of_eq_of_le ?_ (mul_ap _ (XA_ap H two_pos a b c e (qt 1 t * hh 0) (16*(p-100)-8*q)) (XA_ap H one_lt_two a b c e (qt 1 t * hh 1) (-16*q)))
      --> t : ℕ;  x✝ : t ∈ range (nt 1)  ⊢ (long)
      rw [Nat.cast_sub (by omega), Nat.cast_sub (by omega)]; push_cast; ring_nf
  --> ⊢ HI (fun x => … * if (↑p - 100, -↑q) = (-1, 0) then WX (↑p - 100, -↑q) a b c e x else 0) (hex p q ↑a ↑b ↑c ↑e)
  simp only [hex, show ((p:ℤ)-100, -(q:ℤ)) = (-1,0) ↔ p = 99 ∧ q = 0 by rw [Prod.mk.injEq]; omega]; split_ifs with h
  --> h : p = 99 ∧ q = 0
  --> ⊢ HI (fun x => … * WX (↑p - 100, -↑q) a b c e x) (∑ t ∈ range (nt 0), XE (ox 0 ↑a) (ox 0 ↑e) (ox 0 ↑b) (ox 0 ↑c) t * XS1 4 (ox 1 ↑a) (ox 1 ↑e) (ox 1 ↑b) (ox 1 ↑c) t)
  · obtain ⟨rfl, rfl⟩ := h; rw [show gs 99 0 = 0 from rfl]
    --> hq : 0 < 101
    --> ⊢ HI (fun x => (∑ t ∈ range (nt 0), qw 0 t * GK (qt 0 t) x) * WX (↑99 - 100, -↑0) a b c e x) …
    refine (HI.sum (range (nt 0)) fun t => .mul ⟨(WX_c ..).i (k _), WX_g (qt 0 t) a b c e⟩ (qw 0 t)).cg (fun _ => by rw [sum_mul]; congr! 1; ring) (sum_congr rfl fun t _ => ?_)
    --> t : ℕ;  x✝ : t ∈ range (nt 0)
    --> ⊢ XI 0 1 (ox 0 ↑a) (ox 0 ↑e) (ox 0 ↑b) (ox 0 ↑c) (qt 0 t * hh 0) 0 * XI 1 0 (ox 1 ↑a) (ox 1 ↑e) (ox 1 ↑b) (ox 1 ↑c) (qt 0 t * hh 1) 0 * qw 0 t = …
    rw [(XS_eq 0 ..).2.2.2.2]; simp only [XS_eq]; push_cast; /-> ⊢ … = XI 0 1 (ox 0 ↑a) (ox 0 ↑e) (ox 0 ↑b) (ox 0 ↑c) (qt 0 t * hh 0) 0 * (qw 0 t * XI 1 0 (ox 1 ↑a) (ox 1 ↑e) (ox 1 ↑b) (ox 1 ↑c) (qt 0 t * hh 1) (16 * 4 - 64)) -/ ring_nf
  --> h : ¬(p = 99 ∧ q = 0)
  --> ⊢ HI (fun x => (∑ t ∈ range (nt (gs p q)), qw (gs p q) t * GK (qt (gs p q) t) x) * 0) 0
  · simp [HI]

lemma core {r} (h : 0 < r) : HI (fun p : SS => (closedBall 0 101).indicator 1 p.2 * (Set.Iio r).indicator (1/·) ‖p.1-p.2‖) (101^2 * Real.pi * (2 * Real.pi * r)) := by
  have a : ∫ x : Space, (closedBall 0 101).indicator 1 x = 101^2 * Real.pi := by
    rw [integral_indicator_one measurableSet_closedBall]; /-> ⊢ volume.real (closedBall 0 101) = 101 ^ 2 * Real.pi -/ simp [Measure.real, Real.pi_pos.le]
  have b : ∫ x : Space, (Set.Iio r).indicator (1/·) ‖x‖ = 2 * Real.pi * r := by
    rw [integral_fun_norm_addHaar, setIntegral_congr_fun (g := (Set.Iio r).indicator 1) measurableSet_Ioi fun y (k : 0 < y) => by simp [Set.indicator, k.ne'], integral_indicator_one measurableSet_Iio]
    --> ⊢ Module.finrank ℝ Space • volume.real (ball 0 1) • (volume.restrict (Set.Ioi 0)).real (Set.Iio r) = 2 * Real.pi * r
    simp [Measure.real, Real.pi_pos.le, Set.Iio_inter_Ioi, h.le, mul_assoc]
  have I := Integrable.convolution_integrand (.mul ℝ ℝ) (.of_integral_ne_zero (a.trans_ne (by positivity))) (.of_integral_ne_zero (b.trans_ne (by positivity)))
  --> I : Integrable (fun p => ((ContinuousLinearMap.mul ℝ ℝ) ((closedBall 0 101).indicator 1 p.2)) ((Set.Iio r).indicator (fun x => 1 / x) ‖p.1 - p.2‖)) (volume.prod volume)
  refine ⟨I, (integral_prod_symm _ I).trans ?_⟩
  --> ⊢ ∫ (y : Space) (x : Space), ((ContinuousLinearMap.mul ℝ ℝ) ((closedBall 0 101).indicator 1 (x, y).2)) ((Set.Iio r).indicator (fun x => 1 / x) ‖(x, y).1 - (x, y).2‖) = 101 ^ 2 * Real.pi * (2 * Real.pi * r)
  simp only [ContinuousLinearMap.mul_apply', integral_const_mul, integral_sub_right_eq_self fun x : Space => (Set.Iio r).indicator (1/·) ‖x‖, integral_mul_const, a, b]

lemma near (H : UF) (hs : s < 7) {p q : ℕ} (hp : p < 201) (hq : q < 101) (h : half (p-100, -q)) : VV s (p-100, -q) ≤ S4 (PE s (p-100, -q)) (hint p q · · · ·) + 1e-12 := by
  have P := PE_ok H hs h
  --> P : POK s ((↑s + (↑p - 100, -↑q).1) % 7).toNat (PE s (↑p - 100, -↑q))
  choose X x1 x2 using hint_I H (p := p) hq
  --> X : D12 → D12 → D12 → D12 → ℝ
  --> x1 : ∀ (a b c e : D12), |X a b c e - hdir p q ↑a ↑b ↑c ↑e| ≤ 0.1 * 1e-16
  --> x2 : ∀ (a b c e : D12), HI (fun x => (∑ t ∈ range (nt (gs p q)), qw (gs p q) t * GK (qt (gs p q) t) x) * WW (↑p - 100, -↑q) a b c e x) (X a b c e - hex p q ↑a ↑b ↑c ↑e)
  have X3 : S4 (PE s (p-100, -q)) (fun a b c e => X a b c e - hex p q a b c e) - S4 (PE s (p-100, -q)) (hint p q · · · ·) ≤ 3e-13 := by
    refine le_of_eq_of_le ?_ (((le_of_abs_le (S4_le H hs P fun a b c e => X a b c e - hdir p q a b c e)).trans (sum_le_sum fun _ _ => x1 ..)).trans (by norm_num))
    --> ⊢ … = S4 (PE s (↑p - 100, -↑q)) fun a b c e => X a b c e - hdir p q ↑a ↑b ↑c ↑e
    simp only [S4, hint, ← sum_sub_distrib]; /-> ⊢ ∑ x, ((X x.1 x.2.1 x.2.2.1 x.2.2.2 - hex p q ↑x.1 ↑x.2.1 ↑x.2.2.1 ↑x.2.2.2) * T4 (PE s (↑p - 100, -↑q)) x - (hdir p q ↑x.1 ↑x.2.1 ↑x.2.2.1 ↑x.2.2.2 - hex p q ↑x.1 ↑x.2.1 ↑x.2.2.1 ↑x.2.2.2) * T4 (PE s (↑p - 100, -↑q)) x) = ∑ x, (X x.1 x.2.1 x.2.2.1 x.2.2.2 - hdir p q ↑x.1 ↑x.2.1 ↑x.2.2.1 ↑x.2.2.2) * T4 (PE s (↑p - 100, -↑q)) x -/ exact sum_congr rfl fun _ _ => by ring
  have I := (dens_I x2 (PE s (p-100, -q))).sub (VV_I s (p-100, -q))
  --> I : HI (fun p_1 => (∑ t ∈ range (nt (gs p q)), qw (gs p q) t * GK (qt (gs p q) t) p_1) * dens (PE s (↑p - 100, -↑q)) (↑p - 100, -↑q) p_1 - iv (p_1.1 - p_1.2) * dens (PE s (↑p - 100, -↑q)) (↑p - 100, -↑q) p_1) ((S4 (PE s (↑p - 100, -↑q)) fun a b c e => X a b c e - hex p q ↑a ↑b ↑c ↑e) - VV s (↑p - 100, -↑q))
  have G : gs p q = 0 ∧ nz (p-100, -q) ≤ 4 ∨ gs p q = 1 ∧ 5 ≤ nz (p-100, -q) ∧ nz (p-100, -q) ≤ 100 := by simp only [gs, nz]; /-> ⊢ (if 96 ≤ p ∧ p ≤ 104 ∧ q ≤ 4 then 0 else 1) = 0 ∧ max (↑p - 100).natAbs (-↑q).natAbs ≤ 4 ∨ (if 96 ≤ p ∧ p ≤ 104 ∧ q ≤ 4 then 0 else 1) = 1 ∧ 5 ≤ max (↑p - 100).natAbs (-↑q).natAbs ∧ max (↑p - 100).natAbs (-↑q).natAbs ≤ 100 -/ split_ifs <;> omega
  generalize gs p q = g at *; generalize ((p:ℤ)-100, -(q:ℤ)) = d at *; generalize PE s d = L at *
  --> g : ℕ;  d : ℤ × ℤ;  h : half d
  --> x2 : ∀ (a b c e : D12), HI (fun x => (∑ t ∈ range (nt g), qw g t * GK (qt g t) x) * WW d a b c e x) (X a b c e - hex p q ↑a ↑b ↑c ↑e)
  --> G : g = 0 ∧ nz d ≤ 4 ∨ g = 1 ∧ 5 ≤ nz d ∧ nz d ≤ 100;  L : BL;  P : POK s ((↑s + d.1) % 7).toNat L
  --> X3 : ((S4 L …) - S4 L …) ≤ 3e-13
  --> I : HI (fun p => (∑ t ∈ range (nt g), qw g t * GK (qt g t) p) * dens L d p - iv (p.1 - p.2) * dens L d p) ((S4 L …) - VV s d)
  --> ⊢ VV s d ≤ (S4 L fun x1 x2 x3 x4 => hint p q ↑x1 ↑x2 ↑x3 ↑x4) + 1e-12
  have B (x) : |dens L d x| ≤ 5e15 := by
    grw [dens, S4_le H hs P, sum_le_sum (g := fun _ => 2*576^4) fun q _ => ?_]
    --> ⊢ ∑ i, 2 * 576 ^ 4 ≤ 5e15
    · norm_num
    --> hq : q✝ < 101;  x1 : ∀ (a b c e : D12), |X a b c e - hdir p q✝ ↑a ↑b ↑c ↑e| ≤ 0.1 * 1e-16
    --> x2 : ∀ (a b c e : D12), HI … (X a b c e - hex p q✝ ↑a ↑b ↑c ↑e)
    --> X3 : ((S4 L fun a b c e => X a b c e - hex p q✝ ↑a ↑b ↑c ↑e) - S4 L fun x1 x2 x3 x4 => hint p q✝ ↑x1 ↑x2 ↑x3 ↑x4) ≤ 3e-13
    --> I : HI … ((S4 L fun a b c e => X a b c e - hex p q✝ ↑a ↑b ↑c ↑e) - VV s d);  q : Q4;  x✝ : q ∈ univ
    --> ⊢ |WW d q.1 q.2.1 q.2.2.1 q.2.2.2 x| ≤ 2 * 576 ^ 4
    simp only [WW, WD, WX, tr]; grw [abs_sub]; /-> ⊢ |Phi q.1 (x.1 - RR d) * Phi q.2.1 (x.1 - RR d) * (Phi q.2.2.1 x.2 * Phi q.2.2.2 x.2)| + |if d = (-1, 0) then Phi q.1 (x.1 - RR d) * Phi q.2.2.2 x.1 * (Phi q.2.2.1 x.2 * Phi q.2.1 (x.2 - RR d)) else 0| ≤ 2 * 576 ^ 4 -/ split_ifs <;> simp only [abs_mul] <;> (repeat grw [Phi_le H]) <;> norm_num
  have J := I.add ((core (r := 1e-34) (by norm_num)).mul 5e15)
  --> J : HI (fun p => (∑ t ∈ range (nt g), qw g t * GK (qt g t) p) * dens L d p - iv (p.1 - p.2) * dens L d p + (closedBall 0 101).indicator 1 p.2 * (Set.Iio 1e-34).indicator (fun x => 1 / x) ‖p.1 - p.2‖ * 5e15) ((S4 L fun a b c e => X a b c e - hex p q ↑a ↑b ↑c ↑e) - VV s d + 101 ^ 2 * Real.pi * (2 * Real.pi * 1e-34) * 5e15)
  have := HI.le (show HI (fun _ : SS => 0) 0 by simp [HI]) (J.add ⟨J.1.swap, (integral_prod_swap _).trans J.2⟩) fun x => by
    --> x : SS
    --> ⊢ 0 ≤ (∑ t ∈ range (nt g), qw g t * GK (qt g t) x) * dens L d x - iv (x.1 - x.2) * dens L d x + (closedBall 0 101).indicator 1 x.2 * (Set.Iio 1e-34).indicator (fun x => 1 / x) ‖x.1 - x.2‖ * 5e15 + ((fun p => (∑ t ∈ range (nt g), qw g t * GK (qt g t) p) * dens L d p - iv (p.1 - p.2) * dens L d p + (closedBall 0 101).indicator 1 p.2 * (Set.Iio 1e-34).indicator (fun x => 1 / x) ‖p.1 - p.2‖ * 5e15) ∘ Prod.swap) x
    let c (x : SS) := (Set.Iio 1e-34).indicator (1/·) ‖x.1-x.2‖
    let w (x : SS) := ∑ t ∈ range (nt g), qw g t * GK (qt g t) x - iv (x.1-x.2)
    have k (x) : |w x + c x| * dens L d x ≤ w x * dens L d x + (closedBall 0 101).indicator 1 x.2 * c x * 5e15 := by
      have c0 : 0 ≤ c x := Set.indicator_apply_nonneg fun _ => by positivity
      by_cases z : dens L d x = 0
      --> z : dens L d x = 0
      · have : (0:ℝ) ≤ (closedBall 0 101).indicator 1 x.2 := Set.indicator_apply_nonneg (by simp)
        simp only [z, mul_zero]; /-> ⊢ 0 ≤ 0 + (closedBall 0 101).indicator 1 x.2 * c x * 5e15 -/ positivity
      --> z : ¬dens L d x = 0
      obtain ⟨a, b⟩ := dens_z z
      --> a : ‖x.1 - RR d‖ ≤ 101;  b : ‖x.2‖ ≤ 101
      rw [Set.indicator_of_mem (by simpa), Pi.one_apply, abs_of_nonneg]
      --> ⊢ (w x + c x) * dens L d x ≤ w x * dens L d x + 1 * c x * 5e15
      · linarith [mul_le_mul_of_nonneg_left (le_of_abs_le (B x)) c0]
      --> ⊢ 0 ≤ w x + c x
      by_cases r : ‖x.1-x.2‖ < 1e-34
      --> r : ‖x.1 - x.2‖ < 1e-34
      · simp only [c, w, Set.indicator_of_mem (Set.mem_Iio.2 r), iv, sub_add_cancel]
        --> ⊢ 0 ≤ ∑ t ∈ range (nt g), qw g t * GK (qt g t) x
        exact sum_nonneg fun t h => mul_nonneg ((H.h3 g (by omega)).1 t (mem_range.1 h)) (Real.exp_nonneg _)
      --> r : ¬‖x.1 - x.2‖ < 1e-34
      have := abs_le.1 ((abs_norm_sub_norm_le (x.1-x.2) (RR d)).trans (sub_right_comm x.1 _ _ ▸ norm_sub_le_of_le a b))
      --> this : -(101 + 101) ≤ ‖x.1 - x.2‖ - ‖RR d‖ ∧ ‖x.1 - x.2‖ - ‖RR d‖ ≤ 101 + 101
      have := RR_le d; have := RR_ge d
      --> this✝ : ‖RR d‖ ≤ 132 * ↑(nz d);  this : 65 * ↑(nz d) ≤ ‖RR d‖
      refine add_nonneg (sub_nonneg.2 (major H (by omega) ?_ ?_)) c0 <;> rcases G with ⟨rfl, G⟩ | ⟨rfl, G⟩ <;> rify at G <;> simp [qr] <;> linarith
    have := add_le_add (k x) (k x.swap)
    --> this : |w x + c x| * dens L d x + |w (Prod.swap x) + c (Prod.swap x)| * dens L d (Prod.swap x) ≤ w x * dens L d x + (closedBall 0 101).indicator 1 x.2 * c x * 5e15 + (w (Prod.swap x) * dens L d (Prod.swap x) + (closedBall 0 101).indicator 1 (Prod.swap x).2 * c (Prod.swap x) * 5e15)
    rw [show w x.swap + c x.swap = w x + c x by simp only [w, c, GK, iv, Prod.swap, norm_sub_rev x.1], ← mul_add] at this
    --> this : |w x + c x| * (dens L d x + dens L d (Prod.swap x)) ≤ …
    refine (mul_nonneg (abs_nonneg _) (dens_nn P d x)).trans (this.trans_eq ?_)
    --> ⊢ w x * dens L d x + (closedBall 0 101).indicator 1 x.2 * c x * 5e15 + (w (Prod.swap x) * dens L d (Prod.swap x) + (closedBall 0 101).indicator 1 (Prod.swap x).2 * c (Prod.swap x) * 5e15) = …
    simp only [w, c, Function.comp]; ring
  --> this : 0 ≤ (S4 L fun a b c e => X a b c e - hex p q ↑a ↑b ↑c ↑e) - VV s d + 101 ^ 2 * Real.pi * (2 * Real.pi * 1e-34) * 5e15 + ((S4 L fun a b c e => X a b c e - hex p q ↑a ↑b ↑c ↑e) - VV s d + 101 ^ 2 * Real.pi * (2 * Real.pi * 1e-34) * 5e15)
  nlinarith [Real.pi_pos, Real.pi_le_four]

lemma R1_mo (s e f m n) : R1 s (MO e f m n) = mom s e f m n := by simp only [mom, sum_range]; /-> ⊢ R1 s (MO e f m n) = ∑ i, ∑ i_1, hh 0 ^ m * mo 0 e m (ox 0 ↑i) (ox 0 ↑i_1) * (hh 1 ^ n * mo 1 f n (ox 1 ↑i) (ox 1 ↑i_1)) * r1 s ↑i ↑i_1 -/ rfl
lemma Phi_I (m n a b) : HI (fun x : Space => x 0^m * x 1^n * (Phi a x * Phi b x)) (MO 0 0 m n a b) :=
  ⟨Continuous.integrable_of_hasCompactSupport (.mul (by fun_prop) ((Phi_c a).1.mul (Phi_c b).1).continuous) (Phi_c b).2.mul_left.mul_left, Phi_mo _ _ _ _⟩
lemma RR_0 (d) : RR d 0 = 76.18 * d.1 + 38.09 * d.2 := by rw [RR_eq, Em_0]; /-> ⊢ 76.18 * zc d 0 + 38.09 * zc d 1 = 76.18 * ↑d.1 + 38.09 * ↑d.2 -/ rfl
lemma RR_1 (d) : RR d 1 = 38.09 * √3 * d.2 := by rw [RR_eq, Em_1]; /-> ⊢ 38.09 * √3 * zc d 1 = 38.09 * √3 * ↑d.2 -/ rfl

lemma far_le (H : UF) (hs : s < 7) (h : half d) (f : 100 < nz d) : VV s d - mono s ((s+d.1)%7).toNat d.1 d.2 ≤ far d.1 d.2 := by
  have P := PE_ok H hs h
  --> P : POK s ((↑s + d.1) % 7).toNat (PE s d)
  have I := VV_I s d
  --> I : HI (fun p => iv (p.1 - p.2) * dens (PE s d) d p) (VV s d)
  have ne : d ≠ (-1,0) := by rintro rfl; /-> h : half (-1, 0);  f : 100 < nz (-1, 0);  P : POK s ((↑s + (-1, 0).1) % 7).toNat (PE s (-1, 0));  I : HI (fun p => iv (p.1 - p.2) * dens (PE s (-1, 0)) (-1, 0) p) (VV s (-1, 0))  ⊢ False -/ simp [nz] at f
  have pl (k : ¬|(d.1:ℝ)| < 7) : PE s d = PL s ((s+d.1)%7).toNat := if_neg (by norm_cast at k; rw [abs_lt] at k; /-> k : ¬(-7 < d.1 ∧ d.1 < 7)  ⊢ ¬(0 ≤ ↑s + d.1 ∧ ↑s + d.1 < 7) -/ omega)
  have hz : ((s+d.1)%7).toNat < 7 := by omega
  generalize ((s+d.1)%7).toNat = z at *; generalize PE s d = L at *
  --> z : ℕ;  hz : z < 7;  L : BL;  I : HI (fun p => iv (p.1 - p.2) * dens L d p) (VV s d);  P : POK s z L
  --> pl : ¬|↑d.1| < 7 → L = PL s z  ⊢ VV s d - mono s z ↑d.1 ↑d.2 ≤ far ↑d.1 ↑d.2
  have nn (p) : 0 ≤ dens L d p := by simpa [dens_eq, ne] using P.nn _ _
  have M (m n k l) : HI (fun p : SS => (p.1 - RR d) 0^m * (p.1 - RR d) 1^n * (p.2 0^k * p.2 1^l) * dens L d p) (L (MO 0 0 m n) (MO 0 0 k l)) := by
    rw [← S4_mul]; refine dens_I (fun a b c e => HI.cg ⟨((Phi_I m n a b).1.comp_sub_right (RR d)).mul_prod (Phi_I k l c e).1, rfl⟩ (fun p => ?_) ?_) L
    --> a b c e : D12;  p : SS
    --> ⊢ … * (Phi a (p.1 - RR d) * Phi b (p.1 - RR d)) * (p.2.ofLp 0 ^ k * p.2.ofLp 1 ^ l * (Phi c p.2 * Phi e p.2)) = (p.1 - RR d).ofLp 0 ^ m * (p.1 - RR d).ofLp 1 ^ n * (p.2.ofLp 0 ^ k * p.2.ofLp 1 ^ l) * WW d a b c e p
    · simp only [WW, if_neg ne, WD, tr]; /-> ⊢ … = … * (Phi a (p.1 - RR d) * Phi b (p.1 - RR d) * (Phi c p.2 * Phi e p.2) - 0) -/ ring
    --> a b c e : D12
    --> ⊢ ∫ (p : SS), … * (Phi a (p.1 - RR d) * Phi b (p.1 - RR d)) * (p.2.ofLp 0 ^ k * p.2.ofLp 1 ^ l * (Phi c p.2 * Phi e p.2)) = MO 0 0 m n a b * MO 0 0 k l c e
    · rw [← Phi_mo, ← integral_sub_right_eq_self _ (RR d), ← Phi_mo, ← integral_prod_mul]; /-> ⊢ … = ∫ (z : Space × Space), (z.1 - RR d).ofLp 0 ^ m * (z.1 - RR d).ofLp 1 ^ n * (Phi a (z.1 - RR d) * Phi b (z.1 - RR d)) * (z.2.ofLp 0 ^ k * z.2.ofLp 1 ^ l * (Phi c z.2 * Phi e z.2)) ∂volume.prod volume -/ rfl
  have A (m n) := M m n 0 0; have B := M 0 0; have O := M 0 0 0 0
  --> A : ∀ (m n : ℕ), HI (fun p => (p.1 - RR d).ofLp 0 ^ m * (p.1 - RR d).ofLp 1 ^ n * (p.2.ofLp 0 ^ 0 * p.2.ofLp 1 ^ 0) * dens L d p) ((L (MO 0 0 m n)) (MO 0 0 0 0))
  --> B : ∀ (k l : ℕ), HI (fun p => (p.1 - RR d).ofLp 0 ^ 0 * (p.1 - RR d).ofLp 1 ^ 0 * (p.2.ofLp 0 ^ k * p.2.ofLp 1 ^ l) * dens L d p) ((L (MO 0 0 0 0)) (MO 0 0 k l))
  --> O : HI (fun p => (p.1 - RR d).ofLp 0 ^ 0 * (p.1 - RR d).ofLp 1 ^ 0 * (p.2.ofLp 0 ^ 0 * p.2.ofLp 1 ^ 0) * dens L d p) ((L (MO 0 0 0 0)) (MO 0 0 0 0))
  simp only [MO_1 H, P.l] at A; simp only [MO_1 H, P.r, R1_1 H hs] at B O
  --> A : ∀ (m n : ℕ), HI … (R1 z (MO 0 0 m n));  B : ∀ (k l : ℕ), HI … (R1 s (MO 0 0 k l))
  --> O : HI (fun p => (p.1 - RR d).ofLp 0 ^ 0 * (p.1 - RR d).ofLp 1 ^ 0 * (p.2.ofLp 0 ^ 0 * p.2.ofLp 1 ^ 0) * dens L d p) 1
  simp only [R1_mo, ← mm.eq_1] at A B
  --> A : ∀ (m n : ℕ), HI … (mm z m n);  B : ∀ (k l : ℕ), HI … (mm s k l)
  have S (m n) := (A m n).add (B m n)
  --> S : ∀ (m n : ℕ), HI (fun p => (p.1 - RR d).ofLp 0 ^ m * (p.1 - RR d).ofLp 1 ^ n * (p.2.ofLp 0 ^ 0 * p.2.ofLp 1 ^ 0) * dens L d p + (p.1 - RR d).ofLp 0 ^ 0 * (p.1 - RR d).ofLp 1 ^ 0 * (p.2.ofLp 0 ^ m * p.2.ofLp 1 ^ n) * dens L d p) (mm z m n + mm s m n)
  have Z := @dens_z L d
  --> Z : ∀ {p : SS}, dens L d p ≠ 0 → ‖p.1 - RR d‖ ≤ 101 ∧ ‖p.2‖ ≤ 101
  have r := (RR_far f).1
  --> r : 6500 ≤ ‖RR d‖
  simp only [mono, far, ← vv_eq, ← RR_0, ← RR_1, show 4352.5443 * (d.2 * iv (RR d))^2 = (RR d 1 * iv (RR d))^2 by simp [RR_1, mul_pow]; /-> ⊢ 4352.5443 * (↑d.2 ^ 2 * iv (RR d) ^ 2) = 38.09 ^ 2 * 3 * ↑d.2 ^ 2 * iv (RR d) ^ 2 -/ ring]
  --> ⊢ VV s d - (iv (RR d) - ((RR d).ofLp 0 * (mm z 1 0 - mm s 1 0) + (RR d).ofLp 1 * (mm z 0 1 - mm s 0 1)) * iv (RR d) ^ 3) ≤ ((upar 1 + upar 2 * ((RR d).ofLp 1 * iv (RR d)) ^ 2 + if |↑d.1| < 7 then upar 3 else 0) + upar 4 * iv (RR d)) * iv (RR d) ^ 3
  generalize RR d = R at *; generalize dens L d = w at *
  --> R : Space;  r : 6500 ≤ ‖R‖;  w : SS → ℝ;  I : HI (fun p => iv (p.1 - p.2) * w p) (VV s d)
  --> nn : ∀ (p : SS), 0 ≤ w p
  --> M : ∀ (m n k l : ℕ), HI (fun p => (p.1 - R).ofLp 0 ^ m * (p.1 - R).ofLp 1 ^ n * (p.2.ofLp 0 ^ k * p.2.ofLp 1 ^ l) * w p) ((L (MO 0 0 m n)) (MO 0 0 k l))
  --> O : HI (fun p => (p.1 - R).ofLp 0 ^ 0 * (p.1 - R).ofLp 1 ^ 0 * (p.2.ofLp 0 ^ 0 * p.2.ofLp 1 ^ 0) * w p) 1
  --> A : ∀ (m n : ℕ), HI (fun p => (p.1 - R).ofLp 0 ^ m * (p.1 - R).ofLp 1 ^ n * (p.2.ofLp 0 ^ 0 * p.2.ofLp 1 ^ 0) * w p) (mm z m n)
  --> B : ∀ (k l : ℕ), HI (fun p => (p.1 - R).ofLp 0 ^ 0 * (p.1 - R).ofLp 1 ^ 0 * (p.2.ofLp 0 ^ k * p.2.ofLp 1 ^ l) * w p) (mm s k l)
  --> S : ∀ (m n : ℕ), HI (fun p => (p.1 - R).ofLp 0 ^ m * (p.1 - R).ofLp 1 ^ n * (p.2.ofLp 0 ^ 0 * p.2.ofLp 1 ^ 0) * w p + (p.1 - R).ofLp 0 ^ 0 * (p.1 - R).ofLp 1 ^ 0 * (p.2.ofLp 0 ^ m * p.2.ofLp 1 ^ n) * w p) (mm z m n + mm s m n)
  --> Z : ∀ {p : SS}, w p ≠ 0 → ‖p.1 - R‖ ≤ 101 ∧ ‖p.2‖ ≤ 101
  --> ⊢ VV s d - (iv R - (R.ofLp 0 * (mm z 1 0 - mm s 1 0) + R.ofLp 1 * (mm z 0 1 - mm s 0 1)) * iv R ^ 3) ≤ ((upar 1 + upar 2 * (R.ofLp 1 * iv R) ^ 2 + if |↑d.1| < 7 then upar 3 else 0) + upar 4 * iv R) * iv R ^ 3
  have v0 := iv_nn R
  --> v0 : 0 ≤ iv R
  have v3 := pow_nonneg v0 3; have v4 := pow_nonneg v0 4
  --> v3 : 0 ≤ iv R ^ 3;  v4 : 0 ≤ iv R ^ 4
  have S2 := (S 2 0).add (S 0 2)
  --> S2 : HI (fun p => (p.1 - R).ofLp 0 ^ 2 * (p.1 - R).ofLp 1 ^ 0 * (p.2.ofLp 0 ^ 0 * p.2.ofLp 1 ^ 0) * w p + (p.1 - R).ofLp 0 ^ 0 * (p.1 - R).ofLp 1 ^ 0 * (p.2.ofLp 0 ^ 2 * p.2.ofLp 1 ^ 0) * w p + ((p.1 - R).ofLp 0 ^ 0 * (p.1 - R).ofLp 1 ^ 2 * (p.2.ofLp 0 ^ 0 * p.2.ofLp 1 ^ 0) * w p + (p.1 - R).ofLp 0 ^ 0 * (p.1 - R).ofLp 1 ^ 0 * (p.2.ofLp 0 ^ 0 * p.2.ofLp 1 ^ 2) * w p)) (mm z 2 0 + mm s 2 0 + (mm z 0 2 + mm s 0 2))
  have K {g e} (k : HI g e) (l : ∀ p : SS, (3*(dt R (p.1-R-p.2) * iv R)^2 - ‖p.1-R-p.2‖^2)/2 * w p ≤ g p) :=
    ((I.sub (O.mul (iv R))).add (((((A 1 0).sub (B 1 0)).mul (R 0)).add (((A 0 1).sub (B 0 1)).mul (R 1))).mul (iv R^3))).le
    ((k.mul (iv R^3)).add (((S2.mul 14).add ((((S 4 0).add (S 0 4)).add ((S 2 2).mul 2)).mul (1/56))).mul (16 * iv R^4))) fun p => by
      --> g : SS → ℝ;  e : ℝ;  k : HI g e
      --> l : ∀ (p : SS), (3 * (dt R (p.1 - R - p.2) * iv R) ^ 2 - ‖p.1 - R - p.2‖ ^ 2) / 2 * w p ≤ g p;  p : SS
      --> ⊢ (long)
      grw [← l]
      by_cases z : w p = 0
      --> hz : z✝ < 7;  P : POK s z✝ L;  pl : ¬|↑d.1| < 7 → L = PL s z✝;  A : ∀ (m n : ℕ), HI … (mm z✝ m n)
      --> S : ∀ (m n : ℕ), HI … (mm z✝ m n + mm s m n)
      --> S2 : HI … (mm z✝ 2 0 + mm s 2 0 + (mm z✝ 0 2 + mm s 0 2));  z : w p = 0  ⊢ (long)
      · simp [z]
      --> hz : z✝ < 7;  P : POK s z✝ L;  pl : ¬|↑d.1| < 7 → L = PL s z✝;  A : ∀ (m n : ℕ), HI … (mm z✝ m n)
      --> S : ∀ (m n : ℕ), HI … (mm z✝ m n + mm s m n)
      --> S2 : HI … (mm z✝ 2 0 + mm s 2 0 + (mm z✝ 0 2 + mm s 0 2));  z : ¬w p = 0  ⊢ (long)
      obtain ⟨a, b⟩ := Z z
      --> a : ‖p.1 - R‖ ≤ 101;  b : ‖p.2‖ ≤ 101  ⊢ (long)
      rw [show p.1-p.2 = R + (p.1-R-p.2) by abel]; generalize p.1-R = x at *; generalize p.2 = y at *
      --> x : Space;  a : ‖x‖ ≤ 101;  y : Space;  b : ‖y‖ ≤ 101  ⊢ (long)
      have t := le_of_abs_le (T3 (R := R) (y := x-y) (by linarith) (by linarith [norm_sub_le x y]))
      --> t : iv (R + (x - y)) - iv R + dt R (x - y) * iv R ^ 3 - (3 * (dt R (x - y) * iv R) ^ 2 - ‖x - y‖ ^ 2) / 2 * iv R ^ 3 ≤ 4 * ‖x - y‖ ^ 3 * iv R ^ 4
      --> ⊢ (long)
      have c : ‖x-y‖^3 ≤ 4 * (14*(‖x‖^2+‖y‖^2) + ((‖x‖^2)^2+(‖y‖^2)^2)/56) := by
        grw [norm_sub_le]; /-> ⊢ (‖x‖ + ‖y‖) ^ 3 ≤ 4 * (14 * (‖x‖ ^ 2 + ‖y‖ ^ 2) + ((‖x‖ ^ 2) ^ 2 + (‖y‖ ^ 2) ^ 2) / 56) -/ linarith [sq_nonneg (‖x‖*(‖x‖-28)), sq_nonneg (‖y‖*(‖y‖-28)), (by positivity : 0 ≤ (‖x‖+‖y‖)*(‖x‖-‖y‖)^2)]
      rw [nsq, nsq] at c; simp only [dt, PiLp.sub_apply] at t ⊢
      --> t : iv (R + (x - y)) - iv R + (R.ofLp 0 * (x.ofLp 0 - y.ofLp 0) + R.ofLp 1 * (x.ofLp 1 - y.ofLp 1)) * iv R ^ 3 - (3 * ((R.ofLp 0 * (x.ofLp 0 - y.ofLp 0) + R.ofLp 1 * (x.ofLp 1 - y.ofLp 1)) * iv R) ^ 2 - ‖x - y‖ ^ 2) / 2 * iv R ^ 3 ≤ 4 * ‖x - y‖ ^ 3 * iv R ^ 4
      --> c : ‖x - y‖ ^ 3 ≤ 4 * (14 * (x.ofLp 0 ^ 2 + x.ofLp 1 ^ 2 + (y.ofLp 0 ^ 2 + y.ofLp 1 ^ 2)) + ((x.ofLp 0 ^ 2 + x.ofLp 1 ^ 2) ^ 2 + (y.ofLp 0 ^ 2 + y.ofLp 1 ^ 2) ^ 2) / 56)
      --> ⊢ (long)
      linear_combination mul_le_mul_of_nonneg_left t (nn p) + 4 * mul_le_mul_of_nonneg_left c (mul_nonneg (nn p) v4)
  --> K : ∀ {g : SS → ℝ} {e : ℝ}, HI g e → (∀ (p : SS), (3 * (dt R (p.1 - R - p.2) * iv R) ^ 2 - ‖p.1 - R - p.2‖ ^ 2) / 2 * w p ≤ g p) → VV s d - 1 * iv R + ((mm z 1 0 - mm s 1 0) * R.ofLp 0 + (mm z 0 1 - mm s 0 1) * R.ofLp 1) * iv R ^ 3 ≤ e * iv R ^ 3 + ((mm z 2 0 + mm s 2 0 + (mm z 0 2 + mm s 0 2)) * 14 + (mm z 4 0 + mm s 4 0 + (mm z 0 4 + mm s 0 4) + (mm z 2 2 + mm s 2 2) * 2) * (1 / 56)) * (16 * iv R ^ 4)
  obtain ⟨c1, c2, c3, c4⟩ := H.h6.2 s hs z hz
  --> c1 : yy s z 1 0 1 0 - yy s z 0 1 0 1 / 2 + 1.5 * |yy s z 1 0 0 1| ≤ upar 1
  --> c2 : yy s z 0 1 0 1 - yy s z 1 0 1 0 / 2 + 1.5 * |yy s z 1 0 0 1| ≤ upar 1 + upar 2
  --> c3 : 4 * (mm s 2 0 + mm s 0 2) ≤ upar 1 + upar 3
  --> c4 : 32 * (14 * (mm s 2 0 + mm s 0 2) + (mm s 4 0 + 2 * mm s 2 2 + mm s 0 4) / 56) ≤ upar 4
  obtain ⟨-, -, d3, d4⟩ := H.h6.2 z hz s hs
  --> d3 : 4 * (mm z 2 0 + mm z 0 2) ≤ upar 1 + upar 3
  --> d4 : 32 * (14 * (mm z 2 0 + mm z 0 2) + (mm z 4 0 + 2 * mm z 2 2 + mm z 0 4) / 56) ≤ upar 4
  have e4 := mul_le_mul_of_nonneg_left (add_le_add c4 d4) v4
  --> e4 : iv R ^ 4 * (32 * (14 * (mm s 2 0 + mm s 0 2) + (mm s 4 0 + 2 * mm s 2 2 + mm s 0 4) / 56) + 32 * (14 * (mm z 2 0 + mm z 0 2) + (mm z 4 0 + 2 * mm z 2 2 + mm z 0 4) / 56)) ≤ iv R ^ 4 * (upar 4 + upar 4)
  split_ifs with k
  --> k : |↑d.1| < 7  ⊢ … ≤ (… + upar 3 + upar 4 * iv R) * iv R ^ 3
  · have := K (S2.mul 2) fun p => by
      --> p : SS  ⊢ (long)
      generalize p.1-R = x
      --> x : Space
      --> ⊢ (3 * (dt R (x - p.2) * iv R) ^ 2 - ‖x - p.2‖ ^ 2) / 2 * w p ≤ (x.ofLp 0 ^ 2 * x.ofLp 1 ^ 0 * (p.2.ofLp 0 ^ 0 * p.2.ofLp 1 ^ 0) * w p + x.ofLp 0 ^ 0 * x.ofLp 1 ^ 0 * (p.2.ofLp 0 ^ 2 * p.2.ofLp 1 ^ 0) * w p + (x.ofLp 0 ^ 0 * x.ofLp 1 ^ 2 * (p.2.ofLp 0 ^ 0 * p.2.ofLp 1 ^ 0) * w p + x.ofLp 0 ^ 0 * x.ofLp 1 ^ 0 * (p.2.ofLp 0 ^ 0 * p.2.ofLp 1 ^ 2) * w p)) * 2
      have := mul_le_mul_of_nonneg_left (add_le_add (dt_sq R (x-p.2)) (by positivity : 0 ≤ 2/3*‖x+p.2‖^2)) (nn p)
      --> this : w p * ((dt R (x - p.2) * iv R) ^ 2 + 0) ≤ w p * (‖x - p.2‖ ^ 2 + 2 / 3 * ‖x + p.2‖ ^ 2)
      simp only [nsq, PiLp.sub_apply, PiLp.add_apply] at this ⊢; /-> this : … ≤ w p * ((x.ofLp 0 - p.2.ofLp 0) ^ 2 + (x.ofLp 1 - p.2.ofLp 1) ^ 2 + 2 / 3 * ((x.ofLp 0 + p.2.ofLp 0) ^ 2 + (x.ofLp 1 + p.2.ofLp 1) ^ 2))  ⊢ (3 * (dt R (x - p.2) * iv R) ^ 2 - ((x.ofLp 0 - p.2.ofLp 0) ^ 2 + (x.ofLp 1 - p.2.ofLp 1) ^ 2)) / 2 * w p ≤ … -/ linear_combination 3/2*this
    --> this : VV s d - 1 * iv R + ((mm z 1 0 - mm s 1 0) * R.ofLp 0 + (mm z 0 1 - mm s 0 1) * R.ofLp 1) * iv R ^ 3 ≤ (mm z 2 0 + mm s 2 0 + (mm z 0 2 + mm s 0 2)) * 2 * iv R ^ 3 + ((mm z 2 0 + mm s 2 0 + (mm z 0 2 + mm s 0 2)) * 14 + (mm z 4 0 + mm s 4 0 + (mm z 0 4 + mm s 0 4) + (mm z 2 2 + mm s 2 2) * 2) * (1 / 56)) * (16 * iv R ^ 4)
    linear_combination this + e4/2 + mul_le_mul_of_nonneg_left (add_le_add c3 d3) v3/2 + mul_nonneg (mul_nonneg (H.h6.1 2 (by omega)) v3) (sq_nonneg (R 1 * iv R))
  --> k : ¬|↑d.1| < 7  ⊢ … ≤ (… + 0 + upar 4 * iv R) * iv R ^ 3
  simp only [pl k, PL_a, R1_mo, ← mm.eq_1] at M
  --> M : ∀ (m n k l : ℕ), HI … (mm z m n * mm s k l)
  have Y (m n k l) := ((S (m+k) (n+l)).sub (M m n k l)).sub (M k l m n)
  simp only [← yy.eq_1] at Y
  set a := R 0 * iv R with ha; set b := R 1 * iv R with hb
  --> ⊢ … ≤ (upar 1 + upar 2 * b ^ 2 + 0 + upar 4 * iv R) * iv R ^ 3
  have o : a^2+b^2 = 1 := by rw [mul_pow, mul_pow, ← add_mul, ← nsq, iv]; /-> ⊢ ‖R‖ ^ 2 * (1 / ‖R‖) ^ 2 = 1 -/ field_simp
  have := K ((((Y 1 0 1 0).mul ((3*a^2-1)/2)).add ((Y 0 1 0 1).mul ((3*b^2-1)/2))).add ((Y 1 0 0 1).mul (3*a*b))) fun p => le_of_eq (by
    --> p : SS  ⊢ (long)
    simp only [nsq, dt, PiLp.sub_apply, ha, hb]; ring)
  --> this : VV s d - 1 * iv R + ((mm z 1 0 - mm s 1 0) * R.ofLp 0 + (mm z 0 1 - mm s 0 1) * R.ofLp 1) * iv R ^ 3 ≤ (yy s z 1 0 1 0 * ((3 * a ^ 2 - 1) / 2) + yy s z 0 1 0 1 * ((3 * b ^ 2 - 1) / 2) + yy s z 1 0 0 1 * (3 * a * b)) * iv R ^ 3 + ((mm z 2 0 + mm s 2 0 + (mm z 0 2 + mm s 0 2)) * 14 + (mm z 4 0 + mm s 4 0 + (mm z 0 4 + mm s 0 4) + (mm z 2 2 + mm s 2 2) * 2) * (1 / 56)) * (16 * iv R ^ 4)
  linear_combination this + e4/2 + mul_le_mul_of_nonneg_left c1 (mul_nonneg v3 (sq_nonneg a)) + mul_le_mul_of_nonneg_left c2 (mul_nonneg v3 (sq_nonneg b))
    + 3/4 * mul_le_mul_of_nonneg_left (le_abs_self (yy s z 1 0 0 1)) (mul_nonneg v3 (sq_nonneg (a+b))) + 3/4 * mul_le_mul_of_nonneg_left (neg_le_abs (yy s z 1 0 0 1)) (mul_nonneg v3 (sq_nonneg (a-b)))
    + iv R^3 * (upar 1 + (yy s z 1 0 1 0 + yy s z 0 1 0 1)/2) * o

def w1 (s : ℕ) (x : Space) : ℝ := ∑ a, ∑ b, Phi a x * Phi b x * r1 s a b
lemma w1_I {g : Space → ℝ} {B : Op} (h : ∀ a b, HI (fun x => g x * (Phi a x * Phi b x)) (B a b)) (s) : HI (fun x => g x * w1 s x) (R1 s B) :=
  (HI.sum univ fun a => .sum univ fun b => (h a b).mul (r1 s a b)).cg (by simp [w1, mul_sum, mul_assoc]) rfl
def bgs (s : ℕ) (d : ℤ × ℤ) : ℝ := ∫ x, pot (RR d - x) * w1 s x
def dip (s : ℕ) (R : Space) : ℝ := (R 0 * mm s 1 0 + R 1 * mm s 0 1) * iv R^3
lemma bgs_sum (H : UF) (hs : s < 7) : HasSum (fun d => bgs s d - pot (RR d) - dip s (RR d)) 0 := by
  have k (R) : HI (fun x => dt R x * w1 s x) (R 0 * mm s 1 0 + R 1 * mm s 0 1) :=
    (((w1_I (Phi_I 1 0) s).mul (R 0)).add ((w1_I (Phi_I 0 1) s).mul (R 1))).cg (fun _ => by unfold dt; ring) (by simp only [R1_mo, mm, mul_comm])
  have := smear (ν := volume) (w := w1 s) measurable_id' (by simpa [MO_1 H, R1_1 H hs] using (w1_I (Phi_I 0 0) s).2)
    (.of_forall fun x => or_iff_not_imp_right.2 fun h => by simp [w1, not_imp_comm.1 Phi_n h]) fun R => (k R).1
  --> this : HasSum (fun d => (∫ (t : Space), pot (RR d - t) * w1 s t) - pot (RR d) - (∫ (t : Space), dt (RR d) t * w1 s t) * iv (RR d) ^ 3) 0
  simp only [(k _).2] at this; /-> this : HasSum (fun d => … - ((RR d).ofLp 0 * mm s 1 0 + (RR d).ofLp 1 * mm s 0 1) * iv (RR d) ^ 3) 0 -/ exact this
lemma H1_eq (s n j) : R1 s (H1 n j) = kin s - ∑ i ∈ grid n, bgs s (i-j) := by
  have a := w1_I (g := fun x => background n (x + (RR j + c0))) (B := .of fun a b => hb n (tr (RR j + c0) a) (tr (RR j + c0) b)) (fun a b =>
    ⟨.bdd_mul (by simpa using (Phi_I 0 0 a b).1) (Measurable.aestronglyMeasurable (by fun_prop)) (.of_forall fun _ => (Lo.bg_bd n).choose_spec _),
    .trans (by simp [tr]) (integral_add_right_eq_self _ (RR j + c0))⟩) s |>.2
  --> a : ∫ (p : Space), (fun x => background n (x + (RR j + c0)) * w1 s x) p = R1 s (Matrix.of fun a b => hb n (tr (RR j + c0) a) (tr (RR j + c0) b))
  simp only [bg_eq, sum_mul] at a
  --> a : ∫ (p : Space), ∑ i ∈ grid n, pot (RR (i - j) - p) * w1 s p = …
  rw [integral_finsetSum _ fun i _ => pot_i (by fun_prop) (by simpa using (w1_I (Phi_I 0 0) s).1)] at a
  --> a : ∑ i ∈ grid n, ∫ (a : Space), pot (RR (i - j) - a) * w1 s a = …
  have k (c a b) : hk (tr c a) (tr c b) = hk (Phi a) (Phi b) := sum_congr rfl fun k _ => .trans (by unfold tr; simp only [ov, pd, fderiv_comp_sub]) (integral_sub_right_eq_self _ c)
  simp only [bgs, a, kin, ← R1_mo, R1, H1, k, Phi_k, sum_div, ← sum_add_distrib, ← sum_sub_distrib, Matrix.of_apply]
  --> ⊢ ∑ x, ∑ x_1, ((MO 1 0 0 0 x x_1 / hh 0 ^ 2 + MO 0 1 0 0 x x_1 / hh 1 ^ 2) / 2 - hb n (tr (RR j + c0) x) (tr (RR j + c0) x_1)) * r1 s ↑x ↑x_1 = ∑ x, ∑ x_1, ((MO 1 0 0 0 x x_1 * r1 s ↑x ↑x_1 / hh 0 ^ 2 + MO 0 1 0 0 x x_1 * r1 s ↑x ↑x_1 / hh 1 ^ 2) / 2 - hb n (tr (RR j + c0) x) (tr (RR j + c0) x_1) * r1 s ↑x ↑x_1)
  congr! 2; /-> x✝¹ : D12;  a✝¹ : x✝¹ ∈ univ;  x✝ : D12;  a✝ : x✝ ∈ univ  ⊢ ((MO 1 0 0 0 x✝¹ x✝ / hh 0 ^ 2 + MO 0 1 0 0 x✝¹ x✝ / hh 1 ^ 2) / 2 - hb n (tr (RR j + c0) x✝¹) (tr (RR j + c0) x✝)) * r1 s ↑x✝¹ ↑x✝ = (MO 1 0 0 0 x✝¹ x✝ * r1 s ↑x✝¹ ↑x✝ / hh 0 ^ 2 + MO 0 1 0 0 x✝¹ x✝ * r1 s ↑x✝¹ ↑x✝ / hh 1 ^ 2) / 2 - hb n (tr (RR j + c0) x✝¹) (tr (RR j + c0) x✝) * r1 s ↑x✝¹ ↑x✝ -/ ring

lemma far_tail (H : UF) {S : Finset (ℤ × ℤ)} (h : ∀ d ∈ S, NF < nz d) : ∑ d ∈ S, |far d.1 d.2| ≤ (upar 1 + upar 2 + upar 3/100 + upar 4/130000) * (8/65^3/NF) := by
  have n := H.h7.1
  --> n : 2000 ≤ NF
  have u1 := H.h6.1 1 (by omega); have u2 := H.h6.1 2 (by omega); have u3 := H.h6.1 3 (by omega); have u4 := H.h6.1 4 (by omega)
  --> u1 : 0 ≤ upar 1;  u2 : 0 ≤ upar 2;  u3 : 0 ≤ upar 3;  u4 : 0 ≤ upar 4
  have a := tail3 (by omega) h
  --> a : ∑ d ∈ S, 1 / ↑(nz d) ^ 3 ≤ 8 / ↑NF
  let T := S.filter fun d => -7 < d.1 ∧ d.1 < 7
  have e (p) (k : p ∈ range 100 ×ˢ T) : nz (p.2.1 + 13*p.1, p.2.2) = nz p.2 ∧ NF < nz p.2 := by
    simp [T] at k; have := h _ k.2.1; simp only [nz] at this ⊢; /-> k : p.1 < 100 ∧ p.2 ∈ S ∧ -7 < p.2.1 ∧ p.2.1 < 7;  this : NF < max p.2.1.natAbs p.2.2.natAbs  ⊢ max (p.2.1 + 13 * ↑p.1).natAbs p.2.2.natAbs = max p.2.1.natAbs p.2.2.natAbs ∧ NF < max p.2.1.natAbs p.2.2.natAbs -/ omega
  have b := tail3 (D := NF) (S := (range 100 ×ˢ T).image fun p => (p.2.1 + 13*p.1, p.2.2)) (by omega) (forall_mem_image.2 fun p k => (e p k).1 ▸ (e p k).2)
  --> b : ∑ d ∈ image (fun p => (p.2.1 + 13 * ↑p.1, p.2.2)) (range 100 ×ˢ T), 1 / ↑(nz d) ^ 3 ≤ 8 / ↑NF
  rw [sum_image fun p hp q hq => by simp [T, Prod.ext_iff] at hp hq ⊢; omega, sum_congr rfl fun p k => by rw [(e p k).1], sum_product] at b
  --> b : ∑ x ∈ range 100, ∑ y ∈ T, 1 / ↑(nz (x, y).2) ^ 3 ≤ 8 / ↑NF
  simp only [sum_const, card_range, nsmul_eq_mul, T, sum_filter] at b
  --> b : (↑100 * ∑ a ∈ S, if -7 < a.1 ∧ a.1 < 7 then 1 / ↑(nz a) ^ 3 else 0) ≤ 8 / ↑NF
  trans ∑ d ∈ S, ((upar 1 + upar 2 + upar 4/130000)/65^3 * (1/nz d^3) + upar 3/65^3 * if -7 < d.1 ∧ d.1 < 7 then (1/nz d^3 : ℝ) else 0)
  swap
  --> ⊢ ∑ d ∈ S, ((upar 1 + upar 2 + upar 4 / 130000) / 65 ^ 3 * (1 / ↑(nz d) ^ 3) + upar 3 / 65 ^ 3 * if -7 < d.1 ∧ d.1 < 7 then 1 / ↑(nz d) ^ 3 else 0) ≤ …
  · rw [sum_add_distrib, ← mul_sum, ← mul_sum]
    --> ⊢ (… * ∑ i ∈ S, 1 / ↑(nz i) ^ 3 + upar 3 / 65 ^ 3 * ∑ i ∈ S, if -7 < i.1 ∧ i.1 < 7 then 1 / ↑(nz i) ^ 3 else 0) ≤ …
    linear_combination (upar 1 + upar 2 + upar 4/130000)/65^3 * a + upar 3/65^3/100 * b
  --> ⊢ ∑ d ∈ S, |far ↑d.1 ↑d.2| ≤ ∑ d ∈ S, ((upar 1 + upar 2 + upar 4 / 130000) / 65 ^ 3 * (1 / ↑(nz d) ^ 3) + upar 3 / 65 ^ 3 * if -7 < d.1 ∧ d.1 < 7 then 1 / ↑(nz d) ^ 3 else 0)
  refine sum_le_sum fun d k => ?_
  --> d : ℤ × ℤ;  k : d ∈ S  ⊢ |far ↑d.1 ↑d.2| ≤ … + …
  have k := n.trans (h d k).le
  --> k : 2000 ≤ nz d
  have v3 := (RR_far (d := d) (by omega)).2
  --> v3 : iv (RR d) ^ 3 ≤ 1 / 65 ^ 3 * (1 / ↑(nz d) ^ 3)
  have v0 := iv_nn (RR d)
  --> v0 : 0 ≤ iv (RR d)
  have v : iv (RR d) ≤ 1/130000 := by rify at k; unfold iv; gcongr; /-> k : 2000 ≤ ↑(nz d)  ⊢ 130000 ≤ ‖RR d‖ -/ linarith [RR_ge d]
  have w : 4352.5443 * (d.2 * iv (RR d))^2 ≤ 1 := by have := dt_sq (RR d) !₂[0,1]; simp [dt, nsq, RR_1, mul_pow] at this; /-> this : 38.09 ^ 2 * 3 * ↑d.2 ^ 2 * iv (RR d) ^ 2 ≤ 1 -/ linarith
  simp only [far, ← vv_eq, show |(d.1:ℝ)| < 7 ↔ -7 < d.1 ∧ d.1 < 7 by rw [← abs_lt]; /-> ⊢ |↑d.1| < 7 ↔ |d.1| < 7 -/ norm_cast]
  --> ⊢ |((upar 1 + upar 2 * (4352.5443 * (↑d.2 * iv (RR d)) ^ 2) + if -7 < d.1 ∧ d.1 < 7 then upar 3 else 0) + upar 4 * iv (RR d)) * iv (RR d) ^ 3| ≤ …
  grw [abs_of_nonneg (by positivity), w, v3, v]; /-> ⊢ ((upar 1 + upar 2 * 1 + …) + upar 4 * (1 / 130000)) * (1 / 65 ^ 3 * (1 / ↑(nz d) ^ 3)) ≤ … -/ split_ifs <;> linarith
end Up
end

/-! ## The upper bound -/
noncomputable section
open Finset Numerics MeasureTheory Filter
namespace Up
variable (H : UF) {s : ℕ}
include H
lemma in_le (hs : s < 7) (k) : S4 (CL s k) (HT (kp1 s k) (kq1 s k) · · · ·) ≤ base s k + ∑ u ∈ range 144, cu s u k := by
  have P : POK s (sb s (k+1)) (CL s k) := by
    have := pok H 0 (i := s+6*(k+1)) (j := s+7*(k+1)) (by omega)
    --> this : POK ((s + 7 * (k + 1)) % 7) ((s + 6 * (k + 1)) % 7) (if (s + 6 * (k + 1)) / 0 = (s + 7 * (k + 1)) / 0 then CL ((s + 7 * (k + 1)) % 7) (s + 7 * (k + 1) - (s + 6 * (k + 1)) - 1) else PL ((s + 7 * (k + 1)) % 7) ((s + 6 * (k + 1)) % 7))
    rwa [if_pos (by simp), show (s+7*(k+1))%7 = s by omega, show s+7*(k+1)-(s+6*(k+1))-1 = k by omega] at this
  have a := le_of_abs_le (S4_le H hs P fun a b c d => HC (kp1 s k) (kq1 s k) a b c d - ∑ u ∈ range 144, Bk s u k a b * Ob u c d)
  --> a : (S4 (CL s k) fun a b c d => HC (kp1 s k) (kq1 s k) ↑a ↑b ↑c ↑d - ∑ u ∈ range 144, Bk s u k ↑a ↑b * Ob u ↑c ↑d) ≤ ∑ q, |HC (kp1 s k) (kq1 s k) ↑q.1 ↑q.2.1 ↑q.2.2.1 ↑q.2.2.2 - ∑ u ∈ range 144, Bk s u k ↑q.1 ↑q.2.1 * Ob u ↑q.2.2.1 ↑q.2.2.2|
  have b := S4_mul (CL s k) 1 (mk 12 (HT (kp1 s k) (kq1 s k) 0 0))
  --> b : (S4 (CL s k) fun a b c e => 1 a b * mk 12 (HT (kp1 s k) (kq1 s k) 0 0) c e) = ((CL s k) 1) (mk 12 (HT (kp1 s k) (kq1 s k) 0 0))
  have c (u) (hu : u ∈ range 144) : S4 (CL s k) (fun a b c d => Bk s u k a b * Ob u c d) = cu s u k + Oc s u * R1 (sb s (k+1)) (mk 12 (Bk s u k)) := by
    refine (S4_mul _ (mk 12 (Bk s u k)) (mk 12 (Ob u))).trans ?_
    --> ⊢ ((CL s k) (mk 12 (Bk s u k))) (mk 12 (Ob u)) = cu s u k + Oc s u * R1 (sb s (k + 1)) (mk 12 (Bk s u k))
    rw [show mk 12 (Ob u) = mk 12 (Os s u) + Oc s u • 1 by ext a b; simp [mk, (H.h5 s hs u (mem_range.1 hu)).2.2.2 a a.2 b b.2, Matrix.one_apply, Fin.val_inj], map_add, map_smul, P.l, CL_a]; /-> ⊢ CC s k (mk 12 (Bk s u k)) (mk 12 (Os s u)) + Oc s u • … = cu s u k + Oc s u * R1 (sb s (k + 1)) (mk 12 (Bk s u k)) -/ rfl
  have c := sum_congr rfl c
  --> c : (∑ x ∈ range 144, S4 (CL s k) fun a b c d => Bk s x k ↑a ↑b * Ob x ↑c ↑d) = ∑ x ∈ range 144, (cu s x k + Oc s x * R1 (sb s (k + 1)) (mk 12 (Bk s x k)))
  have e : base s k = R1 s (mk 12 (HT (kp1 s k) (kq1 s k) 0 0)) + res (kp1 s k) (kq1 s k) + ∑ u ∈ range 144, Oc s u * R1 (sb s (k+1)) (mk 12 (Bk s u k)) := by
    simp only [base, sum_range (n := 12), R1, mk, Matrix.of_apply]
  have a := a.trans_eq (c := res (kp1 s k) (kq1 s k)) (by simp only [res, sum_range (n := 12), Fintype.sum_prod_type, Bk])
  --> a : … ≤ res (kp1 s k) (kq1 s k)
  rw [P.r] at b; rw [e]
  --> b : (S4 (CL s k) fun a b c e => 1 a b * mk 12 (HT (kp1 s k) (kq1 s k) 0 0) c e) = R1 s (mk 12 (HT (kp1 s k) (kq1 s k) 0 0))
  --> ⊢ … ≤ R1 s (mk 12 (HT (kp1 s k) (kq1 s k) 0 0)) + res (kp1 s k) (kq1 s k) + ∑ u ∈ range 144, Oc s u * R1 (sb s (k + 1)) (mk 12 (Bk s u k)) + ∑ u ∈ range 144, cu s u k
  generalize R1 s _ = x at b ⊢
  --> x : ℝ;  b : (S4 (CL s k) fun a b c e => 1 a b * mk 12 (HT (kp1 s k) (kq1 s k) 0 0) c e) = x
  --> ⊢ … ≤ x + res (kp1 s k) (kq1 s k) + … + ∑ u ∈ range 144, cu s u k
  simp only [S4, HC, sub_mul, sum_sub_distrib, sum_add_distrib, sum_mul, sum_comm (γ := Q4)] at a c
  --> a : ∑ x, HT (kp1 s k) (kq1 s k) ↑x.1 ↑x.2.1 ↑x.2.2.1 ↑x.2.2.2 * T4 (CL s k) x - ∑ x, (if ↑x.1 = ↑x.2.1 then HT (kp1 s k) (kq1 s k) 0 0 ↑x.2.2.1 ↑x.2.2.2 else 0) * T4 (CL s k) x - ∑ y ∈ range 144, ∑ x, Bk s y k ↑x.1 ↑x.2.1 * Ob y ↑x.2.2.1 ↑x.2.2.2 * T4 (CL s k) x ≤ res (kp1 s k) (kq1 s k)
  --> c : ∑ x ∈ range 144, ∑ x_1, Bk s x k ↑x_1.1 ↑x_1.2.1 * Ob x ↑x_1.2.2.1 ↑x_1.2.2.2 * T4 (CL s k) x_1 = ∑ x ∈ range 144, cu s x k + ∑ x ∈ range 144, …
  simp only [S4, Matrix.one_apply, boole_mul, ← Fin.val_inj, mk, Matrix.of_apply] at b
  --> b : ∑ x, (if ↑x.1 = ↑x.2.1 then HT (kp1 s k) (kq1 s k) 0 0 ↑x.2.2.1 ↑x.2.2.2 else 0) * T4 (CL s k) x = x
  rw [S4]; /-> ⊢ ∑ q, HT (kp1 s k) (kq1 s k) ↑q.1 ↑q.2.1 ↑q.2.2.1 ↑q.2.2.2 * T4 (CL s k) q ≤ … -/ linear_combination a + b + c

open Classical
lemma off_eq (p q : ℕ) : ∑ s ∈ range 7, S4 (PE s (p-100, -q)) (hint p q · · · ·) = off p q + ∑ s ∈ range 7, if 100 ≤ s+p ∧ s+p < 107 then S4 (CL s (7*q+99-p)) (hint p q · · · ·) else 0 := by
  have e (a b c d) : hdir p q (max a b) (min a b) (max c d) (min c d) = hdir p q a b c d := by
    have k (w a b) : max (ox w (max a b)) (ox w (min a b)) = max (ox w a) (ox w b) ∧ min (ox w (max a b)) (ox w (min a b)) = min (ox w a) (ox w b) := by
      rcases le_total a b with h | h <;> simp [h]; /-> h : a ≤ b  ⊢ max (ox w b) (ox w a) = max (ox w a) (ox w b) ∧ min (ox w b) (ox w a) = min (ox w a) (ox w b) -/ omega
    simp only [hdir, XS0, XS1, XS2, XS3, k]
  simp only [off, min_le_max, and_self, if_true, e, ← hint.eq_1, ← sum_add_distrib]
  --> ⊢ … = ∑ x ∈ range 7, ((if 100 ≤ x + p ∧ x + p < 107 then 0 else ∑ x_1 ∈ range 12, ∑ x_2 ∈ range 12, (∑ x_3 ∈ range 12, ∑ x_4 ∈ range 12, hint p q x_1 x_2 x_3 x_4 * r1 x x_3 x_4) * r1 ((x + p + 5) % 7) x_1 x_2) + if 100 ≤ x + p ∧ x + p < 107 then S4 (CL x (7 * q + 99 - p)) … else 0)
  refine sum_congr rfl fun s hs => ?_
  --> s : ℕ;  hs : s ∈ range 7
  --> ⊢ (S4 (PE s (↑p - 100, -↑q)) …) = (if 100 ≤ s + p ∧ s + p < 107 then 0 else ∑ x ∈ range 12, ∑ x_1 ∈ range 12, (∑ x_2 ∈ range 12, ∑ x_3 ∈ range 12, hint p q x x_1 x_2 x_3 * r1 s x_2 x_3) * r1 ((s + p + 5) % 7) x x_1) + if 100 ≤ s + p ∧ s + p < 107 then S4 (CL s (7 * q + 99 - p)) … else 0
  rw [PE]; split_ifs <;> try omega
  --> h✝¹ : 0 ≤ ↑s + (↑p - 100, -↑q).1 ∧ ↑s + (↑p - 100, -↑q).1 < 7;  h✝ : 100 ≤ s + p ∧ s + p < 107
  --> ⊢ (S4 (CL s (-7 * (↑p - 100, -↑q).2 - (↑p - 100, -↑q).1 - 1).toNat) …) = 0 + …
  · rw [zero_add]; congr 2; /-> ⊢ (-7 * (↑p - 100, -↑q).2 - (↑p - 100, -↑q).1 - 1).toNat = 7 * q + 99 - p -/ omega
  --> h✝¹ : ¬(0 ≤ ↑s + (↑p - 100, -↑q).1 ∧ ↑s + (↑p - 100, -↑q).1 < 7);  h✝ : ¬(100 ≤ s + p ∧ s + p < 107)
  --> ⊢ (S4 (PL s ((↑s + (↑p - 100, -↑q).1) % 7).toNat) …) = … + 0
  have r (s a b) : R1 s (EL a b) = r1 s a b := by simp [R1, EL, Matrix.single, ite_and]
  simp only [S4, T4, PL_a, r, Fintype.sum_prod_type, sum_range, add_zero, sum_mul, show (((s:ℤ)+(p-100))%7).toNat = (s+p+5)%7 by omega, mul_assoc, mul_comm (r1 s _ _)]

def NW (s : ℕ) (d : ℤ × ℤ) : ℝ := if half d then VV s d - mono s ((s+d.1)%7).toNat d.1 d.2 else 0
lemma near_sum : ∑ s ∈ range 7, ∑ d ∈ Bx 100, NW s d ≤ Enear := by
  have a (s) : ∑ x ∈ range 201 ×ˢ range 101, NW s (x.1-100, -x.2) = ∑ d ∈ Bx 100, NW s d :=
    sum_of_injOn (fun x : ℕ × ℕ => ((x.1-100, -x.2) : ℤ × ℤ)) (fun _ _ _ _ => by simp [Prod.ext_iff]) (fun _ => by simp [nz]; /-> s : ℕ;  x✝ : ℕ × ℕ  ⊢ x✝.1 < 201 → x✝.2 < 101 → (↑x✝.1 - 100).natAbs ≤ 100 ∧ x✝.2 ≤ 100 -/ omega)
      (fun d h k => if_neg fun l => k ⟨((d.1+100).toNat, (-d.2).toNat), by simp only [mem_Bx, nz, half, mem_coe, mem_product, mem_range, Prod.ext_iff] at h l ⊢; omega⟩) fun _ _ => rfl
  have b : ∑ s ∈ range 7, ∑ x ∈ range 201 ×ˢ range 101, (if 0 < x.2 ∨ x.1 < 100 then if 100 ≤ s+x.1 ∧ s+x.1 < 107 then S4 (CL s (7*x.2+99-x.1)) (hint x.1 x.2 · · · ·) else 0 else 0) ≤ Ein := by
    unfold Ein CH; refine sum_le_sum fun s hs => ?_
    --> s : ℕ;  hs : s ∈ range 7
    --> ⊢ (∑ x ∈ range 201 ×ˢ range 101, …) ≤ ∑ k ∈ range (700 + s), base s k + ∑ u ∈ range 144, chain s u
    rw [mem_range] at hs
    --> hs : s < 7
    refine le_of_eq_of_le (sum_of_injOn (s := range (700+s)) (fun k => (kp1 s k + 94, kq1 s k)) ?_ ?_ ?_ ?_).symm ((sum_le_sum fun k _ => in_le H hs k).trans ?_)
    --> ⊢ Set.InjOn (fun k => (kp1 s k + 94, kq1 s k)) ↑(range (700 + s))
    · intro _ _ _ _; simp only [kp1, kq1, sb, Prod.ext_iff]; /-> a✝¹ : x₁✝ ∈ ↑(range (700 + s));  a✝ : x₂✝ ∈ ↑(range (700 + s))  ⊢ (s + 6 * (x₁✝ + 1)) % 7 + 6 - s + 94 = (s + 6 * (x₂✝ + 1)) % 7 + 6 - s + 94 ∧ (x₁✝ + 7 - s) / 7 = (x₂✝ + 7 - s) / 7 → x₁✝ = x₂✝ -/ omega
    --> ⊢ Set.MapsTo (fun k => (kp1 s k + 94, kq1 s k)) ↑(range (700 + s)) ↑(range 201 ×ˢ range 101)
    · intro _; simp only [kp1, kq1, sb, mem_coe, mem_product, mem_range]; /-> ⊢ x✝ < 700 + s → (s + 6 * (x✝ + 1)) % 7 + 6 - s + 94 < 201 ∧ (x✝ + 7 - s) / 7 < 101 -/ omega
    --> ⊢ ∀ i ∈ range 201 ×ˢ range 101, i ∉ (fun k => (kp1 s k + 94, kq1 s k)) '' ↑(range (700 + s)) → (if 0 < i.2 ∨ i.1 < 100 then if 100 ≤ s + i.1 ∧ s + i.1 < 107 then S4 (CL s (7 * i.2 + 99 - i.1)) fun x1 x2 x3 x4 => hint i.1 i.2 ↑x1 ↑x2 ↑x3 ↑x4 else 0 else 0) = 0
    · intro x h k; split_ifs <;> try rfl
      --> x : ℕ × ℕ;  h : x ∈ range 201 ×ˢ range 101
      --> k : x ∉ (fun k => (kp1 s k + 94, kq1 s k)) '' ↑(range (700 + s));  h✝¹ : 0 < x.2 ∨ x.1 < 100
      --> h✝ : 100 ≤ s + x.1 ∧ s + x.1 < 107
      --> ⊢ (S4 (CL s (7 * x.2 + 99 - x.1)) fun x1 x2 x3 x4 => hint x.1 x.2 ↑x1 ↑x2 ↑x3 ↑x4) = 0
      exact (k ⟨7*x.2+99-x.1, by simp only [kp1, kq1, sb, mem_coe, mem_product, mem_range, Prod.ext_iff] at h ⊢; omega⟩).elim
    · intro k _
      --> k : ℕ;  a✝ : k ∈ range (700 + s)
      --> ⊢ (S4 (CL s k) fun x1 x2 x3 x4 => HT (kp1 s k) (kq1 s k) ↑x1 ↑x2 ↑x3 ↑x4) = if 0 < (kp1 s k + 94, kq1 s k).2 ∨ (kp1 s k + 94, kq1 s k).1 < 100 then if 100 ≤ s + (kp1 s k + 94, kq1 s k).1 ∧ s + (kp1 s k + 94, kq1 s k).1 < 107 then S4 (CL s (7 * (kp1 s k + 94, kq1 s k).2 + 99 - (kp1 s k + 94, kq1 s k).1)) fun x1 x2 x3 x4 => hint (kp1 s k + 94, kq1 s k).1 (kp1 s k + 94, kq1 s k).2 ↑x1 ↑x2 ↑x3 ↑x4 else 0 else 0
      rw [if_pos, if_pos, show 7*kq1 s k+99-(kp1 s k+94) = k from ?_]
      --> ⊢ … = S4 (CL s k) …
      · simp only [HT]
      --> ⊢ 7 * kq1 s k + 99 - (kp1 s k + 94) = k
      all_goals simp only [kp1, kq1, sb]; omega
    --> ⊢ ∑ i ∈ range (700 + s), (base s i + ∑ u ∈ range 144, cu s u i) ≤ …
    rw [sum_add_distrib, sum_comm]; gcongr with u hu
    --> u : ℕ;  hu : u ∈ range 144  ⊢ ∑ x ∈ range (700 + s), cu s u x ≤ chain s u
    rw [mem_range] at hu
    --> hu : u < 144
    obtain ⟨_, -, -, h⟩ := chain_ok H hs hu
    --> w✝ : N3;  h : ∑ j ∈ range (if 50 < Kmu s u then 50 else 700 + s), cu s u j ≤ chain s u
    rwa [if_neg (H.h5 s hs u hu).2.1.not_gt] at h
  grw [Enear, ← b]; simp only [← a]
  rw [sum_comm (s := range 7), sum_comm (s := range 7), ← sum_product' (range 201), ← sum_add_distrib]
  --> ⊢ ∑ y ∈ range 201 ×ˢ range 101, ∑ x ∈ range 7, NW x (↑y.1 - 100, -↑y.2) ≤ ∑ x ∈ range 201 ×ˢ range 101, ((∑ x_1 ∈ range 7, if 0 < x.2 ∨ x.1 < 100 then if 100 ≤ x_1 + x.1 ∧ x_1 + x.1 < 107 then S4 (CL x_1 (7 * x.2 + 99 - x.1)) fun x1 x2 x3 x4 => hint x.1 x.2 ↑x1 ↑x2 ↑x3 ↑x4 else 0 else 0) + if 0 < x.2 ∨ x.1 < 100 then off x.1 x.2 + ∑ s ∈ range 7, (1e-12 - mono s ((s + x.1 + 5) % 7) (↑x.1 - 100) (-↑x.2)) else 0)
  refine sum_le_sum fun ⟨p, q⟩ h => ?_
  --> x✝ : ℕ × ℕ;  p q : ℕ;  h : (p, q) ∈ range 201 ×ˢ range 101  ⊢ (long)
  simp only [mem_product, mem_range] at h
  --> h : p < 201 ∧ q < 101  ⊢ (long)
  have e : half (p-100, -q) ↔ 0 < q ∨ p < 100 := by simp only [half]; /-> ⊢ -↑q < 0 ∨ -↑q = 0 ∧ ↑p - 100 < 0 ↔ 0 < q ∨ p < 100 -/ omega
  simp only [NW, e]; split_ifs with k
  swap; /-> k : ¬(0 < q ∨ p < 100)  ⊢ ∑ x ∈ range 7, 0 ≤ ∑ x ∈ range 7, 0 + 0 -/ simp
  --> k : 0 < q ∨ p < 100
  --> ⊢ ∑ x ∈ range 7, (VV x (↑p - 100, -↑q) - mono x ((↑x + (↑p - 100)) % 7).toNat ↑(↑p - 100) ↑(-↑q)) ≤ (∑ x ∈ range 7, if 100 ≤ x + p ∧ x + p < 107 then S4 (CL x (7 * q + 99 - p)) fun x1 x2 x3 x4 => hint p q ↑x1 ↑x2 ↑x3 ↑x4 else 0) + (off p q + ∑ x ∈ range 7, (1e-12 - mono x ((x + p + 5) % 7) (↑p - 100) (-↑q)))
  rw [add_left_comm, ← add_assoc, ← off_eq H, ← sum_add_distrib]
  --> ⊢ … ≤ ∑ x ∈ range 7, ((S4 (PE x (↑p - 100, -↑q)) …) + …)
  refine sum_le_sum fun s hs => ?_
  --> s : ℕ;  hs : s ∈ range 7
  --> ⊢ VV s (↑p - 100, -↑q) - mono s ((↑s + (↑p - 100)) % 7).toNat ↑(↑p - 100) ↑(-↑q) ≤ (S4 (PE s (↑p - 100, -↑q)) …) + (1e-12 - mono s ((s + p + 5) % 7) (↑p - 100) (-↑q))
  rw [show (((s:ℤ)+(p-100))%7).toNat = (s+p+5)%7 by omega]; push_cast
  --> ⊢ VV s (↑p - 100, -↑q) - … ≤ (S4 (PE s (↑p - 100, -↑q)) fun x1 x2 x3 x4 => hint p q ↑x1 ↑x2 ↑x3 ↑x4) + (1e-12 - mono s ((s + p + 5) % 7) (↑p - 100) (-↑q))
  linarith [near H (mem_range.1 hs) h.1 h.2 (e.2 k)]

def FW (d : ℤ × ℤ) : ℝ := if half d ∧ 100 < nz d then far d.1 d.2 else 0
lemma far_sum : Summable FW ∧ ∑' d, FW d ≤ Efar + (upar 1 + upar 2 + upar 3/100 + upar 4/130000) * (8/65^3/NF) := by
  have k (S) (h) := (sum_le_sum (f := fun d => |FW d|) fun d _ => by unfold FW; split_ifs <;> simp).trans (far_tail H (S := S) h)
  --> k : ∀ (S : Finset (ℤ × ℤ)), (∀ d ∈ S, NF < nz d) → ∑ i ∈ S, |FW i| ≤ (upar 1 + upar 2 + upar 3 / 100 + upar 4 / 130000) * (8 / 65 ^ 3 / ↑NF)
  have s : Summable FW := .of_abs (summable_of_sum_le (fun _ => abs_nonneg _) fun S => (sum_inter_add_sum_sdiff S (Bx NF) _).ge.trans
    (add_le_add (sum_le_sum_of_subset_of_nonneg inter_subset_right fun _ _ _ => abs_nonneg _) (k _ (by simp))))
  refine ⟨s, (tsum_cut s NF fun S h => (sum_le_sum fun _ _ => le_abs_self _).trans (k S h)).trans_eq (congrArg (· + _) ?_)⟩
  --> ⊢ ∑ d ∈ Bx NF, FW d = Efar
  rw [Bx_sum, Efar]; /-> ⊢ ∑ p ∈ range (2 * NF + 1), ∑ q ∈ range (2 * NF + 1), FW (↑p - ↑NF, ↑q - ↑NF) = ∑ p ∈ range (2 * NF + 1), ∑ q ∈ range (2 * NF + 1), if (q < NF ∨ q = NF ∧ p < NF) ∧ (q + 100 < NF ∨ p + 100 < NF ∨ NF + 100 < p) then far (↑p - ↑NF) (↑q - ↑NF) else 0 -/ refine sum_congr rfl fun p _ => sum_congr rfl fun q _ => if_congr (by simp only [half, nz]; omega) (by simp) rfl

theorem up {b} (hb : upper < b) : ¬Claim b := by
  intro C
  --> C : Claim b  ⊢ False
  obtain ⟨f1, f2⟩ := far_sum H
  --> f1 : Summable FW
  --> f2 : ∑' (d : ℤ × ℤ), FW d ≤ Efar + (upar 1 + upar 2 + upar 3 / 100 + upar 4 / 130000) * (8 / 65 ^ 3 / ↑NF)
  obtain ⟨m1, m2⟩ := mad_sum H
  --> m1 : Summable mad;  m2 : ∑' (d : ℤ × ℤ), mad d ≤ 2 * Emad
  have n (s) : HasSum (fun d => if nz d ≤ 100 then NW s d else 0) (∑ d ∈ Bx 100, NW s d) := by
    rw [← sum_congr rfl fun d h => if_pos (mem_Bx.1 h) (t := NW s d) (e := 0)]; /-> ⊢ HasSum (fun d => if nz d ≤ 100 then NW s d else 0) (∑ d ∈ Bx 100, if nz d ≤ 100 then NW s d else 0) -/ exact hasSum_sum_of_ne_finset_zero fun d h => if_neg (by simpa using h)
  have T := thermo (ε := (b-upper)/4) (fun s hs => ((((n s).add f1.hasSum).add (m1.hasSum.div_const 2)).add (cell_sum.div_const 2)).sub (bgs_sum H (mem_range.1 hs))) (by linarith)
  --> T : ∀ᶠ (n : ℕ) in atTop, ∑ j ∈ grid n, ∑ i ∈ grid n, ((if nz (i - j) ≤ 100 then NW (sj j) (i - j) else 0) + FW (i - j) + mad (i - j) / 2 + (∫ (s : P2), pot (RR (i - j) - Em s) ∂cell - pot (RR (i - j))) / 2 - (bgs (sj j) (i - j) - pot (RR (i - j)) - dip (sj j) (RR (i - j)))) ≤ ∑ j ∈ grid n, (∑ d ∈ Bx 100, NW (sj j) d + ∑' (b : ℤ × ℤ), FW b + (∑' (b : ℤ × ℤ), mad b) / 2 + 0 / 2 - 0) + 2 * ((b - upper) / 4) * ↑n ^ 2
  obtain ⟨m, h⟩ := eventually_atTop.1 (T.and C)
  --> m : ℕ
  obtain ⟨n, k, n0, nm, h2, h7⟩ : ∃ n k, 0 < n ∧ m ≤ n ∧ 2 ∣ n ∧ n = 7*k := ⟨14*m+14, 2*m+2, by omega⟩
  obtain ⟨T, C⟩ := h n nm
  --> T : ∑ j ∈ grid n, ∑ i ∈ grid n, ((if nz (i - j) ≤ 100 then NW (sj j) (i - j) else 0) + FW (i - j) + mad (i - j) / 2 + (∫ (s : P2), pot (RR (i - j) - Em s) ∂cell - pot (RR (i - j))) / 2 - (bgs (sj j) (i - j) - pot (RR (i - j)) - dip (sj j) (RR (i - j)))) ≤ ∑ j ∈ grid n, (∑ d ∈ Bx 100, NW (sj j) d + ∑' (b : ℤ × ℤ), FW b + (∑' (b : ℤ × ℤ), mad b) / 2 + 0 / 2 - 0) + 2 * ((b - upper) / 4) * ↑n ^ 2
  --> C : ∀ (ψ : (Fin (n ^ 2) → Space) → ℝ), IsState (n ^ 2) (n ^ 2 / 2) ψ → ↑n ^ 2 * b ≤ energy (coulomb n) ψ
  have a := trial H ⟨k, h7⟩ h2 n0 C
  --> a : ↑n ^ 2 * b ≤ self n + ∑ j ∈ grid n, (R1 (sj j) (H1 n j) + ∑ i ∈ grid n, if half (i - j) then VV (sj j) (i - j) else 0)
  have av (f : ℕ → ℝ) : ∑ j ∈ grid n, f (sj j) = n^2/7 * ∑ s ∈ range 7, f s := by
    have := per_sum 7 k f
    --> this : ∑ p ∈ Ico 0 ↑(7 * k), f (p % ↑7).toNat = ↑k * ∑ s ∈ range 7, f s
    rw [← h7, Nat.cast_ofNat] at this
    --> this : ∑ p ∈ Ico 0 ↑n, f (p % 7).toNat = ↑k * ∑ s ∈ range 7, f s
    simp only [grid, sum_product_right, sj, this, sum_const, Int.card_Ico, sub_zero, Int.toNat_natCast]; simp [h7]; /-> ⊢ 7 * ↑k * (↑k * ∑ s ∈ range 7, f s) = (7 * ↑k) ^ 2 / 7 * ∑ s ∈ range 7, f s -/ ring
  let g (j i) := iv (RR (i-j)) + dip (sj j) (RR (i-j)) + dip (sj i) (RR (j-i))
  let w (j i) := (if half (i-j) then g j i else 0) - dip (sj j) (RR (i-j))
  have c := le_trans (sum_le_sum fun j _ => sum_le_sum (f := fun i => (∫ s, pot (RR (i-j) - Em s) ∂cell)/2 - bgs (sj j) (i-j) + (if half (i-j) then VV (sj j) (i-j) else 0) + (w i j/2 - w j i/2)) fun i _ => by
    --> j : ℤ × ℤ;  x✝¹ : j ∈ grid n;  i : ℤ × ℤ;  x✝ : i ∈ grid n
    --> ⊢ ((∫ (s : P2), pot (RR (i - j) - Em s) ∂cell) / 2 - bgs (sj j) (i - j) + if half (i - j) then VV (sj j) (i - j) else 0) + (w i j / 2 - w j i / 2) ≤ (if nz (i - j) ≤ 100 then NW (sj j) (i - j) else 0) + FW (i - j) + mad (i - j) / 2 + (∫ (s : P2), pot (RR (i - j) - Em s) ∂cell - pot (RR (i - j))) / 2 - (bgs (sj j) (i - j) - pot (RR (i - j)) - dip (sj j) (RR (i - j)))
    have r : RR (j-i) = -RR (i-j) := by simp [RR_sub]
    have q (s R) : dip s (-R) = -dip s R := by simp [dip, iv_neg]; /-> ⊢ (-(R.ofLp 0 * mm s 1 0) + -(R.ofLp 1 * mm s 0 1)) * iv R ^ 3 = -((R.ofLp 0 * mm s 1 0 + R.ofLp 1 * mm s 0 1) * iv R ^ 3) -/ ring
    have m (d) : iv (RR d) - pot (RR d) ≤ mad d := by unfold mad; split_ifs with h; rfl; /-> h : d ∉ Bx (3 * NM + 1)  ⊢ iv (RR d) - pot (RR d) ≤ 530 / 65 ^ 3 * (1 / ↑(nz d) ^ 3) -/ exact pot_ge (by have := H.h7.2.1; simp at h; /-> this : 100 ≤ NM;  h : 3 * NM + 1 < nz d  ⊢ 100 < nz d -/ omega)
    have e : mono (sj j) ((sj j + (i-j).1)%7).toNat (i-j).1 (i-j).2 = g j i := by
      rw [show ((sj j + (i-j).1)%7).toNat = sj i by simp only [sj, Prod.fst_sub]; /-> ⊢ ((↑(j.1 % 7).toNat + (i.1 - j.1)) % 7).toNat = (i.1 % 7).toNat -/ omega]
      --> ⊢ mono (sj j) (sj i) ↑(i - j).1 ↑(i - j).2 = g j i
      simp only [g, r, q]; simp only [mono, dip, vv_eq, RR_0, RR_1]; ring
    have f := far_le H (s := sj j) (d := i-j) (by unfold sj; omega)
    --> f : half (i - j) → 100 < nz (i - j) → VV (sj j) (i - j) - mono (sj j) ((↑(sj j) + (i - j).1) % 7).toNat ↑(i - j).1 ↑(i - j).2 ≤ far ↑(i - j).1 ↑(i - j).2
    simp only [w, NW, FW, e, g, r, q, iv_neg] at f ⊢
    --> f : half (i - j) → 100 < nz (i - j) → VV (sj j) (i - j) - (iv (RR (i - j)) + dip (sj j) (RR (i - j)) + -dip (sj i) (RR (i - j))) ≤ far ↑(i - j).1 ↑(i - j).2
    --> ⊢ (long)
    have m := m (i-j)
    --> h : ∀ (b_1 : ℕ), m✝¹ ≤ b_1 → …;  nm : m✝¹ ≤ n;  m : iv (RR (i - j)) - pot (RR (i - j)) ≤ mad (i - j)
    --> ⊢ (long)
    obtain ⟨u, v⟩ | ⟨u, v⟩ | ⟨u, v, z⟩ : half (i-j) ∧ ¬half (j-i) ∨ ¬half (i-j) ∧ half (j-i) ∨ ¬half (i-j) ∧ ¬half (j-i) ∧ i = j := by
      simp only [half, Prod.fst_sub, Prod.snd_sub, Prod.ext_iff]; /-> ⊢ (i.2 - j.2 < 0 ∨ i.2 - j.2 = 0 ∧ i.1 - j.1 < 0) ∧ ¬(j.2 - i.2 < 0 ∨ j.2 - i.2 = 0 ∧ j.1 - i.1 < 0) ∨ ¬(i.2 - j.2 < 0 ∨ i.2 - j.2 = 0 ∧ i.1 - j.1 < 0) ∧ (j.2 - i.2 < 0 ∨ j.2 - i.2 = 0 ∧ j.1 - i.1 < 0) ∨ ¬(i.2 - j.2 < 0 ∨ i.2 - j.2 = 0 ∧ i.1 - j.1 < 0) ∧ ¬(j.2 - i.2 < 0 ∨ j.2 - i.2 = 0 ∧ j.1 - i.1 < 0) ∧ i.1 = j.1 ∧ i.2 = j.2 -/ omega
    all_goals simp only [u, v, if_true, if_false, true_and, false_and, ite_self]
    --> ⊢ … + VV (sj j) (i - j) + ((0 - -dip (sj i) (RR (i - j))) / 2 - (iv (RR (i - j)) + dip (sj j) (RR (i - j)) + -dip (sj i) (RR (i - j)) - dip (sj j) (RR (i - j))) / 2) ≤ ((if nz (i - j) ≤ 100 then VV (sj j) (i - j) - (iv (RR (i - j)) + dip (sj j) (RR (i - j)) + -dip (sj i) (RR (i - j))) else 0) + if 100 < nz (i - j) then far ↑(i - j).1 ↑(i - j).2 else 0) + mad (i - j) / 2 + … - …
    · split_ifs with _ _ l <;> first | omega | linear_combination m/2 | linear_combination m/2 + f u l
    --> u : ¬half (i - j);  v : half (j - i)
    --> ⊢ … + 0 + ((iv (RR (i - j)) + -dip (sj i) (RR (i - j)) + dip (sj j) (RR (i - j)) - -dip (sj i) (RR (i - j))) / 2 - (0 - dip (sj j) (RR (i - j))) / 2) ≤ 0 + 0 + mad (i - j) / 2 + … - …
    · linear_combination m/2
    --> u : ¬half (i - j);  z : i = j
    --> ⊢ … + 0 + ((0 - -dip (sj i) (RR (i - j))) / 2 - (0 - dip (sj j) (RR (i - j))) / 2) ≤ 0 + 0 + mad (i - j) / 2 + … - …
    · have : iv (RR (i-j)) = 0 := by rw [RR_sub, z]; /-> ⊢ iv (RR j - RR j) = 0 -/ simp [iv]
      simp only [dip, this] at m ⊢; linear_combination m/2) T
  --> c : ∑ i ∈ grid n, ∑ i_1 ∈ grid n, (((∫ (s : P2), pot (RR (i_1 - i) - Em s) ∂cell) / 2 - bgs (sj i) (i_1 - i) + if half (i_1 - i) then VV (sj i) (i_1 - i) else 0) + (w i_1 i / 2 - w i i_1 / 2)) ≤ ∑ j ∈ grid n, (∑ d ∈ Bx 100, NW (sj j) d + ∑' (b : ℤ × ℤ), FW b + (∑' (b : ℤ × ℤ), mad b) / 2 + 0 / 2 - 0) + 2 * ((b - upper) / 4) * ↑n ^ 2
  simp only [self_eq, H1_eq, sum_add_distrib, sum_sub_distrib, av kin, av fun s => ∑ d ∈ Bx 100, NW s d, sum_comm (f := fun j i => w i j/2), sub_self] at a c
  --> a : ↑n ^ 2 * b ≤ ∑ j ∈ grid n, ∑ i ∈ grid n, (∫ (s : P2), pot (RR (i - j) - Em s) ∂cell) / 2 + (↑n ^ 2 / 7 * ∑ s ∈ range 7, kin s - ∑ x ∈ grid n, ∑ i ∈ grid n, bgs (sj x) (i - x) + ∑ x ∈ grid n, ∑ i ∈ grid n, if half (i - x) then VV (sj x) (i - x) else 0)
  simp only [sum_const, show #(grid n) = n^2 by simp [grid, sq], nsmul_eq_mul, Nat.cast_pow] at c
  --> c : (∑ x ∈ grid n, ∑ x_1 ∈ grid n, (∫ (s : P2), pot (RR (x_1 - x) - Em s) ∂cell) / 2 - ∑ x ∈ grid n, ∑ x_1 ∈ grid n, bgs (sj x) (x_1 - x) + ∑ x ∈ grid n, ∑ x_1 ∈ grid n, if half (x_1 - x) then VV (sj x) (x_1 - x) else 0) + 0 ≤ ↑n ^ 2 / 7 * ∑ s ∈ range 7, ∑ d ∈ Bx 100, NW s d + ↑n ^ 2 * ∑' (b : ℤ × ℤ), FW b + ↑n ^ 2 * ((∑' (b : ℤ × ℤ), mad b) / 2) + ↑n ^ 2 * (0 / 2) - ↑n ^ 2 * 0 + 2 * ((b - upper) / 4) * ↑n ^ 2
  have ns := near_sum H
  --> ns : ∑ s ∈ range 7, ∑ d ∈ Bx 100, NW s d ≤ Enear
  unfold upper at hb c
  --> hb : (∑ s ∈ range 7, kin s + Enear) / 7 + Efar + (upar 1 + upar 2 + upar 3 / 100 + upar 4 / 130000) * (8 / ↑(65 ^ 3) / ↑NF) + Emad < b
  --> c : … ≤ … + 2 * ((b - ((∑ s ∈ range 7, kin s + Enear) / 7 + Efar + (upar 1 + upar 2 + upar 3 / 100 + upar 4 / 130000) * (8 / ↑(65 ^ 3) / ↑NF) + Emad)) / 4) * ↑n ^ 2
  apply lt_irrefl (0:ℝ)
  --> ⊢ 0 < 0
  linear_combination a + c + (n:ℝ)^2 * (ns/7 + f2 + m2/2) + mul_lt_mul_of_pos_left hb (by positivity : (0:ℝ) < n^2)/2
end Up
end

theorem main : Facts → Claim (-0.024814036) ∧ ¬Claim (-0.02429313) := by
  rintro ⟨u0, u1, u2, u3, u4, u5, u6, u7, u8, l0, l1, l2, l3, l4, l5, l6, l7, l8, l9, l10, l11, l12, l13, l14, l15, l16, l17, l18, l19, l20, l21, h, -⟩
  --> u0 : ∀ a < 4, ∀ b < 4, ∑ p ∈ Finset.range 30, ∑ q ∈ Finset.range 30, Numerics.oraw 0 a p * Numerics.oraw 0 b q * (30 * ∑ c ∈ Finset.range 32, ∑ l ∈ Finset.range 3, ∑ k ∈ Finset.range 3, Numerics.bs 0 (c + 16 * 1) p k * Numerics.bs 0 c q l * ↑(60 / (k + l + 1))) = 0
  --> u1 : ∀ w < 2, ∀ a < 5, 0 < Numerics.onrm w a ∧ ∑ p ∈ Finset.range 30, |Numerics.oc w a p| ≤ 4
  --> u2 : ∀ a < 12, Numerics.ox 0 a < 4 ∧ Numerics.ox 1 a < 4 ∧ ∀ b < 12, a = b ∨ Numerics.ox 0 a ≠ Numerics.ox 0 b ∨ Numerics.ox 1 a ≠ Numerics.ox 1 b
  --> u3 : ∀ g < 2, (∀ t < Numerics.nt g, 0 ≤ Numerics.qw g t) ∧ ↑(if g = 0 then 900 else 16000) < Numerics.qr g (Numerics.qn g) ∧ ∀ i < Numerics.qn g, 0 ≤ Numerics.qgap g (Numerics.qr g i) (Numerics.qr g i) ∧ 0 ≤ Numerics.qgap g (Numerics.qr g i) (Numerics.qr g (i + 1))
  --> u5 : ∀ s < 7, ∀ u < 144, 0 < Numerics.Kmu s u ∧ Numerics.Kmu s u ≤ 50 ∧ (Numerics.psd 12 fun a b => (if a = b then 1 ^ 2 else 0) - ∑ c ∈ Finset.range 12, Numerics.Os s u a c * Numerics.Os s u b c) ∧ ∀ a < 12, ∀ b < 12, Numerics.Ob u a b = Numerics.Os s u a b + if a = b then Numerics.Oc s u else 0
  --> u7 : 2000 ≤ Numerics.NF ∧ 100 ≤ Numerics.NM ∧ Numerics.ek 50 ≤ 0.1
  --> u8 : ∑ t ∈ Finset.range (Numerics.nt 1), |Numerics.qw 1 t| ≤ 0.1 ∧ ∀ w < 2, ∀ a < 4, ∀ b < 4, ∀ c < 4, ∀ d < 4, ∑ j ∈ Finset.range 63, ∑ k ∈ Finset.range 5, ∑ l ∈ Finset.range 5, |Numerics.ac w 0 a b c d j k l| ≤ 10
  --> l0 : 0 < Numerics.ng ∧ 3 ≤ Numerics.nv ∧ 0 < Numerics.F0 ∧ Numerics.F0 ≤ Numerics.F1 ∧ Numerics.F1 ≤ Numerics.F2 ∧ Numerics.fv < Numerics.F2 ∧ 0 < Numerics.t1 ∧ 0 ≤ Numerics.eta ∧ Numerics.eta * Numerics.t1 ≤ 0.5 ∧ 0 < Numerics.smar ∧ Numerics.al 0 = Numerics.t1 ^ 2 ∧ Numerics.rn 0 = 0 ∧ Numerics.kn 0 = 0 ∧ 0 < Numerics.rn Numerics.nrc ∧ 0 < Numerics.kn Numerics.nkc
  --> l1 : ∀ g < Numerics.ng, Numerics.al 0 ≤ Numerics.al g
  --> l2 : Numerics.cv 0 = 0 ∧ Numerics.cv 1 = 2 ∧ Numerics.cv 2 = 1 ∧ Numerics.kp 0 = 0 ∧ Numerics.kq 0 = 0 ∧ ∀ g < Numerics.ng, 0 ≤ Numerics.fc (Numerics.kf 0) g
  --> l3 : ∀ x < Numerics.nv, Numerics.cv x < Numerics.nv ∧ Numerics.cv (Numerics.cv x) = x ∧ Numerics.ex 0 x = 0 ∧ (Numerics.ex Numerics.fv x = if x = 1 then 1 else 0) ∧ (x < 3 ∨ 3 ≤ Numerics.cv x ∧ Numerics.kf (Numerics.cv x) = Numerics.kf x ∧ Numerics.kp (Numerics.cv x) = Numerics.kq x ∧ Numerics.kq (Numerics.cv x) = Numerics.kp x)
  --> l4 : ∀ a < Numerics.F2, Numerics.cf a < Numerics.F2 ∧ Numerics.cf (Numerics.cf a) = a ∧ (Numerics.F0 ≤ a ∨ Numerics.cf a < Numerics.F0) ∧ Numerics.so a + Numerics.so (Numerics.cf a) = 2 * Numerics.so 0 ∧ ∀ x < Numerics.nv, Numerics.ex (Numerics.cf a) (Numerics.cv x) = Numerics.ex a x
  --> l5 : ∀ r < Numerics.nR, ∀ l < Numerics.nL, Numerics.tb r l < Numerics.F2
  --> l8 : ∀ r < Numerics.nR, Numerics.kind r ≠ 2 ∨ Numerics.ts r 0 = 3 ∧ Numerics.ts r 1 = 1 ∧ Numerics.ts r 2 = 2 ∧ Numerics.tj r 1 = Numerics.tj r 0 ∧ Numerics.tk r 1 = 0 ∧ Numerics.ta r 1 = Numerics.ta r 0 ∧ Numerics.ta r 2 = Numerics.ta r 0 ∧ Numerics.tb r 1 = Numerics.tb r 0 ∧ Numerics.tb r 2 = Numerics.tb r 0
  --> l9 : ∀ r < Numerics.nR, Numerics.kind r ≠ 3 ∨ (Numerics.ts r 0 = 0 ∨ Numerics.ts r 0 = 2) ∧ Numerics.ts r 1 = Numerics.ts r 0 ∧ Numerics.tu r 1 = Numerics.tu r 0 ∧ ∀ y < Numerics.nv, Numerics.te r 1 y = Numerics.te r 0 y
  --> l10 : ∀ r < Numerics.nR, Numerics.kind r ≠ 4 ∨ Numerics.ts r 0 = 2 ∧ Numerics.ts r 1 = 0 ∧ Numerics.ts r 2 = 2 ∧ Numerics.tj r 1 = 0 ∧ Numerics.tk r 1 = 0 ∧ (∀ y < Numerics.nv, Numerics.te r 1 y = Numerics.te r 0 y + Numerics.dl 0 y) ∧ ∀ y < Numerics.nv, Numerics.te r 2 y = Numerics.te r 0 y + Numerics.dl 0 y
  --> l11 : ∀ r < Numerics.nR, Numerics.kind r < 5 ∨ Numerics.ts r 0 = 2 ∧ Numerics.ts r 1 = 0 ∧ 3 ≤ Numerics.tj r 1 ∧ Numerics.tj r 1 < Numerics.nv ∧ Numerics.tk r 1 = 0 ∧ ∀ y < Numerics.nv, Numerics.te r 0 y = Numerics.te r 1 y + Numerics.dl (Numerics.tj r 1) y
  --> l13 : ∀ s < 4, ∀ a < Numerics.FS s, ∀ b < Numerics.FS s, ∀ m < Numerics.cnt s a b, Numerics.slot s a b m (Numerics.ir (Numerics.fst0 s a b + m)) (Numerics.il (Numerics.fst0 s a b + m)) = 1
  --> l14 : ∀ u < Numerics.nu, Numerics.uj u < Numerics.nk ∧ Numerics.uk u < Numerics.nk
  --> l15 : ∀ a < Numerics.F2, ∀ b < Numerics.F2, a < Numerics.F1 ∧ b < Numerics.F1 ∨ Numerics.SM a b + Numerics.SM b a = 0
  --> l16 : Numerics.psd Numerics.F1 fun a b => Numerics.SM a b - if a = b then Numerics.smar else 0
  --> l17 : ∀ j < Numerics.nk, ∀ g < Numerics.ng, g = 0 ∨ ↑(Numerics.kp j + Numerics.kq j) ≤ 2 * (Numerics.al g - Numerics.al 0) * Numerics.rn Numerics.nrc ^ 2
  --> l18 : ∀ i < Numerics.nrc + 1, ∀ s < 2, ∀ m < 8, Numerics.psd Numerics.F0 fun a b => Numerics.PM i s a b m - if a = b then Numerics.PD i s a else 0
  --> l19 : ∀ j < Numerics.nk, ∀ g < Numerics.ng, j < Numerics.lsz 12 ∨ Numerics.fc (Numerics.kf j) g = 0 ∨ Numerics.kp j + Numerics.kq j = 0 ∧ Numerics.al g = Numerics.amax ∨ ↑(Numerics.kp j + Numerics.kq j) ≤ 2 * (1 / (4 * Numerics.al g) - 1 / (4 * Numerics.amax)) * Numerics.kn Numerics.nkc ^ 2
  --> l20 : (∀ i < Numerics.nrc, 0 ≤ Numerics.rn i) ∧ ∀ i < Numerics.nkc, 0 ≤ Numerics.kn i
  --> l21 : ∀ i < Numerics.nkc + 1, ∀ m < 8, Numerics.psd Numerics.F0 fun a b => Numerics.FM i a b m - if a = b then Numerics.FD i a else 0
  --> h : -24814036e-9 < Numerics.lower ∧ Numerics.upper < -2429313e-8
  exact ⟨Lo.low ⟨l0, l1, l2, l3, l4, l5, l6, l7, l8, l9, l10, l11, l12, l13, l14, l15, l16, l17, l18, l19, l20, l21⟩ h.1, Up.up ⟨u0, u1, u2, u3, u4, u5, u6, u7, u8⟩ h.2⟩
```
